# Energy of the cluster Be₂N²⁺ with every distance scaled by about 1.6: bounds proved in Lean

## Problem

I want rigorous lower and upper bounds on the ground-state energy of the cluster Be₂N²⁺ with every distance scaled by about 1.6, in hartree. It has 13 electrons, whose total spin is free. The Hamiltonian is the nonrelativistic Coulomb one, with fixed point nuclei, and the energy includes their repulsion. The Lean file below gives their positions in bohr.

## Result

The exact value is between -91.3255611 and -83.0999879. The bounds differ by 9% of the size of the lower one.

## The claim in Lean 4

```lean
import Mathlib

open MeasureTheory

abbrev Space := EuclideanSpace ℝ (Fin 3)

/-- `N` quantum particles: their masses, their potential energy, and a condition on their wave function. -/
structure Particles (N : ℕ) where
  mass : Fin N → ℝ
  potential : (Fin N → Space) → ℝ
  Allowed : ((Fin N → Space) → ℝ) → Prop

def Particles.IsState {N : ℕ} (S : Particles N) (ψ : (Fin N → Space) → ℝ) : Prop :=
  ContDiff ℝ (⊤ : ℕ∞) ψ ∧ HasCompactSupport ψ ∧ S.Allowed ψ ∧ ∫ x, ψ x ^ 2 = 1

noncomputable def kinetic {N : ℕ} (mass : Fin N → ℝ) (ψ : (Fin N → Space) → ℝ)
    (x : Fin N → Space) : ℝ :=
  ∑ i, ∑ k, fderiv ℝ ψ x (Pi.single i (EuclideanSpace.single k 1)) ^ 2 / (2 * mass i)

noncomputable def Particles.energy {N : ℕ} (S : Particles N) (ψ : (Fin N → Space) → ℝ) : ℝ :=
  ∫ x, (kinetic S.mass ψ x + S.potential x * ψ x ^ 2)

noncomputable def Particles.groundEnergy {N : ℕ} (S : Particles N) : ℝ :=
  sInf (S.energy '' {ψ | S.IsState ψ})

/-- The Pauli principle for electrons, of which the first `up` have spin up and the rest spin down. -/
def Pauli {N : ℕ} (up : ℕ) (ψ : (Fin N → Space) → ℝ) : Prop :=
  ∀ i j : Fin N, i ≠ j → (i.val < up ↔ j.val < up) → ∀ x, ψ (x ∘ Equiv.swap i j) = -ψ x

/-- The Coulomb energy of electrons at `x`, among nuclei given as (charge, position). -/
noncomputable def coulomb {N : ℕ} (nuclei : List (ℝ × Space)) (x : Fin N → Space) : ℝ :=
  ∑ i, ((∑ j ∈ Finset.Iio i, 1 / ‖x i - x j‖) - (nuclei.map fun n => n.1 / ‖x i - n.2‖).sum)

/-- The Coulomb repulsion of the nuclei, with each pair counted once. -/
noncomputable def nuclearRepulsion : List (ℝ × Space) → ℝ
  | [] => 0
  | n :: rest => (rest.map fun m => n.1 * m.1 / ‖n.2 - m.2‖).sum + nuclearRepulsion rest

/-- `N` electrons, `up` of them with spin up, among fixed nuclei. -/
noncomputable def molecule (N up : ℕ) (nuclei : List (ℝ × Space)) : Particles N where
  mass _ := 1
  potential x := coulomb nuclei x + nuclearRepulsion nuclei
  Allowed := Pauli up

/-- The same particles, with a further condition on their wave function. -/
def Particles.restrict {N : ℕ} (S : Particles N) (P : ((Fin N → Space) → ℝ) → Prop) : Particles N :=
  { S with Allowed := fun ψ => S.Allowed ψ ∧ P ψ }

/-- The same particles, with `V` added to their potential energy. -/
def Particles.perturb {N : ℕ} (S : Particles N) (V : (Fin N → Space) → ℝ) : Particles N :=
  { S with potential := fun x => S.potential x + V x }

/-- The energy levels, by the min-max principle. They are counted from 0, with multiplicity. -/
noncomputable def Particles.level {N : ℕ} (S : Particles N) (k : ℕ) : ℝ :=
  sInf {E | ∃ ψ : Fin (k + 1) → (Fin N → Space) → ℝ, ∀ c : Fin (k + 1) → ℝ, ∑ a, c a ^ 2 = 1 →
    S.IsState (∑ a, c a • ψ a) ∧ S.energy (∑ a, c a • ψ a) ≤ E}

noncomputable def mean {N : ℕ} (f ψ : (Fin N → Space) → ℝ) : ℝ :=
  ∫ x, f x * ψ x ^ 2

/-- The value of `A` in the ground state, or its least value if there are several: the lower limit of
`A ψ` as the energy of `ψ` tends to the lowest. -/
noncomputable def Particles.groundValue {N : ℕ} (S : Particles N) (A : ((Fin N → Space) → ℝ) → ℝ) : ℝ :=
  sSup {a | ∃ ε > 0, ∀ ψ, S.IsState ψ → S.energy ψ ≤ S.groundEnergy + ε → a ≤ A ψ}

noncomputable def nuclei : List (ℝ × Space) :=
  [(7, !₂[0, 0, -4.683]), (4, !₂[0, 0, 0.888]), (4, !₂[0, 0, 7.307])]

noncomputable def quantity : ℝ :=
  (molecule 13 7 nuclei).groundEnergy

def Claim (bound : ℝ) : Prop :=
  bound ≤ quantity
```

## Numerical facts

These assertions were checked in ball arithmetic. The proof assumes them, as the proposition `Facts` about exact real numbers, with their definitions in the namespace `Numerics`. A body of `...` stands for an array in the certificate.

```python
# The t-th derivative of exp(-p x²), divided by exp(-p x²).
def qm_gauss_derivative(t: Nat, p: Real, x: Real) -> Real:
    return 1 if t == 0 else -2 * p * (x if t == 1 else
        x * qm_gauss_derivative(t - 1, p, x) + (t - 1) * qm_gauss_derivative(t - 2, p, x))

# Its coefficient of (-2 p)^n, which is 0 unless n ≤ t ≤ 2 n.
def qm_gauss_coefficient(t: Nat, n: Nat, x: Real) -> Real:
    return 0 if t < n or 2 * n < t else 1 if n == 0 else (
        x * qm_gauss_coefficient(t - 1, n - 1, x) + (t - 1) * qm_gauss_coefficient(t - 2, n - 1, x))

# boys(n, x), given e = exp(-x) and top = boys(n + k, x).
def qm_boys_down(n: Nat, k: Nat, x: Real, e: Real, top: Real) -> Real:
    return top if k == 0 else (2 * x * qm_boys_down(n + 1, k - 1, x, e, top) + e) / (2 * real(n) + 1)

# hermiteCoulomb 0, one value at a time. Tables that share boys among values are much faster.
def qm_hermite_coulomb(p: Real, t: Nat, u: Nat, v: Nat, x: Real, y: Real, z: Real) -> Real:
    s = p * (x ** 2 + y ** 2 + z ** 2)
    e = exp(-s)
    top = boys(t + u + v, s)
    @table(t + u + v + 1)
    def F(n: Nat) -> Real:
        return (-2 * p) ** n * qm_boys_down(n, t + u + v - n, s, e, top)
    return sum(qm_gauss_coefficient(t, i, x) * sum(qm_gauss_coefficient(u, j, y) * sum(
        qm_gauss_coefficient(v, k, z) * F(i + j + k) for k in range(v + 1))
        for j in range(u + 1)) for i in range(t + 1))

@table(40)
def pow2(b: Nat) -> Nat:
    return 2 ** b

@table(32, 17)
def hc(v: Nat, j: Nat) -> Real:
    return 1 if j == 0 else 0 if v < 2 * j else hc(v - 1, j) + real(v - 1) * hc(v - 2, j - 1)
def lc0(n: Nat, m: Nat, k: Nat) -> Real:
    return (1 if k == 0 else 0) if n == 0 else (0 if k == 0 else lc0(n - 1, m + 1, k - 1)) - real(m + n) * lc0(n - 1, m, k)
def sc0(k: Nat, m: Nat, n: Nat) -> Real:
    return (1 if n == 0 else 0) if k == 0 else (0 if n == 0 else sc0(k - 1, m + 1, n - 1)) + real(m + n + 1) * sc0(k - 1, m + 1, n)
@table(6, 8, 6)
def lc(n: Nat, m: Nat, k: Nat) -> Real:
    return lc0(n, m, k)
@table(10, 12, 10)
def sc(k: Nat, m: Nat, n: Nat) -> Real:
    return sc0(k, m, n)
@table(12, 12)
def binom(n: Nat, k: Nat) -> Real:
    return choose(n, k)
@table(20)
def fac2(n: Nat) -> Real:
    return factorial(n) * 2.0 ** n
def gaussD(v: Nat, p: Real, x: Real) -> Real:
    return sum(hc(v, j) * x ** (v - 2 * j) * (-2 * p) ** (v - j) for j in range(v // 2 + 1)) * exp(-p * x ** 2)
def esf(a: Real, b: Real, m: Nat, m2: Nat, jf: Nat, i: Nat, j: Nat, n: Nat) -> Real:
    p = a + b
    al = a / p
    be = b / p
    M = m + m2 - 2 * jf
    return 0 if i + j + jf < n else sum(lc(i, m, k) * al ** k * sum(lc(j, m2, l) * be ** l * sc(k + l + jf, M, n) for l in range(j + 1)) for k in range(i + 1)) * ((2 * a) ** m * (4 * a) ** i * (2 * b) ** m2 * (4 * b) ** j / (p ** jf * (2 * p) ** M * (4 * p) ** n))
def ezf(a: Real, b: Real, d: Real, i: Nat, j: Nat, t: Nat) -> Real:
    al = a / (a + b)
    be = b / (a + b)
    return gaussD(i + j - t, al * b, d) * sum(binom(i, k) * al ** k * binom(j, l) * be ** l * (-1) ** (j - l) if k + l == t else 0 for k in range(i + 1) for l in range(j + 1))

def slog(s: Nat) -> Real: ...
def sce(s: Nat) -> Real: ...
def sl(s: Nat) -> Nat: ...
def sfam(s: Nat) -> Nat: ...
def nx(f: Nat, m: Nat) -> Nat: ...
def ash(f: Nat, m: Nat, g: Nat) -> Nat: ...
def adg(f: Nat, m: Nat, g: Nat) -> Nat: ...
def aco(f: Nat, m: Nat, g: Nat, n: Nat) -> Real: ...
@table(320)
def sex(s: Nat) -> Real:
    return exp(slog(s))
@table(2, 2, 7, 420, 6)
def lco(l: Nat, f: Nat, m: Nat, g: Nat, n: Nat) -> Real:
    return aco(f, m, g, n) if l == 0 else -((aco(f, m, g, n) if n <= adg(f, m, g) // 2 else 0) + (0 if n == 0 else aco(f, m, g, n - 1))) / 2
@table(3)
def nz(A: Nat) -> Real:
    return 7 if A == 0 else 4
@table(3)
def nc(A: Nat) -> Real:
    return -4.683 if A == 0 else 0.888 if A == 1 else 7.307
def nK() -> Nat: ...
def klw(t: Nat) -> Real: ...
def kla(t: Nat) -> Real: ...
def onw(A: Nat) -> Real: ...
def onl(A: Nat) -> Real: ...
def onc(A: Nat) -> Real: ...
def chw(A: Nat) -> Real: ...
def chl(A: Nat) -> Real: ...
def g0n(w: Nat) -> Nat:
    return 3 * nK() if w == 7 else 1
def g0w(w: Nat, t: Nat) -> Real:
    return 1 if w < 7 else onw(t // nK()) * exp(klw(t % nK())) * sqrt(pi / (exp(onl(t // nK())) + exp(kla(t % nK())))) ** 3 if w == 7 else chw(w - 8)
def g0a(w: Nat, t: Nat) -> Real:
    return 0 if w < 7 else exp(onl(t // nK())) * exp(kla(t % nK())) / (exp(onl(t // nK())) + exp(kla(t % nK()))) if w == 7 else exp(chl(w - 8))
def g0c(w: Nat, t: Nat) -> Real:
    return 0 if w < 7 else onc(t // nK()) if w == 7 else nc(w - 8)
def gn(w: Nat) -> Nat:
    return g0n(w) if w < 11 else g0n(w - 4) * g0n(w - 4)
def ga_d(w: Nat, t: Nat) -> Real:
    return g0a(w, t) if w < 11 else g0a(w - 4, t // g0n(w - 4)) + g0a(w - 4, t % g0n(w - 4))
@table(16)
def ga_z(q_: Nat) -> Nat:
    w = q_
    return (gn(w)) if w < (15) else 0
@table(17)
def ga_s(q_: Nat) -> Nat:
    return 0 if q_ == 0 else ga_s(q_ - 1) + ga_z(q_ - 1)
def ga_o(p_: Nat, l_: Nat, b_: Nat) -> Nat:
    return l_ if b_ == 0 else ga_o(p_, l_ + pow2(b_ - 1) if ga_s(l_ + pow2(b_ - 1)) <= p_ else l_, b_ - 1)
ga_n = ga_s(16)
@table(ga_n)
def ga_t(p_: Nat) -> Real:
    q_ = ga_o(p_, 0, 4)
    k_ = p_ - ga_s(q_)
    w = q_
    t = k_
    return ga_d(w, t)
def ga(w: Nat, t: Nat) -> Real:
    q_ = w
    p_ = ga_s(q_) + (t)
    return ga_t(p_) if q_ < 16 and p_ < ga_s(q_ + 1) else ga_d(w, t)
def g2w(w: Nat, i: Nat, j: Nat) -> Real:
    return g0w(w, i) * g0w(w, j) * exp(-(g0a(w, i) * g0a(w, j) / (g0a(w, i) + g0a(w, j))) * (g0c(w, i) - g0c(w, j)) ** 2)
def g2c(w: Nat, i: Nat, j: Nat) -> Real:
    return (g0a(w, i) * g0c(w, i) + g0a(w, j) * g0c(w, j)) / (g0a(w, i) + g0a(w, j))
def gw_d(w: Nat, t: Nat) -> Real:
    return g0w(w, t) if w < 11 else g2w(w - 4, t // g0n(w - 4), t % g0n(w - 4))
@table(16)
def gw_z(q_: Nat) -> Nat:
    w = q_
    return (gn(w)) if w < (15) else 0
@table(17)
def gw_s(q_: Nat) -> Nat:
    return 0 if q_ == 0 else gw_s(q_ - 1) + gw_z(q_ - 1)
def gw_o(p_: Nat, l_: Nat, b_: Nat) -> Nat:
    return l_ if b_ == 0 else gw_o(p_, l_ + pow2(b_ - 1) if gw_s(l_ + pow2(b_ - 1)) <= p_ else l_, b_ - 1)
gw_n = gw_s(16)
@table(gw_n)
def gw_t(p_: Nat) -> Real:
    q_ = gw_o(p_, 0, 4)
    k_ = p_ - gw_s(q_)
    w = q_
    t = k_
    return gw_d(w, t)
def gw(w: Nat, t: Nat) -> Real:
    q_ = w
    p_ = gw_s(q_) + (t)
    return gw_t(p_) if q_ < 16 and p_ < gw_s(q_ + 1) else gw_d(w, t)
def gc_d(w: Nat, t: Nat) -> Real:
    return g0c(w, t) if w < 11 else g2c(w - 4, t // g0n(w - 4), t % g0n(w - 4))
@table(16)
def gc_z(q_: Nat) -> Nat:
    w = q_
    return (gn(w)) if w < (15) else 0
@table(17)
def gc_s(q_: Nat) -> Nat:
    return 0 if q_ == 0 else gc_s(q_ - 1) + gc_z(q_ - 1)
def gc_o(p_: Nat, l_: Nat, b_: Nat) -> Nat:
    return l_ if b_ == 0 else gc_o(p_, l_ + pow2(b_ - 1) if gc_s(l_ + pow2(b_ - 1)) <= p_ else l_, b_ - 1)
gc_n = gc_s(16)
@table(gc_n)
def gc_t(p_: Nat) -> Real:
    q_ = gc_o(p_, 0, 4)
    k_ = p_ - gc_s(q_)
    w = q_
    t = k_
    return gc_d(w, t)
def gc(w: Nat, t: Nat) -> Real:
    q_ = w
    p_ = gc_s(q_) + (t)
    return gc_t(p_) if q_ < 16 and p_ < gc_s(q_ + 1) else gc_d(w, t)
def rrg(r: Real, z: Real, n: Nat, v: Nat) -> Real:
    return exp(-r * z ** 2) * fac2(n) * sum(hc(v, j) * z ** (v - 2 * j) * (-2 * r) ** (n + v - j) for j in range(v // 2 + 1))
@table(180, 180)
def spc(s: Nat, t: Nat) -> Real:
    return (sex(s) * sce(s) + sex(t) * sce(t)) / (sex(s) + sex(t))
def oF_d(A: Nat, s: Nat, t: Nat, k: Nat) -> Real:
    p = sex(s) + sex(t)
    return 2 * pi / p * ((-2 * p) ** k * boys(k, p * (spc(s, t) - nc(A)) ** 2))
@table(131072)
def oF_z(q_: Nat) -> Nat:
    A = q_ // (180) // (180)
    s = q_ // (180) % (180)
    t = q_ % (180)
    return (sl(s) + sl(t) + 3) if A < (3) and (t <= s and sfam(s) == sfam(t) and sfam(s) < 2) else 0
@table(131073)
def oF_s(q_: Nat) -> Nat:
    return 0 if q_ == 0 else oF_s(q_ - 1) + oF_z(q_ - 1)
def oF_o(p_: Nat, l_: Nat, b_: Nat) -> Nat:
    return l_ if b_ == 0 else oF_o(p_, l_ + pow2(b_ - 1) if oF_s(l_ + pow2(b_ - 1)) <= p_ else l_, b_ - 1)
oF_n = oF_s(131072)
@table(oF_n)
def oF_t(p_: Nat) -> Real:
    q_ = oF_o(p_, 0, 17)
    k_ = p_ - oF_s(q_)
    A = q_ // (180) // (180)
    s = q_ // (180) % (180)
    t = q_ % (180)
    k = k_
    return oF_d(A, s, t, k)
def oF(A: Nat, s: Nat, t: Nat, k: Nat) -> Real:
    q_ = ((A) * (180) + s) * (180) + t
    p_ = oF_s(q_) + (k)
    return oF_t(p_) if q_ < 131072 and p_ < oF_s(q_ + 1) and s < (180) and t < (180) else oF_d(A, s, t, k)
def oC_d(A: Nat, s: Nat, t: Nat, n: Nat, v: Nat) -> Real:
    return fac2(n) * sum(hc(v, j) * (spc(s, t) - nc(A)) ** (v - 2 * j) * oF(A, s, t, n + v - j) for j in range(v // 2 + 1))
@table(131072)
def oC_z(q_: Nat) -> Nat:
    A = q_ // (180) // (180)
    s = q_ // (180) % (180)
    t = q_ % (180)
    return ((sl(s) + sl(t)) // 2 + 2) * (sl(s) + sl(t) + 3) if A < (3) and (t <= s and sfam(s) == sfam(t) and sfam(s) < 2) else 0
@table(131073)
def oC_s(q_: Nat) -> Nat:
    return 0 if q_ == 0 else oC_s(q_ - 1) + oC_z(q_ - 1)
def oC_o(p_: Nat, l_: Nat, b_: Nat) -> Nat:
    return l_ if b_ == 0 else oC_o(p_, l_ + pow2(b_ - 1) if oC_s(l_ + pow2(b_ - 1)) <= p_ else l_, b_ - 1)
oC_n = oC_s(131072)
@table(oC_n)
def oC_t(p_: Nat) -> Real:
    q_ = oC_o(p_, 0, 17)
    k_ = p_ - oC_s(q_)
    A = q_ // (180) // (180)
    s = q_ // (180) % (180)
    t = q_ % (180)
    n1_ = sl(s) + sl(t) + 3
    n = k_ // n1_
    v = k_ % n1_
    return oC_d(A, s, t, n, v) if 2 * n + v <= sl(s) + sl(t) + 2 else 0
def oC(A: Nat, s: Nat, t: Nat, n: Nat, v: Nat) -> Real:
    q_ = ((A) * (180) + s) * (180) + t
    n1_ = sl(s) + sl(t) + 3
    p_ = oC_s(q_) + ((n) * n1_ + v)
    return oC_t(p_) if q_ < 131072 and p_ < oC_s(q_ + 1) and s < (180) and t < (180) and v < n1_ and (2 * n + v <= sl(s) + sl(t) + 2) else oC_d(A, s, t, n, v)
def oZ(A: Nat, s: Nat, t: Nat, n: Nat, v: Nat) -> Real:
    return 1 / (2 * (sex(s) + sex(t))) * oC(A, s, t, n, v + 1) + (spc(s, t) - nc(A)) * oC(A, s, t, n, v) + real(v) * oC(A, s, t, n, v - 1)
def oD(A: Nat, s: Nat, t: Nat, n: Nat, v: Nat) -> Real:
    p = sex(s) + sex(t)
    return 1 / (4 * p ** 2) * oC(A, s, t, n + 1, v) + (2 * real(n) + 1) / p * oC(A, s, t, n, v) + 4 * real(n) * real(n) * oC(A, s, t, n - 1, v) + (1 / (2 * p) * oZ(A, s, t, n, v + 1) + (spc(s, t) - nc(A)) * oZ(A, s, t, n, v) + real(v) * oZ(A, s, t, n, v - 1))
def oL(w: Nat, s: Nat, t: Nat) -> Nat:
    return sl(s) + sl(t) + (4 if w == 6 else 2 if w == 7 else 0)
def oR_d(w: Nat, s: Nat, t: Nat, n: Nat, v: Nat) -> Real:
    p = sex(s) + sex(t)
    return oC(w, s, t, n, v) if w < 3 else oD(w - 3, s, t, n, v) if w < 6 else sum(gw(w, u) * (sqrt(pi / (p + ga(w, u))) ** 3 * rrg(p * ga(w, u) / (p + ga(w, u)), spc(s, t) - gc(w, u), n, v)) for u in range(gn(w)))
@table(524288)
def oR_z(q_: Nat) -> Nat:
    w = q_ // (180) // (180)
    s = q_ // (180) % (180)
    t = q_ % (180)
    return (oL(w, s, t) // 2 + 1) * (oL(w, s, t) + 1) if w < (15) and (t <= s and sfam(s) == sfam(t) and sfam(s) < 2) else 0
@table(524289)
def oR_s(q_: Nat) -> Nat:
    return 0 if q_ == 0 else oR_s(q_ - 1) + oR_z(q_ - 1)
def oR_o(p_: Nat, l_: Nat, b_: Nat) -> Nat:
    return l_ if b_ == 0 else oR_o(p_, l_ + pow2(b_ - 1) if oR_s(l_ + pow2(b_ - 1)) <= p_ else l_, b_ - 1)
oR_n = oR_s(524288)
@table(oR_n)
def oR_t(p_: Nat) -> Real:
    q_ = oR_o(p_, 0, 19)
    k_ = p_ - oR_s(q_)
    w = q_ // (180) // (180)
    s = q_ // (180) % (180)
    t = q_ % (180)
    n1_ = oL(w, s, t) + 1
    n = k_ // n1_
    v = k_ % n1_
    return oR_d(w, s, t, n, v) if 2 * n + v <= oL(w, s, t) else 0
def oR(w: Nat, s: Nat, t: Nat, n: Nat, v: Nat) -> Real:
    q_ = ((w) * (180) + s) * (180) + t
    n1_ = oL(w, s, t) + 1
    p_ = oR_s(q_) + ((n) * n1_ + v)
    return oR_t(p_) if q_ < 524288 and p_ < oR_s(q_ + 1) and s < (180) and t < (180) and v < n1_ and (2 * n + v <= oL(w, s, t)) else oR_d(w, s, t, n, v)
def oez_d(s: Nat, t: Nat, i: Nat, j: Nat, v: Nat) -> Real:
    return ezf(sex(s), sex(t), sce(s) - sce(t), i, j, v)
@table(32768)
def oez_z(q_: Nat) -> Nat:
    s = q_ // (180)
    t = q_ % (180)
    return (sl(s) + 3) * (sl(t) + 3) * (sl(s) + sl(t) + 5) if s < (180) and (sfam(s) == sfam(t) and sfam(s) < 2) else 0
@table(32769)
def oez_s(q_: Nat) -> Nat:
    return 0 if q_ == 0 else oez_s(q_ - 1) + oez_z(q_ - 1)
def oez_o(p_: Nat, l_: Nat, b_: Nat) -> Nat:
    return l_ if b_ == 0 else oez_o(p_, l_ + pow2(b_ - 1) if oez_s(l_ + pow2(b_ - 1)) <= p_ else l_, b_ - 1)
oez_n = oez_s(32768)
@table(oez_n)
def oez_t(p_: Nat) -> Real:
    q_ = oez_o(p_, 0, 15)
    k_ = p_ - oez_s(q_)
    s = q_ // (180)
    t = q_ % (180)
    n1_ = sl(t) + 3
    n2_ = sl(s) + sl(t) + 5
    i = k_ // n2_ // n1_
    j = k_ // n2_ % n1_
    v = k_ % n2_
    return oez_d(s, t, i, j, v) if v <= i + j else 0
def oez(s: Nat, t: Nat, i: Nat, j: Nat, v: Nat) -> Real:
    q_ = (s) * (180) + t
    n1_ = sl(t) + 3
    n2_ = sl(s) + sl(t) + 5
    p_ = oez_s(q_) + (((i) * n1_ + j) * n2_ + v)
    return oez_t(p_) if q_ < 32768 and p_ < oez_s(q_ + 1) and t < (180) and j < n1_ and v < n2_ and (v <= i + j) else oez_d(s, t, i, j, v)
def oes_d(m: Nat, s: Nat, t: Nat, i: Nat, j: Nat, n: Nat) -> Real:
    return esf(sex(s), sex(t), m, m, m, i, j, n)
@table(262144)
def oes_z(q_: Nat) -> Nat:
    m = q_ // (180) // (180)
    s = q_ // (180) % (180)
    t = q_ % (180)
    return ((sl(s) - m) // 2 + 2) * ((sl(t) - m) // 2 + 2) * ((sl(s) + sl(t)) // 2 + 3) if m < (7) and (m <= sl(s) and m <= sl(t) and sfam(s) == sfam(t) and sfam(s) < 2) else 0
@table(262145)
def oes_s(q_: Nat) -> Nat:
    return 0 if q_ == 0 else oes_s(q_ - 1) + oes_z(q_ - 1)
def oes_o(p_: Nat, l_: Nat, b_: Nat) -> Nat:
    return l_ if b_ == 0 else oes_o(p_, l_ + pow2(b_ - 1) if oes_s(l_ + pow2(b_ - 1)) <= p_ else l_, b_ - 1)
oes_n = oes_s(262144)
@table(oes_n)
def oes_t(p_: Nat) -> Real:
    q_ = oes_o(p_, 0, 18)
    k_ = p_ - oes_s(q_)
    m = q_ // (180) // (180)
    s = q_ // (180) % (180)
    t = q_ % (180)
    n1_ = (sl(t) - m) // 2 + 2
    n2_ = (sl(s) + sl(t)) // 2 + 3
    i = k_ // n2_ // n1_
    j = k_ // n2_ % n1_
    n = k_ % n2_
    return oes_d(m, s, t, i, j, n)
def oes(m: Nat, s: Nat, t: Nat, i: Nat, j: Nat, n: Nat) -> Real:
    q_ = ((m) * (180) + s) * (180) + t
    n1_ = (sl(t) - m) // 2 + 2
    n2_ = (sl(s) + sl(t)) // 2 + 3
    p_ = oes_s(q_) + (((i) * n1_ + j) * n2_ + n)
    return oes_t(p_) if q_ < 262144 and p_ < oes_s(q_ + 1) and s < (180) and t < (180) and j < n1_ and n < n2_ else oes_d(m, s, t, i, j, n)
def el0_d(w: Nat, l: Nat, k: Nat, f: Nat, m: Nat, g: Nat, h: Nat) -> Real:
    s = ash(f, m, g)
    t = ash(f, m, h)
    d = adg(f, m, g) + 2 * l
    e = adg(f, m, h) + 2 * k
    return sum(sum(lco(l, f, m, g, i) * lco(k, f, m, h, j) * oes(m, s, t, i, j, n) * oez(s, t, d - 2 * i, e - 2 * j, v) if n <= i + j + m and v + 2 * (i + j) <= d + e else 0 for i in range(d // 2 + 1) for j in range(e // 2 + 1)) * oR(w, max(s, t), min(s, t), n, v) for n in range((d + e + 2 * m) // 2 + 1) for v in range(d + e + 2 * m - 2 * n + 1))
@table(1024)
def el0_z(q_: Nat) -> Nat:
    w = q_ // (7) // (2) // (2) // (2)
    l = q_ // (7) // (2) // (2) % (2)
    k = q_ // (7) // (2) % (2)
    f = q_ // (7) % (2)
    m = q_ % (7)
    return (nx(f, m)) * (nx(f, m)) if w < (15) and (l + k == 0 or k <= l and w == 6 or k < l and w == 7) else 0
@table(1025)
def el0_s(q_: Nat) -> Nat:
    return 0 if q_ == 0 else el0_s(q_ - 1) + el0_z(q_ - 1)
def el0_o(p_: Nat, l_: Nat, b_: Nat) -> Nat:
    return l_ if b_ == 0 else el0_o(p_, l_ + pow2(b_ - 1) if el0_s(l_ + pow2(b_ - 1)) <= p_ else l_, b_ - 1)
el0_n = el0_s(1024)
@table(el0_n)
def el0_t(p_: Nat) -> Real:
    q_ = el0_o(p_, 0, 10)
    k_ = p_ - el0_s(q_)
    w = q_ // (7) // (2) // (2) // (2)
    l = q_ // (7) // (2) // (2) % (2)
    k = q_ // (7) // (2) % (2)
    f = q_ // (7) % (2)
    m = q_ % (7)
    n1_ = nx(f, m)
    g = k_ // n1_
    h = k_ % n1_
    return el0_d(w, l, k, f, m, g, h) if h <= g or l != k else 0
def el0(w: Nat, l: Nat, k: Nat, f: Nat, m: Nat, g: Nat, h: Nat) -> Real:
    q_ = ((((w) * (2) + l) * (2) + k) * (2) + f) * (7) + m
    n1_ = nx(f, m)
    p_ = el0_s(q_) + ((g) * n1_ + h)
    return el0_t(p_) if q_ < 1024 and p_ < el0_s(q_ + 1) and l < (2) and k < (2) and f < (2) and m < (7) and h < n1_ and (h <= g or l != k) else el0_d(w, l, k, f, m, g, h)
def el(w: Nat, l: Nat, k: Nat, f: Nat, m: Nat, g: Nat, h: Nat) -> Real:
    return el0(w, k, l, f, m, h, g) if l < k or l == k and g < h else el0(w, l, k, f, m, g, h)
def na(f: Nat, m: Nat) -> Nat: ...
def nm(f: Nat, m: Nat) -> Nat: ...
def mc0(f: Nat, m: Nat, i: Nat, g: Nat) -> Real: ...
@table(2, 7, 50, 84)
def mS(f: Nat, m: Nat, i: Nat, g: Nat) -> Real:
    return sum(el(6, 0, 0, f, m, g, h) * mc0(f, m, i, h) for h in range(na(f, m))) if g < na(f, m) else 0
@table(2, 7, 50, 50)
def mW(f: Nat, m: Nat, i: Nat, j: Nat) -> Real:
    return sum(mc0(f, m, j, g) * mS(f, m, i, g) for g in range(na(f, m))) - sum(mW(f, m, k, j) * mW(f, m, k, i) / mW(f, m, k, k) for k in range(i)) if j < nm(f, m) else 1
@table(2, 7, 50, 84)
def mc(f: Nat, m: Nat, i: Nat, g: Nat) -> Real:
    return (mc0(f, m, i, g) - sum(mW(f, m, k, i) / sqrt(mW(f, m, k, k)) * mc(f, m, k, g) for k in range(i))) / sqrt(mW(f, m, i, i))
assert all(0 < mW(f, m, i, i) for f in range(2) for m in range(7) for i in range(nm(f, m)))
def no(f: Nat) -> Nat: ...
def oc(f: Nat, p: Nat) -> Nat: ...
def oi(f: Nat, p: Nat) -> Nat: ...
def bar(f: Nat, p: Nat) -> Nat: ...
def ca(c: Nat) -> Nat:
    return (c + 1) // 2 if c % 2 == 1 else 0
def cb(c: Nat) -> Nat:
    return 0 if c % 2 == 1 else c // 2
def cm(c: Nat) -> Nat:
    return (c + 1) // 2
@table(2, 160)
def om(f: Nat, p: Nat) -> Nat:
    return 8 + ca(oc(f, p)) - cb(oc(f, p))
assert all(oc(f, p) < 11 and oi(f, p) < nm(f, cm(oc(f, p))) and bar(f, p) < no(f) and bar(f, bar(f, p)) == p and oi(f, bar(f, p)) == oi(f, p) and ca(oc(f, bar(f, p))) == cb(oc(f, p)) and cb(oc(f, bar(f, p))) == ca(oc(f, p)) for f in range(2) for p in range(no(f)))
assert all(p == q or oc(f, p) != oc(f, q) or oi(f, p) != oi(f, q) for f in range(2) for p in range(no(f)) for q in range(no(f)))

def nU() -> Nat: ...
def uw(t: Nat) -> Real: ...
def ua0(t: Nat) -> Real: ...
@table(nU())
def ua(t: Nat) -> Real:
    return abs(ua0(t))
def nP(f: Nat) -> Nat: ...
def up(f: Nat, P: Nat) -> Nat: ...
def uq(f: Nat, P: Nat) -> Nat: ...
def uL(f: Nat, P: Nat) -> Nat: ...
@table(2, 600)
def pe(f: Nat, P: Nat) -> Real:
    return sex(up(f, P)) + sex(uq(f, P))
def pc(f: Nat, P: Nat) -> Real:
    return spc(up(f, P), uq(f, P))
def erho_d(f: Nat, P: Nat, Q: Nat) -> Real:
    return pe(f, P) * pe(f, Q) / (pe(f, P) + pe(f, Q))
@table(2048)
def erho_z(q_: Nat) -> Nat:
    f = q_ // (600)
    P = q_ % (600)
    return (P + 1) if f < (2) and (P < nP(f)) else 0
@table(2049)
def erho_s(q_: Nat) -> Nat:
    return 0 if q_ == 0 else erho_s(q_ - 1) + erho_z(q_ - 1)
def erho_o(p_: Nat, l_: Nat, b_: Nat) -> Nat:
    return l_ if b_ == 0 else erho_o(p_, l_ + pow2(b_ - 1) if erho_s(l_ + pow2(b_ - 1)) <= p_ else l_, b_ - 1)
erho_n = erho_s(2048)
@table(erho_n)
def erho_t(p_: Nat) -> Real:
    q_ = erho_o(p_, 0, 11)
    k_ = p_ - erho_s(q_)
    f = q_ // (600)
    P = q_ % (600)
    Q = k_
    return erho_d(f, P, Q)
def erho(f: Nat, P: Nat, Q: Nat) -> Real:
    q_ = (f) * (600) + P
    p_ = erho_s(q_) + (Q)
    return erho_t(p_) if q_ < 2048 and p_ < erho_s(q_ + 1) and P < (600) else erho_d(f, P, Q)
def etop_d(f: Nat, P: Nat, Q: Nat) -> Real:
    return boys(uL(f, P) + uL(f, Q), erho(f, P, Q) * (pc(f, P) - pc(f, Q)) ** 2)
@table(2048)
def etop_z(q_: Nat) -> Nat:
    f = q_ // (600)
    P = q_ % (600)
    return (P + 1) if f < (2) and (f == 1 and P < nP(f)) else 0
@table(2049)
def etop_s(q_: Nat) -> Nat:
    return 0 if q_ == 0 else etop_s(q_ - 1) + etop_z(q_ - 1)
def etop_o(p_: Nat, l_: Nat, b_: Nat) -> Nat:
    return l_ if b_ == 0 else etop_o(p_, l_ + pow2(b_ - 1) if etop_s(l_ + pow2(b_ - 1)) <= p_ else l_, b_ - 1)
etop_n = etop_s(2048)
@table(etop_n)
def etop_t(p_: Nat) -> Real:
    q_ = etop_o(p_, 0, 11)
    k_ = p_ - etop_s(q_)
    f = q_ // (600)
    P = q_ % (600)
    Q = k_
    return etop_d(f, P, Q)
def etop(f: Nat, P: Nat, Q: Nat) -> Real:
    q_ = (f) * (600) + P
    p_ = etop_s(q_) + (Q)
    return etop_t(p_) if q_ < 2048 and p_ < etop_s(q_ + 1) and P < (600) else etop_d(f, P, Q)
def ered_d(f: Nat, P: Nat, Q: Nat, t: Nat) -> Real:
    return -2 * (erho(f, P, Q) * ua(t) / (erho(f, P, Q) + ua(t)))
@table(2048)
def ered_z(q_: Nat) -> Nat:
    f = q_ // (600)
    P = q_ % (600)
    return (P + 1) * (nU()) if f < (1) and (P < nP(f)) else 0
@table(2049)
def ered_s(q_: Nat) -> Nat:
    return 0 if q_ == 0 else ered_s(q_ - 1) + ered_z(q_ - 1)
def ered_o(p_: Nat, l_: Nat, b_: Nat) -> Nat:
    return l_ if b_ == 0 else ered_o(p_, l_ + pow2(b_ - 1) if ered_s(l_ + pow2(b_ - 1)) <= p_ else l_, b_ - 1)
ered_n = ered_s(2048)
@table(ered_n)
def ered_t(p_: Nat) -> Real:
    q_ = ered_o(p_, 0, 11)
    k_ = p_ - ered_s(q_)
    f = q_ // (600)
    P = q_ % (600)
    n1_ = nU()
    Q = k_ // n1_
    t = k_ % n1_
    return ered_d(f, P, Q, t)
def ered(f: Nat, P: Nat, Q: Nat, t: Nat) -> Real:
    q_ = (f) * (600) + P
    n1_ = nU()
    p_ = ered_s(q_) + ((Q) * n1_ + t)
    return ered_t(p_) if q_ < 2048 and p_ < ered_s(q_ + 1) and P < (600) and t < n1_ else ered_d(f, P, Q, t)
def eamp_d(f: Nat, P: Nat, Q: Nat, t: Nat) -> Real:
    p = erho(f, P, Q)
    return uw(t) * sqrt(pi / (p + ua(t))) ** 3 * exp(-(p * ua(t) / (p + ua(t))) * (pc(f, P) - pc(f, Q)) ** 2)
@table(2048)
def eamp_z(q_: Nat) -> Nat:
    f = q_ // (600)
    P = q_ % (600)
    return (P + 1) * (nU()) if f < (1) and (P < nP(f)) else 0
@table(2049)
def eamp_s(q_: Nat) -> Nat:
    return 0 if q_ == 0 else eamp_s(q_ - 1) + eamp_z(q_ - 1)
def eamp_o(p_: Nat, l_: Nat, b_: Nat) -> Nat:
    return l_ if b_ == 0 else eamp_o(p_, l_ + pow2(b_ - 1) if eamp_s(l_ + pow2(b_ - 1)) <= p_ else l_, b_ - 1)
eamp_n = eamp_s(2048)
@table(eamp_n)
def eamp_t(p_: Nat) -> Real:
    q_ = eamp_o(p_, 0, 11)
    k_ = p_ - eamp_s(q_)
    f = q_ // (600)
    P = q_ % (600)
    n1_ = nU()
    Q = k_ // n1_
    t = k_ % n1_
    return eamp_d(f, P, Q, t)
def eamp(f: Nat, P: Nat, Q: Nat, t: Nat) -> Real:
    q_ = (f) * (600) + P
    n1_ = nU()
    p_ = eamp_s(q_) + ((Q) * n1_ + t)
    return eamp_t(p_) if q_ < 2048 and p_ < eamp_s(q_ + 1) and P < (600) and t < n1_ else eamp_d(f, P, Q, t)
def eF_d(f: Nat, P: Nat, Q: Nat, k: Nat) -> Real:
    p = erho(f, P, Q)
    x = p * (pc(f, P) - pc(f, Q)) ** 2
    L = uL(f, P) + uL(f, Q)
    return sqrt(pi / (pe(f, P) + pe(f, Q))) ** 3 * (sum(eamp(f, P, Q, t) * ered(f, P, Q, t) ** k for t in range(nU())) if f == 0 else 2 * pi / p * ((-2 * p) ** k * (qm_boys_down(k, L - k, x, exp(-x), etop(f, P, Q)) if k <= L else boys(k, x))))
@table(1048576)
def eF_z(q_: Nat) -> Nat:
    f = q_ // (600) // (600)
    P = q_ // (600) % (600)
    Q = q_ % (600)
    return (uL(f, P) + uL(f, Q) + 1) if f < (2) and (Q <= P and P < nP(f)) else 0
@table(1048577)
def eF_s(q_: Nat) -> Nat:
    return 0 if q_ == 0 else eF_s(q_ - 1) + eF_z(q_ - 1)
def eF_o(p_: Nat, l_: Nat, b_: Nat) -> Nat:
    return l_ if b_ == 0 else eF_o(p_, l_ + pow2(b_ - 1) if eF_s(l_ + pow2(b_ - 1)) <= p_ else l_, b_ - 1)
eF_n = eF_s(1048576)
@table(eF_n)
def eF_t(p_: Nat) -> Real:
    q_ = eF_o(p_, 0, 20)
    k_ = p_ - eF_s(q_)
    f = q_ // (600) // (600)
    P = q_ // (600) % (600)
    Q = q_ % (600)
    k = k_
    return eF_d(f, P, Q, k)
def eF(f: Nat, P: Nat, Q: Nat, k: Nat) -> Real:
    q_ = ((f) * (600) + P) * (600) + Q
    p_ = eF_s(q_) + (k)
    return eF_t(p_) if q_ < 1048576 and p_ < eF_s(q_ + 1) and P < (600) and Q < (600) else eF_d(f, P, Q, k)
def eR_d(f: Nat, P: Nat, Q: Nat, n: Nat, v: Nat) -> Real:
    z = pc(f, P) - pc(f, Q)
    return fac2(n) * sum(hc(v, j) * z ** (v - 2 * j) * eF(f, max(P, Q), min(P, Q), n + v - j) for j in range(v // 2 + 1))
@table(1048576)
def eR_z(q_: Nat) -> Nat:
    f = q_ // (600) // (600)
    Q = q_ // (600) % (600)
    P = q_ % (600)
    return ((uL(f, P) + uL(f, Q)) // 2 + 1) * (uL(f, P) + uL(f, Q) + 1) if f < (2) and (Q < nP(f) and P < nP(f)) else 0
@table(1048577)
def eR_s(q_: Nat) -> Nat:
    return 0 if q_ == 0 else eR_s(q_ - 1) + eR_z(q_ - 1)
def eR_o(p_: Nat, l_: Nat, b_: Nat) -> Nat:
    return l_ if b_ == 0 else eR_o(p_, l_ + pow2(b_ - 1) if eR_s(l_ + pow2(b_ - 1)) <= p_ else l_, b_ - 1)
eR_n = eR_s(1048576)
@table(eR_n)
def eR_t(p_: Nat) -> Real:
    q_ = eR_o(p_, 0, 20)
    k_ = p_ - eR_s(q_)
    f = q_ // (600) // (600)
    Q = q_ // (600) % (600)
    P = q_ % (600)
    n1_ = uL(f, P) + uL(f, Q) + 1
    n = k_ // n1_
    v = k_ % n1_
    return eR_d(f, P, Q, n, v) if 2 * n + v <= uL(f, P) + uL(f, Q) else 0
def eR(f: Nat, P: Nat, Q: Nat, n: Nat, v: Nat) -> Real:
    q_ = ((f) * (600) + Q) * (600) + P
    n1_ = uL(f, P) + uL(f, Q) + 1
    p_ = eR_s(q_) + ((n) * n1_ + v)
    return eR_t(p_) if q_ < 1048576 and p_ < eR_s(q_ + 1) and Q < (600) and P < (600) and v < n1_ and (2 * n + v <= uL(f, P) + uL(f, Q)) else eR_d(f, P, Q, n, v)
def kf(k: Nat) -> Nat: ...
def km(k: Nat) -> Nat: ...
def kn(k: Nat) -> Nat: ...
def kj(k: Nat) -> Nat: ...
def kA(k: Nat) -> Nat: ...
def kB(k: Nat) -> Nat: ...
def kX(k: Nat) -> Nat: ...
def fa(k: Nat, g: Nat, h: Nat) -> Nat: ...
def ug(k: Nat, a: Nat) -> Nat: ...
def uh(k: Nat, a: Nat) -> Nat: ...
def us(k: Nat, a: Nat) -> Nat: ...
def bi(k: Nat, b: Nat) -> Nat: ...
def bj(k: Nat, b: Nat) -> Nat: ...
def xp(f: Nat, M: Nat, x: Nat) -> Nat: ...
def xn(f: Nat, M: Nat, x: Nat) -> Nat: ...
def xv(f: Nat, M: Nat, x: Nat) -> Nat: ...
def fx(f: Nat, M: Nat, P: Nat, n: Nat) -> Nat: ...
@table(50)
def kM(k: Nat) -> Nat:
    return km(k) + kn(k) - 2 * kj(k)
def aL(k: Nat, a: Nat) -> Nat:
    return adg(kf(k), km(k), ug(k, a)) + adg(kf(k), kn(k), uh(k, a)) + 2 * kj(k)
assert all(fa(k, g, h) < kA(k) and (ug(k, fa(k, g, h)) == g and uh(k, fa(k, g, h)) == h or km(k) == kn(k) and ug(k, fa(k, g, h)) == h and uh(k, fa(k, g, h)) == g) for k in range(50) for g in range(na(kf(k), km(k))) for h in range(na(kf(k), kn(k))))
assert all(up(kf(k), us(k, a)) == ash(kf(k), km(k), ug(k, a)) and uq(kf(k), us(k, a)) == ash(kf(k), kn(k), uh(k, a)) or uq(kf(k), us(k, a)) == ash(kf(k), km(k), ug(k, a)) and up(kf(k), us(k, a)) == ash(kf(k), kn(k), uh(k, a)) for k in range(50) for a in range(kA(k)))
def ax(k: Nat, a: Nat, n: Nat) -> Nat:
    return fx(kf(k), kM(k), us(k, a), n)
assert all(xp(kf(k), kM(k), ax(k, a, n) + v) == us(k, a) and xn(kf(k), kM(k), ax(k, a, n) + v) == n and xv(kf(k), kM(k), ax(k, a, n) + v) == v for k in range(50) for a in range(kA(k)) for n in range(aL(k, a) // 2 + 1) for v in range(aL(k, a) - 2 * n + 1))
def den_d(k: Nat, a: Nat, n: Nat, v: Nat) -> Real:
    f = kf(k)
    s = ash(f, km(k), ug(k, a))
    t = ash(f, kn(k), uh(k, a))
    d = adg(f, km(k), ug(k, a))
    e = adg(f, kn(k), uh(k, a))
    return sum(aco(f, km(k), ug(k, a), i) * aco(f, kn(k), uh(k, a), j) * esf(sex(s), sex(t), km(k), kn(k), kj(k), i, j, n) * ezf(sex(s), sex(t), sce(s) - sce(t), d - 2 * i, e - 2 * j, v) if n <= i + j + kj(k) and v + 2 * (i + j) <= d + e else 0 for i in range(d // 2 + 1) for j in range(e // 2 + 1))
@table(262144)
def den_z(q_: Nat) -> Nat:
    k = q_ // (4608)
    a = q_ % (4608)
    return (aL(k, a) // 2 + 1) * (aL(k, a) + 1) if k < (50) and (a < kA(k)) else 0
@table(262145)
def den_s(q_: Nat) -> Nat:
    return 0 if q_ == 0 else den_s(q_ - 1) + den_z(q_ - 1)
def den_o(p_: Nat, l_: Nat, b_: Nat) -> Nat:
    return l_ if b_ == 0 else den_o(p_, l_ + pow2(b_ - 1) if den_s(l_ + pow2(b_ - 1)) <= p_ else l_, b_ - 1)
den_n = den_s(262144)
@table(den_n)
def den_t(p_: Nat) -> Real:
    q_ = den_o(p_, 0, 18)
    k_ = p_ - den_s(q_)
    k = q_ // (4608)
    a = q_ % (4608)
    n1_ = aL(k, a) + 1
    n = k_ // n1_
    v = k_ % n1_
    return den_d(k, a, n, v)
def den(k: Nat, a: Nat, n: Nat, v: Nat) -> Real:
    q_ = (k) * (4608) + a
    n1_ = aL(k, a) + 1
    p_ = den_s(q_) + ((n) * n1_ + v)
    return den_t(p_) if q_ < 262144 and p_ < den_s(q_ + 1) and a < (4608) and v < n1_ else den_d(k, a, n, v)
def eh1_d(k: Nat, x: Nat, a: Nat) -> Real:
    f = kf(k)
    M = kM(k)
    L = aL(k, a)
    P = us(k, a)
    Q = xp(f, M, x)
    i = xn(f, M, x)
    j = xv(f, M, x)
    r = sum(den(k, a, n, v) * eR(f, P, Q, M + n + i, v + j) for n in range(L // 2 + 1) for v in range(L - 2 * n + 1))
    return r if (M + j) % 2 == 0 else -r
@table(64)
def eh1_z(q_: Nat) -> Nat:
    k = q_
    return (kX(k)) * (kA(k)) if k < (50) else 0
@table(65)
def eh1_s(q_: Nat) -> Nat:
    return 0 if q_ == 0 else eh1_s(q_ - 1) + eh1_z(q_ - 1)
def eh1_o(p_: Nat, l_: Nat, b_: Nat) -> Nat:
    return l_ if b_ == 0 else eh1_o(p_, l_ + pow2(b_ - 1) if eh1_s(l_ + pow2(b_ - 1)) <= p_ else l_, b_ - 1)
eh1_n = eh1_s(64)
@table(eh1_n)
def eh1_t(p_: Nat) -> Real:
    q_ = eh1_o(p_, 0, 6)
    k_ = p_ - eh1_s(q_)
    k = q_
    n1_ = kA(k)
    x = k_ // n1_
    a = k_ % n1_
    return eh1_d(k, x, a)
def eh1(k: Nat, x: Nat, a: Nat) -> Real:
    q_ = k
    n1_ = kA(k)
    p_ = eh1_s(q_) + ((x) * n1_ + a)
    return eh1_t(p_) if q_ < 64 and p_ < eh1_s(q_ + 1) and a < n1_ else eh1_d(k, x, a)
@table(50)
def kG(k: Nat) -> Nat:
    return na(kf(k), km(k))
@table(50)
def kJ(k: Nat) -> Nat:
    return nm(kf(k), kn(k))
def eh2_d(k: Nat, x: Nat, j: Nat, g: Nat) -> Real:
    f = kf(k)
    m = kn(k)
    return sum(mc(f, m, j, h) * eh1(k, x, fa(k, g, h)) for h in range(na(f, m)))
@table(64)
def eh2_z(q_: Nat) -> Nat:
    k = q_
    return (kX(k)) * (kJ(k)) * (kG(k)) if k < (50) else 0
@table(65)
def eh2_s(q_: Nat) -> Nat:
    return 0 if q_ == 0 else eh2_s(q_ - 1) + eh2_z(q_ - 1)
def eh2_o(p_: Nat, l_: Nat, b_: Nat) -> Nat:
    return l_ if b_ == 0 else eh2_o(p_, l_ + pow2(b_ - 1) if eh2_s(l_ + pow2(b_ - 1)) <= p_ else l_, b_ - 1)
eh2_n = eh2_s(64)
@table(eh2_n)
def eh2_t(p_: Nat) -> Real:
    q_ = eh2_o(p_, 0, 6)
    k_ = p_ - eh2_s(q_)
    k = q_
    n1_ = kJ(k)
    n2_ = kG(k)
    x = k_ // n2_ // n1_
    j = k_ // n2_ % n1_
    g = k_ % n2_
    return eh2_d(k, x, j, g)
def eh2(k: Nat, x: Nat, j: Nat, g: Nat) -> Real:
    q_ = k
    n1_ = kJ(k)
    n2_ = kG(k)
    p_ = eh2_s(q_) + (((x) * n1_ + j) * n2_ + g)
    return eh2_t(p_) if q_ < 64 and p_ < eh2_s(q_ + 1) and j < n1_ and g < n2_ else eh2_d(k, x, j, g)
def eh3_d(k: Nat, x: Nat, b: Nat) -> Real:
    f = kf(k)
    m = km(k)
    i = bi(k, b)
    j = bj(k, b)
    return sum(mc(f, m, i, g) * eh2(k, x, j, g) for g in range(na(f, m)))
@table(64)
def eh3_z(q_: Nat) -> Nat:
    k = q_
    return (kX(k)) * (kB(k)) if k < (50) else 0
@table(65)
def eh3_s(q_: Nat) -> Nat:
    return 0 if q_ == 0 else eh3_s(q_ - 1) + eh3_z(q_ - 1)
def eh3_o(p_: Nat, l_: Nat, b_: Nat) -> Nat:
    return l_ if b_ == 0 else eh3_o(p_, l_ + pow2(b_ - 1) if eh3_s(l_ + pow2(b_ - 1)) <= p_ else l_, b_ - 1)
eh3_n = eh3_s(64)
@table(eh3_n)
def eh3_t(p_: Nat) -> Real:
    q_ = eh3_o(p_, 0, 6)
    k_ = p_ - eh3_s(q_)
    k = q_
    n1_ = kB(k)
    x = k_ // n1_
    b = k_ % n1_
    return eh3_d(k, x, b)
def eh3(k: Nat, x: Nat, b: Nat) -> Real:
    q_ = k
    n1_ = kB(k)
    p_ = eh3_s(q_) + ((x) * n1_ + b)
    return eh3_t(p_) if q_ < 64 and p_ < eh3_s(q_ + 1) and b < n1_ else eh3_d(k, x, b)
def eh4_d(l: Nat, k: Nat, x: Nat, a: Nat) -> Real:
    L = aL(k, a)
    return sum(den(k, a, n, v) * eh3(l, ax(k, a, n) + v, x) for n in range(L // 2 + 1) for v in range(L - 2 * n + 1))
@table(4096)
def eh4_z(q_: Nat) -> Nat:
    l = q_ // (50)
    k = q_ % (50)
    return (kB(l)) * (kA(k)) if l < (50) and (l <= k and kf(l) == kf(k) and kM(l) == kM(k)) else 0
@table(4097)
def eh4_s(q_: Nat) -> Nat:
    return 0 if q_ == 0 else eh4_s(q_ - 1) + eh4_z(q_ - 1)
def eh4_o(p_: Nat, l_: Nat, b_: Nat) -> Nat:
    return l_ if b_ == 0 else eh4_o(p_, l_ + pow2(b_ - 1) if eh4_s(l_ + pow2(b_ - 1)) <= p_ else l_, b_ - 1)
eh4_n = eh4_s(4096)
@table(eh4_n)
def eh4_t(p_: Nat) -> Real:
    q_ = eh4_o(p_, 0, 12)
    k_ = p_ - eh4_s(q_)
    l = q_ // (50)
    k = q_ % (50)
    n1_ = kA(k)
    x = k_ // n1_
    a = k_ % n1_
    return eh4_d(l, k, x, a)
def eh4(l: Nat, k: Nat, x: Nat, a: Nat) -> Real:
    q_ = (l) * (50) + k
    n1_ = kA(k)
    p_ = eh4_s(q_) + ((x) * n1_ + a)
    return eh4_t(p_) if q_ < 4096 and p_ < eh4_s(q_ + 1) and k < (50) and a < n1_ else eh4_d(l, k, x, a)
def eh5_d(l: Nat, k: Nat, x: Nat, j: Nat, g: Nat) -> Real:
    f = kf(k)
    m = kn(k)
    return sum(mc(f, m, j, h) * eh4(l, k, x, fa(k, g, h)) for h in range(na(f, m)))
@table(4096)
def eh5_z(q_: Nat) -> Nat:
    l = q_ // (50)
    k = q_ % (50)
    return (kB(l)) * (kJ(k)) * (kG(k)) if l < (50) and (l <= k and kf(l) == kf(k) and kM(l) == kM(k)) else 0
@table(4097)
def eh5_s(q_: Nat) -> Nat:
    return 0 if q_ == 0 else eh5_s(q_ - 1) + eh5_z(q_ - 1)
def eh5_o(p_: Nat, l_: Nat, b_: Nat) -> Nat:
    return l_ if b_ == 0 else eh5_o(p_, l_ + pow2(b_ - 1) if eh5_s(l_ + pow2(b_ - 1)) <= p_ else l_, b_ - 1)
eh5_n = eh5_s(4096)
@table(eh5_n)
def eh5_t(p_: Nat) -> Real:
    q_ = eh5_o(p_, 0, 12)
    k_ = p_ - eh5_s(q_)
    l = q_ // (50)
    k = q_ % (50)
    n1_ = kJ(k)
    n2_ = kG(k)
    x = k_ // n2_ // n1_
    j = k_ // n2_ % n1_
    g = k_ % n2_
    return eh5_d(l, k, x, j, g) if l < k or j <= bj(l, x) else 0
def eh5(l: Nat, k: Nat, x: Nat, j: Nat, g: Nat) -> Real:
    q_ = (l) * (50) + k
    n1_ = kJ(k)
    n2_ = kG(k)
    p_ = eh5_s(q_) + (((x) * n1_ + j) * n2_ + g)
    return eh5_t(p_) if q_ < 4096 and p_ < eh5_s(q_ + 1) and k < (50) and j < n1_ and g < n2_ and (l < k or j <= bj(l, x)) else eh5_d(l, k, x, j, g)
def eh6_d(l: Nat, k: Nat, x: Nat, b: Nat) -> Real:
    f = kf(k)
    m = km(k)
    i = bi(k, b)
    j = bj(k, b)
    return sum(mc(f, m, i, g) * eh5(l, k, x, j, g) for g in range(na(f, m)))
@table(4096)
def eh6_z(q_: Nat) -> Nat:
    l = q_ // (50)
    k = q_ % (50)
    return (kB(l)) * (kB(k)) if l < (50) and (l <= k and kf(l) == kf(k) and kM(l) == kM(k)) else 0
@table(4097)
def eh6_s(q_: Nat) -> Nat:
    return 0 if q_ == 0 else eh6_s(q_ - 1) + eh6_z(q_ - 1)
def eh6_o(p_: Nat, l_: Nat, b_: Nat) -> Nat:
    return l_ if b_ == 0 else eh6_o(p_, l_ + pow2(b_ - 1) if eh6_s(l_ + pow2(b_ - 1)) <= p_ else l_, b_ - 1)
eh6_n = eh6_s(4096)
@table(eh6_n)
def eh6_t(p_: Nat) -> Real:
    q_ = eh6_o(p_, 0, 12)
    k_ = p_ - eh6_s(q_)
    l = q_ // (50)
    k = q_ % (50)
    n1_ = kB(k)
    x = k_ // n1_
    b = k_ % n1_
    return eh6_d(l, k, x, b) if l < k or b <= x else 0
def eh6(l: Nat, k: Nat, x: Nat, b: Nat) -> Real:
    q_ = (l) * (50) + k
    n1_ = kB(k)
    p_ = eh6_s(q_) + ((x) * n1_ + b)
    return eh6_t(p_) if q_ < 4096 and p_ < eh6_s(q_ + 1) and k < (50) and b < n1_ and (l < k or b <= x) else eh6_d(l, k, x, b)
def ok(f: Nat, p: Nat, r: Nat) -> Nat: ...
def ob(f: Nat, p: Nat, r: Nat) -> Nat: ...
assert all(ok(f, p, r) < 50 and kf(ok(f, p, r)) == f and kj(ok(f, p, r)) == min(ca(oc(f, p)) + ca(oc(f, r)), cb(oc(f, p)) + cb(oc(f, r))) and (km(ok(f, p, r)) == cm(oc(f, p)) and kn(ok(f, p, r)) == cm(oc(f, r)) and bi(ok(f, p, r), ob(f, p, r)) == oi(f, p) and bj(ok(f, p, r), ob(f, p, r)) == oi(f, r) or km(ok(f, p, r)) == cm(oc(f, r)) and kn(ok(f, p, r)) == cm(oc(f, p)) and bi(ok(f, p, r), ob(f, p, r)) == oi(f, r) and bj(ok(f, p, r), ob(f, p, r)) == oi(f, p)) for f in range(2) for p in range(no(f)) for r in range(no(f)))
def eV(l: Nat, k: Nat, x: Nat, b: Nat) -> Real:
    return eh6(l, k, x, b) if l < k or l == k and b <= x else eh6(k, l, b, x)
def eE(f: Nat, p: Nat, r: Nat, q: Nat, s: Nat) -> Real:
    return eV(ok(f, p, r), ok(f, q, s), ob(f, p, r), ob(f, q, s)) if om(f, p) + om(f, r) == om(f, q) + om(f, s) else 0

def nt(A: Nat, m: Nat) -> Nat: ...
def hn(A: Nat) -> Nat: ...
def hZ(A: Nat) -> Real: ...
def pth() -> Real: ...
def ptt() -> Real: ...
def pka() -> Real: ...
def otd(a: Nat, m: Nat, i: Nat, g: Nat) -> Real: ...
def msh(k: Nat, i: Nat) -> Real: ...
def msn(k: Nat) -> Nat: ...
@table(4, 7)
def tof(A: Nat, m: Nat) -> Nat:
    return sum(nt(B, m) for B in range(A))
@table(3)
def hE(A: Nat) -> Real:
    return hZ(A) ** 2 / (2 * (1 - pth()) * (real(hn(A)) + 1) ** 2)
def tco_d(a: Nat, A: Nat, m: Nat, j: Nat, g: Nat) -> Real:
    return otd(a, m, tof(A, m) + j, g) if a < 4 else hE(A) * otd(0, m, tof(A, m) + j, g) - hZ(A) * otd(1, m, tof(A, m) + j, g) - otd(2, m, tof(A, m) + j, g)
@table(128)
def tco_z(q_: Nat) -> Nat:
    a = q_ // (7) // (3)
    A = q_ // (7) % (3)
    m = q_ % (7)
    return (nt(A, m)) * (nx(0, m)) if a < (5) else 0
@table(129)
def tco_s(q_: Nat) -> Nat:
    return 0 if q_ == 0 else tco_s(q_ - 1) + tco_z(q_ - 1)
def tco_o(p_: Nat, l_: Nat, b_: Nat) -> Nat:
    return l_ if b_ == 0 else tco_o(p_, l_ + pow2(b_ - 1) if tco_s(l_ + pow2(b_ - 1)) <= p_ else l_, b_ - 1)
tco_n = tco_s(128)
@table(tco_n)
def tco_t(p_: Nat) -> Real:
    q_ = tco_o(p_, 0, 7)
    k_ = p_ - tco_s(q_)
    a = q_ // (7) // (3)
    A = q_ // (7) % (3)
    m = q_ % (7)
    n1_ = nx(0, m)
    j = k_ // n1_
    g = k_ % n1_
    return tco_d(a, A, m, j, g)
def tco(a: Nat, A: Nat, m: Nat, j: Nat, g: Nat) -> Real:
    q_ = ((a) * (3) + A) * (7) + m
    n1_ = nx(0, m)
    p_ = tco_s(q_) + ((j) * n1_ + g)
    return tco_t(p_) if q_ < 128 and p_ < tco_s(q_ + 1) and A < (3) and m < (7) and g < n1_ else tco_d(a, A, m, j, g)
def tqf(w: Nat, l: Nat, k: Nat, a: Nat, b: Nat, A: Nat, m: Nat, i: Nat, j: Nat) -> Real:
    return sum(0 if tco(a, A, m, i, g) == 0 else tco(a, A, m, i, g) * sum(tco(b, A, m, j, h) * el(w, l, k, 0, m, g, h) for h in range(nx(0, m))) for g in range(nx(0, m)))
assert 0 < pth() and pth() < 1 and 0 < ptt()
assert all(0 < hZ(A) and sum((2 * l + 1) * (hn(A) - l) for l in range(hn(A))) <= sum(nt(A, cm(c)) for c in range(13)) for A in range(3))
assert all(psd(nt(A, m), lambda i, j: hZ(A) * tqf(A, 0, 0, 0, 0, A, m, i, j) - (1 - pth()) * tqf(6, 1, 0, 0, 0, A, m, i, j) - hE(A) * tqf(6, 0, 0, 0, 0, A, m, i, j) - (1 if i == j else 0)) for A in range(3) for m in range(7))
def tep_d(e: Nat, A: Nat, m: Nat, j: Nat) -> Real:
    return (1 - pth()) ** 2 * tqf(6, 1, 1, 0, 0, A, m, j, j) + 2 * (1 - pth()) * tqf(6, 1, 0, 0, 4, A, m, j, j) + tqf(6, 0, 0, 4, 4, A, m, j, j) if e == 0 else tqf(A + 3, 0, 0, 1, 1, A, m, j, j) - 2 * tqf(6, 0, 0, 1, 0, A, m, j, j) + tqf(A, 0, 0, 0, 0, A, m, j, j) if e == 1 else tqf(A + 8 + 4, 0, 0, 2, 2, A, m, j, j) - 2 * tqf(A + 8, 0, 0, 2, 3, A, m, j, j) + tqf(6, 0, 0, 3, 3, A, m, j, j)
@table(128)
def tep_z(q_: Nat) -> Nat:
    e = q_ // (7) // (3)
    A = q_ // (7) % (3)
    m = q_ % (7)
    return (nt(A, m)) if e < (3) else 0
@table(129)
def tep_s(q_: Nat) -> Nat:
    return 0 if q_ == 0 else tep_s(q_ - 1) + tep_z(q_ - 1)
def tep_o(p_: Nat, l_: Nat, b_: Nat) -> Nat:
    return l_ if b_ == 0 else tep_o(p_, l_ + pow2(b_ - 1) if tep_s(l_ + pow2(b_ - 1)) <= p_ else l_, b_ - 1)
tep_n = tep_s(128)
@table(tep_n)
def tep_t(p_: Nat) -> Real:
    q_ = tep_o(p_, 0, 7)
    k_ = p_ - tep_s(q_)
    e = q_ // (7) // (3)
    A = q_ // (7) % (3)
    m = q_ % (7)
    j = k_
    return tep_d(e, A, m, j)
def tep(e: Nat, A: Nat, m: Nat, j: Nat) -> Real:
    q_ = ((e) * (3) + A) * (7) + m
    p_ = tep_s(q_) + (j)
    return tep_t(p_) if q_ < 128 and p_ < tep_s(q_ + 1) and A < (3) and m < (7) else tep_d(e, A, m, j)
@table(3, 3)
def teps(e: Nat, A: Nat) -> Real:
    return sum(tep(e, A, cm(c), j) for c in range(13) for j in range(nt(A, cm(c))))
@table(3)
def tk0(A: Nat) -> Real:
    return hE(A) + 8 * teps(0, A) + 3 * (1 - pth()) * exp(chl(A))
@table(3)
def tk1(A: Nat) -> Real:
    return hZ(A) - 3 / 2 * hZ(A) ** 2 * teps(1, A)
@table(3)
def tk2(A: Nat) -> Real:
    return 2 * (1 - pth()) * exp(chl(A)) ** 2
@table(3)
def tka(A: Nat) -> Real:
    return 2 * exp(chl(A))
def dlo(i: Nat, j: Nat, c: Real) -> Real:
    return max(0, max(0 if i == 0 else msh(0, i) - c, 0 if i == msn(0) else c - msh(0, i + 1))) ** 2 + (0 if j == 0 else msh(1, j))
def dhi(i: Nat, j: Nat, c: Real) -> Real:
    return max(c - msh(0, i), msh(0, i + 1) - c) ** 2 + msh(1, j + 1)
def elo(i: Nat, j: Nat, a: Real, c: Real) -> Real:
    return 0 if i == 0 or i == msn(0) or j == msn(1) else exp(-a * dhi(i, j, c))
def ilo(i: Nat, j: Nat, c: Real) -> Real:
    return 0 if i == 0 or i == msn(0) or j == msn(1) else 1 / sqrt(dhi(i, j, c))
def clo(i: Nat, j: Nat, A: Nat) -> Real:
    return chw(A) ** 2 * elo(i, j, tka(A), nc(A))
def chi(i: Nat, j: Nat, A: Nat) -> Real:
    return chw(A) ** 2 * exp(-tka(A) * dlo(i, j, nc(A)))
def klo(i: Nat, j: Nat, A: Nat) -> Real:
    return tk1(A) * clo(i, j, A) - (1 + ptt()) * nz(A)
def plo(i: Nat, j: Nat, A: Nat) -> Real:
    k = klo(i, j, A)
    return (k * ilo(i, j, nc(A)) if 0 <= k else k * (1 / sqrt(dlo(i, j, nc(A))))) + tk2(A) * (clo(i, j, A) * dlo(i, j, nc(A))) - tk0(A) * chi(i, j, A) - 8 * teps(2, A)
def ptot(i: Nat, j: Nat) -> Real:
    return sum(plo(i, j, A) for A in range(3)) + sum(gw(7, t) * elo(i, j, ga(7, t), gc(7, t)) for t in range(gn(7))) + pka()
assert all(0 <= tk0(A) and 0 <= tk1(A) and 0 <= tk2(A) for A in range(3))
assert all(0 <= gw(7, t) for t in range(gn(7)))
assert all(0 <= ptot(i, j) and sum(chi(i, j, A) for A in range(3)) <= 1 and all(0 < dlo(i, j, nc(B)) or 0 <= klo(i, j, B) for B in range(3)) for i in range(msn(0) + 1) for j in range(msn(1) + 1))

def nR() -> Nat: ...
def rwt(t: Nat) -> Real: ...
def rlt(t: Nat) -> Real: ...
def rde() -> Real: ...
def pcc() -> Real: ...
def pdl() -> Real: ...
def pmn() -> Nat: ...
def pmh(k: Nat) -> Real: ...
def pmb(k: Nat) -> Nat: ...
def psn(k: Nat) -> Nat:
    return nU() if k == 0 else nK() if k == 1 else nR()
def psw_d(k: Nat, t: Nat) -> Real:
    return uw(t) if k == 0 else -exp(klw(t)) if k == 1 else rwt(t)
@table(4)
def psw_z(q_: Nat) -> Nat:
    k = q_
    return (psn(k)) if k < (3) else 0
@table(5)
def psw_s(q_: Nat) -> Nat:
    return 0 if q_ == 0 else psw_s(q_ - 1) + psw_z(q_ - 1)
def psw_o(p_: Nat, l_: Nat, b_: Nat) -> Nat:
    return l_ if b_ == 0 else psw_o(p_, l_ + pow2(b_ - 1) if psw_s(l_ + pow2(b_ - 1)) <= p_ else l_, b_ - 1)
psw_n = psw_s(4)
@table(psw_n)
def psw_t(p_: Nat) -> Real:
    q_ = psw_o(p_, 0, 2)
    k_ = p_ - psw_s(q_)
    k = q_
    t = k_
    return psw_d(k, t)
def psw(k: Nat, t: Nat) -> Real:
    q_ = k
    p_ = psw_s(q_) + (t)
    return psw_t(p_) if q_ < 4 and p_ < psw_s(q_ + 1) else psw_d(k, t)
def psa_d(k: Nat, t: Nat) -> Real:
    return ua(t) if k == 0 else exp(kla(t)) if k == 1 else exp(rlt(t)) / 2
@table(4)
def psa_z(q_: Nat) -> Nat:
    k = q_
    return (psn(k)) if k < (3) else 0
@table(5)
def psa_s(q_: Nat) -> Nat:
    return 0 if q_ == 0 else psa_s(q_ - 1) + psa_z(q_ - 1)
def psa_o(p_: Nat, l_: Nat, b_: Nat) -> Nat:
    return l_ if b_ == 0 else psa_o(p_, l_ + pow2(b_ - 1) if psa_s(l_ + pow2(b_ - 1)) <= p_ else l_, b_ - 1)
psa_n = psa_s(4)
@table(psa_n)
def psa_t(p_: Nat) -> Real:
    q_ = psa_o(p_, 0, 2)
    k_ = p_ - psa_s(q_)
    k = q_
    t = k_
    return psa_d(k, t)
def psa(k: Nat, t: Nat) -> Real:
    q_ = k
    p_ = psa_s(q_) + (t)
    return psa_t(p_) if q_ < 4 and p_ < psa_s(q_ + 1) else psa_d(k, t)
@table(pmn() + 2)
def pms(i: Nat) -> Real:
    return (exp(sum(real(i - pmb(k)) * pmh(k) for k in range(7))) - 1) / 2 ** 30
def pgl(k: Nat, i: Nat, y: Real) -> Real:
    return sum(exp(-psa(k, t) * pms(i)) * (psw(k, t) * (1 - psa(k, t) * (y - pms(i))) - abs(psw(k, t)) * (psa(k, t) * (pms(i + 1) - pms(i))) ** 2) for t in range(psn(k)))
def pgi(k: Nat) -> Real:
    return sum(psw(k, t) if psa(k, t) == 0 else -abs(psw(k, t)) * exp(-psa(k, t) * pms(pmn())) for t in range(psn(k)))
def pgw(i: Nat, y: Real) -> Real:
    return (3 * pms(i + 1) - y) / (2 * sqrt(pms(i + 1)) ** 3) + pgl(1, i, y) + pdl()
def pgood(u: Real, w: Real) -> Real:
    return min(u, u * w - 1)
assert all(0 < pms(i + 1) and 0 < pgood(pgl(0, i, pms(i + e)), pgw(i, pms(i + e))) and 0 < pgood(pgl(2, i, pms(i + e)) + rde(), pms(i + e) + pcc()) for i in range(pmn()) for e in range(2))
assert 0 < pgood(pgi(0), pgi(1) + pdl())
assert 0 < pgood(pgi(2) + rde(), pms(pmn()) + pcc())

def ny(m: Nat) -> Nat: ...
def pmu() -> Real: ...
def pom() -> Real: ...
def od(a: Nat, m: Nat, i: Nat, g: Nat) -> Real: ...
def olam(m: Nat, i: Nat, j: Nat) -> Real: ...
def oyc(m: Nat, i: Nat, g: Nat) -> Real: ...
def oZ0(m: Nat, i: Nat, j: Nat) -> Real: ...
def oP0(m: Nat, i: Nat, j: Nat) -> Real: ...
def oN0(m: Nat, i: Nat, j: Nat) -> Real: ...
def nu(m: Nat) -> Nat:
    return tof(3, m) + nm(0, m)
bka = -pmu() - pth() * pcc()
assert 0 < pom() and pka() + pom() <= bka and all(na(0, m) <= ny(m) and ny(m) <= nx(0, m) for m in range(7)) and sum(nm(0, cm(c)) for c in range(13)) == no(0)
def bF_d(m: Nat, i: Nat, g: Nat) -> Real:
    return otd(3, m, i, g) if i < tof(3, m) else mc(0, m, i - tof(3, m), g) if g < na(0, m) else 0
@table(8)
def bF_z(q_: Nat) -> Nat:
    m = q_
    return (nu(m)) * (nx(0, m)) if m < (7) else 0
@table(9)
def bF_s(q_: Nat) -> Nat:
    return 0 if q_ == 0 else bF_s(q_ - 1) + bF_z(q_ - 1)
def bF_o(p_: Nat, l_: Nat, b_: Nat) -> Nat:
    return l_ if b_ == 0 else bF_o(p_, l_ + pow2(b_ - 1) if bF_s(l_ + pow2(b_ - 1)) <= p_ else l_, b_ - 1)
bF_n = bF_s(8)
@table(bF_n)
def bF_t(p_: Nat) -> Real:
    q_ = bF_o(p_, 0, 3)
    k_ = p_ - bF_s(q_)
    m = q_
    n1_ = nx(0, m)
    i = k_ // n1_
    g = k_ % n1_
    return bF_d(m, i, g)
def bF(m: Nat, i: Nat, g: Nat) -> Real:
    q_ = m
    n1_ = nx(0, m)
    p_ = bF_s(q_) + ((i) * n1_ + g)
    return bF_t(p_) if q_ < 8 and p_ < bF_s(q_ + 1) and g < n1_ else bF_d(m, i, g)
def bY_d(m: Nat, i: Nat, g: Nat) -> Real:
    return sum(olam(m, i, nu(m) + k) * oyc(m, k, g) for k in range(ny(m))) if g < ny(m) else 0
@table(8)
def bY_z(q_: Nat) -> Nat:
    m = q_
    return (nu(m) + ny(m)) * (nx(0, m)) if m < (7) else 0
@table(9)
def bY_s(q_: Nat) -> Nat:
    return 0 if q_ == 0 else bY_s(q_ - 1) + bY_z(q_ - 1)
def bY_o(p_: Nat, l_: Nat, b_: Nat) -> Nat:
    return l_ if b_ == 0 else bY_o(p_, l_ + pow2(b_ - 1) if bY_s(l_ + pow2(b_ - 1)) <= p_ else l_, b_ - 1)
bY_n = bY_s(8)
@table(bY_n)
def bY_t(p_: Nat) -> Real:
    q_ = bY_o(p_, 0, 3)
    k_ = p_ - bY_s(q_)
    m = q_
    n1_ = nx(0, m)
    i = k_ // n1_
    g = k_ % n1_
    return bY_d(m, i, g)
def bY(m: Nat, i: Nat, g: Nat) -> Real:
    q_ = m
    n1_ = nx(0, m)
    p_ = bY_s(q_) + ((i) * n1_ + g)
    return bY_t(p_) if q_ < 8 and p_ < bY_s(q_ + 1) and g < n1_ else bY_d(m, i, g)
def bL_d(m: Nat, i: Nat, g: Nat) -> Real:
    return sum(olam(m, i, k) * bF(m, k, g) for k in range(nu(m)))
@table(8)
def bL_z(q_: Nat) -> Nat:
    m = q_
    return (nu(m) + ny(m)) * (nx(0, m)) if m < (7) else 0
@table(9)
def bL_s(q_: Nat) -> Nat:
    return 0 if q_ == 0 else bL_s(q_ - 1) + bL_z(q_ - 1)
def bL_o(p_: Nat, l_: Nat, b_: Nat) -> Nat:
    return l_ if b_ == 0 else bL_o(p_, l_ + pow2(b_ - 1) if bL_s(l_ + pow2(b_ - 1)) <= p_ else l_, b_ - 1)
bL_n = bL_s(8)
@table(bL_n)
def bL_t(p_: Nat) -> Real:
    q_ = bL_o(p_, 0, 3)
    k_ = p_ - bL_s(q_)
    m = q_
    n1_ = nx(0, m)
    i = k_ // n1_
    g = k_ % n1_
    return bL_d(m, i, g)
def bL(m: Nat, i: Nat, g: Nat) -> Real:
    q_ = m
    n1_ = nx(0, m)
    p_ = bL_s(q_) + ((i) * n1_ + g)
    return bL_t(p_) if q_ < 8 and p_ < bL_s(q_ + 1) and g < n1_ else bL_d(m, i, g)
def bA(m: Nat, i: Nat, g: Nat) -> Real:
    return nz(0) * od(1, m, i, g) + nz(1) * od(2, m, i, g) + nz(2) * od(3, m, i, g)
def bco_d(a: Nat, m: Nat, i: Nat, g: Nat) -> Real:
    return od(a, m, i, g) if a < 4 else bY(m, i, g) if a == 4 else bL(m, i, g) if a == 5 else (1 - pth()) * od(0, m, i, g) + pth() * bY(m, i, g) if a == 6 else bka * od(0, m, i, g) - bA(m, i, g) + pth() * pcc() * bY(m, i, g) - bL(m, i, g) if a == 7 else 1 / ptt() * bA(m, i, g) - bL(m, i, g) if a == 8 else 2 * od(0, m, i, g) - bY(m, i, g)
@table(128)
def bco_z(q_: Nat) -> Nat:
    a = q_ // (7)
    m = q_ % (7)
    return (nu(m) + ny(m)) * (nx(0, m)) if a < (10) else 0
@table(129)
def bco_s(q_: Nat) -> Nat:
    return 0 if q_ == 0 else bco_s(q_ - 1) + bco_z(q_ - 1)
def bco_o(p_: Nat, l_: Nat, b_: Nat) -> Nat:
    return l_ if b_ == 0 else bco_o(p_, l_ + pow2(b_ - 1) if bco_s(l_ + pow2(b_ - 1)) <= p_ else l_, b_ - 1)
bco_n = bco_s(128)
@table(bco_n)
def bco_t(p_: Nat) -> Real:
    q_ = bco_o(p_, 0, 7)
    k_ = p_ - bco_s(q_)
    a = q_ // (7)
    m = q_ % (7)
    n1_ = nx(0, m)
    i = k_ // n1_
    g = k_ % n1_
    return bco_d(a, m, i, g)
def bco(a: Nat, m: Nat, i: Nat, g: Nat) -> Real:
    q_ = (a) * (7) + m
    n1_ = nx(0, m)
    p_ = bco_s(q_) + ((i) * n1_ + g)
    return bco_t(p_) if q_ < 128 and p_ < bco_s(q_ + 1) and m < (7) and g < n1_ else bco_d(a, m, i, g)
def bma_d(x: Nat, m: Nat, g: Nat, h: Nat) -> Real:
    return (1 - pth()) * el(6, 1, 0, 0, m, g, h) + bka * el(6, 0, 0, 0, m, g, h) + el(7, 0, 0, 0, m, g, h) - (1 + 1 / ptt()) * sum(nz(A) * el(A, 0, 0, 0, m, g, h) for A in range(3)) - 1 / pom() * el(11, 0, 0, 0, m, g, h) if x == 0 else el(6, 1, 0, 0, m, g, h) + pcc() * el(6, 0, 0, 0, m, g, h) if x == 1 else el(7, 1, 0, 0, m, g, h) if x == 2 else el(x, 0, 0, 0, m, g, h) if x < 8 else el(6, 1, 1, 0, m, g, h) if x == 8 else el(6, 1, 0, 0, m, g, h) if x == 9 else el(6, 0, 0, 0, m, g, h)
@table(128)
def bma_z(q_: Nat) -> Nat:
    x = q_ // (7)
    m = q_ % (7)
    return (nx(0, m)) * (nx(0, m)) if x < (11) else 0
@table(129)
def bma_s(q_: Nat) -> Nat:
    return 0 if q_ == 0 else bma_s(q_ - 1) + bma_z(q_ - 1)
def bma_o(p_: Nat, l_: Nat, b_: Nat) -> Nat:
    return l_ if b_ == 0 else bma_o(p_, l_ + pow2(b_ - 1) if bma_s(l_ + pow2(b_ - 1)) <= p_ else l_, b_ - 1)
bma_n = bma_s(128)
@table(bma_n)
def bma_t(p_: Nat) -> Real:
    q_ = bma_o(p_, 0, 7)
    k_ = p_ - bma_s(q_)
    x = q_ // (7)
    m = q_ % (7)
    n1_ = nx(0, m)
    g = k_ // n1_
    h = k_ % n1_
    return bma_d(x, m, g, h)
def bma(x: Nat, m: Nat, g: Nat, h: Nat) -> Real:
    q_ = (x) * (7) + m
    n1_ = nx(0, m)
    p_ = bma_s(q_) + ((g) * n1_ + h)
    return bma_t(p_) if q_ < 128 and p_ < bma_s(q_ + 1) and m < (7) and h < n1_ else bma_d(x, m, g, h)
def bxa(x: Nat) -> Nat:
    return 0 if x == 0 else 9 if x == 1 else 6 if x == 2 else x - 2 if x < 6 else 8 if x == 6 else 7 if x == 7 or x == 10 else 6
def bxb(x: Nat) -> Nat:
    return 4 if x == 1 else x - 2 if x < 6 else 0 if x < 8 else 6 if x == 8 else 7
def bhq_d(x: Nat, m: Nat, j: Nat, g: Nat) -> Real:
    b = bxb(x)
    return sum(bco(b, m, j, h) * bma(x, m, g, h) for h in range(nx(0, m)))
@table(128)
def bhq_z(q_: Nat) -> Nat:
    x = q_ // (7)
    m = q_ % (7)
    return (nu(m) + ny(m)) * (nx(0, m)) if x < (11) else 0
@table(129)
def bhq_s(q_: Nat) -> Nat:
    return 0 if q_ == 0 else bhq_s(q_ - 1) + bhq_z(q_ - 1)
def bhq_o(p_: Nat, l_: Nat, b_: Nat) -> Nat:
    return l_ if b_ == 0 else bhq_o(p_, l_ + pow2(b_ - 1) if bhq_s(l_ + pow2(b_ - 1)) <= p_ else l_, b_ - 1)
bhq_n = bhq_s(128)
@table(bhq_n)
def bhq_t(p_: Nat) -> Real:
    q_ = bhq_o(p_, 0, 7)
    k_ = p_ - bhq_s(q_)
    x = q_ // (7)
    m = q_ % (7)
    n1_ = nx(0, m)
    j = k_ // n1_
    g = k_ % n1_
    return bhq_d(x, m, j, g)
def bhq(x: Nat, m: Nat, j: Nat, g: Nat) -> Real:
    q_ = (x) * (7) + m
    n1_ = nx(0, m)
    p_ = bhq_s(q_) + ((j) * n1_ + g)
    return bhq_t(p_) if q_ < 128 and p_ < bhq_s(q_ + 1) and m < (7) and g < n1_ else bhq_d(x, m, j, g)
def bqf(x: Nat, m: Nat, i: Nat, j: Nat) -> Real:
    a = bxa(x)
    return sum(bco(a, m, i, g) * bhq(x, m, j, g) for g in range(nx(0, m)))
def bD_d(m: Nat, i: Nat, k: Nat) -> Real:
    return (1 if i == k else 0) - sum(otd(3, m, k, g) * bhq(6, m, i, g) for g in range(nx(0, m)))
@table(8)
def bD_z(q_: Nat) -> Nat:
    m = q_
    return (nu(m) + ny(m)) * (tof(3, m)) if m < (7) else 0
@table(9)
def bD_s(q_: Nat) -> Nat:
    return 0 if q_ == 0 else bD_s(q_ - 1) + bD_z(q_ - 1)
def bD_o(p_: Nat, l_: Nat, b_: Nat) -> Nat:
    return l_ if b_ == 0 else bD_o(p_, l_ + pow2(b_ - 1) if bD_s(l_ + pow2(b_ - 1)) <= p_ else l_, b_ - 1)
bD_n = bD_s(8)
@table(bD_n)
def bD_t(p_: Nat) -> Real:
    q_ = bD_o(p_, 0, 3)
    k_ = p_ - bD_s(q_)
    m = q_
    n1_ = tof(3, m)
    i = k_ // n1_
    k = k_ % n1_
    return bD_d(m, i, k)
def bD(m: Nat, i: Nat, k: Nat) -> Real:
    q_ = m
    n1_ = tof(3, m)
    p_ = bD_s(q_) + ((i) * n1_ + k)
    return bD_t(p_) if q_ < 8 and p_ < bD_s(q_ + 1) and k < n1_ else bD_d(m, i, k)
def bZ(m: Nat, i: Nat, j: Nat) -> Real:
    return 0 if i < tof(3, m) or j < tof(3, m) else (oZ0(m, i - tof(3, m), j - tof(3, m)) if j < nu(m) else 0) if i < nu(m) else -2 * oP0(m, i - nu(m), j - tof(3, m)) if j < nu(m) else -oN0(m, i - nu(m), j - nu(m))
def bW(x: Nat) -> Real:
    return 1 if x == 0 else pth() if x == 1 else -2 / pom() if x == 2 else -nz(x - 3) / ptt() if x < 6 else 2 if x == 6 else -2 / pom() if x == 7 or x == 9 else -1 / pom() if x < 11 else -12 if x == 11 else 2 if x == 12 else -1
def bT(x: Nat, m: Nat, i: Nat, j: Nat) -> Real:
    return bqf(x, m, i, j) if x < 11 else sum(bD(m, i, k) * bD(m, j, k) for k in range(tof(3, m))) if x == 11 else (olam(m, i, j) if j < nu(m) else -olam(m, i, j)) if x == 12 else bZ(m, i, j)
def bJ_d(m: Nat, i: Nat, j: Nat) -> Real:
    return sum(bW(x) * bT(x, m, i, j) for x in range(14))
@table(8)
def bJ_z(q_: Nat) -> Nat:
    m = q_
    return (nu(m) + ny(m)) * (nu(m) + ny(m)) if m < (7) else 0
@table(9)
def bJ_s(q_: Nat) -> Nat:
    return 0 if q_ == 0 else bJ_s(q_ - 1) + bJ_z(q_ - 1)
def bJ_o(p_: Nat, l_: Nat, b_: Nat) -> Nat:
    return l_ if b_ == 0 else bJ_o(p_, l_ + pow2(b_ - 1) if bJ_s(l_ + pow2(b_ - 1)) <= p_ else l_, b_ - 1)
bJ_n = bJ_s(8)
@table(bJ_n)
def bJ_t(p_: Nat) -> Real:
    q_ = bJ_o(p_, 0, 3)
    k_ = p_ - bJ_s(q_)
    m = q_
    n1_ = nu(m) + ny(m)
    i = k_ // n1_
    j = k_ % n1_
    return bJ_d(m, i, j)
def bJ(m: Nat, i: Nat, j: Nat) -> Real:
    q_ = m
    n1_ = nu(m) + ny(m)
    p_ = bJ_s(q_) + ((i) * n1_ + j)
    return bJ_t(p_) if q_ < 8 and p_ < bJ_s(q_ + 1) and j < n1_ else bJ_d(m, i, j)
assert all(psd(nu(m) + ny(m), lambda i, j: bJ(m, i, j)) for m in range(7))
def rph_d(m: Nat, i: Nat, g: Nat) -> Real:
    return sum(oP0(m, k, i) * oyc(m, k, g) for k in range(ny(m)))
@table(8)
def rph_z(q_: Nat) -> Nat:
    m = q_
    return (nm(0, m)) * (ny(m)) if m < (7) else 0
@table(9)
def rph_s(q_: Nat) -> Nat:
    return 0 if q_ == 0 else rph_s(q_ - 1) + rph_z(q_ - 1)
def rph_o(p_: Nat, l_: Nat, b_: Nat) -> Nat:
    return l_ if b_ == 0 else rph_o(p_, l_ + pow2(b_ - 1) if rph_s(l_ + pow2(b_ - 1)) <= p_ else l_, b_ - 1)
rph_n = rph_s(8)
@table(rph_n)
def rph_t(p_: Nat) -> Real:
    q_ = rph_o(p_, 0, 3)
    k_ = p_ - rph_s(q_)
    m = q_
    n1_ = ny(m)
    i = k_ // n1_
    g = k_ % n1_
    return rph_d(m, i, g)
def rph(m: Nat, i: Nat, g: Nat) -> Real:
    q_ = m
    n1_ = ny(m)
    p_ = rph_s(q_) + ((i) * n1_ + g)
    return rph_t(p_) if q_ < 8 and p_ < rph_s(q_ + 1) and g < n1_ else rph_d(m, i, g)
def rN1_d(m: Nat, i: Nat, h: Nat) -> Real:
    return sum(oN0(m, i, j) * oyc(m, j, h) for j in range(ny(m)))
@table(8)
def rN1_z(q_: Nat) -> Nat:
    m = q_
    return (ny(m)) * (ny(m)) if m < (7) else 0
@table(9)
def rN1_s(q_: Nat) -> Nat:
    return 0 if q_ == 0 else rN1_s(q_ - 1) + rN1_z(q_ - 1)
def rN1_o(p_: Nat, l_: Nat, b_: Nat) -> Nat:
    return l_ if b_ == 0 else rN1_o(p_, l_ + pow2(b_ - 1) if rN1_s(l_ + pow2(b_ - 1)) <= p_ else l_, b_ - 1)
rN1_n = rN1_s(8)
@table(rN1_n)
def rN1_t(p_: Nat) -> Real:
    q_ = rN1_o(p_, 0, 3)
    k_ = p_ - rN1_s(q_)
    m = q_
    n1_ = ny(m)
    i = k_ // n1_
    h = k_ % n1_
    return rN1_d(m, i, h)
def rN1(m: Nat, i: Nat, h: Nat) -> Real:
    q_ = m
    n1_ = ny(m)
    p_ = rN1_s(q_) + ((i) * n1_ + h)
    return rN1_t(p_) if q_ < 8 and p_ < rN1_s(q_ + 1) and h < n1_ else rN1_d(m, i, h)
def rN2_d(m: Nat, g: Nat, h: Nat) -> Real:
    return sum(oyc(m, i, g) * rN1(m, i, h) for i in range(ny(m)))
@table(8)
def rN2_z(q_: Nat) -> Nat:
    m = q_
    return (ny(m)) * (ny(m)) if m < (7) else 0
@table(9)
def rN2_s(q_: Nat) -> Nat:
    return 0 if q_ == 0 else rN2_s(q_ - 1) + rN2_z(q_ - 1)
def rN2_o(p_: Nat, l_: Nat, b_: Nat) -> Nat:
    return l_ if b_ == 0 else rN2_o(p_, l_ + pow2(b_ - 1) if rN2_s(l_ + pow2(b_ - 1)) <= p_ else l_, b_ - 1)
rN2_n = rN2_s(8)
@table(rN2_n)
def rN2_t(p_: Nat) -> Real:
    q_ = rN2_o(p_, 0, 3)
    k_ = p_ - rN2_s(q_)
    m = q_
    n1_ = ny(m)
    g = k_ // n1_
    h = k_ % n1_
    return rN2_d(m, g, h)
def rN2(m: Nat, g: Nat, h: Nat) -> Real:
    q_ = m
    n1_ = ny(m)
    p_ = rN2_s(q_) + ((g) * n1_ + h)
    return rN2_t(p_) if q_ < 8 and p_ < rN2_s(q_ + 1) and h < n1_ else rN2_d(m, g, h)

def nG() -> Nat: ...
def nSh() -> Nat: ...
def qsl(s: Nat) -> Nat: ...
def gch(a: Nat) -> Nat: ...
def nq(M: Nat) -> Nat: ...
def qle(M: Nat, j: Nat) -> Real: ...
def qlb(M: Nat, j: Nat) -> Real: ...
def qA(M: Nat, j: Nat) -> Real: ...
def qd(M: Nat, j: Nat) -> Nat: ...
def qX(a: Nat, j: Nat) -> Real: ...
def qep(m: Nat, i: Nat) -> Real: ...
def qla() -> Real: ...
def qet() -> Real: ...
def gred(a: Real, b: Real) -> Real:
    return a * b / (a + b)
def gvol(a: Real, b: Real) -> Real:
    return sqrt(pi / (a + b)) ** 3
def gnrm(t: Real) -> Real:
    return sqrt(1 / (pi * t)) ** 3
@table(2, 40)
def qe(M: Nat, j: Nat) -> Real:
    return exp(qle(M, j))
@table(2, 40)
def qb(M: Nat, j: Nat) -> Real:
    return exp(qlb(M, j))
@table(2, 40)
def qn(M: Nat, j: Nat) -> Real:
    return gnrm(1 / qe(M, j))
def qux(u: Nat) -> Real:
    return 0 if u == 0 else ua(u - 1)
def quw(u: Nat) -> Real:
    return 1 if u == 0 else uw(u - 1)
@table(2, 40, 32)
def qve(M: Nat, j: Nat, u: Nat) -> Real:
    return qe(M, j) + 2 * qux(u)
@table(2, 40, 32)
def qvb(M: Nat, j: Nat, u: Nat) -> Real:
    return 1 / (1 / qb(M, j) + (1 / (2 * qe(M, j)) - 1 / (2 * qve(M, j, u))))
@table(2, 40, 32)
def qvw(M: Nat, j: Nat, u: Nat) -> Real:
    return quw(u) * qn(M, j) ** 2 * (gvol(qb(M, j), 2 * qe(M, j)) / gvol(qvb(M, j, u), 2 * qve(M, j, u)))
@table(2, 40, 32, nSh())
def qsx(M: Nat, j: Nat, u: Nat, s: Nat) -> Real:
    return gred(sex(s), qve(M, j, u))
@table(2, 40, 32, nSh())
def qsn(M: Nat, j: Nat, u: Nat, s: Nat) -> Real:
    return gvol(sex(s), qve(M, j, u))
@table(2, 40, 32, nSh())
def qsp(M: Nat, j: Nat, u: Nat, s: Nat) -> Real:
    return qvb(M, j, u) + qsx(M, j, u, s)
@table(2, 40, 32, nSh())
def qsP(M: Nat, j: Nat, u: Nat, s: Nat) -> Real:
    return (qvb(M, j, u) * qA(M, j) + qsx(M, j, u, s) * sce(s)) / qsp(M, j, u, s)
def qnb(k: Nat, m: Nat) -> Nat:
    return ny(m) if k == 0 else na(0, m)
def qL(M: Nat, j: Nat, jf: Nat, m: Nat, g: Nat) -> Nat:
    return qd(M, j) + adg(0, m, g) + 2 * jf
def qE_d(M: Nat, j: Nat, u: Nat, jf: Nat, m: Nat, g: Nat, n: Nat, v: Nat) -> Real:
    s = ash(0, m, g)
    a = qvb(M, j, u)
    b = qsx(M, j, u, s)
    d = qd(M, j)
    e = adg(0, m, g)
    return qsn(M, j, u, s) * sum(aco(0, m, g, l) * esf(a, b, M, m, jf, i, l, n) * ezf(a, b, qA(M, j) - sce(s), d - 2 * i, e - 2 * l, v) if n <= i + l + jf and v + 2 * (i + l) <= d + e else 0 for i in range(d // 2 + 1) for l in range(e // 2 + 1))
@table(8388608)
def qE_z(q_: Nat) -> Nat:
    M = q_ // (140) // (6) // (2) // (32) // (40)
    j = q_ // (140) // (6) // (2) // (32) % (40)
    u = q_ // (140) // (6) // (2) % (32)
    jf = q_ // (140) // (6) % (2)
    m = q_ // (140) % (6)
    g = q_ % (140)
    return (qL(M, j, jf, m, g) // 2 + 1) * (qL(M, j, jf, m, g) + 1) if M < (2) and (j < nq(M) and jf <= min(M, m) and g < qnb(u, m)) else 0
@table(8388609)
def qE_s(q_: Nat) -> Nat:
    return 0 if q_ == 0 else qE_s(q_ - 1) + qE_z(q_ - 1)
def qE_o(p_: Nat, l_: Nat, b_: Nat) -> Nat:
    return l_ if b_ == 0 else qE_o(p_, l_ + pow2(b_ - 1) if qE_s(l_ + pow2(b_ - 1)) <= p_ else l_, b_ - 1)
qE_n = qE_s(8388608)
@table(qE_n)
def qE_t(p_: Nat) -> Real:
    q_ = qE_o(p_, 0, 23)
    k_ = p_ - qE_s(q_)
    M = q_ // (140) // (6) // (2) // (32) // (40)
    j = q_ // (140) // (6) // (2) // (32) % (40)
    u = q_ // (140) // (6) // (2) % (32)
    jf = q_ // (140) // (6) % (2)
    m = q_ // (140) % (6)
    g = q_ % (140)
    n1_ = qL(M, j, jf, m, g) + 1
    n = k_ // n1_
    v = k_ % n1_
    return qE_d(M, j, u, jf, m, g, n, v)
def qE(M: Nat, j: Nat, u: Nat, jf: Nat, m: Nat, g: Nat, n: Nat, v: Nat) -> Real:
    q_ = (((((M) * (40) + j) * (32) + u) * (2) + jf) * (6) + m) * (140) + g
    n1_ = qL(M, j, jf, m, g) + 1
    p_ = qE_s(q_) + ((n) * n1_ + v)
    return qE_t(p_) if q_ < 8388608 and p_ < qE_s(q_ + 1) and j < (40) and u < (32) and jf < (2) and m < (6) and g < (140) and v < n1_ else qE_d(M, j, u, jf, m, g, n, v)
def qzs(c: Nat) -> Real:
    return -1 if cb(c) <= ca(c) else 1
def qzr(e: Nat, c: Nat, d: Nat) -> Real:
    return (1 - qzs(c) * qzs(d)) / 2 if e == 0 else (1 + qzs(c) * qzs(d)) / 2
def qzi(e: Nat, c: Nat, d: Nat) -> Real:
    return (qzs(c) + qzs(d)) / 2 if e == 0 else (qzs(c) - qzs(d)) / 2 if cm(d) <= cm(c) else (qzs(d) - qzs(c)) / 2
def qwt(m: Nat, n: Nat, a: Real, b: Real, c: Real, d: Real) -> Real:
    return (a * c if m == 0 else (a * c + b * d) / 2) if m == n else 0
def qjf(e: Nat, c: Nat, d: Nat) -> Nat:
    return e * min(cm(c), cm(d))
@table(3, 13, 13)
def qW3(c: Nat, x: Nat, y: Nat) -> Real:
    return sum(qwt(cm(c) + cm(x) - 2 * qjf(e, c, x), cm(y), qzr(e, c, x), qzi(e, c, x), 1, qzs(y)) for e in range(2))
def qW1(c: Nat, d: Nat, x: Nat, e: Nat, f: Nat) -> Real:
    return qwt(cm(c) + cm(x) - 2 * qjf(e, c, x), cm(d) + cm(x) - 2 * qjf(f, d, x), qzr(e, c, x), qzi(e, c, x), qzr(f, d, x), qzi(f, d, x))
@table(3, 3, 7, 7, 7)
def qWm(c: Nat, d: Nat, m: Nat, jf: Nat, jg: Nat) -> Real:
    return sum(qW1(c, d, x, e, f) if cm(x) == m and qjf(e, c, x) == jf and qjf(f, d, x) == jg else 0 for x in range(13) for e in range(2) for f in range(2))
@table(3, 3)
def qWz(c: Nat, d: Nat) -> Real:
    return sum(abs(qWm(c, d, m, jf, jg)) for m in range(7) for jf in range(7) for jg in range(7))
def qns(u: Nat) -> Nat: ...
def qor_d(M: Nat, j: Nat, u: Nat, s: Nat, t: Nat) -> Real:
    return -2 * gred(qsp(M, j, u, s), qsx(M, j, u, t))
@table(4096)
def qor_z(q_: Nat) -> Nat:
    M = q_ // (32) // (40)
    j = q_ // (32) % (40)
    u = q_ % (32)
    return (qns(u)) * (qns(u)) if M < (2) and (j < nq(M)) else 0
@table(4097)
def qor_s(q_: Nat) -> Nat:
    return 0 if q_ == 0 else qor_s(q_ - 1) + qor_z(q_ - 1)
def qor_o(p_: Nat, l_: Nat, b_: Nat) -> Nat:
    return l_ if b_ == 0 else qor_o(p_, l_ + pow2(b_ - 1) if qor_s(l_ + pow2(b_ - 1)) <= p_ else l_, b_ - 1)
qor_n = qor_s(4096)
@table(qor_n)
def qor_t(p_: Nat) -> Real:
    q_ = qor_o(p_, 0, 12)
    k_ = p_ - qor_s(q_)
    M = q_ // (32) // (40)
    j = q_ // (32) % (40)
    u = q_ % (32)
    n1_ = qns(u)
    s = k_ // n1_
    t = k_ % n1_
    return qor_d(M, j, u, s, t)
def qor(M: Nat, j: Nat, u: Nat, s: Nat, t: Nat) -> Real:
    q_ = ((M) * (40) + j) * (32) + u
    n1_ = qns(u)
    p_ = qor_s(q_) + ((s) * n1_ + t)
    return qor_t(p_) if q_ < 4096 and p_ < qor_s(q_ + 1) and j < (40) and u < (32) and t < n1_ else qor_d(M, j, u, s, t)
def qoa_d(M: Nat, j: Nat, u: Nat, s: Nat, t: Nat) -> Real:
    return qvw(M, j, u) * qsn(M, j, u, t) * gvol(qsp(M, j, u, s), qsx(M, j, u, t)) * exp(-gred(qsp(M, j, u, s), qsx(M, j, u, t)) * (qsP(M, j, u, s) - sce(t)) ** 2)
@table(4096)
def qoa_z(q_: Nat) -> Nat:
    M = q_ // (32) // (40)
    j = q_ // (32) % (40)
    u = q_ % (32)
    return (qns(u)) * (qns(u)) if M < (2) and (j < nq(M)) else 0
@table(4097)
def qoa_s(q_: Nat) -> Nat:
    return 0 if q_ == 0 else qoa_s(q_ - 1) + qoa_z(q_ - 1)
def qoa_o(p_: Nat, l_: Nat, b_: Nat) -> Nat:
    return l_ if b_ == 0 else qoa_o(p_, l_ + pow2(b_ - 1) if qoa_s(l_ + pow2(b_ - 1)) <= p_ else l_, b_ - 1)
qoa_n = qoa_s(4096)
@table(qoa_n)
def qoa_t(p_: Nat) -> Real:
    q_ = qoa_o(p_, 0, 12)
    k_ = p_ - qoa_s(q_)
    M = q_ // (32) // (40)
    j = q_ // (32) % (40)
    u = q_ % (32)
    n1_ = qns(u)
    s = k_ // n1_
    t = k_ % n1_
    return qoa_d(M, j, u, s, t)
def qoa(M: Nat, j: Nat, u: Nat, s: Nat, t: Nat) -> Real:
    q_ = ((M) * (40) + j) * (32) + u
    n1_ = qns(u)
    p_ = qoa_s(q_) + ((s) * n1_ + t)
    return qoa_t(p_) if q_ < 4096 and p_ < qoa_s(q_ + 1) and j < (40) and u < (32) and t < n1_ else qoa_d(M, j, u, s, t)
def qoR_d(M: Nat, j: Nat, u: Nat, s: Nat, t: Nat, n: Nat, v: Nat) -> Real:
    z = qsP(M, j, u, s) - sce(t)
    r = qor(M, j, u, s, t)
    return qoa(M, j, u, s, t) * fac2(n) * sum(hc(v, l) * z ** (v - 2 * l) * r ** (n + v - l) for l in range(v // 2 + 1))
@table(8388608)
def qoR_z(q_: Nat) -> Nat:
    M = q_ // (44) // (44) // (32) // (40)
    j = q_ // (44) // (44) // (32) % (40)
    u = q_ // (44) // (44) % (32)
    s = q_ // (44) % (44)
    t = q_ % (44)
    return ((qsl(s) + qsl(t) + M + qd(M, j)) // 2 + 1) * (qsl(s) + qsl(t) + M + qd(M, j) + 1) if M < (2) and (j < nq(M) and max(s, t) < qns(u)) else 0
@table(8388609)
def qoR_s(q_: Nat) -> Nat:
    return 0 if q_ == 0 else qoR_s(q_ - 1) + qoR_z(q_ - 1)
def qoR_o(p_: Nat, l_: Nat, b_: Nat) -> Nat:
    return l_ if b_ == 0 else qoR_o(p_, l_ + pow2(b_ - 1) if qoR_s(l_ + pow2(b_ - 1)) <= p_ else l_, b_ - 1)
qoR_n = qoR_s(8388608)
@table(qoR_n)
def qoR_t(p_: Nat) -> Real:
    q_ = qoR_o(p_, 0, 23)
    k_ = p_ - qoR_s(q_)
    M = q_ // (44) // (44) // (32) // (40)
    j = q_ // (44) // (44) // (32) % (40)
    u = q_ // (44) // (44) % (32)
    s = q_ // (44) % (44)
    t = q_ % (44)
    n1_ = qsl(s) + qsl(t) + M + qd(M, j) + 1
    n = k_ // n1_
    v = k_ % n1_
    return qoR_d(M, j, u, s, t, n, v) if 2 * n + v <= qsl(s) + qsl(t) + M + qd(M, j) else 0
def qoR(M: Nat, j: Nat, u: Nat, s: Nat, t: Nat, n: Nat, v: Nat) -> Real:
    q_ = ((((M) * (40) + j) * (32) + u) * (44) + s) * (44) + t
    n1_ = qsl(s) + qsl(t) + M + qd(M, j) + 1
    p_ = qoR_s(q_) + ((n) * n1_ + v)
    return qoR_t(p_) if q_ < 8388608 and p_ < qoR_s(q_ + 1) and j < (40) and u < (32) and s < (44) and t < (44) and v < n1_ and (2 * n + v <= qsl(s) + qsl(t) + M + qd(M, j)) else qoR_d(M, j, u, s, t, n, v)
@table(20)
def qsg(n: Nat) -> Real:
    return (-1) ** n
@table(7, 140, 4)
def qac(m: Nat, h: Nat, l: Nat) -> Real:
    return aco(0, m, h, l) * qsg(m + (adg(0, m, h) - 2 * l))
def qo1(M: Nat, j: Nat, u: Nat, jf: Nat, m: Nat, m2: Nat, g: Nat, h: Nat) -> Real:
    L = qL(M, j, jf, m, g)
    e = adg(0, m2, h)
    s = ash(0, m, g)
    t = ash(0, m2, h)
    return sum(qE(M, j, u, jf, m, g, n, v) * sum(qac(m2, h, l) * qoR(M, j, u, s, t, m2 + n + l, v + (e - 2 * l)) for l in range(e // 2 + 1)) for n in range(L // 2 + 1) for v in range(L - 2 * n + 1))
def qo3_d(k: Nat, M: Nat, j: Nat, m: Nat, m2: Nat, g: Nat, h: Nat) -> Real:
    return qo1(M, j, 0, (M + m - m2) // 2, m, m2, g, h) if k == 0 else sum(qo1(M, j, u + 1, (M + m - m2) // 2, m, m2, g, h) for u in range(nU()))
@table(8192)
def qo3_z(q_: Nat) -> Nat:
    k = q_ // (7) // (7) // (40) // (2)
    M = q_ // (7) // (7) // (40) % (2)
    j = q_ // (7) // (7) % (40)
    m = q_ // (7) % (7)
    m2 = q_ % (7)
    return (qnb(k, m)) * (qnb(k, m2)) if k < (2) and (j < nq(M) and (m + M == m2 or m2 + M == m)) else 0
@table(8193)
def qo3_s(q_: Nat) -> Nat:
    return 0 if q_ == 0 else qo3_s(q_ - 1) + qo3_z(q_ - 1)
def qo3_o(p_: Nat, l_: Nat, b_: Nat) -> Nat:
    return l_ if b_ == 0 else qo3_o(p_, l_ + pow2(b_ - 1) if qo3_s(l_ + pow2(b_ - 1)) <= p_ else l_, b_ - 1)
qo3_n = qo3_s(8192)
@table(qo3_n)
def qo3_t(p_: Nat) -> Real:
    q_ = qo3_o(p_, 0, 13)
    k_ = p_ - qo3_s(q_)
    k = q_ // (7) // (7) // (40) // (2)
    M = q_ // (7) // (7) // (40) % (2)
    j = q_ // (7) // (7) % (40)
    m = q_ // (7) % (7)
    m2 = q_ % (7)
    n1_ = qnb(k, m2)
    g = k_ // n1_
    h = k_ % n1_
    return qo3_d(k, M, j, m, m2, g, h)
def qo3(k: Nat, M: Nat, j: Nat, m: Nat, m2: Nat, g: Nat, h: Nat) -> Real:
    q_ = ((((k) * (2) + M) * (40) + j) * (7) + m) * (7) + m2
    n1_ = qnb(k, m2)
    p_ = qo3_s(q_) + ((g) * n1_ + h)
    return qo3_t(p_) if q_ < 8192 and p_ < qo3_s(q_ + 1) and M < (2) and j < (40) and m < (7) and m2 < (7) and h < n1_ else qo3_d(k, M, j, m, m2, g, h)
def qS_d(k: Nat, a: Nat, m: Nat, m2: Nat, g: Nat, h: Nat) -> Real:
    return sum(qX(a, j) * qo3(k, cm(gch(a)), j, m, m2, g, h) for j in range(nq(cm(gch(a)))))
@table(2048)
def qS_z(q_: Nat) -> Nat:
    k = q_ // (7) // (7) // (13)
    a = q_ // (7) // (7) % (13)
    m = q_ // (7) % (7)
    m2 = q_ % (7)
    return (qnb(k, m)) * (qnb(k, m2)) if k < (2) and (m + cm(gch(a)) == m2 or m2 + cm(gch(a)) == m) else 0
@table(2049)
def qS_s(q_: Nat) -> Nat:
    return 0 if q_ == 0 else qS_s(q_ - 1) + qS_z(q_ - 1)
def qS_o(p_: Nat, l_: Nat, b_: Nat) -> Nat:
    return l_ if b_ == 0 else qS_o(p_, l_ + pow2(b_ - 1) if qS_s(l_ + pow2(b_ - 1)) <= p_ else l_, b_ - 1)
qS_n = qS_s(2048)
@table(qS_n)
def qS_t(p_: Nat) -> Real:
    q_ = qS_o(p_, 0, 11)
    k_ = p_ - qS_s(q_)
    k = q_ // (7) // (7) // (13)
    a = q_ // (7) // (7) % (13)
    m = q_ // (7) % (7)
    m2 = q_ % (7)
    n1_ = qnb(k, m2)
    g = k_ // n1_
    h = k_ % n1_
    return qS_d(k, a, m, m2, g, h)
def qS(k: Nat, a: Nat, m: Nat, m2: Nat, g: Nat, h: Nat) -> Real:
    q_ = (((k) * (13) + a) * (7) + m) * (7) + m2
    n1_ = qnb(k, m2)
    p_ = qS_s(q_) + ((g) * n1_ + h)
    return qS_t(p_) if q_ < 2048 and p_ < qS_s(q_ + 1) and a < (13) and m < (7) and m2 < (7) and h < n1_ else qS_d(k, a, m, m2, g, h)
def qco(k: Nat, m: Nat, i: Nat, g: Nat) -> Real:
    return rph(m, i, g) if k == 0 else mc(0, m, i, g)
def qSh_d(k: Nat, a: Nat, m: Nat, m2: Nat, g: Nat, i: Nat) -> Real:
    return sum(qco(k, m2, i, h) * qS(k, a, m, m2, g, h) for h in range(qnb(k, m2)))
@table(2048)
def qSh_z(q_: Nat) -> Nat:
    k = q_ // (7) // (7) // (13)
    a = q_ // (7) // (7) % (13)
    m = q_ // (7) % (7)
    m2 = q_ % (7)
    return (qnb(k, m)) * (nm(0, m2)) if k < (2) and (m + cm(gch(a)) == m2 or m2 + cm(gch(a)) == m) else 0
@table(2049)
def qSh_s(q_: Nat) -> Nat:
    return 0 if q_ == 0 else qSh_s(q_ - 1) + qSh_z(q_ - 1)
def qSh_o(p_: Nat, l_: Nat, b_: Nat) -> Nat:
    return l_ if b_ == 0 else qSh_o(p_, l_ + pow2(b_ - 1) if qSh_s(l_ + pow2(b_ - 1)) <= p_ else l_, b_ - 1)
qSh_n = qSh_s(2048)
@table(qSh_n)
def qSh_t(p_: Nat) -> Real:
    q_ = qSh_o(p_, 0, 11)
    k_ = p_ - qSh_s(q_)
    k = q_ // (7) // (7) // (13)
    a = q_ // (7) // (7) % (13)
    m = q_ // (7) % (7)
    m2 = q_ % (7)
    n1_ = nm(0, m2)
    g = k_ // n1_
    i = k_ % n1_
    return qSh_d(k, a, m, m2, g, i)
def qSh(k: Nat, a: Nat, m: Nat, m2: Nat, g: Nat, i: Nat) -> Real:
    q_ = (((k) * (13) + a) * (7) + m) * (7) + m2
    n1_ = nm(0, m2)
    p_ = qSh_s(q_) + ((g) * n1_ + i)
    return qSh_t(p_) if q_ < 2048 and p_ < qSh_s(q_ + 1) and a < (13) and m < (7) and m2 < (7) and i < n1_ else qSh_d(k, a, m, m2, g, i)
@table(2, nG(), no(0), no(0))
def qGP(k: Nat, a: Nat, p: Nat, q: Nat) -> Real:
    m = cm(oc(0, p))
    W = qW3(gch(a), oc(0, p), oc(0, q))
    return 0 if W == 0 else W * sum(qco(k, m, oi(0, p), g) * qSh(k, a, m, cm(oc(0, q)), g, oi(0, q)) for g in range(qnb(k, m)))
@table(4, 7, 50)
def qNb(w: Nat, m: Nat, i: Nat) -> Real:
    return 0 if w == 0 else 1 / 4 if w == 1 else 4 / exp(qep(m, i))
def qNa(w: Nat) -> Nat:
    return 1 if w == 0 else w - 1
@table(4)
def qNc(w: Nat) -> Real:
    return 1 / 2 if w == 1 else 0
def qN0_d(w: Nat, m: Nat, g: Nat, h: Nat) -> Real:
    return real(qNa(w)) * rN2(m, g, h) + sum(rph(m, i, g) * (qNb(w, m, i) * rph(m, i, h) + qNc(w) * (mc(0, m, i, h) if h < na(0, m) else 0)) for i in range(nm(0, m)))
@table(32)
def qN0_z(q_: Nat) -> Nat:
    w = q_ // (7)
    m = q_ % (7)
    return (ny(m)) * (ny(m)) if w < (4) else 0
@table(33)
def qN0_s(q_: Nat) -> Nat:
    return 0 if q_ == 0 else qN0_s(q_ - 1) + qN0_z(q_ - 1)
def qN0_o(p_: Nat, l_: Nat, b_: Nat) -> Nat:
    return l_ if b_ == 0 else qN0_o(p_, l_ + pow2(b_ - 1) if qN0_s(l_ + pow2(b_ - 1)) <= p_ else l_, b_ - 1)
qN0_n = qN0_s(32)
@table(qN0_n)
def qN0_t(p_: Nat) -> Real:
    q_ = qN0_o(p_, 0, 5)
    k_ = p_ - qN0_s(q_)
    w = q_ // (7)
    m = q_ % (7)
    n1_ = ny(m)
    g = k_ // n1_
    h = k_ % n1_
    return qN0_d(w, m, g, h)
def qN0(w: Nat, m: Nat, g: Nat, h: Nat) -> Real:
    q_ = (w) * (7) + m
    n1_ = ny(m)
    p_ = qN0_s(q_) + ((g) * n1_ + h)
    return qN0_t(p_) if q_ < 32 and p_ < qN0_s(q_ + 1) and m < (7) and h < n1_ else qN0_d(w, m, g, h)
def qN_d(w: Nat, m: Nat, g: Nat, h: Nat) -> Real:
    return (qN0(w, m, g, h) + qN0(w, m, h, g)) / 2
@table(32)
def qN_z(q_: Nat) -> Nat:
    w = q_ // (7)
    m = q_ % (7)
    return (ny(m)) * (ny(m)) if w < (4) else 0
@table(33)
def qN_s(q_: Nat) -> Nat:
    return 0 if q_ == 0 else qN_s(q_ - 1) + qN_z(q_ - 1)
def qN_o(p_: Nat, l_: Nat, b_: Nat) -> Nat:
    return l_ if b_ == 0 else qN_o(p_, l_ + pow2(b_ - 1) if qN_s(l_ + pow2(b_ - 1)) <= p_ else l_, b_ - 1)
qN_n = qN_s(32)
@table(qN_n)
def qN_t(p_: Nat) -> Real:
    q_ = qN_o(p_, 0, 5)
    k_ = p_ - qN_s(q_)
    w = q_ // (7)
    m = q_ % (7)
    n1_ = ny(m)
    g = k_ // n1_
    h = k_ % n1_
    return qN_d(w, m, g, h)
def qN(w: Nat, m: Nat, g: Nat, h: Nat) -> Real:
    q_ = (w) * (7) + m
    n1_ = ny(m)
    p_ = qN_s(q_) + ((g) * n1_ + h)
    return qN_t(p_) if q_ < 32 and p_ < qN_s(q_ + 1) and m < (7) and h < n1_ else qN_d(w, m, g, h)
def q2A_d(w: Nat, a: Nat, m: Nat, m2: Nat, g: Nat, h: Nat) -> Real:
    return sum(qS(0, a, m, m2, g, x) * qN(w, m2, x, h) for x in range(ny(m2)))
@table(2048)
def q2A_z(q_: Nat) -> Nat:
    w = q_ // (7) // (7) // (13)
    a = q_ // (7) // (7) % (13)
    m = q_ // (7) % (7)
    m2 = q_ % (7)
    return (ny(m)) * (ny(m2)) if w < (3) and (0 < w and (m + cm(gch(a)) == m2 or m2 + cm(gch(a)) == m)) else 0
@table(2049)
def q2A_s(q_: Nat) -> Nat:
    return 0 if q_ == 0 else q2A_s(q_ - 1) + q2A_z(q_ - 1)
def q2A_o(p_: Nat, l_: Nat, b_: Nat) -> Nat:
    return l_ if b_ == 0 else q2A_o(p_, l_ + pow2(b_ - 1) if q2A_s(l_ + pow2(b_ - 1)) <= p_ else l_, b_ - 1)
q2A_n = q2A_s(2048)
@table(q2A_n)
def q2A_t(p_: Nat) -> Real:
    q_ = q2A_o(p_, 0, 11)
    k_ = p_ - q2A_s(q_)
    w = q_ // (7) // (7) // (13)
    a = q_ // (7) // (7) % (13)
    m = q_ // (7) % (7)
    m2 = q_ % (7)
    n1_ = ny(m2)
    g = k_ // n1_
    h = k_ % n1_
    return q2A_d(w, a, m, m2, g, h)
def q2A(w: Nat, a: Nat, m: Nat, m2: Nat, g: Nat, h: Nat) -> Real:
    q_ = (((w) * (13) + a) * (7) + m) * (7) + m2
    n1_ = ny(m2)
    p_ = q2A_s(q_) + ((g) * n1_ + h)
    return q2A_t(p_) if q_ < 2048 and p_ < q2A_s(q_ + 1) and a < (13) and m < (7) and m2 < (7) and h < n1_ else q2A_d(w, a, m, m2, g, h)
def q2B_d(a: Nat, m: Nat, m2: Nat, g: Nat, h: Nat) -> Real:
    return sum(qN(0, m, g, x) * qS(0, a, m, m2, x, h) for x in range(ny(m)))
@table(1024)
def q2B_z(q_: Nat) -> Nat:
    a = q_ // (7) // (7)
    m = q_ // (7) % (7)
    m2 = q_ % (7)
    return (ny(m)) * (ny(m2)) if a < (13) and (m + cm(gch(a)) == m2 or m2 + cm(gch(a)) == m) else 0
@table(1025)
def q2B_s(q_: Nat) -> Nat:
    return 0 if q_ == 0 else q2B_s(q_ - 1) + q2B_z(q_ - 1)
def q2B_o(p_: Nat, l_: Nat, b_: Nat) -> Nat:
    return l_ if b_ == 0 else q2B_o(p_, l_ + pow2(b_ - 1) if q2B_s(l_ + pow2(b_ - 1)) <= p_ else l_, b_ - 1)
q2B_n = q2B_s(1024)
@table(q2B_n)
def q2B_t(p_: Nat) -> Real:
    q_ = q2B_o(p_, 0, 10)
    k_ = p_ - q2B_s(q_)
    a = q_ // (7) // (7)
    m = q_ // (7) % (7)
    m2 = q_ % (7)
    n1_ = ny(m2)
    g = k_ // n1_
    h = k_ % n1_
    return q2B_d(a, m, m2, g, h)
def q2B(a: Nat, m: Nat, m2: Nat, g: Nat, h: Nat) -> Real:
    q_ = ((a) * (7) + m) * (7) + m2
    n1_ = ny(m2)
    p_ = q2B_s(q_) + ((g) * n1_ + h)
    return q2B_t(p_) if q_ < 1024 and p_ < q2B_s(q_ + 1) and m < (7) and m2 < (7) and h < n1_ else q2B_d(a, m, m2, g, h)
def qT2(w: Nat, a: Nat, b: Nat) -> Real:
    return sum(0 if qW3(gch(a), x, y) * qW3(gch(b), x, y) == 0 else qW3(gch(a), x, y) * qW3(gch(b), x, y) * sum(q2A(w, a, cm(x), cm(y), g, h) * q2B(b, cm(x), cm(y), g, h) for g in range(ny(cm(x))) for h in range(ny(cm(y)))) for x in range(13) for y in range(13))
def qkn(k: Nat) -> Nat:
    return nR() + 1 if k == 0 else 1
def qkx(u: Nat, N: Nat, i: Nat) -> Real:
    return qe(N, i) if u == 0 else gred(1 / exp(rlt(u - 1)), qe(N, i))
def qke(M: Nat, j: Nat, N: Nat, i: Nat, u: Nat) -> Real:
    return gred(qe(M, j), qkx(u, N, i))
def qkw(k: Nat, M: Nat, j: Nat, N: Nat, i: Nat, u: Nat) -> Real:
    return qn(M, j) * qn(N, i) * gvol(qe(M, j), qkx(u, N, i)) * ((rde() / pth() if k == 0 else 1 / 4) if u == 0 else rwt(u - 1) / pth() * gnrm(exp(rlt(u - 1))) * gvol(1 / exp(rlt(u - 1)), qe(N, i)))
def qT1(k: Nat, w: Nat, c: Nat, d: Nat, j: Nat, i: Nat) -> Real:
    M = cm(c)
    N = cm(d)
    L = qd(M, j) + qd(N, i) + M + N
    @table(qkn(k))
    def t_w(u: Nat) -> Real:
        return qkw(k, M, j, N, i, u)
    @table(qkn(k))
    def t_e(u: Nat) -> Real:
        return qke(M, j, N, i, u)
    @table(nSh(), nSh())
    def t_z(s: Nat, t: Nat) -> Real:
        return qsP(M, j, 0, s) - qsP(N, i, 0, t)
    @table(nSh(), nSh())
    def t_h(s: Nat, t: Nat) -> Real:
        return t_z(s, t) ** 2 / 2
    @table(nSh(), nSh())
    def t_r(s: Nat, t: Nat) -> Real:
        return gred(qsp(M, j, 0, s), qsp(N, i, 0, t))
    @table(nSh(), nSh())
    def t_v(s: Nat, t: Nat) -> Real:
        return gvol(qsp(M, j, 0, s), qsp(N, i, 0, t))
    @table(nSh(), nSh(), qkn(k))
    def t_b(s: Nat, t: Nat, u: Nat) -> Real:
        return -2 * gred(t_r(s, t), t_e(u))
    @table(nSh(), nSh(), qkn(k))
    def t_a(s: Nat, t: Nat, u: Nat) -> Real:
        return t_w(u) * gvol(t_r(s, t), t_e(u)) * exp(t_b(s, t, u) * t_h(s, t))
    def f_0(s: Nat, t: Nat, n: Nat) -> Real:
        return t_v(s, t) * sum(t_a(s, t, u) * t_b(s, t, u) ** n for u in range(qkn(k)))
    @table(nSh(), nSh(), 11 + L)
    def f_1(s: Nat, t: Nat, n: Nat) -> Real:
        return f_0(s, t, n) if n <= qsl(s) + qsl(t) + L else 0
    def r_0(s: Nat, t: Nat, n: Nat, v: Nat) -> Real:
        return fac2(n) * sum(hc(v, l) * t_z(s, t) ** (v - 2 * l) * (f_1(s, t, n + v - l) if n + v - l <= qsl(s) + qsl(t) + L else f_0(s, t, n + v - l)) for l in range(v // 2 + 1))
    @table(nSh(), nSh(), 6 + L // 2, 11 + L)
    def r_1(s: Nat, t: Nat, n: Nat, v: Nat) -> Real:
        return r_0(s, t, n, v) if 2 * n + v <= qsl(s) + qsl(t) + L else 0
    def b_k(m: Nat, jf: Nat, jg: Nat) -> Real:
        Me = M + m - 2 * jf
        def e_0(h: Nat, n: Nat, v: Nat) -> Real:
            return qsg(Me + v) * qE(N, i, 0, jg, m, h, n, v)
        @table(ny(m), 4, 8)
        def e_1(h: Nat, n: Nat, v: Nat) -> Real:
            return e_0(h, n, v) if 2 * n + v <= qL(N, i, jg, m, h) else 0
        def r_w(s: Nat, h: Nat, n: Nat, v: Nat) -> Real:
            t = ash(0, m, h)
            K = qL(N, i, jg, m, h)
            return sum(e_1(h, x, y) * r_1(s, t, n + x, v + y) for x in range(K // 2 + 1) for y in range(K - 2 * x + 1)) if 2 * n + v + K <= qsl(s) + qsl(t) + L else sum(e_0(h, x, y) * r_0(s, t, n + x, v + y) for x in range(K // 2 + 1) for y in range(K - 2 * x + 1))
        return sum(qE(M, j, 0, jf, m, g, n, v) * sum(qN(w, m, g, h) * r_w(ash(0, m, g), h, Me + n, v) for h in range(ny(m))) for g in range(ny(m)) for n in range(qL(M, j, jf, m, g) // 2 + 1) for v in range(qL(M, j, jf, m, g) - 2 * n + 1))
    return sum(0 if qWm(c, d, m, jf, jg) == 0 else qWm(c, d, m, jf, jg) * b_k(m, jf, jg) for m in range(7) for jf in range(7) for jg in range(7))
def qT1m_d(j: Nat, i: Nat, k: Nat, w: Nat, c: Nat, d: Nat, o: Nat) -> Real:
    return 0 if qWz(c, d) == 0 else qn(cm(c), j) * qn(cm(d), i) * qT1(k, w, c, d, j, i)
@table(131072)
def qT1m_z(q_: Nat) -> Nat:
    j = q_ // (3) // (3) // (4) // (2) // (40)
    i = q_ // (3) // (3) // (4) // (2) % (40)
    k = q_ // (3) // (3) // (4) % (2)
    w = q_ // (3) // (3) % (4)
    c = q_ // (3) % (3)
    d = q_ % (3)
    return (1) if j < (40) and ((k + w) % 2 == 1 and k + 2 * w != 5 and i <= j and j < nq(cm(c)) and c == d) else 0
@table(131073)
def qT1m_s(q_: Nat) -> Nat:
    return 0 if q_ == 0 else qT1m_s(q_ - 1) + qT1m_z(q_ - 1)
def qT1m_o(p_: Nat, l_: Nat, b_: Nat) -> Nat:
    return l_ if b_ == 0 else qT1m_o(p_, l_ + pow2(b_ - 1) if qT1m_s(l_ + pow2(b_ - 1)) <= p_ else l_, b_ - 1)
qT1m_n = qT1m_s(131072)
@table(qT1m_n)
def qT1m_t(p_: Nat) -> Real:
    q_ = qT1m_o(p_, 0, 17)
    k_ = p_ - qT1m_s(q_)
    j = q_ // (3) // (3) // (4) // (2) // (40)
    i = q_ // (3) // (3) // (4) // (2) % (40)
    k = q_ // (3) // (3) // (4) % (2)
    w = q_ // (3) // (3) % (4)
    c = q_ // (3) % (3)
    d = q_ % (3)
    o = k_
    return qT1m_d(j, i, k, w, c, d, o)
def qT1m(j: Nat, i: Nat, k: Nat, w: Nat, c: Nat, d: Nat, o: Nat) -> Real:
    q_ = (((((j) * (40) + i) * (2) + k) * (4) + w) * (3) + c) * (3) + d
    p_ = qT1m_s(q_) + (o)
    return qT1m_t(p_) if q_ < 131072 and p_ < qT1m_s(q_ + 1) and i < (40) and k < (2) and w < (4) and c < (3) and d < (3) else qT1m_d(j, i, k, w, c, d, o)
def qT1s(k: Nat, w: Nat, c: Nat, d: Nat, j: Nat, i: Nat) -> Real:
    return qT1m(j, i, k, w, c, d, 0) if i <= j else qT1m(i, j, k, w, d, c, 0)
def qgg(M: Nat, j: Nat, N: Nat, i: Nat, q: Real) -> Real:
    p = gred(qb(M, j), qb(N, i))
    return gvol(qb(M, j), qb(N, i)) * gvol(p, q) * sum(qsg(M + (qd(N, i) - 2 * l)) * rrg(gred(p, q), qA(M, j) - qA(N, i), M + n + l, qd(M, j) - 2 * n + (qd(N, i) - 2 * l)) for n in range(qd(M, j) // 2 + 1) for l in range(qd(N, i) // 2 + 1))
def qT0(k: Nat, c: Nat, d: Nat, j: Nat, i: Nat) -> Real:
    M = cm(c)
    N = cm(d)
    return sum(qkw(0, M, j, N, i, u) * sum(qkw(k, M, j, N, i, v) * qgg(M, j, N, i, qke(M, j, N, i, u) + qke(M, j, N, i, v)) for v in range(qkn(k))) for u in range(qkn(0))) if c == d else 0
def qUG(c: Nat, d: Nat, j: Nat, i: Nat) -> Real:
    M = cm(c)
    N = cm(d)
    p = qe(M, j) + qe(N, i)
    return (qn(M, j) * qn(N, i)) ** 2 * sum(uw(u) * (gvol(ua(u), p) * gvol(p, gred(ua(u), p))) for u in range(nU())) * qgg(M, j, N, i, gred(qe(M, j), qe(N, i)) + gred(qe(M, j), qe(N, i))) if c == d else 0
def qPP_d(k: Nat, c: Nat, d: Nat, j: Nat, i: Nat) -> Real:
    return qT0(0, c, d, j, i) + qT1s(0, 3, c, d, j, i) if k == 0 else qUG(c, d, j, i) + 2 / qla() * (qT0(1, c, d, j, i) + qT1s(0, 1, c, d, j, i) + qT1s(1, 0, c, d, j, i))
@table(32)
def qPP_z(q_: Nat) -> Nat:
    k = q_ // (3) // (3)
    c = q_ // (3) % (3)
    d = q_ % (3)
    return (nq(cm(c))) * (nq(cm(d))) if k < (2) else 0
@table(33)
def qPP_s(q_: Nat) -> Nat:
    return 0 if q_ == 0 else qPP_s(q_ - 1) + qPP_z(q_ - 1)
def qPP_o(p_: Nat, l_: Nat, b_: Nat) -> Nat:
    return l_ if b_ == 0 else qPP_o(p_, l_ + pow2(b_ - 1) if qPP_s(l_ + pow2(b_ - 1)) <= p_ else l_, b_ - 1)
qPP_n = qPP_s(32)
@table(qPP_n)
def qPP_t(p_: Nat) -> Real:
    q_ = qPP_o(p_, 0, 5)
    k_ = p_ - qPP_s(q_)
    k = q_ // (3) // (3)
    c = q_ // (3) % (3)
    d = q_ % (3)
    n1_ = nq(cm(d))
    j = k_ // n1_
    i = k_ % n1_
    return qPP_d(k, c, d, j, i)
def qPP(k: Nat, c: Nat, d: Nat, j: Nat, i: Nat) -> Real:
    q_ = ((k) * (3) + c) * (3) + d
    n1_ = nq(cm(d))
    p_ = qPP_s(q_) + ((j) * n1_ + i)
    return qPP_t(p_) if q_ < 32 and p_ < qPP_s(q_ + 1) and c < (3) and d < (3) and i < n1_ else qPP_d(k, c, d, j, i)
def qXX(k: Nat, a: Nat, b: Nat) -> Real:
    return sum(qX(a, j) * sum(qX(b, i) * qPP(k, gch(a), gch(b), j, i) for i in range(nq(cm(gch(b))))) for j in range(nq(cm(gch(a)))))
@table(nG(), nG())
def qCC(a: Nat, b: Nat) -> Real:
    return qXX(1, a, b) + 2 / qla() * qT2(1, a, b)
@table(nG())
def qEx(a: Nat) -> Real:
    return 1 / 4 * (qXX(0, a, a) + qT2(2, a, a))
assert sum(qEx(a) for a in range(nG())) <= qet()
assert 0 < qla() and qla() + qet() / qla() <= 1

def knr() -> Nat: ...
def kmx() -> Nat: ...
def krk(i: Nat) -> Nat: ...
def kst(i: Nat) -> Nat: ...
def kof(i: Nat) -> Nat: ...
def kmu(i: Nat) -> Nat: ...
def kby(e: Nat, i: Nat) -> Nat: ...
def kwr(y: Nat, p: Nat, q: Nat) -> Nat: ...
def kcr(p: Nat) -> Nat: ...
def khr(p: Nat) -> Nat: ...
def ksc() -> Real: ...
@table(knr(), kmx())
def kFF(i: Nat, k: Nat) -> Nat:
    return 67108864 + kmu(i) * (65536 * kby(0, kof(i) + k) + 256 * kby(1, kof(i) + k) + kby(2, kof(i) + k)) - kmu(i) * 8421504 if k < krk(i) else 0
@table(knr())
def kFs(i: Nat) -> Nat:
    return sum(kFF(i, k) for k in range(krk(i))) * 67108864
def kraw_d(i: Nat, j: Nat) -> Nat:
    return sum(kFF(i, k) * kFF(j, k) for k in range(krk(i))) + krk(i) * 4503599627370496
@table(65536)
def kraw_z(q_: Nat) -> Nat:
    i = q_
    return (i + 1 - kst(i)) if i < (65536) and (i < knr()) else 0
@table(65537)
def kraw_s(q_: Nat) -> Nat:
    return 0 if q_ == 0 else kraw_s(q_ - 1) + kraw_z(q_ - 1)
def kraw_o(p_: Nat, l_: Nat, b_: Nat) -> Nat:
    return l_ if b_ == 0 else kraw_o(p_, l_ + pow2(b_ - 1) if kraw_s(l_ + pow2(b_ - 1)) <= p_ else l_, b_ - 1)
kraw_n = kraw_s(65536)
@table(kraw_n)
def kraw_t(p_: Nat) -> Nat:
    q_ = kraw_o(p_, 0, 16)
    k_ = p_ - kraw_s(q_)
    i = q_
    j = (kst(i)) + k_
    return kraw_d(i, j)
def kraw(i: Nat, j: Nat) -> Nat:
    q_ = i
    l0_ = kst(i)
    p_ = kraw_s(q_) + ((j - l0_))
    return kraw_t(p_) if q_ < 65536 and p_ < kraw_s(q_ + 1) and l0_ <= j else kraw_d(i, j)
def kK(i: Nat, j: Nat) -> Real:
    return real(kraw(max(i, j), min(i, j))) - real(kFs(i) + kFs(j)) if krk(i) == krk(j) and 0 < krk(i) else 0
kS0 = kK(1, 1) + 156 * kK(2, 2) + sum(2 * kK(khr(p), khr(p)) + sum(4 * kK(kwr(2, p, q), kwr(2, p, q)) - 2 * kK(kwr(2, p, q), kwr(2, q, p)) for q in range(no(0))) for p in range(no(0)))
def kS1(p: Nat, r: Nat) -> Real:
    return kK(kwr(0, p, r), 1) + kK(1, kwr(0, r, p)) + 12 * kK(kcr(p), kcr(r)) - kK(khr(r), khr(p)) - (24 * kK(2, 2) if p == r else 0) + sum(kK(kwr(0, p, q), kwr(0, r, q)) + 3 / 2 * kK(kwr(1, p, q), kwr(1, r, q)) + kK(kwr(2, q, r), kwr(2, p, q)) + kK(kwr(2, r, q), kwr(2, q, p)) - 2 * kK(kwr(2, q, r), kwr(2, q, p)) - 2 * kK(kwr(2, r, q), kwr(2, p, q)) for q in range(no(0)))
def kS2(p: Nat, q: Nat, r: Nat, s: Nat) -> Real:
    return kK(kwr(0, p, r), kwr(0, s, q)) - kK(kwr(1, p, s), kwr(1, r, q)) - kK(kwr(1, p, r), kwr(1, s, q)) / 2 + kK(kwr(2, r, s), kwr(2, p, q)) + ((kK(2, 2) if p == r else 0) - kK(kcr(p), kcr(r)) if q == s else 0)
def kM1(p: Nat, r: Nat) -> Real:
    return kS1(p, r) if om(0, p) == om(0, r) else 0
def kZZ(p: Nat, r: Nat) -> Real:
    return oZ0(cm(oc(0, p)), oi(0, p), oi(0, r)) if oc(0, p) == oc(0, r) else 0
assert 0 < ksc()
assert psd(no(0), lambda p, r: kZZ(p, r) - (qet() / qla() * exp(qep(cm(oc(0, p)), oi(0, p))) if p == r else 0) - ksc() / 2 * (kM1(p, r) + kM1(bar(0, p), bar(0, r))))
kons = sum(onw(A) * g0w(7, t) * (gvol(exp(onl(A)), g0a(7, t)) * exp(-gred(exp(onl(A)), g0a(7, t)) * (onc(A) - g0c(7, t)) ** 2)) for A in range(3) for t in range(g0n(7)))
kE0 = 13 * pmu() - 78 * pdl() - 13 / 2 * sum(exp(klw(t)) for t in range(nK())) - kons / 2 + (28 / 5.571 + 28 / 11.99 + 16 / 6.419)

def zO(a: Nat, p: Nat, q: Nat) -> Real: ...
def zd(a: Nat, p: Nat, q: Nat) -> Real: ...
def zg(a: Nat) -> Nat: ...
def zac(p: Nat) -> Nat: ...
def zep() -> Real: ...
@table(no(0), no(0))
def zQ(p: Nat, q: Nat) -> Nat:
    return om(0, p) + om(0, q)
def zH(k: Nat, a: Nat, p: Nat, q: Nat) -> Real:
    return (qGP(k, a, p, q) + qGP(k, a, p, bar(0, q)) + qGP(k, a, bar(0, p), q) - qGP(k, a, bar(0, p), bar(0, q))) / 2
def zU(p: Nat, q: Nat, r: Nat, s: Nat) -> Real:
    return eE(0, bar(0, p), r, q, bar(0, s))
@table(nG(), no(0), no(0))
def zD(a: Nat, p: Nat, q: Nat) -> Real:
    return zd(a, p, q) if zQ(p, q) == zg(a) else 0
@table(nG(), no(0), no(0))
def zR(a: Nat, p: Nat, q: Nat) -> Real:
    return (sum(zU(p, q, r, s) * zD(a, r, s) if zQ(r, s) == zg(a) else 0 for r in range(no(0)) for s in range(no(0))) if zQ(p, q) == zg(a) else 0) - zH(1, a, p, q)
@table(nG(), nG())
def zC(a: Nat, b: Nat) -> Real:
    return qCC(a, b) + sum((zR(a, p, q) - zH(1, a, p, q)) * zD(b, p, q) + zR(a, p, q) * zR(b, p, q) / zep() for p in range(no(0)) for q in range(no(0)))
@table(nG(), no(0), no(0))
def zB(a: Nat, p: Nat, q: Nat) -> Real:
    return 2 * (zH(0, a, p, q) - zD(a, p, q)) - sum(zC(a, b) * zO(b, p, q) for b in range(nG()))
def zE1(p: Nat, q: Nat, r: Nat, s: Nat) -> Real:
    return sum(zO(a, p, q) * zB(a, r, s) for a in range(nG()))
def zE4(p: Nat, q: Nat, r: Nat, s: Nat) -> Real:
    return (zE1(p, q, r, s) + zE1(q, p, s, r) + zE1(bar(0, p), bar(0, q), bar(0, r), bar(0, s)) + zE1(bar(0, q), bar(0, p), bar(0, s), bar(0, r))) / 8 if 0 < zac(p) * zac(q) and zQ(p, q) == zQ(r, s) else 0
@table(no(0), no(0))
def zEr(p: Nat, q: Nat) -> Real:
    return sum(abs(2 * zE4(p, q, r, s) - zE1(p, q, r, s)) for r in range(no(0)) for s in range(no(0))) if 0 < zac(p) * zac(q) else 0
zEt = sum(zEr(p, q) for p in range(no(0)) for q in range(no(0)))
zks = ksc() / 2
def zYS(p: Nat, q: Nat, r: Nat, s: Nat) -> Real:
    return zks * (kS2(p, q, r, s) + kS2(q, p, s, r) + kS2(bar(0, p), bar(0, q), bar(0, r), bar(0, s)) + kS2(bar(0, q), bar(0, p), bar(0, s), bar(0, r))) if zQ(p, q) == zQ(r, s) else 0
def zA(w: Nat, p: Nat, q: Nat, r: Nat, s: Nat) -> Real:
    return zYS(p, q, r, s) - zE4(p, q, r, s) - zE4(r, s, p, q) + (zEt if p == r and q == s else 0) if w == 0 else zU(p, q, r, s) + (zep() if p == r and q == s else 0) if w == 1 else 1 if p == r and q == s else 0
def zpm(e: Nat, x: Real, y: Real) -> Real:
    return x + y if e == 0 else x - y
def zST(w: Nat, k: Nat, p: Nat, q: Nat, r: Nat, s: Nat) -> Real:
    x = zpm(k // 2 % 2, zA(w, p, q, r, s), zA(w, p, q, s, r))
    return zpm(k % 2, x, zpm(k // 2 % 2, zA(w, p, q, bar(0, r), bar(0, s)), zA(w, p, q, bar(0, s), bar(0, r)))) if k < 4 else x
def zn(k: Nat) -> Nat: ...
def zo(k: Nat) -> Nat: ...
def zk(i: Nat) -> Nat: ...
def zp(i: Nat) -> Nat: ...
def zq(i: Nat) -> Nat: ...
def zwm(p: Nat, q: Nat) -> Nat: ...
def zwi(a: Nat, c: Nat, p: Nat, q: Nat) -> Nat: ...
def zsa(k: Nat, i: Nat) -> Real: ...
def zsb(k: Nat, i: Nat) -> Real: ...
def zsv(k: Nat, i: Nat) -> Real: ...
def zkk(k: Nat, i: Nat) -> Real: ...
def zh(k: Nat) -> Nat: ...
def zpe(k: Nat) -> Real: ...
def zbk(M: Nat, a: Nat, c: Nat) -> Nat:
    return 4 * M + 2 * a + (c if M == 0 else 0)
assert 0 < zep() and sum(sum(abs((zO(a, p, q) + zO(a, p, bar(0, q)) + zO(a, bar(0, p), q) - zO(a, bar(0, p), bar(0, q))) / 2) for p in range(no(0)) for q in range(no(0))) ** 2 for a in range(nG())) <= 1
assert all(zO(a, q, p) == zO(a, p, q) and (0 < zac(p) * zac(q) or zO(a, p, q) == 0) for a in range(nG()) for p in range(no(0)) for q in range(no(0)))
assert all(zac(bar(0, p)) == zac(p) and ok(0, bar(0, p), bar(0, q)) == ok(0, p, q) and ob(0, bar(0, p), bar(0, q)) == ob(0, p, q) for p in range(no(0)) for q in range(no(0)))
assert all(zk(zo(k) + i) == k and zp(zo(k) + i) < no(0) and zq(zo(k) + i) < no(0) and zQ(zp(zo(k) + i), zq(zo(k) + i)) == 16 + k // 4 for k in range(68) for i in range(zn(k)))
assert all(zST(2, 2 * a + c, p, q, p, q) == 0 or zwm(p, q) < 17 and zwi(a, c, p, q) < zn(zbk(zwm(p, q), a, c)) and zST(2, 2 * a + c, p, q, zp(zo(zbk(zwm(p, q), a, c)) + zwi(a, c, p, q)), zq(zo(zbk(zwm(p, q), a, c)) + zwi(a, c, p, q))) != 0 for a in range(2) for c in range(2) for p in range(no(0)) for q in range(no(0)))
def zS(w: Nat, k: Nat, i: Nat, j: Nat) -> Real:
    return zST(w, k, zp(zo(k) + i), zq(zo(k) + i), zp(zo(k) + j), zq(zo(k) + j))
@table(68)
def zKs(k: Nat) -> Real:
    return sum(exp(-zkk(k, j)) for j in range(zn(k)))
def zrd(y: Real, l: Nat, b: Nat) -> Nat:
    return l if b == 0 else zrd(y, l + pow2(b - 1) if real(l + pow2(b - 1)) <= y else l, b - 1)
zhf = 1 / 2
def zry(y: Real) -> Nat:
    z = zrd(y + real(17179869184) + zhf, 0, 35)
    return z if abs(y - (real(z) - real(17179869184))) <= zhf else 0
def zY1(k: Nat, i: Nat, j: Nat) -> Nat:
    return zry(zsa(k, i) * zsa(k, j) * zS(0, k, i, j) + (exp(zkk(k, i)) * zKs(k) / 2 if i == j else 0))
def zY0_d(I: Nat, j: Nat) -> Nat:
    return zY1(zk(I), I - zo(zk(I)), j)
@table(16384)
def zY0_z(q_: Nat) -> Nat:
    I = q_
    return (I + 1 - zo(zk(I))) if I < (16384) and (I < zo(68)) else 0
@table(16385)
def zY0_s(q_: Nat) -> Nat:
    return 0 if q_ == 0 else zY0_s(q_ - 1) + zY0_z(q_ - 1)
def zY0_o(p_: Nat, l_: Nat, b_: Nat) -> Nat:
    return l_ if b_ == 0 else zY0_o(p_, l_ + pow2(b_ - 1) if zY0_s(l_ + pow2(b_ - 1)) <= p_ else l_, b_ - 1)
zY0_n = zY0_s(16384)
@table(zY0_n)
def zY0_t(p_: Nat) -> Nat:
    q_ = zY0_o(p_, 0, 14)
    k_ = p_ - zY0_s(q_)
    I = q_
    j = k_
    return zY0_d(I, j)
def zY0(I: Nat, j: Nat) -> Nat:
    q_ = I
    p_ = zY0_s(q_) + (j)
    return zY0_t(p_) if q_ < 16384 and p_ < zY0_s(q_ + 1) else zY0_d(I, j)
@table(zo(68), 1808)
def zY(I: Nat, j: Nat) -> Nat:
    k = zk(I)
    return zY0(zo(k) + max(I - zo(k), j), min(I - zo(k), j)) if j < zn(k) else 0
@table(zo(68), 1808)
def zV(I: Nat, j: Nat) -> Nat:
    k = zk(I)
    return zrd(zS(1, k, I - zo(k), j) * zsb(k, I - zo(k)) * zsv(k, j) + real(262144) + zhf, 0, 19) if j < zn(k) else 0
@table(zo(68))
def zYs(I: Nat) -> Nat:
    return sum(zY(I, j) for j in range(zn(zk(I)))) * 262144
@table(zo(68))
def zVs(I: Nat) -> Nat:
    return sum(zV(I, j) for j in range(zn(zk(I)))) * 17179869184
@table(zo(68), 1808)
def zT(J: Nat, l: Nat) -> Nat:
    k = zk(J)
    L = zo(k) + l
    return (sum(zY(L, j) * zV(J, j) for j in range(zn(k))) + zn(k) * 4503599627370496 + 34359738369 * zh(k) - (zYs(L) + zVs(J))) // (2 * zh(k)) if l < zn(k) else 0
@table(zo(68))
def zTs(I: Nat) -> Nat:
    return sum(zT(I, j) for j in range(zn(zk(I)))) * 262144
def zP0_d(I: Nat, j: Nat) -> Nat:
    J = zo(zk(I)) + j
    return sum(zT(J, l) * zV(I, l) for l in range(zn(zk(I)))) + zn(zk(I)) * 4503599627370496
@table(16384)
def zP0_z(q_: Nat) -> Nat:
    I = q_
    return (I + 1 - zo(zk(I))) if I < (16384) and (I < zo(68)) else 0
@table(16385)
def zP0_s(q_: Nat) -> Nat:
    return 0 if q_ == 0 else zP0_s(q_ - 1) + zP0_z(q_ - 1)
def zP0_o(p_: Nat, l_: Nat, b_: Nat) -> Nat:
    return l_ if b_ == 0 else zP0_o(p_, l_ + pow2(b_ - 1) if zP0_s(l_ + pow2(b_ - 1)) <= p_ else l_, b_ - 1)
zP0_n = zP0_s(16384)
@table(zP0_n)
def zP0_t(p_: Nat) -> Nat:
    q_ = zP0_o(p_, 0, 14)
    k_ = p_ - zP0_s(q_)
    I = q_
    j = k_
    return zP0_d(I, j)
def zP0(I: Nat, j: Nat) -> Nat:
    q_ = I
    p_ = zP0_s(q_) + (j)
    return zP0_t(p_) if q_ < 16384 and p_ < zP0_s(q_ + 1) else zP0_d(I, j)
def zP(k: Nat, i: Nat, j: Nat) -> Real:
    return real(2 * zh(k)) * (real(zP0(zo(k) + i, j)) - real(zTs(zo(k) + j) + zVs(zo(k) + i)))
assert all((i == j or zS(2, k, i, j) == 0) and 0 < zY(zo(k) + i, j) and 0 < zT(zo(k) + i, j) for k in range(68) for i in range(zn(k)) for j in range(zn(k)))
assert all(sum(abs(real(zV(zo(k) + i, l)) - real(262144)) for l in range(zn(k))) * real(zh(k)) <= zpe(k) and 0 < zsa(k, i) for k in range(68) for i in range(zn(k)))
@table(68, 1808)
def zmu(k: Nat, i: Nat) -> Real:
    return 2 * (zS(2, k, i, i) * zsa(k, i) * zsb(k, i)) if i < zn(k) else 0
assert all(psd(zn(k), lambda i, j: zmu(k, i) * (real(zV(zo(k) + j, i)) - real(262144)) - zsb(k, i) * zsb(k, j) * zS(1, k, i, j) - zP(k, max(i, j), min(i, j)) - (zpe(k) * (exp(zkk(k, i)) * zKs(k)) + 1 if i == j else 0)) for k in range(68))

def nd() -> Nat: ...
def det0(i: Nat, d: Nat) -> Nat: ...
def cic(d: Nat) -> Real: ...
def hsh(p: Nat) -> Nat: ...
def eup() -> Real: ...
def tp(P: Nat) -> Nat: ...
def tq(P: Nat) -> Nat: ...
def tlo(P: Nat) -> Nat: ...
def tix(p: Nat, r: Nat) -> Nat: ...
@table(128)
def ual(p: Nat) -> Real:
    return 1 if bar(1, p) == p else sqrt(1 / 2) if p < bar(1, p) else -sqrt(1 / 2)
@table(128)
def ube(p: Nat) -> Real:
    return 0 if bar(1, p) == p else sqrt(1 / 2)
def fl(e: Nat, p: Nat) -> Nat:
    return p if e == 0 else bar(1, p)
@table(128, 128, 4)
def a4(p: Nat, r: Nat, e: Nat) -> Real:
    a = ual(p) * ual(r)
    b = ual(p) * ube(r)
    c = ube(p) * ual(r)
    d = ube(p) * ube(r)
    return (a + b + c - d if e == 0 else a + b - c + d if e == 1 else a - b + c + d if e == 2 else b - a + c + d) / 2
@table(5, 80, 80)
def uhc(m: Nat, g: Nat, h: Nat) -> Real:
    return el(6, 1, 0, 1, m, g, h) - sum(nz(A) * el(A, 0, 0, 1, m, g, h) for A in range(3)) if g < na(1, m) and h < na(1, m) else 0
@table(128, 128)
def uh1(p: Nat, r: Nat) -> Real:
    m = cm(oc(1, p))
    return (sum(mc(1, m, oi(1, p), g) * sum(mc(1, m, oi(1, r), h) * uhc(m, g, h) for h in range(na(1, m))) for g in range(na(1, m))) if oc(1, p) == oc(1, r) else 0) + ((28 / 5.571 + 28 / 11.99 + 16 / 6.419 - eup()) / 13 if p == r else 0)
def ug0(p: Nat, r: Nat, q: Nat, s: Nat) -> Real:
    return sum(a4(p, r, e) * (a4(q, s, k) * eE(1, fl(e // 2, p), fl(e % 2, r), fl(k // 2, q), fl(k % 2, s))) if om(1, fl(e // 2, p)) + om(1, fl(e % 2, r)) == om(1, fl(k // 2, q)) + om(1, fl(k % 2, s)) else 0 for e in range(4) for k in range(4)) + ((uh1(p, r) if q == s else 0) + (uh1(q, s) if p == r else 0)) / 12
def ug1_d(P: Nat, Q: Nat) -> Real:
    return ug0(tp(P), tq(P), tp(Q), tq(Q))
@table(16384)
def ug1_z(q_: Nat) -> Nat:
    P = q_
    return (P + 1 - tlo(P)) if P < (8256) else 0
@table(16385)
def ug1_s(q_: Nat) -> Nat:
    return 0 if q_ == 0 else ug1_s(q_ - 1) + ug1_z(q_ - 1)
def ug1_o(p_: Nat, l_: Nat, b_: Nat) -> Nat:
    return l_ if b_ == 0 else ug1_o(p_, l_ + pow2(b_ - 1) if ug1_s(l_ + pow2(b_ - 1)) <= p_ else l_, b_ - 1)
ug1_n = ug1_s(16384)
@table(ug1_n)
def ug1_t(p_: Nat) -> Real:
    q_ = ug1_o(p_, 0, 14)
    k_ = p_ - ug1_s(q_)
    P = q_
    Q = (tlo(P)) + k_
    return ug1_d(P, Q)
def ug1(P: Nat, Q: Nat) -> Real:
    q_ = P
    l0_ = tlo(P)
    p_ = ug1_s(q_) + ((Q - l0_))
    return ug1_t(p_) if q_ < 16384 and p_ < ug1_s(q_ + 1) and l0_ <= Q else ug1_d(P, Q)
def ug2(p: Nat, r: Nat, q: Nat, s: Nat) -> Real:
    P = tix(p // 2, r // 2)
    Q = tix(q // 2, s // 2)
    return ug1(max(P, Q), min(P, Q)) if p % 2 == r % 2 and q % 2 == s % 2 else 0
assert no(1) == 128
assert all(tp(tix(p, r)) == p and tq(tix(p, r)) == r or tp(tix(p, r)) == r and tq(tix(p, r)) == p for p in range(128) for r in range(128))
@table(nd(), 13)
def dt(d: Nat, i: Nat) -> Nat:
    return det0(i, d)
assert all(dt(d, j) < dt(d, i) for d in range(nd()) for i in range(13) for j in range(i))
assert all(dt(d, i) < 256 for d in range(nd()) for i in range(13))
assert all(sum(1 if dt(d, i) % 2 == s else 0 for i in range(13)) == 7 - s for d in range(nd()) for s in range(2))
def cpka(k: Nat) -> Nat: ...
def pkb(k: Nat) -> Nat: ...
@table(nd())
def hsd(d: Nat) -> Nat:
    return sum(hsh(dt(d, i)) for i in range(13))
def hs2(d: Nat, a: Nat, b: Nat) -> Nat:
    return hsd(d) - hsh(dt(d, a)) - hsh(dt(d, b))
@table(nd(), 8)
def bcn(d: Nat, w: Nat) -> Nat:
    return sum(pow2(hs2(d, a, b) % 8 * 4) if hs2(d, a, b) // 8 % 8 == w else 0 for a in range(13) for b in range(a))
@table(64, nd() + 1)
def bpre(b: Nat, d: Nat) -> Nat:
    return 0 if d == 0 else bpre(b, d - 1) + bcn(d - 1, b // 8) // pow2(b % 8 * 4) % 16
def bfind(b: Nat, j: Nat, d: Nat, k: Nat) -> Nat:
    return d if k == 0 else bfind(b, j, d + pow2(k - 1) if d + pow2(k - 1) < nd() and bpre(b, d + pow2(k - 1)) <= j else d, k - 1)
def bsel(b: Nat, d: Nat, j: Nat, k: Nat) -> Nat:
    return 0 if k == 0 else bsel(b, d, j, k - 1) if hs2(d, cpka(78 - k), pkb(78 - k)) % 64 != b else (d * 13 + cpka(78 - k)) * 12 + pkb(78 - k) if j == 0 else bsel(b, d, j - 1, k - 1)
def bent(b: Nat, j: Nat) -> Nat:
    d = bfind(b, j, 0, 20)
    return bsel(b, d, j - bpre(b, d), 78)
def skip(a: Nat, i: Nat) -> Nat:
    return i if i < a else i + 1
def remn(e: Nat, i: Nat) -> Nat:
    return dt(e // 12 // 13, skip(e // 12 % 13, skip(e % 12, i)))
def rhash(e: Nat) -> Nat:
    return sum(hsh(remn(e, i)) for i in range(11))
def enP(e: Nat) -> Nat:
    return dt(e // 12 // 13, e // 12 % 13)
def enQ(e: Nat) -> Nat:
    return dt(e // 12 // 13, e % 12)
def enX(e: Nat) -> Real:
    return cic(e // 12 // 13) if (e // 12 % 13 + e % 12) % 2 == 0 else -cic(e // 12 // 13)
def bucket(b: Nat) -> Real:
    n = bpre(b, nd())
    @table(n)
    def E0(j: Nat) -> Nat:
        return bent(b, j)
    @table(524288)
    def T0(j: Nat) -> Nat:
        return hs2(E0(j) // 156, E0(j) // 12 % 13, E0(j) % 12) // 64 % 35184372088832 * 524288 + j if j < n else 18446744073709551615
    @table(524288)
    def T1(j: Nat) -> Nat:
        k = j % 2
        h = j - k + min(k, 1)
        z = 2 * j - k + 1
        i0 = j - k + (k - 1)
        i1 = i0 + 1 if i0 + 1 <= h and T0(i0 + 0) < T0(z - i0 - 1) else i0
        return T0(z - i1) if i1 == j - k + 1 else T0(i1) if i1 + 1 == j else min(T0(i1), T0(z - i1))
    @table(524288)
    def T2(j: Nat) -> Nat:
        k = j % 4
        h = j - k + min(k, 2)
        z = 2 * j - k + 2
        i0 = j - k + (k - 2)
        i1 = i0 + 2 if i0 + 2 <= h and T1(i0 + 1) < T1(z - i0 - 2) else i0
        i2 = i1 + 1 if i1 + 1 <= h and T1(i1 + 0) < T1… (the rest is unrolled code or a table)
assert sum(bpre(b, nd()) for b in range(64)) == sum(1 if e % 12 < e // 12 % 13 else 0 for e in range(nd() * 13 * 12))
assert show(sum(bucket(b) for b in range(64))) < 0
assert all(bar(1, p) == p and oc(1, p) == 0 or p < bar(1, p) and oc(1, p) % 2 == 1 or bar(1, p) < p and 0 < oc(1, p) and oc(1, p) % 2 == 0 for p in range(no(1)))

assert -91.3255611 <= kE0 - ksc() * kS0
assert eup() <= -83.0999879
```

The certificate's arrays, by value or by size: slog: 320; sce: 320; sl: 320; sfam: 320; nx = [[410, 274, 200, 203, 139, 85, 41], [79, 45, 23, 7, 2, 0, 0]]; ash: 2 × 7 × 420; adg: 2 × 7 × 420; aco: 2 × 7 × 420 × 6; nK = 3; klw = [-2.874950035918746, -2.874950035918746, -2.874950035918746]; kla = [-7.3777589082278725, -5.180534330891653, -4.158883083359672]; onw = [0.8102617617111114, 0.19042176819651094, 0.19560235907472467]; onl = [-0.2876820724517809, -0.6931471805599453, -0.6931471805599453]; onc = [-4.663, 1.038, 7.057]; chw = [0.7802284437009458, 0.6636217217834269, 0.7950327624024056]; chl = [-4.432898965047638, -5.399243285137997, -4.380427913310185]; na = [[83, 55, 33, 12, 2, 0, 0], [79, 45, 23, 7, 2, 0, 0]]; nm = [[49, 27, 15, 5, 1, 0, 0], [44, 26, 12, 3, 1, 0, 0]]; mc0: 2 × 7 × 50 × 84; no = [145, 128]; oc: 2 × 160; oi: 2 × 160; bar: 2 × 160; nU = 31; uw: 31; ua0: 31; nP = [406, 595]; up: 2 × 600; uq: 2 × 600; uL: 2 × 600; kf: 50; km: 50; kn: 50; kj: 50; kA: 50; kB: 50; kX: 50; fa: 50 × 84 × 84; ug: 50 × 4608; uh: 50 × 4608; us: 50 × 4608; bi: 50 × 1400; bj: 50 × 1400; xp: 2 × 9 × 7000; xn: 2 × 9 × 7000; xv: 2 × 9 × 7000; fx: 2 × 9 × 600 × 6; ok: 2 × 160 × 160; ob: 2 × 160 × 160; nt = [[28, 21, 15, 10, 6, 3, 1], [28, 21, 15, 10, 6, 3, 1], [15, 10, 6, 3, 1, 0, 0]]; hn = [7, 7, 5]; hZ = [11.83, 9.35, 6.51]; pth = 0.3; ptt = 0.02; pka = 0.439999999; otd: 4 × 7 × 72 × 420; msh: 2 × 900; msn = [898, 599]; nR = 18; rwt: 18; rlt: 18; rde = 9.819257682530497e-08; pcc = 0.1; pdl = 0.004; pmn = 197970; pmh = [0.001, -0.00075, -0.00015999999999999999, -4.5e-05, 4.5e-05, 0.00015999999999999999, 0.00075]; pmb = [0, 15167, 26584, 44105, 157161, 172564, 177203]; ny = [139, 96, 65, 38, 13, 5, 0]; pmu = -0.54; pom = 0.07; od: 4 × 7 × 260 × 420; olam: 7 × 260 × 260; oyc: 7 × 140 × 140; oZ0: 7 × 50 × 50; oP0: 7 × 140 × 50; oN0: 7 × 140 × 140; nG = 13; nSh = 43; qsl: 64; gch = [0, 0, 0, 0, 0, 0, 0, 1, 2, 1, 2, 0, 0]; ….

The calls to `show` printed:

```text
[-9.070848853101747659900455e-7 +/- 6.83e-32]
```

## Proof

Comments that start with `-->` or `/->` are Lean's own output: what is new in the first goal and its hypotheses before the next tactic, apart from very long entries. In them, … is a subterm that hasn't changed since that goal or hypothesis was last shown.

```lean
-- Left out here: 1352 repetitive declarations (Config, unit, unitOf, …, overlap_wave).
section
namespace Z
theorem mr_div {t N : ℕ} (h : t < N) (s : ℕ) : (s * N + t) / N = s := by
  rw [Nat.add_comm, Nat.add_mul_div_right _ _ (by omega), Nat.div_eq_of_lt h, Nat.zero_add]
theorem mr_mod {t N : ℕ} (h : t < N) (s : ℕ) : (s * N + t) % N = t := by
  rw [Nat.add_comm, Nat.add_mul_mod_self_right, Nat.mod_eq_of_lt h]
theorem memo_owner (s z : ℕ → ℕ) (o : ℕ → ℕ → ℕ → ℕ)
    (hs : ∀ q, s q = if q = 0 then 0 else s (q - 1) + z (q - 1))
    (ho : ∀ p l b, o p l b = if b = 0 then l else
      o p (if s (l + Numerics.pow2 (b - 1)) ≤ p then l + Numerics.pow2 (b - 1) else l) (b - 1))
    (B : ℕ) {q k : ℕ} (hq : q < 2 ^ B) (hp : s q + k < s (q + 1)) : o (s q + k) 0 B = q := by
  have mono : Monotone s := monotone_nat_of_le_succ fun n => by rw [hs (n + 1)]; /-> n : ℕ  ⊢ s n ≤ if n + 1 = 0 then 0 else s (n + 1 - 1) + z (n + 1 - 1) -/ simp
  have key : ∀ b l, l ≤ q → q < l + 2 ^ b → o (s q + k) l b = q := by
    intro b
    --> b : ℕ  ⊢ ∀ l ≤ q, q < l + 2 ^ b → o (s q + k) l b = q
    induction b with
    --> ⊢ ∀ l ≤ q, q < l + 2 ^ 0 → o (s q + k) l 0 = q
    | zero => intro l h1 h2; rw [ho]; simp; /-> l : ℕ;  h1 : l ≤ q;  h2 : q < l + 2 ^ 0  ⊢ l = q -/ omega
    | succ b ih =>
      --> ih : ∀ l ≤ q, q < l + 2 ^ b → o (s q + k) l b = q
      --> ⊢ ∀ l ≤ q, q < l + 2 ^ (b + 1) → o (s q + k) l (b + 1) = q
      intro l h1 h2
      --> l : ℕ;  h1 : l ≤ q;  h2 : q < l + 2 ^ (b + 1)
      rw [ho, if_neg (by omega), Nat.add_sub_cancel, Numerics.pow2]
      --> ⊢ o (s q + k) (if s (l + 2 ^ b) ≤ s q + k then l + 2 ^ b else l) b = q
      split_ifs with h
      --> h : s (l + 2 ^ b) ≤ s q + k  ⊢ o (s q + k) (l + 2 ^ b) b = q
      · refine ih _ ?_ (by omega)
        --> ⊢ l + 2 ^ b ≤ q
        by_contra hc
        --> hc : ¬l + 2 ^ b ≤ q  ⊢ False
        have := mono (show q + 1 ≤ l + 2 ^ b by omega); /-> this : s (q + 1) ≤ s (l + 2 ^ b) -/ omega
      --> h : ¬s (l + 2 ^ b) ≤ s q + k  ⊢ o (s q + k) l b = q
      · refine ih _ h1 ?_
        --> ⊢ q < l + 2 ^ b
        by_contra hc
        --> hc : ¬q < l + 2 ^ b  ⊢ False
        have := mono (show l + 2 ^ b ≤ q by omega); /-> this : s (l + 2 ^ b) ≤ s q -/ omega
  exact key B 0 (by omega) (by omega)
end Z
end

-- Module EngN
section
namespace Numerics
end Numerics
end

-- Module Util
section
namespace Z
open Finset
section
variable {M α β γ δ ε κ : Type*} [AddCommMonoid M] {s : Finset α} {t : Finset β} {u : Finset γ} {v : Finset δ} {w : Finset ε}
  {r : Finset κ} {g : κ → M}
theorem sc1 {f : κ → M} (h : ∀ k ∈ r, f k = g k) : ∑ k ∈ r, f k = ∑ k ∈ r, g k := sum_congr rfl h
theorem sc2 {f : α → κ → M} (h : ∀ k ∈ r, ∑ a ∈ s, f a k = g k) : ∑ a ∈ s, ∑ k ∈ r, f a k = ∑ k ∈ r, g k :=
  sum_comm.trans (sc1 h)
theorem sc3 {f : α → β → κ → M} (h : ∀ k ∈ r, ∑ a ∈ s, ∑ b ∈ t, f a b k = g k) :
    ∑ a ∈ s, ∑ b ∈ t, ∑ k ∈ r, f a b k = ∑ k ∈ r, g k := (sc1 fun _ _ => sum_comm).trans (sc2 h)
theorem sc4 {f : α → β → γ → κ → M} (h : ∀ k ∈ r, ∑ a ∈ s, ∑ b ∈ t, ∑ c ∈ u, f a b c k = g k) :
    ∑ a ∈ s, ∑ b ∈ t, ∑ c ∈ u, ∑ k ∈ r, f a b c k = ∑ k ∈ r, g k := (sc1 fun _ _ => sc3 fun _ _ => rfl).trans (sc2 h)
theorem sc5 {f : α → β → γ → δ → κ → M} (h : ∀ k ∈ r, ∑ a ∈ s, ∑ b ∈ t, ∑ c ∈ u, ∑ d ∈ v, f a b c d k = g k) :
    ∑ a ∈ s, ∑ b ∈ t, ∑ c ∈ u, ∑ d ∈ v, ∑ k ∈ r, f a b c d k = ∑ k ∈ r, g k := (sc1 fun _ _ => sc4 fun _ _ => rfl).trans (sc2 h)
theorem sc6 {f : α → β → γ → δ → ε → κ → M} (h : ∀ k ∈ r, ∑ a ∈ s, ∑ b ∈ t, ∑ c ∈ u, ∑ d ∈ v, ∑ e ∈ w, f a b c d e k = g k) :
    ∑ a ∈ s, ∑ b ∈ t, ∑ c ∈ u, ∑ d ∈ v, ∑ e ∈ w, ∑ k ∈ r, f a b c d e k = ∑ k ∈ r, g k :=
  (sc1 fun _ _ => sc5 fun _ _ => rfl).trans (sc2 h)
end
/-- Equality of nested sums, up to their order. -/
syntax "sums_with " tactic : tactic
macro_rules | `(tactic| sums_with $t) => `(tactic| first
  | ((with_reducible_and_instances apply sc1); intro _ _; sums_with $t)
  | ((with_reducible_and_instances apply sc2); intro _ _; sums_with $t)
  | ((with_reducible_and_instances apply sc3); intro _ _; sums_with $t)
  | ((with_reducible_and_instances apply sc4); intro _ _; sums_with $t)
  | ((with_reducible_and_instances apply sc5); intro _ _; sums_with $t)
  | ((with_reducible_and_instances apply sc6); intro _ _; sums_with $t)
  | ($t:tactic; done))
macro "sums" : tactic => `(tactic| ((try simp only [Finset.mul_sum, Finset.sum_mul, Finset.sum_div]) <;> sums_with ring1))
example (a b c : ℕ) (f : ℕ → ℕ → ℕ → ℝ) (g : ℕ → ℝ) : ∑ i ∈ range a, ∑ j ∈ range a, ∑ k ∈ range (b + c + 1), f i j k * g k =
    ∑ k ∈ range (b + c + 1), g k * ∑ j ∈ range a, ∑ i ∈ range a, f i j k := by sums
end Z
end

-- Module Poly
section
noncomputable section
set_option maxHeartbeats 100000
namespace Z
open Real Finset QM Numerics QM.HermiteGaussian
open MvPolynomial (X C pderiv monomial eval)
open Complex (I)

abbrev Poly := MvPolynomial (Fin 3) ℝ
def lin (R : (Fin 3 → ℕ) → ℝ) : Poly →ₗ[ℝ] ℝ := (MvPolynomial.basisMonomials (Fin 3) ℝ).constr ℝ fun l => R l
@[simp] theorem lin_monomial (R l c) : lin R (monomial l c) = c * R l := by
  have : (monomial l c : Poly) = c • MvPolynomial.basisMonomials (Fin 3) ℝ l := by
    simp [MvPolynomial.smul_monomial]
  rw [this, map_smul, lin, Module.Basis.constr_basis]; /-> ⊢ c • R ⇑l = c * R ⇑l -/ rfl
theorem X_mul_monomial (i l c) : (X i * monomial l c : Poly) = monomial (l + Finsupp.single i 1) c := by
  rw [MvPolynomial.X, MvPolynomial.monomial_mul, one_mul, add_comm]
theorem lin_X2 (R v) : lin R (X 2 ^ v) = R ![0, 0, v] := by
  rw [MvPolynomial.X_pow_eq_monomial, lin_monomial, one_mul]
  --> ⊢ (R ⇑fun₀ | 2 => v) = R ![0, 0, v]
  congr 1; ext i; /-> i : Fin 3  ⊢ (fun₀ | 2 => v) i = ![0, 0, v] i -/ fin_cases i <;> simp

def ang (m : ℕ) (ζ : ℂ) (x : Fin 3 → ℝ) : ℝ := (ζ * (x 0 + x 1 * I) ^ m).re
def angP : ℕ → ℂ → Poly
  | 0, ζ => C ζ.re
  | m + 1, ζ => X 0 * angP m ζ + X 1 * angP m (I * ζ)
@[simp] theorem eval_angP (m ζ x) : eval x (angP m ζ) = ang m ζ x := by
  induction m generalizing ζ with
  --> ⊢ (eval x) (angP 0 ζ) = ang 0 ζ x
  | zero => simp [angP, ang]
  --> ih : ∀ (ζ : ℂ), (eval x) (angP m ζ) = ang m ζ x  ⊢ (eval x) (angP (m + 1) ζ) = ang (m + 1) ζ x
  | succ m ih => simp [angP, ih, ang, pow_succ]; /-> ⊢ x 0 * (ζ.re * ((↑(x 0) + ↑(x 1) * I) ^ m).re - ζ.im * ((↑(x 0) + ↑(x 1) * I) ^ m).im) + x 1 * (-(ζ.im * ((↑(x 0) + ↑(x 1) * I) ^ m).re) - ζ.re * ((↑(x 0) + ↑(x 1) * I) ^ m).im) = ζ.re * (((↑(x 0) + ↑(x 1) * I) ^ m).re * x 0 - ((↑(x 0) + ↑(x 1) * I) ^ m).im * x 1) - ζ.im * (((↑(x 0) + ↑(x 1) * I) ^ m).re * x 1 + ((↑(x 0) + ↑(x 1) * I) ^ m).im * x 0) -/ ring
theorem d0_angP (m ζ) : pderiv 0 (angP (m + 1) ζ) = (m + 1) * angP m ζ := by
  induction m generalizing ζ with
  --> ⊢ (pderiv 0) (angP (0 + 1) ζ) = (↑0 + 1) * angP 0 ζ
  | zero => simp [angP]
  --> ih : ∀ (ζ : ℂ), (pderiv 0) (angP (m + 1) ζ) = (↑m + 1) * angP m ζ
  --> ⊢ (pderiv 0) (angP (m + 1 + 1) ζ) = (↑(m + 1) + 1) * angP (m + 1) ζ
  | succ m ih => rw [angP]; simp [ih]; rw [angP]; /-> ⊢ X 0 * ((↑m + 1) * angP m ζ) + (X 0 * angP m ζ + X 1 * angP m (I * ζ)) + X 1 * ((↑m + 1) * angP m (I * ζ)) = (↑m + 1 + 1) * (X 0 * angP m ζ + X 1 * angP m (I * ζ)) -/ ring
theorem d1_angP (m ζ) : pderiv 1 (angP (m + 1) ζ) = (m + 1) * angP m (I * ζ) := by
  induction m generalizing ζ with
  --> ⊢ (pderiv 1) (angP (0 + 1) ζ) = (↑0 + 1) * angP 0 (I * ζ)
  | zero => simp [angP]
  --> ih : ∀ (ζ : ℂ), (pderiv 1) (angP (m + 1) ζ) = (↑m + 1) * angP m (I * ζ)
  --> ⊢ (pderiv 1) (angP (m + 1 + 1) ζ) = (↑(m + 1) + 1) * angP (m + 1) (I * ζ)
  | succ m ih => rw [angP]; simp [ih]; rw [angP]; /-> ⊢ X 0 * ((↑m + 1) * angP m (I * ζ)) + (X 1 * ((↑m + 1) * angP m (I * (I * ζ))) + (X 0 * angP m (I * ζ) + X 1 * angP m (I * (I * ζ)))) = (↑m + 1 + 1) * (X 0 * angP m (I * ζ) + X 1 * angP m (I * (I * ζ))) -/ ring
def pol (m : ℕ) (ζ : ℂ) (n v : ℕ) : Poly := angP m ζ * (X 0 ^ 2 + X 1 ^ 2) ^ n * X 2 ^ v
theorem ang_s (m ζ x) : x 0 * ang (m + 1) ζ x + x 1 * ang (m + 1) (-I * ζ) x = ang m ζ x * (x 0 ^ 2 + x 1 ^ 2) := by
  simp [ang, pow_succ]; ring

def Fam (x : Fin 3 → ℝ) (L : ℕ → Poly →ₗ[ℝ] ℝ) : Prop :=
  ∀ k i P, L k (X i * P) = x i * L (k + 1) P + L (k + 1) (pderiv i P)
theorem fam_lin {x : Fin 3 → ℝ} {R : ℕ → (Fin 3 → ℕ) → ℝ}
    (h : ∀ k i l, R k (l + Pi.single i 1) = x i * R (k + 1) l + l i * R (k + 1) (l - Pi.single i 1)) :
    Fam x fun k => lin (R k) := by
  intro k i P
  --> k : ℕ;  i : Fin 3;  P : Poly
  --> ⊢ ((fun k => lin (R k)) k) (X i * P) = x i * ((fun k => lin (R k)) (k + 1)) P + ((fun k => lin (R k)) (k + 1)) ((pderiv i) P)
  induction P using MvPolynomial.induction_on' with
  | monomial l c =>
    --> l : Fin 3 →₀ ℕ;  c : ℝ
    --> ⊢ ((fun k => lin (R k)) k) (X i * (monomial l) c) = x i * ((fun k => lin (R k)) (k + 1)) ((monomial l) c) + ((fun k => lin (R k)) (k + 1)) ((pderiv i) ((monomial l) c))
    simp only [X_mul_monomial, MvPolynomial.pderiv_monomial, lin_monomial, Finsupp.coe_add, Finsupp.coe_tsub,
      Finsupp.single_eq_pi_single, h]; /-> ⊢ c * (x i * R (k + 1) ⇑l + ↑(l i) * R (k + 1) (⇑l - Pi.single i 1)) = x i * (c * R (k + 1) ⇑l) + c * ↑(l i) * R (k + 1) (⇑l - Pi.single i 1) -/ ring
  --> P Q : MvPolynomial (Fin 3) ℝ
  --> hP : ((fun k => lin (R k)) k) (X i * P) = x i * ((fun k => lin (R k)) (k + 1)) P + ((fun k => lin (R k)) (k + 1)) ((pderiv i) P)
  --> hQ : ((fun k => lin (R k)) k) (X i * Q) = x i * ((fun k => lin (R k)) (k + 1)) Q + ((fun k => lin (R k)) (k + 1)) ((pderiv i) Q)
  --> ⊢ ((fun k => lin (R k)) k) (X i * (P + Q)) = x i * ((fun k => lin (R k)) (k + 1)) (P + Q) + ((fun k => lin (R k)) (k + 1)) ((pderiv i) (P + Q))
  | add P Q hP hQ => simp only [mul_add, map_add, hP, hQ]; /-> ⊢ x i * (lin (R (k + 1))) P + (lin (R (k + 1))) ((pderiv i) P) + (x i * (lin (R (k + 1))) Q + (lin (R (k + 1))) ((pderiv i) Q)) = x i * (lin (R (k + 1))) P + x i * (lin (R (k + 1))) Q + ((lin (R (k + 1))) ((pderiv i) P) + (lin (R (k + 1))) ((pderiv i) Q)) -/ ring
variable {x : Fin 3 → ℝ} {L : ℕ → Poly →ₗ[ℝ] ℝ}
theorem Fam.two (h : Fam x L) (k P Q) : L k (X 0 * P + X 1 * Q) =
    x 0 * L (k + 1) P + x 1 * L (k + 1) Q + L (k + 1) (pderiv 0 P + pderiv 1 Q) := by
  rw [map_add, h, h, map_add]; /-> ⊢ x 0 * (L (k + 1)) P + (L (k + 1)) ((pderiv 0) P) + (x 1 * (L (k + 1)) Q + (L (k + 1)) ((pderiv 1) Q)) = … + ((L (k + 1)) ((pderiv 0) P) + (L (k + 1)) ((pderiv 1) Q)) -/ ring
theorem Fam.pol0 (h : Fam x L) (m ζ v k) : L k (pol m ζ 0 v) = ang m ζ x * L (k + m) (X 2 ^ v) := by
  induction m generalizing ζ k with
  --> ⊢ (L k) (pol 0 ζ 0 v) = ang 0 ζ x * (L (k + 0)) (X 2 ^ v)
  | zero => simp [pol, angP, ang, MvPolynomial.C_mul']
  | succ m ih =>
    --> ih : ∀ (ζ : ℂ) (k : ℕ), (L k) (pol m ζ 0 v) = ang m ζ x * (L (k + m)) (X 2 ^ v)
    --> ⊢ (L k) (pol (m + 1) ζ 0 v) = ang (m + 1) ζ x * (L (k + (m + 1))) (X 2 ^ v)
    have e1 : pol (m + 1) ζ 0 v = X 0 * pol m ζ 0 v + X 1 * pol m (I * ζ) 0 v := by simp only [pol, angP]; /-> ⊢ (X 0 * angP m ζ + X 1 * angP m (I * ζ)) * (X 0 ^ 2 + X 1 ^ 2) ^ 0 * X 2 ^ v = X 0 * (angP m ζ * (X 0 ^ 2 + X 1 ^ 2) ^ 0 * X 2 ^ v) + X 1 * (angP m (I * ζ) * (X 0 ^ 2 + X 1 ^ 2) ^ 0 * X 2 ^ v) -/ ring
    have e2 : pderiv 0 (pol m ζ 0 v) + pderiv 1 (pol m (I * ζ) 0 v) = 0 := by
      rcases m with _ | m
      --> ih : ∀ (ζ : ℂ) (k : ℕ), (L k) (pol 0 ζ 0 v) = ang 0 ζ x * (L (k + 0)) (X 2 ^ v)
      --> e1 : pol (0 + 1) ζ 0 v = X 0 * pol 0 ζ 0 v + X 1 * pol 0 (I * ζ) 0 v
      --> ⊢ (pderiv 0) (pol 0 ζ 0 v) + (pderiv 1) (pol 0 (I * ζ) 0 v) = 0
      · simp [pol, angP]
      --> ih : ∀ (ζ : ℂ) (k : ℕ), (L k) (pol (m + 1) ζ 0 v) = ang (m + 1) ζ x * (L (k + (m + 1))) (X 2 ^ v)
      --> e1 : pol (m + 1 + 1) ζ 0 v = X 0 * pol (m + 1) ζ 0 v + X 1 * pol (m + 1) (I * ζ) 0 v
      --> ⊢ (pderiv 0) (pol (m + 1) ζ 0 v) + (pderiv 1) (pol (m + 1) (I * ζ) 0 v) = 0
      · apply MvPolynomial.funext; intro y; simp [pol, d0_angP, d1_angP, ang]; /-> y : Fin 3 → ℝ  ⊢ y 2 ^ v * ((↑m + 1) * (ζ.re * ((↑(y 0) + ↑(y 1) * I) ^ m).re - ζ.im * ((↑(y 0) + ↑(y 1) * I) ^ m).im)) + y 2 ^ v * ((↑m + 1) * (-(ζ.re * ((↑(y 0) + ↑(y 1) * I) ^ m).re) + ζ.im * ((↑(y 0) + ↑(y 1) * I) ^ m).im)) = 0 -/ ring
    rw [e1, h.two, e2, ih, ih, show k + 1 + m = k + (m + 1) by omega]
    --> ⊢ x 0 * (ang m ζ x * (L (k + (m + 1))) (X 2 ^ v)) + x 1 * (ang m (I * ζ) x * (L (k + (m + 1))) (X 2 ^ v)) + (L (k + 1)) 0 = …
    simp [ang, pow_succ]; ring
theorem Fam.pol (h : Fam x L) (v) (T : ℕ → ℕ → ℕ → ℝ) (h0 : ∀ m k, T 0 m k = L (k + m) (X 2 ^ v))
    (h1 : ∀ n m k, T (n + 1) m k = (x 0 ^ 2 + x 1 ^ 2) * T n (m + 1) (k + 1) + 2 * (m + n + 1) * T n m (k + 1))
    (n m ζ k) : L k (pol m ζ n v) = ang m ζ x * T n m k := by
  induction n generalizing m ζ k with
  --> ⊢ (L k) (Z.pol m ζ 0 v) = ang m ζ x * T 0 m k
  | zero => rw [h.pol0, h0]
  | succ n ih =>
    --> ih : ∀ (m : ℕ) (ζ : ℂ) (k : ℕ), (L k) (Z.pol m ζ n v) = ang m ζ x * T n m k
    --> ⊢ (L k) (Z.pol m ζ (n + 1) v) = ang m ζ x * T (n + 1) m k
    have e1 : Z.pol m ζ (n + 1) v = X 0 * Z.pol (m + 1) ζ n v + X 1 * Z.pol (m + 1) (-I * ζ) n v := by
      apply MvPolynomial.funext; intro y; simp [Z.pol, ang, pow_succ]; /-> y : Fin 3 → ℝ  ⊢ (long) -/ ring
    have e2 : pderiv 0 (Z.pol (m + 1) ζ n v) + pderiv 1 (Z.pol (m + 1) (-I * ζ) n v) =
        (2 * (m + n + 1) : ℝ) • Z.pol m ζ n v := by
      apply MvPolynomial.funext; intro y
      --> y : Fin 3 → ℝ
      --> ⊢ (eval y) ((pderiv 0) (Z.pol (m + 1) ζ n v) + …) = (eval y) ((2 * (↑m + ↑n + 1)) • Z.pol m ζ n v)
      rcases n with _ | n <;> simp [Z.pol, d0_angP, d1_angP] <;> simp [ang, pow_succ] <;> ring
    rw [e1, h.two, e2, map_smul, ih, ih, ih, h1, smul_eq_mul]
    --> ⊢ x 0 * (ang (m + 1) ζ x * T n (m + 1) (k + 1)) + x 1 * (ang (m + 1) (-I * ζ) x * T n (m + 1) (k + 1)) + 2 * (↑m + ↑n + 1) * (ang m ζ x * T n m (k + 1)) = ang m ζ x * ((x 0 ^ 2 + x 1 ^ 2) * T n (m + 1) (k + 1) + 2 * (↑m + ↑n + 1) * T n m (k + 1))
    linear_combination T n (m + 1) (k + 1) * ang_s m ζ x

def axR (F : ℕ → ℝ) (z : ℝ) (k v : ℕ) : ℝ := ∑ j ∈ range (v / 2 + 1), hc v j * z ^ (v - 2 * j) * F (k + v - j)
theorem hc_zero (v) : hc v 0 = 1 := by rw [hc]; /-> ⊢ (if 0 = 0 then 1 else if v < 2 * 0 then 0 else hc (v - 1) 0 + ↑(v - 1) * hc (v - 2) (0 - 1)) = 1 -/ simp
theorem hc_big {v j} (h : v < 2 * j) : hc v j = 0 := by rw [hc, if_neg (by omega), if_pos h]
theorem axR_eq (F z k v) {J} (h : v / 2 < J) : axR F z k v = ∑ j ∈ range J, hc v j * z ^ (v - 2 * j) * F (k + v - j) :=
  sum_subset (range_mono h) fun j _ hj => by rw [hc_big (by simp at hj; omega)]; /-> ⊢ 0 * z ^ (v - 2 * j) * F (k + v - j) = 0 -/ simp
theorem axR_succ (F z k v) : axR F z k (v + 1) = z * axR F z (k + 1) v + v * axR F z (k + 1) (v - 1) := by
  rw [axR_eq (J := v + 2) _ _ _ _ (by omega), axR_eq (J := v + 2) _ _ _ v (by omega),
    axR_eq (J := v + 1) _ _ _ (v - 1) (by omega), sum_range_succ' _ (v + 1), sum_range_succ' _ (v + 1), mul_add z,
    add_right_comm, mul_sum, mul_sum, ← sum_add_distrib]
  --> ⊢ ∑ k_1 ∈ range (v + 1), hc (v + 1) (k_1 + 1) * z ^ (v + 1 - 2 * (k_1 + 1)) * F (k + (v + 1) - (k_1 + 1)) + hc (v + 1) 0 * z ^ (v + 1 - 2 * 0) * F (k + (v + 1) - 0) = ∑ x ∈ range (v + 1), (z * (hc v (x + 1) * z ^ (v - 2 * (x + 1)) * F (k + 1 + v - (x + 1))) + ↑v * (hc (v - 1) x * z ^ (v - 1 - 2 * x) * F (k + 1 + (v - 1) - x))) + z * (hc v 0 * z ^ (v - 2 * 0) * F (k + 1 + v - 0))
  congr 1
  --> ⊢ ∑ k_1 ∈ range (v + 1), hc (v + 1) (k_1 + 1) * z ^ (v + 1 - 2 * (k_1 + 1)) * F (k + (v + 1) - (k_1 + 1)) = ∑ x ∈ range (v + 1), (z * (hc v (x + 1) * z ^ (v - 2 * (x + 1)) * F (k + 1 + v - (x + 1))) + ↑v * (hc (v - 1) x * z ^ (v - 1 - 2 * x) * F (k + 1 + (v - 1) - x)))
  · refine sum_congr rfl fun j _ => ?_
    --> j : ℕ;  x✝ : j ∈ range (v + 1)
    --> ⊢ hc (v + 1) (j + 1) * z ^ (v + 1 - 2 * (j + 1)) * F (k + (v + 1) - (j + 1)) = z * (hc v (j + 1) * z ^ (v - 2 * (j + 1)) * F (k + 1 + v - (j + 1))) + ↑v * (hc (v - 1) j * z ^ (v - 1 - 2 * j) * F (k + 1 + (v - 1) - j))
    rcases lt_trichotomy v (2 * j + 1) with h | rfl | h
    --> h : v < 2 * j + 1
    · rcases v with _ | v <;> simp (disch := omega) [hc_big]
    --> x✝ : j ∈ range (2 * j + 1 + 1)
    --> ⊢ hc (2 * j + 1 + 1) (j + 1) * z ^ (2 * j + 1 + 1 - 2 * (j + 1)) * F (k + (2 * j + 1 + 1) - (j + 1)) = z * (hc (2 * j + 1) (j + 1) * z ^ (2 * j + 1 - 2 * (j + 1)) * F (k + 1 + (2 * j + 1) - (j + 1))) + ↑(2 * j + 1) * (hc (2 * j + 1 - 1) j * z ^ (2 * j + 1 - 1 - 2 * j) * F (k + 1 + (2 * j + 1 - 1) - j))
    · rw [hc, if_neg (by omega), if_neg (by omega)]
      --> ⊢ (hc (2 * j + 1 + 1 - 1) (j + 1) + ↑(2 * j + 1 + 1 - 1) * hc (2 * j + 1 + 1 - 2) (j + 1 - 1)) * z ^ (2 * j + 1 + 1 - 2 * (j + 1)) * F (k + (2 * j + 1 + 1) - (j + 1)) = …
      simp (disch := omega) [hc_big, show 2 * j + 1 + 1 - 2 * (j + 1) = 0 by omega,
        show k + (2 * j + 1 + 1) - (j + 1) = k + 1 + 2 * j - j by omega, mul_assoc]
    --> h : 2 * j + 1 < v
    · rw [hc, if_neg (by omega), if_neg (by omega)]
      --> ⊢ (hc (v + 1 - 1) (j + 1) + ↑(v + 1 - 1) * hc (v + 1 - 2) (j + 1 - 1)) * z ^ (v + 1 - 2 * (j + 1)) * F (k + (v + 1) - (j + 1)) = …
      rw [show v + 1 - 2 * (j + 1) = v - 2 * (j + 1) + 1 by omega, show v - 1 - 2 * j = v - 2 * (j + 1) + 1 by omega,
        show k + 1 + v = k + (v + 1) by omega, show k + 1 + (v - 1) - j = k + (v + 1) - (j + 1) by omega]
      --> ⊢ … * z ^ (v - 2 * (j + 1) + 1) * F (k + (v + 1) - (j + 1)) = z * (… * F (k + (v + 1) - (j + 1))) + ↑v * (hc (v - 1) j * z ^ (v - 2 * (j + 1) + 1) * F (k + (v + 1) - (j + 1)))
      simp; /-> ⊢ (hc v (j + 1) + ↑v * hc (v - 1) j) * z ^ (v - 2 * (j + 1) + 1) * F (k + (v + 1) - (j + 1)) = … -/ ring
  --> ⊢ hc (v + 1) 0 * z ^ (v + 1 - 2 * 0) * F (k + (v + 1) - 0) = z * (hc v 0 * z ^ (v - 2 * 0) * F (k + 1 + v - 0))
  · simp [hc_zero, show k + 1 + v = k + (v + 1) by omega]; /-> ⊢ z ^ (v + 1) * F (k + (v + 1)) = z * (z ^ v * F (k + (v + 1))) -/ ring
theorem eq_axR (R : ℕ → ℕ → ℝ) (z) (h : ∀ k v, R k (v + 1) = z * R (k + 1) v + v * R (k + 1) (v - 1)) (k v) :
    R k v = axR (R · 0) z k v := by
  induction v using two_steps generalizing k with
  --> ⊢ R k 0 = axR (fun x => R x 0) z k 0
  | zero => simp [axR, hc_zero]
  --> h1 : ∀ (k : ℕ), R k v = axR (fun x => R x 0) z k v
  --> h2 : ∀ (k : ℕ), R k (v - 1) = axR (fun x => R x 0) z k (v - 1)
  --> ⊢ R k (v + 1) = axR (fun x => R x 0) z k (v + 1)
  | succ v h1 h2 => rw [h, axR_succ, ← h1, ← h2]
theorem gaussD_eq (v p z) : gaussD v p z = D v p z := by
  have := eq_axR (fun k v => (-2 * p) ^ k * D v p z) z (fun k v => by simp only [D_succ]; ring) 0 v
  --> this : (-2 * p) ^ 0 * D v p z = axR (fun x => (-2 * p) ^ x * D 0 p z) z 0 v
  simp only [pow_zero, one_mul, D_zero] at this
  --> this : D v p z = axR (fun x => (-2 * p) ^ x * rexp (-p * z ^ 2)) z 0 v
  rw [this, axR, gaussD, sum_mul]; /-> ⊢ ∑ i ∈ range (v / 2 + 1), hc v i * z ^ (v - 2 * i) * (-2 * p) ^ (v - i) * rexp (-p * z ^ 2) = ∑ j ∈ range (v / 2 + 1), hc v j * z ^ (v - 2 * j) * ((-2 * p) ^ (0 + v - j) * rexp (-p * z ^ 2)) -/ simp only [zero_add, mul_assoc]
/-- On-axis values. -/
def RR (F : ℕ → ℝ) (z : ℝ) (n v : ℕ) : ℝ := fac2 n * axR F z n v
theorem Fam.axis (h : Fam x L) (h0 : x 0 = 0) (h1 : x 1 = 0) (m ζ n v) :
    L 0 (Z.pol m ζ n v) = (if m = 0 then ζ.re else 0) * RR (fun k => L k 1) (x 2) n v := by
  rw [h.pol v (fun n m k => (m + 1).ascFactorial n * 2 ^ n * L (k + m + n) (X 2 ^ v)) (by simp)
    (fun n m k => by simp [h0, h1, Nat.ascFactorial_succ, show k + 1 + m + n = k + m + (n + 1) by omega]; /-> k : ℕ  ⊢ (↑m + 1 + ↑n) * ↑((m + 1).ascFactorial n) * 2 ^ (n + 1) * (L (k + m + (n + 1))) (X 2 ^ v) = 2 * (↑m + ↑n + 1) * (↑((m + 1).ascFactorial n) * 2 ^ n * (L (k + m + (n + 1))) (X 2 ^ v)) -/ ring)]
  --> ⊢ ang m ζ x * (↑((m + 1).ascFactorial n) * 2 ^ n * (L (0 + m + n)) (X 2 ^ v)) = …
  rcases m with _ | m
  --> ⊢ ang 0 ζ x * (↑((0 + 1).ascFactorial n) * 2 ^ n * (L (0 + 0 + n)) (X 2 ^ v)) = (if 0 = 0 then ζ.re else 0) * RR (fun k => (L k) 1) (x 2) n v
  · have := eq_axR (fun k v => L k (X 2 ^ v)) (x 2) (fun k v => by
      --> k : ℕ  ⊢ (L k) (X 2 ^ (v + 1)) = x 2 * (L (k + 1)) (X 2 ^ v) + ↑v * (L (k + 1)) (X 2 ^ (v - 1))
      simp only [pow_succ']; rw [h, Derivation.leibniz_pow, map_nsmul]; simp) n v
    --> this : (L n) (X 2 ^ v) = axR (fun x => (L x) (X 2 ^ 0)) (x 2) n v
    simp only [pow_zero] at this
    --> this : (L n) (X 2 ^ v) = axR (fun x => (L x) 1) (x 2) n v
    simp only [RR, ← this, fac2]; /-> ⊢ … = (if True then ζ.re else 0) * (↑n.factorial * 2.0 ^ n * (L n) (X 2 ^ v)) -/ norm_num [ang]
  --> ⊢ ang (m + 1) ζ x * (↑((m + 1 + 1).ascFactorial n) * 2 ^ n * (L (0 + (m + 1) + n)) (X 2 ^ v)) = (if m + 1 = 0 then ζ.re else 0) * RR (fun k => (L k) 1) (x 2) n v
  · simp [ang, h0, h1]

theorem hG_succ (p) (l : Fin 3 → ℕ) (i) (Y : Space) : hermiteGauss p (l + Pi.single i 1) Y =
    -2 * p * (Y i * hermiteGauss p l Y + l i * hermiteGauss p (l - Pi.single i 1) Y) := by
  simp only [hermiteGauss_eq_prod, Fin.prod_univ_three]
  --> ⊢ D ((l + Pi.single i 1) 0) p (Y.ofLp 0) * D ((l + Pi.single i 1) 1) p (Y.ofLp 1) * D ((l + Pi.single i 1) 2) p (Y.ofLp 2) = -2 * p * (Y.ofLp i * (D (l 0) p (Y.ofLp 0) * D (l 1) p (Y.ofLp 1) * D (l 2) p (Y.ofLp 2)) + ↑(l i) * (D ((l - Pi.single i 1) 0) p (Y.ofLp 0) * D ((l - Pi.single i 1) 1) p (Y.ofLp 1) * D ((l - Pi.single i 1) 2) p (Y.ofLp 2)))
  fin_cases i <;> simp [D_succ] <;> ring
theorem fam_gauss (p) (Y : Space) : Fam Y fun k => lin fun l => (-2 * p) ^ k * hermiteGauss p l Y :=
  fam_lin fun k i l => by simp only [hG_succ]; /-> ⊢ (-2 * p) ^ k * (-2 * p * (Y.ofLp i * hermiteGauss p l Y + ↑(l i) * hermiteGauss p (l - Pi.single i 1) Y)) = Y.ofLp i * ((-2 * p) ^ (k + 1) * hermiteGauss p l Y) + ↑(l i) * ((-2 * p) ^ (k + 1) * hermiteGauss p (l - Pi.single i 1) Y) -/ ring
theorem fam_coulomb (p) (Y : Space) : Fam Y fun k => lin fun l => hermiteCoulomb k p l Y :=
  fam_lin fun k i l => step fun p => hG_succ p l i Y

def lag : ℕ → ℕ → ℝ → ℝ
  | 0, _, _ => 1
  | n + 1, m, y => y * lag n (m + 1) y - (m + n + 1) * lag n m y
def rad (a : ℝ) (m n : ℕ) (s : ℝ) : ℝ := (2 * a) ^ m * (4 * a) ^ n * lag n m (a * s) * exp (-a * s)
theorem herm_pol (p m ζ n v) (Y : Space) : lin (fun l => hermiteGauss p l Y) (pol m ζ n v) =
    (-1) ^ m * ang m ζ Y * (rad p m n (Y 0 ^ 2 + Y 1 ^ 2) * D v p (Y 2)) := by
  have := (fam_gauss p Y).pol v (fun n m k => (-2 * p) ^ k * (-1) ^ m * (rad p m n (Y 0 ^ 2 + Y 1 ^ 2) * D v p (Y 2)))
    (fun m k => by
      --> k : ℕ
      --> ⊢ (-2 * p) ^ k * (-1) ^ m * (rad p m 0 (Y.ofLp 0 ^ 2 + Y.ofLp 1 ^ 2) * D v p (Y.ofLp 2)) = (lin fun l => (-2 * p) ^ (k + m) * hermiteGauss p l Y) (X 2 ^ v)
      simp only [lin_X2, hermiteGauss_eq_prod, Fin.prod_univ_three, rad, lag, mul_add, exp_add, pow_add]
      --> ⊢ (-2 * p) ^ k * (-1) ^ m * ((2 * p) ^ m * (4 * p) ^ 0 * 1 * (rexp (-p * Y.ofLp 0 ^ 2) * rexp (-p * Y.ofLp 1 ^ 2)) * D v p (Y.ofLp 2)) = (-2 * p) ^ k * (-2 * p) ^ m * (D (![0, 0, v] 0) p (Y.ofLp 0) * D (![0, 0, v] 1) p (Y.ofLp 1) * D (![0, 0, v] 2) p (Y.ofLp 2))
      simp [D_zero, neg_pow (2 * p)]; /-> ⊢ (-1) ^ k * (2 * p) ^ k * (-1) ^ m * ((2 * p) ^ m * (rexp (-(p * Y.ofLp 0 ^ 2)) * rexp (-(p * Y.ofLp 1 ^ 2))) * D v p (Y.ofLp 2)) = (-1) ^ k * (2 * p) ^ k * ((-1) ^ m * (2 * p) ^ m) * (rexp (-(p * Y.ofLp 0 ^ 2)) * rexp (-(p * Y.ofLp 1 ^ 2)) * D v p (Y.ofLp 2)) -/ ring)
    (fun n m k => by simp only [rad, lag]; ring) n m ζ 0
  --> this : (lin fun l => (-2 * p) ^ 0 * hermiteGauss p l Y) (pol m ζ n v) = ang m ζ Y.ofLp * ((-2 * p) ^ 0 * (-1) ^ m * (rad p m n (Y.ofLp 0 ^ 2 + Y.ofLp 1 ^ 2) * D v p (Y.ofLp 2)))
  simp only [pow_zero, one_mul] at this
  --> this : (lin fun l => hermiteGauss p l Y) (pol m ζ n v) = ang m ζ Y.ofLp * ((-1) ^ m * …)
  rw [this]; /-> ⊢ ang m ζ Y.ofLp * ((-1) ^ m * …) = (-1) ^ m * ang m ζ Y.ofLp * (rad p m n (Y.ofLp 0 ^ 2 + Y.ofLp 1 ^ 2) * D v p (Y.ofLp 2)) -/ ring

theorem lag_eq (n m y) {N} (h : n < N) : lag n m y = ∑ k ∈ range N, lc0 n m k * y ^ k := by
  induction n generalizing m N with
  --> h : 0 < N  ⊢ lag 0 m y = ∑ k ∈ range N, lc0 0 m k * y ^ k
  | zero => unfold lc0; /-> ⊢ lag 0 m y = ∑ x ∈ range N, (if 0 = 0 then ↑(if x = 0 then 1 else 0) else (if x = 0 then 0 else lc0 (0 - 1) (m + 1) (x - 1)) - ↑(m + 0) * lc0 (0 - 1) m x) * y ^ x -/ simp [lag, h]
  | succ n ih =>
    --> ih : ∀ (m : ℕ) {N : ℕ}, n < N → lag n m y = ∑ k ∈ range N, lc0 n m k * y ^ k;  h : n + 1 < N
    --> ⊢ lag (n + 1) m y = ∑ k ∈ range N, lc0 (n + 1) m k * y ^ k
    obtain ⟨N, rfl⟩ : ∃ M, N = M + 1 := ⟨N - 1, by omega⟩
    --> ⊢ lag (n + 1) m y = ∑ k ∈ range (N + 1), lc0 (n + 1) m k * y ^ k
    have e (k) : lc0 (n + 1) m k = (if k = 0 then 0 else lc0 n (m + 1) (k - 1)) - (m + n + 1) * lc0 n m k := by
      rw [lc0]; /-> ⊢ (if n + 1 = 0 then ↑(if k = 0 then 1 else 0) else (if k = 0 then 0 else lc0 (n + 1 - 1) (m + 1) (k - 1)) - ↑(m + (n + 1)) * lc0 (n + 1 - 1) m k) = … -/ simp [add_assoc]
    rw [lag, ih (N := N) _ (by omega), ih (N := N + 1) _ (by omega)]
    --> ⊢ y * ∑ k ∈ range N, lc0 n (m + 1) k * y ^ k - (↑m + ↑n + 1) * ∑ k ∈ range (N + 1), lc0 n m k * y ^ k = …
    simp only [e, sub_mul, sum_sub_distrib, mul_sum, mul_assoc]
    --> ⊢ ∑ i ∈ range N, y * (lc0 n (m + 1) i * y ^ i) - ∑ i ∈ range (N + 1), (↑m + ↑n + 1) * (lc0 n m i * y ^ i) = ∑ x ∈ range (N + 1), (if x = 0 then 0 else lc0 n (m + 1) (x - 1)) * y ^ x - ∑ x ∈ range (N + 1), (↑m + ↑n + 1) * (lc0 n m x * y ^ x)
    congr 1; rw [sum_range_succ']; simp; /-> ⊢ ∑ i ∈ range N, y * (lc0 n (m + 1) i * y ^ i) = ∑ x ∈ range N, lc0 n (m + 1) x * y ^ (x + 1) -/ exact sum_congr rfl fun _ _ => by ring
theorem pow_eq_lag (k m) (y : ℝ) {N} (h : k < N) : y ^ k = ∑ n ∈ range N, sc0 k m n * lag n m y := by
  induction k generalizing m N with
  --> h : 0 < N  ⊢ y ^ 0 = ∑ n ∈ range N, sc0 0 m n * lag n m y
  | zero => unfold sc0; /-> ⊢ y ^ 0 = ∑ x ∈ range N, (if 0 = 0 then ↑(if x = 0 then 1 else 0) else (if x = 0 then 0 else sc0 (0 - 1) (m + 1) (x - 1)) + ↑(m + x + 1) * sc0 (0 - 1) (m + 1) x) * lag x m y -/ simp [lag, h]
  | succ k ih =>
    --> ih : ∀ (m : ℕ) {N : ℕ}, k < N → y ^ k = ∑ n ∈ range N, sc0 k m n * lag n m y;  h : k + 1 < N
    --> ⊢ y ^ (k + 1) = ∑ n ∈ range N, sc0 (k + 1) m n * lag n m y
    obtain ⟨N, rfl⟩ : ∃ M, N = M + 1 := ⟨N - 1, by omega⟩
    --> ⊢ y ^ (k + 1) = ∑ n ∈ range (N + 1), sc0 (k + 1) m n * lag n m y
    have e (n) : sc0 (k + 1) m n = (if n = 0 then 0 else sc0 k (m + 1) (n - 1)) + (m + n + 1) * sc0 k (m + 1) n := by
      rw [sc0]; /-> ⊢ (if k + 1 = 0 then ↑(if n = 0 then 1 else 0) else (if n = 0 then 0 else sc0 (k + 1 - 1) (m + 1) (n - 1)) + ↑(m + n + 1) * sc0 (k + 1 - 1) (m + 1) n) = … -/ simp
    have z : ∀ k m n, k < n → sc0 k m n = 0 := by
      intro k; induction k with
      --> ⊢ ∀ (m n : ℕ), 0 < n → sc0 0 m n = 0
      | zero => intro m n h; rw [sc0]; simp; /-> e : ∀ (n : ℕ), sc0 (k + 1) m✝ n = (if n = 0 then 0 else sc0 k (m✝ + 1) (n - 1)) + (↑m✝ + ↑n + 1) * sc0 k (m✝ + 1) n;  n : ℕ;  h : 0 < n  ⊢ ¬n = 0 -/ omega
      --> ih✝ : ∀ (m : ℕ) {N : ℕ}, k✝ < N → y ^ k✝ = ∑ n ∈ range N, sc0 k✝ m n * lag n m y;  h : k✝ + 1 < N + 1
      --> e : ∀ (n : ℕ), sc0 (k✝ + 1) m n = (if n = 0 then 0 else sc0 k✝ (m + 1) (n - 1)) + (↑m + ↑n + 1) * sc0 k✝ (m + 1) n
      --> ih : ∀ (m n : ℕ), k < n → sc0 k m n = 0  ⊢ ∀ (m n : ℕ), k + 1 < n → sc0 (k + 1) m n = 0
      | succ k ih => intro m n h; rw [sc0]; /-> e : ∀ (n : ℕ), sc0 (k✝ + 1) m✝ n = (if n = 0 then 0 else sc0 k✝ (m✝ + 1) (n - 1)) + (↑m✝ + ↑n + 1) * sc0 k✝ (m✝ + 1) n;  n : ℕ;  h : k + 1 < n  ⊢ (if k + 1 = 0 then ↑(if n = 0 then 1 else 0) else (if n = 0 then 0 else sc0 (k + 1 - 1) (m + 1) (n - 1)) + ↑(m + n + 1) * sc0 (k + 1 - 1) (m + 1) n) = 0 -/ simp (disch := omega) [ih]
    rw [pow_succ, ih (N := N) (m + 1) (by omega)]
    --> ⊢ (∑ n ∈ range N, sc0 k (m + 1) n * lag n (m + 1) y) * y = ∑ n ∈ range (N + 1), sc0 (k + 1) m n * lag n m y
    simp only [e, add_mul (ite _ _ _), sum_add_distrib]
    --> ⊢ … = ∑ x ∈ range (N + 1), (if x = 0 then 0 else sc0 k (m + 1) (x - 1)) * lag x m y + ∑ x ∈ range (N + 1), (↑m + ↑x + 1) * sc0 k (m + 1) x * lag x m y
    rw [sum_range_succ', sum_range_succ, z k _ N (by omega)]
    --> ⊢ … = ∑ k_1 ∈ range N, (if k_1 + 1 = 0 then 0 else sc0 k (m + 1) (k_1 + 1 - 1)) * lag (k_1 + 1) m y + (if 0 = 0 then 0 else sc0 k (m + 1) (0 - 1)) * lag 0 m y + (∑ x ∈ range N, … + (↑m + ↑N + 1) * 0 * lag N m y)
    simp [lag, ← sum_add_distrib, sum_mul]; /-> ⊢ ∑ i ∈ range N, sc0 k (m + 1) i * lag i (m + 1) y * y = ∑ x ∈ range N, (sc0 k (m + 1) x * (y * lag x (m + 1) y - (↑m + ↑x + 1) * lag x m y) + …) -/ exact sum_congr rfl fun _ _ => by ring
theorem rad_mul {a b : ℝ} (hp : 0 < a + b) (m m' jf i j s) :
    s ^ jf * (rad a m i s * rad b m' j s) =
      ∑ n ∈ range (i + j + jf + 1), esf a b m m' jf i j n * rad (a + b) (m + m' - 2 * jf) n s := by
  generalize hM : m + m' - 2 * jf = M
  --> M : ℕ;  hM : m + m' - 2 * jf = M
  --> ⊢ … = ∑ n ∈ range (i + j + jf + 1), esf a b m m' jf i j n * rad (a + b) M n s
  trans ∑ k ∈ range (i + 1), ∑ l ∈ range (j + 1), ((a + b) * s) ^ (k + l + jf) * (lc0 i m k * (a / (a + b)) ^ k *
    lc0 j m' l * (b / (a + b)) ^ l * ((2 * a) ^ m * (4 * a) ^ i * (2 * b) ^ m' * (4 * b) ^ j / (a + b) ^ jf * exp (-(a + b) * s)))
  --> ⊢ … = ∑ k ∈ range (i + 1), ∑ l ∈ range (j + 1), ((a + b) * s) ^ (k + l + jf) * (lc0 i m k * (a / (a + b)) ^ k * lc0 j m' l * (b / (a + b)) ^ l * ((2 * a) ^ m * (4 * a) ^ i * (2 * b) ^ m' * (4 * b) ^ j / (a + b) ^ jf * rexp (-(a + b) * s)))
  · rw [sum_comm]
    --> ⊢ … = ∑ y ∈ range (j + 1), ∑ x ∈ range (i + 1), ((a + b) * s) ^ (x + y + jf) * (lc0 i m x * (a / (a + b)) ^ x * lc0 j m' y * (b / (a + b)) ^ y * …)
    simp only [rad, lag_eq _ _ _ (Nat.lt_succ_self _), mul_sum, sum_mul]
    --> ⊢ ∑ x ∈ range j.succ, ∑ i_1 ∈ range i.succ, s ^ jf * ((2 * a) ^ m * (4 * a) ^ i * (lc0 i m i_1 * (a * s) ^ i_1) * rexp (-a * s) * ((2 * b) ^ m' * (4 * b) ^ j * (lc0 j m' x * (b * s) ^ x) * rexp (-b * s))) = …
    refine sum_congr rfl fun l _ => sum_congr rfl fun k _ => ?_
    --> l : ℕ;  x✝¹ : l ∈ range (j + 1);  k : ℕ;  x✝ : k ∈ range (i + 1)
    --> ⊢ s ^ jf * ((2 * a) ^ m * (4 * a) ^ i * (lc0 i m k * (a * s) ^ k) * rexp (-a * s) * ((2 * b) ^ m' * (4 * b) ^ j * (lc0 j m' l * (b * s) ^ l) * rexp (-b * s))) = ((a + b) * s) ^ (k + l + jf) * (lc0 i m k * (a / (a + b)) ^ k * lc0 j m' l * (b / (a + b)) ^ l * …)
    rw [show -(a + b) * s = -a * s + -b * s by ring, exp_add]
    --> ⊢ … = ((a + b) * s) ^ (k + l + jf) * (… * (… * (rexp (-a * s) * rexp (-b * s))))
    generalize a + b = p at *
    --> p : ℝ;  hp : 0 < p
    --> ⊢ … = (p * s) ^ (k + l + jf) * (lc0 i m k * (a / p) ^ k * lc0 j m' l * (b / p) ^ l * (… / p ^ jf * (rexp (-a * s) * rexp (-b * s))))
    have e (k : ℕ) : p ^ k / p ^ k = 1 := div_self (by positivity)
    refine (show ∀ x : ℝ, x = x * (p ^ k / p ^ k) * (p ^ l / p ^ l) * (p ^ jf / p ^ jf) by simp only [e, mul_one, implies_true]) _ |>.trans ?_
    --> ⊢ … * (p ^ k / p ^ k) * (p ^ l / p ^ l) * (p ^ jf / p ^ jf) = …
    generalize rexp (-a * s) = x; generalize rexp (-b * s) = y
    --> x y : ℝ
    --> ⊢ s ^ jf * (… * x * (… * y)) * (p ^ k / p ^ k) * (p ^ l / p ^ l) * (p ^ jf / p ^ jf) = (p * s) ^ (k + l + jf) * (… * (… * (x * y)))
    ring
  --> ⊢ ∑ k ∈ range (i + 1), ∑ l ∈ range (j + 1), ((a + b) * s) ^ (k + l + jf) * (lc0 i m k * (a / (a + b)) ^ k * lc0 j m' l * (b / (a + b)) ^ l * ((2 * a) ^ m * (4 * a) ^ i * (2 * b) ^ m' * (4 * b) ^ j / (a + b) ^ jf * rexp (-(a + b) * s))) = …
  · rw [sum_congr rfl fun k hk => sum_congr rfl fun l hl => by
      --> k : ℕ;  hk : k ∈ range (i + 1);  l : ℕ;  hl : l ∈ range (j + 1)  ⊢ … = ?m.476 k l
      rw [pow_eq_lag (k + l + jf) M _ (N := i + j + jf + 1) (by simp at hk hl; omega), sum_mul]]
    --> ⊢ ∑ k ∈ range (i + 1), ∑ l ∈ range (j + 1), ∑ i_1 ∈ range (i + j + jf + 1), sc0 (k + l + jf) M i_1 * lag i_1 M ((a + b) * s) * … = …
    refine sc3 fun n hn => ?_
    --> n : ℕ;  hn : n ∈ range (i + j + jf + 1)
    --> ⊢ ∑ a_1 ∈ range (i + 1), ∑ b_1 ∈ range (j + 1), sc0 (a_1 + b_1 + jf) M n * lag n M ((a + b) * s) * (lc0 i m a_1 * (a / (a + b)) ^ a_1 * lc0 j m' b_1 * (b / (a + b)) ^ b_1 * …) = …
    simp only [esf, hM, if_neg (show ¬ i + j + jf < n by simp at hn; omega), mul_sum, sum_mul, lc, sc, rad]
    --> ⊢ … = ∑ x ∈ range (i + 1), ∑ i_1 ∈ range (j + 1), lc0 i m x * (a / (a + b)) ^ x * (lc0 j m' i_1 * (b / (a + b)) ^ i_1 * sc0 (x + i_1 + jf) M n) * ((2 * a) ^ m * (4 * a) ^ i * (2 * b) ^ m' * (4 * b) ^ j / ((a + b) ^ jf * (2 * (a + b)) ^ M * (4 * (a + b)) ^ n)) * ((2 * (a + b)) ^ M * (4 * (a + b)) ^ n * lag n M ((a + b) * s) * rexp (-(a + b) * s))
    refine sum_congr rfl fun l _ => sum_congr rfl fun k _ => ?_
    --> l : ℕ;  x✝¹ : l ∈ range (i + 1);  k : ℕ;  x✝ : k ∈ range (j + 1)
    --> ⊢ sc0 (l + k + jf) M n * lag n M ((a + b) * s) * (lc0 i m l * (a / (a + b)) ^ l * lc0 j m' k * (b / (a + b)) ^ k * …) = lc0 i m l * (a / (a + b)) ^ l * (lc0 j m' k * (b / (a + b)) ^ k * sc0 (l + k + jf) M n) * … * …
    generalize a + b = p at *
    --> p : ℝ;  hp : 0 < p
    --> ⊢ sc0 (l + k + jf) M n * lag n M (p * s) * (lc0 i m l * (a / p) ^ l * lc0 j m' k * (b / p) ^ k * (… / p ^ jf * rexp (-p * s))) = lc0 i m l * (a / p) ^ l * (lc0 j m' k * (b / p) ^ k * sc0 (l + k + jf) M n) * (… / (p ^ jf * (2 * p) ^ M * (4 * p) ^ n)) * ((2 * p) ^ M * (4 * p) ^ n * lag n M (p * s) * rexp (-p * s))
    have h1 : (2 * p) ^ M ≠ 0 := by positivity
    have h2 : (4 * p) ^ n ≠ 0 := by positivity
    generalize (2 * p) ^ M = x at *; generalize (4 * p) ^ n = y at *
    --> x : ℝ;  h1 : x ≠ 0;  y : ℝ;  h2 : y ≠ 0
    --> ⊢ … = … * (… / (p ^ jf * x * y)) * (x * y * lag n M (p * s) * rexp (-p * s))
    refine (show ∀ z : ℝ, z = z * (x / x) * (y / y) by simp [h1, h2]) _ |>.trans ?_
    --> ⊢ … * (x / x) * (y / y) = …
    ring

theorem leibniz (F : ℕ → ℝ → ℝ) (G : ℕ → ℕ → ℝ → ℝ) (c d : ℝ) (hF : ∀ i y, HasDerivAt (F i) (F (i + 1) y) y)
    (hG : ∀ t r y, HasDerivAt (G t r) (c * G t (r + 1) y + d * G (t + 1) r y) y) (h0 : ∀ y, F 0 y = G 0 0 y) (n y) :
    F n y = ∑ k ∈ range (n + 1), n.choose k * (d ^ k * c ^ (n - k) * G k (n - k) y) := by
  induction n generalizing y with
  --> ⊢ F 0 y = ∑ k ∈ range (0 + 1), ↑(Nat.choose 0 k) * (d ^ k * c ^ (0 - k) * G k (0 - k) y)
  | zero => simp [h0]
  | succ n ih =>
    --> ih : ∀ (y : ℝ), F n y = ∑ k ∈ range (n + 1), ↑(n.choose k) * (d ^ k * c ^ (n - k) * G k (n - k) y)
    --> ⊢ F (n + 1) y = ∑ k ∈ range (n + 1 + 1), ↑((n + 1).choose k) * (d ^ k * c ^ (n + 1 - k) * G k (n + 1 - k) y)
    have := hF n y
    --> this : HasDerivAt (F n) (F (n + 1) y) y
    rw [funext ih] at this
    --> this : HasDerivAt (fun x => ∑ k ∈ range (n + 1), ↑(n.choose k) * (d ^ k * c ^ (n - k) * G k (n - k) x)) (F (n + 1) y) y
    rw [this.unique (HasDerivAt.fun_sum fun k _ => ((hG k (n - k) y).const_mul _).const_mul _),
      sum_choose_succ_mul (fun k r => d ^ k * c ^ r * G k r y), ← sum_add_distrib]
    --> ⊢ ∑ i ∈ range (n + 1), ↑(n.choose i) * (d ^ i * c ^ (n - i) * (c * G i (n - i + 1) y + d * G (i + 1) (n - i) y)) = ∑ x ∈ range (n + 1), (↑(n.choose x) * (d ^ x * c ^ (n + 1 - x) * G x (n + 1 - x) y) + ↑(n.choose x) * (d ^ (x + 1) * c ^ (n - x) * G (x + 1) (n - x) y))
    refine sum_congr rfl fun k hk => ?_
    --> k : ℕ;  hk : k ∈ range (n + 1)
    --> ⊢ ↑(n.choose k) * (d ^ k * c ^ (n - k) * (c * G k (n - k + 1) y + d * G (k + 1) (n - k) y)) = ↑(n.choose k) * (d ^ k * c ^ (n + 1 - k) * G k (n + 1 - k) y) + ↑(n.choose k) * (d ^ (k + 1) * c ^ (n - k) * G (k + 1) (n - k) y)
    rw [show n + 1 - k = n - k + 1 by simp at hk; omega]; /-> ⊢ … = ↑(n.choose k) * (d ^ k * c ^ (n - k + 1) * G k (n - k + 1) y) + … -/ ring
theorem D_comp {f : ℝ → ℝ} {c y} (h : HasDerivAt f c y) (t p) :
    HasDerivAt (fun y => D t p (f y)) (D (t + 1) p (f y) * c) y := (hasDerivAt_D t p (f y)).comp y h
theorem D_mul {a b : ℝ} (hp : 0 < a + b) (A B z i j) : D i a (A - z) * D j b (B - z) =
    ∑ t ∈ range (i + j + 1), ezf a b (A - B) i j t * D t (a + b) ((a * A + b * B) / (a + b) - z) := by
  let G (t r : ℕ) (A B : ℝ) := D r (a / (a + b) * b) (A - B) * D t (a + b) ((a * A + b * B) / (a + b) - z)
  have h1 (A) := leibniz (fun j B => D 0 a (A - z) * D j b (B - z)) (fun t r B => G t r A B) (-1) (b / (a + b))
    (fun j y => ((D_comp ((hasDerivAt_id' y).sub_const z) j b).const_mul _).congr_deriv (by ring))
    (fun t r y => ((D_comp ((hasDerivAt_id' y).const_sub A) r _).fun_mul
      (D_comp (((((hasDerivAt_id' y).const_mul b).const_add _).div_const _).sub_const z) t _)).congr_deriv (by simp only [G]; /-> t r : ℕ;  y : ℝ  ⊢ D (r + 1) (a / (a + b) * b) (A - y) * -1 * D t (a + b) ((a * A + b * y) / (a + b) - z) + D r (a / (a + b) * b) (A - y) * (D (t + 1) (a + b) ((a * A + b * y) / (a + b) - z) * (b * 1 / (a + b))) = -1 * (D (r + 1) (a / (a + b) * b) (A - y) * D t (a + b) ((a * A + b * y) / (a + b) - z)) + b / (a + b) * (D r (a / (a + b) * b) (A - y) * D (t + 1) (a + b) ((a * A + b * y) / (a + b) - z)) -/ ring))
    (fun y => by simp only [G, D_zero, ← exp_add]; congr 1; field_simp; ring) j B
  --> h1 : ∀ (A : ℝ), D 0 a (A - z) * D j b (B - z) = ∑ k ∈ range (j + 1), ↑(j.choose k) * ((b / (a + b)) ^ k * (-1) ^ (j - k) * G k (j - k) A B)
  have h2 := leibniz (fun i A => D i a (A - z) * D j b (B - z))
    (fun t r A => ∑ l ∈ range (j + 1), j.choose l * ((b / (a + b)) ^ l * (-1) ^ (j - l) * G (l + t) (j - l + r) A B)) 1 (a / (a + b))
    (fun i y => ((D_comp ((hasDerivAt_id' y).sub_const z) i a).mul_const _).congr_deriv (by ring))
    (fun t r y => (HasDerivAt.fun_sum fun l _ => (((D_comp ((hasDerivAt_id' y).sub_const B) (j - l + r) _).fun_mul
      (D_comp (((((hasDerivAt_id' y).const_mul a).add_const _).div_const _).sub_const z) (l + t) _)).const_mul _).const_mul _).congr_deriv (by
        --> t r : ℕ;  y : ℝ  ⊢ (long)
        simp only [mul_sum, ← sum_add_distrib, G, ← add_assoc]; exact sum_congr rfl fun _ _ => by ring)) h1 i A
  --> h2 : D i a (A - z) * D j b (B - z) = ∑ k ∈ range (i + 1), ↑(i.choose k) * ((a / (a + b)) ^ k * 1 ^ (i - k) * ∑ l ∈ range (j + 1), ↑(j.choose l) * ((b / (a + b)) ^ l * (-1) ^ (j - l) * G (l + k) (j - l + (i - k)) A B))
  simp only [h2, ezf, gaussD_eq, mul_sum, sum_mul, binom, G]
  rw [sum_comm (s := range (i + j + 1))]; refine sum_congr rfl fun k hk => ?_
  --> k : ℕ;  hk : k ∈ range (i + 1)  ⊢ (long)
  rw [sum_comm]; refine sum_congr rfl fun l hl => ?_
  --> l : ℕ;  hl : l ∈ range (j + 1)  ⊢ (long)
  simp only [mem_range] at hk hl
  --> hk : k < i + 1;  hl : l < j + 1  ⊢ (long)
  simp only [mul_ite, ite_mul, mul_zero, zero_mul, sum_ite_eq, mem_range]
  rw [if_pos (by omega), add_comm l k, show i + j - (k + l) = j - l + (i - k) by omega]; /-> ⊢ ↑(i.choose k) * ((a / (a + b)) ^ k * 1 ^ (i - k) * (↑(j.choose l) * ((b / (a + b)) ^ l * (-1) ^ (j - l) * (D (j - l + (i - k)) (a / (a + b) * b) (A - B) * D (k + l) (a + b) ((a * A + b * B) / (a + b) - z))))) = D (j - l + (i - k)) (a / (a + b) * b) (A - B) * (↑(i.choose k) * (a / (a + b)) ^ k * ↑(j.choose l) * (b / (a + b)) ^ l * (-1) ^ (j - l)) * D (k + l) (a + b) ((a * A + b * B) / (a + b) - z) -/ ring

def zet (e m m' : ℕ) (ζ ζ' : ℂ) : ℂ :=
  (if e = 0 then ζ * ζ' else if m' ≤ m then ζ * starRingEnd ℂ ζ' else starRingEnd ℂ ζ * ζ') / 2
theorem ang_mul (m m' ζ ζ' x) : ang m ζ x * ang m' ζ' x =
    ∑ e ∈ range 2, ang (m + m' - 2 * (e * min m m')) (zet e m m' ζ ζ') x * (x 0 ^ 2 + x 1 ^ 2) ^ (e * min m m') := by
  have hs (k) : (x 0 ^ 2 + x 1 ^ 2) ^ k = Complex.normSq ((x 0 + x 1 * I) ^ k) := by
    rw [map_pow, Complex.normSq_add_mul_I]
  simp only [sum_range_succ, hs, ang, Complex.normSq_apply]
  generalize (x 0 + x 1 * I : ℂ) = w
  --> w : ℂ  ⊢ (long)
  by_cases h : m' ≤ m
  --> h : m' ≤ m  ⊢ (long)
  · obtain ⟨k, rfl⟩ := Nat.exists_eq_add_of_le h
    --> k : ℕ;  h : m' ≤ m' + k  ⊢ (long)
    simp [zet, show m' + k + m' - 2 * m' = k by omega, pow_add]; ring
  --> h : ¬m' ≤ m  ⊢ (long)
  · obtain ⟨k, rfl⟩ := Nat.exists_eq_add_of_le (not_le.1 h).le
    --> k : ℕ;  h : ¬m + k ≤ m  ⊢ (long)
    simp only [zet, if_neg h]
    simp [show m + (m + k) - 2 * m = k by omega, pow_add]; ring
def wt (m m' : ℕ) (ζ ζ' : ℂ) : ℝ :=
  if m = m' then if m = 0 then ζ.re * ζ'.re else (ζ.re * ζ'.re + ζ.im * ζ'.im) / 2 else 0
theorem sum_zet (m m' ζ ζ') (f : ℕ → ℝ) :
    ∑ e ∈ range 2, (if m + m' - 2 * (e * min m m') = 0 then (zet e m m' ζ ζ').re else 0) * f (e * min m m') = wt m m' ζ ζ' * f m := by
  simp only [sum_range_succ, sum_range_zero, wt]
  --> ⊢ 0 + (if m + m' - 2 * (0 * min m m') = 0 then (zet 0 m m' ζ ζ').re else 0) * f (0 * min m m') + (if m + m' - 2 * (1 * min m m') = 0 then (zet 1 m m' ζ ζ').re else 0) * f (1 * min m m') = (if m = m' then if m = 0 then ζ.re * ζ'.re else (ζ.re * ζ'.re + ζ.im * ζ'.im) / 2 else 0) * f m
  by_cases h : m = m'
  --> h : m = m'
  · subst h
    --> ⊢ 0 + (if m + m - 2 * (0 * min m m) = 0 then (zet 0 m m ζ ζ').re else 0) * f (0 * min m m) + (if m + m - 2 * (1 * min m m) = 0 then (zet 1 m m ζ ζ').re else 0) * f (1 * min m m) = (if m = m then … else 0) * f m
    by_cases h0 : m = 0
    --> h0 : m = 0
    · subst h0; simp [zet]; /-> ⊢ (ζ.re * ζ'.re - ζ.im * ζ'.im) / 2 * f 0 + (ζ.re * ζ'.re + ζ.im * ζ'.im) / 2 * f 0 = ζ.re * ζ'.re * f 0 -/ ring
    --> h0 : ¬m = 0
    · simp [zet, h0, two_mul]
  --> h : ¬m = m'
  · rw [if_neg (by omega), if_neg (by omega), if_neg h]; /-> ⊢ 0 + 0 * f (0 * min m m') + 0 * f (1 * min m m') = 0 * f m -/ simp
/-- `R` has the on-axis values that `F` generates. -/
def Ax (R : (Fin 3 → ℕ) → ℝ) (F : ℕ → ℝ) (z : ℝ) : Prop :=
  ∀ m ζ n v, lin R (pol m ζ n v) = (if m = 0 then ζ.re else 0) * RR F z n v
theorem Ax.mul {R F z} (h : Ax R F z) (m ζ n v m' ζ' n' v') :
    lin R (pol m ζ n v * pol m' ζ' n' v') = wt m m' ζ ζ' * RR F z (m + n + n') (v + v') := by
  have : pol m ζ n v * pol m' ζ' n' v' = ∑ e ∈ range 2,
      pol (m + m' - 2 * (e * min m m')) (zet e m m' ζ ζ') (e * min m m' + n + n') (v + v') := by
    apply MvPolynomial.funext; intro y
    --> y : Fin 3 → ℝ  ⊢ (eval y) (pol m ζ n v * pol m' ζ' n' v') = (eval y) (∑ e ∈ range 2, …)
    have := ang_mul m m' ζ ζ' y
    --> this : ang m ζ y * ang m' ζ' y = ∑ e ∈ range 2, ang (m + m' - 2 * (e * min m m')) (zet e m m' ζ ζ') y * (y 0 ^ 2 + y 1 ^ 2) ^ (e * min m m')
    simp only [sum_range_succ, sum_range_zero, pol, map_add, map_mul, map_pow, map_zero, eval_angP, MvPolynomial.eval_X] at this ⊢
    --> this : ang m ζ y * ang m' ζ' y = 0 + ang (m + m' - 2 * (0 * min m m')) (zet 0 m m' ζ ζ') y * (y 0 ^ 2 + y 1 ^ 2) ^ (0 * min m m') + ang (m + m' - 2 * (1 * min m m')) (zet 1 m m' ζ ζ') y * (y 0 ^ 2 + y 1 ^ 2) ^ (1 * min m m')
    --> ⊢ ang m ζ y * (y 0 ^ 2 + y 1 ^ 2) ^ n * y 2 ^ v * (ang m' ζ' y * (y 0 ^ 2 + y 1 ^ 2) ^ n' * y 2 ^ v') = 0 + ang (m + m' - 2 * (0 * min m m')) (zet 0 m m' ζ ζ') y * (y 0 ^ 2 + y 1 ^ 2) ^ (0 * min m m' + n + n') * y 2 ^ (v + v') + ang (m + m' - 2 * (1 * min m m')) (zet 1 m m' ζ ζ') y * (y 0 ^ 2 + y 1 ^ 2) ^ (1 * min m m' + n + n') * y 2 ^ (v + v')
    linear_combination (y 0 ^ 2 + y 1 ^ 2) ^ (n + n') * y 2 ^ (v + v') * this
  rw [this, map_sum, ← sum_zet m m' ζ ζ' fun k => RR F z (k + n + n') (v + v')]
  --> ⊢ ∑ x ∈ range 2, (lin R) (pol (m + m' - 2 * (x * min m m')) (zet x m m' ζ ζ') (x * min m m' + n + n') (v + v')) = ∑ e ∈ range 2, (if m + m' - 2 * (e * min m m') = 0 then (zet e m m' ζ ζ').re else 0) * RR F z (e * min m m' + n + n') (v + v')
  exact sum_congr rfl fun e _ => h ..
theorem lin_sum {ι} (s : Finset ι) (c : ι → ℝ) (R : ι → (Fin 3 → ℕ) → ℝ) (P) :
    lin (fun l => ∑ i ∈ s, c i * R i l) P = ∑ i ∈ s, c i * lin (R i) P := by
  induction P using MvPolynomial.induction_on' with
  --> l : Fin 3 →₀ ℕ;  c : ℝ
  --> ⊢ (lin fun l => ∑ i ∈ s, c✝ i * R i l) ((monomial l) c) = ∑ i ∈ s, c✝ i * (lin (R i)) ((monomial l) c)
  | monomial l c => simp [mul_sum, mul_left_comm]
  --> P Q : MvPolynomial (Fin 3) ℝ
  --> hP : (lin fun l => ∑ i ∈ s, c i * R i l) P = ∑ i ∈ s, c i * (lin (R i)) P
  --> hQ : (lin fun l => ∑ i ∈ s, c i * R i l) Q = ∑ i ∈ s, c i * (lin (R i)) Q
  --> ⊢ (lin fun l => ∑ i ∈ s, c i * R i l) (P + Q) = ∑ i ∈ s, c i * (lin (R i)) (P + Q)
  | add P Q hP hQ => simp [hP, hQ, mul_add, sum_add_distrib]
theorem lin_mul (c R P) : lin (fun l => c * R l) P = c * lin R P := by
  simpa using lin_sum {()} (fun _ => c) (fun _ => R) P
theorem Ax.sum {ι} (s : Finset ι) (c : ι → ℝ) {R : ι → (Fin 3 → ℕ) → ℝ} {F : ι → ℕ → ℝ} {z} (h : ∀ i, Ax (R i) (F i) z) :
    Ax (fun l => ∑ i ∈ s, c i * R i l) (fun k => ∑ i ∈ s, c i * F i k) z := by
  intro m ζ n v
  --> m : ℕ;  ζ : ℂ;  n v : ℕ
  --> ⊢ (lin fun l => ∑ i ∈ s, c i * R i l) (pol m ζ n v) = (if m = 0 then ζ.re else 0) * RR (fun k => ∑ i ∈ s, c i * F i k) z n v
  simp only [lin_sum, h _ m ζ n v, RR, axR, mul_sum]
  --> ⊢ ∑ x ∈ s, ∑ i ∈ range (v / 2 + 1), c x * ((if m = 0 then ζ.re else 0) * (fac2 n * (hc v i * z ^ (v - 2 * i) * F x (n + v - i)))) = ∑ x ∈ range (v / 2 + 1), ∑ i ∈ s, (if m = 0 then ζ.re else 0) * (fac2 n * (hc v x * z ^ (v - 2 * x) * (c i * F i (n + v - x))))
  rw [sum_comm]; /-> ⊢ ∑ y ∈ range (v / 2 + 1), ∑ x ∈ s, c x * ((if m = 0 then ζ.re else 0) * (fac2 n * (hc v y * z ^ (v - 2 * y) * F x (n + v - y)))) = … -/ exact sum_congr rfl fun _ _ => sum_congr rfl fun _ _ => by ring
theorem Ax.smul {R F z} (h : Ax R F z) (c : ℝ) : Ax (fun l => c * R l) (fun k => c * F k) z := by
  simpa using Ax.sum {()} (fun _ => c) fun _ => h
def ctr (A : ℝ) : Space := !₂[0, 0, A]
@[simp] theorem ctr0 (A) : ctr A 0 = 0 := rfl
@[simp] theorem ctr1 (A) : ctr A 1 = 0 := rfl
@[simp] theorem ctr2 (A) : ctr A 2 = A := rfl
theorem ctr_sub (A B) : ctr A - ctr B = ctr (A - B) := by ext i; fin_cases i <;> simp
theorem lin_one (R) : lin R 1 = R ![0, 0, 0] := by simpa using lin_X2 R 0
theorem ax_gauss (p z) : Ax (fun l => hermiteGauss p l (ctr z)) (fun k => (-2 * p) ^ k * exp (-p * z ^ 2)) z := by
  intro m ζ n v
  --> m : ℕ;  ζ : ℂ;  n v : ℕ
  --> ⊢ (lin fun l => hermiteGauss p l (ctr z)) (pol m ζ n v) = (if m = 0 then ζ.re else 0) * RR … z n v
  have := (fam_gauss p (ctr z)).axis rfl rfl m ζ n v
  --> this : (lin fun l => (-2 * p) ^ 0 * hermiteGauss p l (ctr z)) (pol m ζ n v) = (if m = 0 then ζ.re else 0) * RR (fun k => (lin fun l => (-2 * p) ^ k * hermiteGauss p l (ctr z)) 1) ((ctr z).ofLp 2) n v
  simp only [pow_zero, one_mul, lin_one] at this
  --> this : (lin fun l => hermiteGauss p l (ctr z)) (pol m ζ n v) = (if m = 0 then ζ.re else 0) * RR (fun k => (-2 * p) ^ k * hermiteGauss p ![0, 0, 0] (ctr z)) ((ctr z).ofLp 2) n v
  rw [this]; congr 2; ext k; /-> k : ℕ  ⊢ (-2 * p) ^ k * hermiteGauss p ![0, 0, 0] (ctr z) = (-2 * p) ^ k * rexp (-p * z ^ 2) -/ simp [hermiteGauss_eq_prod, Fin.prod_univ_three, D_zero]
theorem ax_coulomb (p z) : Ax (fun l => hermiteCoulomb 0 p l (ctr z)) (fun k => (-2 * p) ^ k * boys k (p * z ^ 2)) z := by
  intro m ζ n v
  --> m : ℕ;  ζ : ℂ;  n v : ℕ
  --> ⊢ (lin fun l => hermiteCoulomb 0 p l (ctr z)) (pol m ζ n v) = (if m = 0 then ζ.re else 0) * RR … z n v
  have := (fam_coulomb p (ctr z)).axis rfl rfl m ζ n v
  --> this : (lin fun l => hermiteCoulomb 0 p l (ctr z)) (pol m ζ n v) = (if m = 0 then ζ.re else 0) * RR (fun k => (lin fun l => hermiteCoulomb k p l (ctr z)) 1) ((ctr z).ofLp 2) n v
  simp only [lin_one, hermiteCoulomb_zero] at this
  --> this : … = (if m = 0 then ζ.re else 0) * RR (fun k => (-2 * p) ^ k * boys k (p * ((ctr z).ofLp 0 ^ 2 + (ctr z).ofLp 1 ^ 2 + (ctr z).ofLp 2 ^ 2))) ((ctr z).ofLp 2) n v
  rw [this]; /-> ⊢ (if m = 0 then ζ.re else 0) * RR (fun k => (-2 * p) ^ k * boys k (p * ((ctr z).ofLp 0 ^ 2 + (ctr z).ofLp 1 ^ 2 + (ctr z).ofLp 2 ^ 2))) ((ctr z).ofLp 2) n v = … -/ simp
end Z
end
end

-- Module Bil
section
noncomputable section
set_option maxHeartbeats 200000
namespace Z
open Real Finset QM QM.HermiteGaussian

notation "Fn" => Space → ℝ
abbrev Form := Fn →ₗ[ℝ] Fn →ₗ[ℝ] ℝ
def trials : Submodule ℝ Fn where
  carrier := {f | Trial f}
  add_mem' {f g} (hf : Trial f) (hg : Trial g) := show Trial fun x => f x + g x by fun_prop
  zero_mem' := show Trial fun _ : Space => (0 : ℝ) from ⟨fun n => ⟨0, by simp⟩⟩
  smul_mem' c f (hf : Trial f) := show Trial fun x => c * f x by fun_prop
theorem trial_comb {ι} (s : Finset ι) (c : ι → ℝ) {f : ι → Fn} (h : ∀ i, Trial (f i)) : Trial (∑ i ∈ s, c i • f i) :=
  trials.sum_mem fun i _ => trials.smul_mem _ (h i)
theorem exists_tr : ∃ t : Fn →ₗ[ℝ] Fn, (∀ f, Trial (t f)) ∧ ∀ f, Trial f → t f = f := by
  obtain ⟨g, hg⟩ := trials.subtype.exists_leftInverse_of_injective trials.ker_subtype
  --> g : (Space → ℝ) →ₗ[ℝ] ↥trials;  hg : g ∘ₗ trials.subtype = LinearMap.id
  exact ⟨trials.subtype ∘ₗ g, fun f => (g f).2, fun f hf => congrArg Subtype.val (LinearMap.congr_fun hg ⟨f, hf⟩)⟩
def tr : Fn →ₗ[ℝ] Fn := exists_tr.choose
def tf (f : Fn) : Fn := tr f
@[fun_prop] theorem trial_tf (f) : Trial (tf f) := exists_tr.choose_spec.1 f
theorem tf_eq {f} (h : Trial f) : tf f = f := exists_tr.choose_spec.2 f h
theorem tf_add (f g) : tf (f + g) = fun x => tf f x + tf g x := map_add tr f g
theorem tf_smul (c : ℝ) (f) : tf (c • f) = fun x => c * tf f x := map_smul tr c f
attribute [irreducible] tf
open Classical in
def wf (W : Fn) : Fn := if Weight W then W else fun _ => 0
@[fun_prop] theorem weight_wf (W) : Weight (wf W) := by unfold wf; split_ifs; assumption; /-> h✝ : ¬Weight W  ⊢ Weight fun x => 0 -/ fun_prop
theorem wf_eq {W} (h : Weight W) : wf W = W := if_pos h
def Lin (W : Fn) : Fn →ₗ[ℝ] ℝ where
  toFun f := ∫ x, wf W x * tf f x
  map_add' f g := by simp only [tf_add, mul_add]; /-> ⊢ ∫ (x : Space), wf W x * tf f x + wf W x * tf g x = (∫ (x : Space), wf W x * tf f x) + ∫ (x : Space), wf W x * tf g x -/ exact integral_add (by fun_prop) (by fun_prop)
  map_smul' c f := by simp [tf_smul, mul_left_comm _ c, integral_const_mul]
def Ov (W : Fn) : Form := LinearMap.mk₂ ℝ (fun f g => ∫ x, wf W x * (tf f x * tf g x))
  (fun f g h => by simp only [tf_add, mul_add, add_mul]; /-> ⊢ ∫ (x : Space), wf W x * (tf f x * tf h x) + wf W x * (tf g x * tf h x) = (∫ (x : Space), wf W x * (tf f x * tf h x)) + ∫ (x : Space), wf W x * (tf g x * tf h x) -/ exact integral_add (by fun_prop) (by fun_prop))
  (fun c f g => by simp only [tf_smul, smul_eq_mul, ← integral_const_mul]; congr 1; ext; /-> x✝ : Space  ⊢ wf W x✝ * (c * tf f x✝ * tf g x✝) = c * (wf W x✝ * (tf f x✝ * tf g x✝)) -/ ring)
  (fun f g h => by simp only [tf_add, mul_add]; /-> ⊢ ∫ (x : Space), wf W x * (tf f x * tf g x) + wf W x * (tf f x * tf h x) = (∫ (x : Space), wf W x * (tf f x * tf g x)) + ∫ (x : Space), wf W x * (tf f x * tf h x) -/ exact integral_add (by fun_prop) (by fun_prop))
  (fun c f g => by simp only [tf_smul, smul_eq_mul, ← integral_const_mul]; congr 1; ext; /-> x✝ : Space  ⊢ wf W x✝ * (tf f x✝ * (c * tf g x✝)) = c * (wf W x✝ * (tf f x✝ * tf g x✝)) -/ ring)
theorem int_pair (K f g) : Integrable (fun z : Space × Space => wf K (z.1 - z.2) * (tf f z.1 * tf g z.2)) (volume.prod volume) :=
  integrable_pair (weight_wf K) (trial_tf f).rapid (trial_tf g).rapid
def Bil (K : Fn) : Form := LinearMap.mk₂ ℝ (fun f g => ∫ z : Space × Space, wf K (z.1 - z.2) * (tf f z.1 * tf g z.2))
  (fun f g h => by simp only [tf_add, mul_add, add_mul]; /-> ⊢ ∫ (z : Space × Space), wf K (z.1 - z.2) * (tf f z.1 * tf h z.2) + wf K (z.1 - z.2) * (tf g z.1 * tf h z.2) = (∫ (z : Space × Space), wf K (z.1 - z.2) * (tf f z.1 * tf h z.2)) + ∫ (z : Space × Space), wf K (z.1 - z.2) * (tf g z.1 * tf h z.2) -/ exact integral_add (int_pair ..) (int_pair ..))
  (fun c f g => by simp only [tf_smul, smul_eq_mul, ← integral_const_mul]; congr 1; ext; /-> x✝ : Space × Space  ⊢ wf K (x✝.1 - x✝.2) * (c * tf f x✝.1 * tf g x✝.2) = c * (wf K (x✝.1 - x✝.2) * (tf f x✝.1 * tf g x✝.2)) -/ ring)
  (fun f g h => by simp only [tf_add, mul_add]; /-> ⊢ ∫ (z : Space × Space), wf K (z.1 - z.2) * (tf f z.1 * tf g z.2) + wf K (z.1 - z.2) * (tf f z.1 * tf h z.2) = (∫ (z : Space × Space), wf K (z.1 - z.2) * (tf f z.1 * tf g z.2)) + ∫ (z : Space × Space), wf K (z.1 - z.2) * (tf f z.1 * tf h z.2) -/ exact integral_add (int_pair ..) (int_pair ..))
  (fun c f g => by simp only [tf_smul, smul_eq_mul, ← integral_const_mul]; congr 1; ext; /-> x✝ : Space × Space  ⊢ wf K (x✝.1 - x✝.2) * (tf f x✝.1 * (c * tf g x✝.2)) = c * (wf K (x✝.1 - x✝.2) * (tf f x✝.1 * tf g x✝.2)) -/ ring)
theorem pd_tf_add (v f g) : ∀ᵐ x, pd v (tf (f + g)) x = pd v (tf f) x + pd v (tf g) x := by
  obtain ⟨_, hf⟩ := (trial_tf f).lipschitz
  --> w✝ : NNReal;  hf : LipschitzWith w✝ (tf f)
  obtain ⟨_, hg⟩ := (trial_tf g).lipschitz
  --> hf : LipschitzWith w✝¹ (tf f);  hg : LipschitzWith w✝ (tf g)
  filter_upwards [hf.ae_differentiableAt (μ := volume), hg.ae_differentiableAt (μ := volume)] with x h1 h2
  --> x : Space;  h1 : DifferentiableAt ℝ (tf f) x;  h2 : DifferentiableAt ℝ (tf g) x
  rw [tf_add, pd_add h1 h2]
def Kin1 (v : Space) : Form := LinearMap.mk₂ ℝ (fun f g => ∫ x, pd v (tf f) x * pd v (tf g) x)
  (fun f g h => by
    --> ⊢ ∫ (x : Space), pd v (tf (f + g)) x * pd v (tf h) x = (∫ (x : Space), pd v (tf f) x * pd v (tf h) x) + ∫ (x : Space), pd v (tf g) x * pd v (tf h) x
    rw [← integral_add (by fun_prop) (by fun_prop)]
    --> ⊢ … = ∫ (a : Space), pd v (tf f) a * pd v (tf h) a + pd v (tf g) a * pd v (tf h) a
    exact integral_congr_ae ((pd_tf_add v f g).mono fun x hx => by simp only [hx]; /-> x : Space;  hx : pd v (tf (f + g)) x = pd v (tf f) x + pd v (tf g) x  ⊢ (pd v (tf f) x + pd v (tf g) x) * pd v (tf h) x = pd v (tf f) x * pd v (tf h) x + pd v (tf g) x * pd v (tf h) x -/ ring))
  (fun c f g => by simp only [tf_smul, pd_const_mul, smul_eq_mul, ← integral_const_mul]; congr 1; ext; /-> ⊢ c * pd v (tf f) x✝ * pd v (tf g) x✝ = c * (pd v (tf f) x✝ * pd v (tf g) x✝) -/ ring)
  (fun h f g => by
    --> ⊢ ∫ (x : Space), pd v (tf h) x * pd v (tf (f + g)) x = (∫ (x : Space), pd v (tf h) x * pd v (tf f) x) + ∫ (x : Space), pd v (tf h) x * pd v (tf g) x
    rw [← integral_add (by fun_prop) (by fun_prop)]
    --> ⊢ … = ∫ (a : Space), pd v (tf h) a * pd v (tf f) a + pd v (tf h) a * pd v (tf g) a
    exact integral_congr_ae ((pd_tf_add v f g).mono fun x hx => by simp only [hx]; /-> x : Space;  hx : pd v (tf (f + g)) x = pd v (tf f) x + pd v (tf g) x  ⊢ pd v (tf h) x * (pd v (tf f) x + pd v (tf g) x) = pd v (tf h) x * pd v (tf f) x + pd v (tf h) x * pd v (tf g) x -/ ring))
  (fun c f g => by simp only [tf_smul, pd_const_mul, smul_eq_mul, ← integral_const_mul]; congr 1; ext; /-> ⊢ pd v (tf f) x✝ * (c * pd v (tf g) x✝) = c * (pd v (tf f) x✝ * pd v (tf g) x✝) -/ ring)
def Kin : Form := (1 / 2 : ℝ) • ∑ k : Fin 3, Kin1 (unit k)
def Dot : Form := Ov fun _ => 1
variable {W K f g : Fn}
theorem Lin_eq (hW : Weight W) (hf : Trial f) : Lin W f = ∫ x, W x * f x := by
  change ∫ x, wf W x * tf f x = _; /-> ⊢ ∫ (x : Space), wf W x * tf f x = ∫ (x : Space), W x * f x -/ rw [wf_eq hW, tf_eq hf]
theorem Ov_tf (hW : Weight W) (f g) : Ov W f g = ∫ x, W x * (tf f x * tf g x) := by simp [Ov, wf_eq hW]
theorem Ov_eq (hW : Weight W) (hf : Trial f) (hg : Trial g) : Ov W f g = ∫ x, W x * (f x * g x) := by
  rw [Ov_tf hW, tf_eq hf, tf_eq hg]
theorem Dot_tf (f g) : Dot f g = ∫ x, tf f x * tf g x := by rw [Dot, Ov_tf (by fun_prop)]; /-> ⊢ ∫ (x : Space), 1 * (tf f x * tf g x) = ∫ (x : Space), tf f x * tf g x -/ simp
theorem Dot_eq (hf : Trial f) (hg : Trial g) : Dot f g = ∫ x, f x * g x := by rw [Dot_tf, tf_eq hf, tf_eq hg]
theorem Ov_comm (W f g) : Ov W f g = Ov W g f := by simp [Ov, mul_comm (tf f _)]
theorem Dot_comm (f g) : Dot f g = Dot g f := Ov_comm ..
theorem Dot_nonneg (f) : 0 ≤ Dot f f := by rw [Dot_tf]; /-> ⊢ 0 ≤ ∫ (x : Space), tf f x * tf f x -/ exact integral_nonneg fun _ => mul_self_nonneg _
theorem Kin_tf (f g) : Kin f g = 1 / 2 * ∑ k : Fin 3, ∫ x, pd (unit k) (tf f) x * pd (unit k) (tf g) x := by
  simp [Kin, Kin1]
theorem Kin_comm (f g) : Kin f g = Kin g f := by simp [Kin_tf, mul_comm (pd _ (tf f) _)]
theorem form₁_tf (hW : Weight W) (f g) : form₁ W (tf f) (tf g) = Kin f g + Ov W f g := by
  rw [Kin_tf, Ov_tf hW, form₁]
  --> ⊢ ∫ (x : Space), ∑ k, pd (unit k) (tf f) x * pd (unit k) (tf g) x / 2 + W x * (tf f x * tf g x) = (1 / 2 * ∑ k, ∫ (x : Space), pd (unit k) (tf f) x * pd (unit k) (tf g) x) + ∫ (x : Space), W x * (tf f x * tf g x)
  simp (disch := fun_prop) only [integral_add, integral_finsetSum, integral_div]
  --> ⊢ ∑ x, (∫ (a : Space), pd (unit x) (tf f) a * pd (unit x) (tf g) a) / 2 + ∫ (a : Space), W a * (tf f a * tf g a) = … + ∫ (a : Space), W a * (tf f a * tf g a)
  rw [← sum_div]; /-> ⊢ (∑ i, ∫ (a : Space), pd (unit i) (tf f) a * pd (unit i) (tf g) a) / 2 + … = … -/ ring
theorem form₁_eq' (hW : Weight W) (hf : Trial f) (hg : Trial g) : form₁ W f g = Kin f g + Ov W f g := by
  rw [← form₁_tf hW, tf_eq hf, tf_eq hg]
theorem Bil_prod (hK : Weight K) (hf : Trial f) (hg : Trial g) :
    Bil K f g = ∫ z : Space × Space, K (z.1 - z.2) * (f z.1 * g z.2) := by simp [Bil, wf_eq hK, tf_eq hf, tf_eq hg]
theorem Bil_eq (hK : Weight K) (hf : Trial f) (hg : Trial g) : Bil K f g = ∫ x, ∫ y, f x * g y * K (x - y) := by
  rw [Bil_prod hK hf hg]
  --> ⊢ ∫ (z : Space × Space), K (z.1 - z.2) * (f z.1 * g z.2) = ∫ (x : Space) (y : Space), f x * g y * K (x - y)
  refine (integral_prod _ (integrable_pair hK hf.rapid hg.rapid)).trans ?_
  --> ⊢ ∫ (x : Space) (y : Space), K ((x, y).1 - (x, y).2) * (f (x, y).1 * g (x, y).2) = …
  simp only [mul_comm (K _)]
theorem trial_mul (hf : Trial f) (hg : Trial g) : Trial (f * g) := hg.tempered_mul hf.tempered
theorem form_sum {ι κ} (B : Form) (s : Finset ι) (t : Finset κ) (c : ι → ℝ) (d : κ → ℝ) (f : ι → Fn) (g : κ → Fn) :
    B (∑ i ∈ s, c i • f i) (∑ j ∈ t, d j • g j) = ∑ i ∈ s, c i * ∑ j ∈ t, d j * B (f i) (g j) := by
  rw [LinearMap.map_sum₂]; simp only [LinearMap.map_smul₂]; /-> ⊢ ∑ x ∈ s, c x • (B (f x)) (∑ j ∈ t, d j • g j) = ∑ i ∈ s, c i * ∑ j ∈ t, d j * (B (f i)) (g j) -/ simp only [map_sum, map_smul, smul_eq_mul]
attribute [irreducible] Lin Ov Bil Kin
end Z
end
end

-- Module Eng
section
noncomputable section
set_option maxHeartbeats 100000
namespace Z
open Real Finset QM Numerics QM.HermiteGaussian
open MvPolynomial (X)

def Lam (a A : ℝ) (m : ℕ) (ζ : ℂ) (n v : ℕ) : Fn := fun x => ang m ζ x * (rad a m n (x 0 ^ 2 + x 1 ^ 2) * D v a (A - x 2))
def herm (a : ℝ) (T : Space → Space) (P : Poly) : Fn := fun x => lin (fun l => hermiteGauss a l (T x)) P
theorem herm_add (a T P Q) : herm a T (P + Q) = herm a T P + herm a T Q := by ext; /-> x✝ : Space  ⊢ herm a T (P + Q) x✝ = (herm a T P + herm a T Q) x✝ -/ simp [herm]
theorem herm_monomial (a T l c) : herm a T (MvPolynomial.monomial l c) = c • fun x => hermiteGauss a l (T x) := by
  ext; /-> x✝ : Space  ⊢ herm a T ((MvPolynomial.monomial l) c) x✝ = (c • fun x => hermiteGauss a (⇑l) (T x)) x✝ -/ simp [herm]
theorem Lam_eq (a A m ζ n v) : Lam a A m ζ n v = herm a (ctr A - ·) (pol m ζ n v) := by
  ext x
  --> x : Space  ⊢ Lam a A m ζ n v x = herm a (fun x => ctr A - x) (pol m ζ n v) x
  have : ang m ζ (ctr A - x).ofLp = (-1) ^ m * ang m ζ x := by
    simp only [ang, ← Complex.re_ofReal_mul]; congr 1
    --> ⊢ ζ * (↑((ctr A - x).ofLp 0) + ↑((ctr A - x).ofLp 1) * Complex.I) ^ m = ↑((-1) ^ m) * (ζ * (↑(x.ofLp 0) + ↑(x.ofLp 1) * Complex.I) ^ m)
    rw [mul_left_comm, Complex.ofReal_pow, ← mul_pow]; congr 2; simp; /-> ⊢ -↑(x.ofLp 0) + -(↑(x.ofLp 1) * Complex.I) = -(↑(x.ofLp 1) * Complex.I) + -↑(x.ofLp 0) -/ ring
  rw [herm, herm_pol, this, ← mul_assoc ((-1) ^ m), ← mul_pow]; /-> ⊢ Lam a A m ζ n v x = (-1 * -1) ^ m * ang m ζ x.ofLp * (rad a m n ((ctr A - x).ofLp 0 ^ 2 + (ctr A - x).ofLp 1 ^ 2) * D v a ((ctr A - x).ofLp 2)) -/ simp [Lam]
theorem Lam_eq' (a A m ζ n v) : Lam a A m ζ n v = (-1 : ℝ) ^ (m + v) • herm a (· - ctr A) (pol m ζ n v) := by
  ext x
  --> x : Space  ⊢ Lam a A m ζ n v x = ((-1) ^ (m + v) • herm a (fun x => x - ctr A) (pol m ζ n v)) x
  have h : ((-1 : ℝ) ^ m) ^ 2 = 1 := by rw [← pow_mul, pow_mul']; /-> ⊢ ((-1) ^ 2) ^ m = 1 -/ simp
  have : ang m ζ (x - ctr A).ofLp = ang m ζ x := by simp [ang]
  rw [Pi.smul_apply, herm, herm_pol, this, Lam, ← neg_sub (x 2), D_neg]; simp
  --> ⊢ ang m ζ x.ofLp * (rad a m n (x.ofLp 0 ^ 2 + x.ofLp 1 ^ 2) * ((-1) ^ v * D v a (x.ofLp 2 - A))) = (-1) ^ (m + v) * ((-1) ^ m * ang m ζ x.ofLp * (rad a m n (x.ofLp 0 ^ 2 + x.ofLp 1 ^ 2) * D v a (x.ofLp 2 - A)))
  linear_combination -(ang m ζ x * rad a m n (x 0 ^ 2 + x 1 ^ 2) * (-1) ^ v * D v a (x 2 - A)) * h
variable {a b p q : ℝ} {W K : Fn}
theorem trial_herm (ha : 0 < a) (A P) : Trial (herm a (ctr A - ·) P) := by
  induction P using MvPolynomial.induction_on' with
  --> l : Fin 3 →₀ ℕ;  c : ℝ  ⊢ Trial (herm a (fun x => ctr A - x) ((MvPolynomial.monomial l) c))
  | monomial l c => rw [herm_monomial]; /-> ⊢ Trial (c • fun x => hermiteGauss a (⇑l) (ctr A - x)) -/ exact trials.smul_mem c (trial_hermiteGauss ha (Proper.id.const_sub _))
  --> P Q : MvPolynomial (Fin 3) ℝ;  hP : Trial (herm a (fun x => ctr A - x) P)
  --> hQ : Trial (herm a (fun x => ctr A - x) Q)  ⊢ Trial (herm a (fun x => ctr A - x) (P + Q))
  | add P Q hP hQ => rw [herm_add]; /-> ⊢ Trial (herm a (fun x => ctr A - x) P + herm a (fun x => ctr A - x) Q) -/ exact trials.add_mem hP hQ
theorem trial_Lam (ha : 0 < a) (A m ζ n v) : Trial (Lam a A m ζ n v) := Lam_eq .. ▸ trial_herm ha ..
theorem pd_herm (a A k P) : Differentiable ℝ (herm a (ctr A - ·) P) ∧
    ∀ x, pd (unit k) (herm a (ctr A - ·) P) x = -herm a (ctr A - ·) (X k * P) x := by
  induction P using MvPolynomial.induction_on' with
  | monomial l c =>
    --> l : Fin 3 →₀ ℕ;  c : ℝ
    --> ⊢ Differentiable ℝ (herm a (fun x => ctr A - x) ((MvPolynomial.monomial l) c)) ∧ ∀ (x : Space), pd (unit k) (herm a (fun x => ctr A - x) ((MvPolynomial.monomial l) c)) x = -herm a (fun x => ctr A - x) (X k * (MvPolynomial.monomial l) c) x
    have d : Differentiable ℝ (hermiteGauss a l) := by
      have h (t) : Differentiable ℝ fun x => D t a x := fun x => (hasDerivAt_D t a x).differentiableAt
      rw [show hermiteGauss a l = _ from funext fun _ => hermiteGauss_eq_prod ..]
      --> ⊢ Differentiable ℝ fun x => ∏ k, D (l k) a (x.ofLp k)
      simp only [Fin.prod_univ_three]; /-> ⊢ Differentiable ℝ fun x => D (l 0) a (x.ofLp 0) * D (l 1) a (x.ofLp 1) * D (l 2) a (x.ofLp 2) -/ fun_prop
    rw [X_mul_monomial, herm_monomial, herm_monomial]
    --> ⊢ Differentiable ℝ (c • fun x => hermiteGauss a (⇑l) (ctr A - x)) ∧ ∀ (x : Space), pd (unit k) (c • fun x => hermiteGauss a (⇑l) (ctr A - x)) x = -(c • fun x => hermiteGauss a (⇑(l + fun₀ | k => 1)) (ctr A - x)) x
    refine ⟨by fun_prop, fun x => ?_⟩
    --> x : Space
    have := ((d _).hasFDerivAt.comp x ((hasFDerivAt_id (𝕜 := ℝ) x).const_sub (ctr A))).const_smul c
    --> this : HasFDerivAt (c • hermiteGauss a ⇑l ∘ fun x => ctr A - id x) (c • fderiv ℝ (hermiteGauss a ⇑l) (ctr A - id x) ∘SL (-ContinuousLinearMap.id ℝ Space)) x
    refine (pd_of_hasFDerivAt this).trans ?_
    --> ⊢ (c • fderiv ℝ (hermiteGauss a ⇑l) (ctr A - id x) ∘SL (-ContinuousLinearMap.id ℝ Space)) (unit k) = …
    simp [Finsupp.single_eq_pi_single, ← pd_hermiteGauss, pd]
  | add P Q hP hQ =>
    --> P Q : MvPolynomial (Fin 3) ℝ
    --> hP : Differentiable ℝ (herm a (fun x => ctr A - x) P) ∧ ∀ (x : Space), pd (unit k) (herm a (fun x => ctr A - x) P) x = -herm a (fun x => ctr A - x) (X k * P) x
    --> hQ : Differentiable ℝ (herm a (fun x => ctr A - x) Q) ∧ ∀ (x : Space), pd (unit k) (herm a (fun x => ctr A - x) Q) x = -herm a (fun x => ctr A - x) (X k * Q) x
    --> ⊢ Differentiable ℝ (herm a (fun x => ctr A - x) (P + Q)) ∧ ∀ (x : Space), pd (unit k) (herm a (fun x => ctr A - x) (P + Q)) x = -herm a (fun x => ctr A - x) (X k * (P + Q)) x
    simp only [mul_add, herm_add]
    --> ⊢ Differentiable ℝ (herm a (fun x => ctr A - x) P + herm a (fun x => ctr A - x) Q) ∧ ∀ (x : Space), pd (unit k) (herm a (fun x => ctr A - x) P + herm a (fun x => ctr A - x) Q) x = -(herm a (fun x => ctr A - x) (X k * P) + herm a (fun x => ctr A - x) (X k * Q)) x
    exact ⟨hP.1.add hQ.1, fun x => (pd_add (hP.1 x) (hQ.1 x)).trans (by rw [hP.2, hQ.2, Pi.add_apply]; /-> x : Space  ⊢ -herm a (fun x => ctr A - x) (X k * P) x + -herm a (fun x => ctr A - x) (X k * Q) x = -(herm a (fun x => ctr A - x) (X k * P) x + herm a (fun x => ctr A - x) (X k * Q) x) -/ ring)⟩
theorem Kin_Lam (ha : 0 < a) (A m ζ n v u) :
    Kin (Lam a A m ζ n v) u = -1 / 2 * (Dot (Lam a A m ζ (n + 1) v) u + Dot (Lam a A m ζ n (v + 2)) u) := by
  have h (k P) : ∫ x, pd (unit k) (herm a (ctr A - ·) P) x * pd (unit k) (tf u) x = -Dot (herm a (ctr A - ·) (X k * (X k * P))) u := by
    simp only [(pd_herm ..).2, neg_mul, integral_neg]
    --> ⊢ -∫ (a_1 : Space), herm a (fun x => ctr A - x) (X k * P) a_1 * pd (unit k) (tf u) a_1 = …
    rw [by_parts (trial_herm ha ..).tempered (trial_tf u), Dot_tf, tf_eq (trial_herm ha ..)]
    --> ⊢ - -∫ (x : Space), pd (unit k) (herm a (fun x => ctr A - x) (X k * P)) x * tf u x = -∫ (x : Space), herm a (fun x => ctr A - x) (X k * (X k * P)) x * tf u x
    simp only [(pd_herm ..).2, neg_mul, integral_neg, neg_neg]
  rw [Kin_tf, tf_eq (trial_Lam ha ..)]
  --> ⊢ 1 / 2 * ∑ k, ∫ (x : Space), pd (unit k) (Lam a A m ζ n v) x * pd (unit k) (tf u) x = …
  simp only [Lam_eq, h, Fin.sum_univ_three]
  --> ⊢ 1 / 2 * (-(Dot (herm a (fun x => ctr A - x) (X 0 * (X 0 * pol m ζ n v)))) u + -(Dot (herm a (fun x => ctr A - x) (X 1 * (X 1 * pol m ζ n v)))) u + -(Dot (herm a (fun x => ctr A - x) (X 2 * (X 2 * pol m ζ n v)))) u) = -1 / 2 * ((Dot (herm a (fun x => ctr A - x) (pol m ζ (n + 1) v))) u + (Dot (herm a (fun x => ctr A - x) (pol m ζ n (v + 2)))) u)
  rw [show pol m ζ (n + 1) v = X 0 * (X 0 * pol m ζ n v) + X 1 * (X 1 * pol m ζ n v) by unfold pol; /-> ⊢ angP m ζ * (X 0 ^ 2 + X 1 ^ 2) ^ (n + 1) * X 2 ^ v = X 0 * (X 0 * (angP m ζ * (X 0 ^ 2 + X 1 ^ 2) ^ n * X 2 ^ v)) + X 1 * (X 1 * (angP m ζ * (X 0 ^ 2 + X 1 ^ 2) ^ n * X 2 ^ v)) -/ ring,
    show pol m ζ n (v + 2) = X 2 * (X 2 * pol m ζ n v) by unfold pol; ring, herm_add, LinearMap.map_add₂]; /-> ⊢ … = -1 / 2 * ((Dot (herm a (fun x => ctr A - x) (X 0 * (X 0 * pol m ζ n v)))) u + (Dot (herm a (fun x => ctr A - x) (X 1 * (X 1 * pol m ζ n v)))) u + (Dot (herm a (fun x => ctr A - x) (X 2 * (X 2 * pol m ζ n v)))) u) -/ ring
theorem smooth_Lam (ha : 0 < a) (hq : 0 ≤ q) (A m ζ n v) (z : Space) :
    Lin (fun x => exp (-q * ‖x - z‖ ^ 2)) (Lam a A m ζ n v) = √(π / (a + q)) ^ 3 * Lam (a * q / (a + q)) A m ζ n v z := by
  simp only [Lam_eq]
  --> ⊢ … (herm a (fun x => ctr A - x) (pol m ζ n v)) = √(π / (a + q)) ^ 3 * herm (a * q / (a + q)) (fun x => ctr A - x) (pol m ζ n v) z
  induction pol m ζ n v using MvPolynomial.induction_on' with
  | monomial l c =>
    --> l : Fin 3 →₀ ℕ;  c : ℝ
    --> ⊢ … (herm a (fun x => ctr A - x) ((MvPolynomial.monomial l) c)) = √(π / (a + q)) ^ 3 * herm (a * q / (a + q)) (fun x => ctr A - x) ((MvPolynomial.monomial l) c) z
    simp only [herm_monomial, map_smul]
    --> ⊢ (c • … fun x => hermiteGauss a (⇑l) (ctr A - x)) = √(π / (a + q)) ^ 3 * (c • fun x => hermiteGauss (a * q / (a + q)) (⇑l) (ctr A - x)) z
    rw [Lin_eq (by fun_prop (disch := positivity)) (trial_hermiteGauss ha (Proper.id.const_sub _)), hermiteGauss_gaussian ha hq]
    --> ⊢ c • (√(π / (a + q)) ^ 3 * hermiteGauss (a * q / (a + q)) (⇑l) (ctr A - z)) = …
    simp only [smul_eq_mul, Pi.smul_apply]; /-> ⊢ c * … = √(π / (a + q)) ^ 3 * (c * hermiteGauss (a * q / (a + q)) (⇑l) (ctr A - z)) -/ ring
  --> P Q : MvPolynomial (Fin 3) ℝ
  --> hP : (Lin fun x => rexp (-q * ‖x - z‖ ^ 2)) (herm a (fun x => ctr A - x) P) = √(π / (a + q)) ^ 3 * herm (a * q / (a + q)) (fun x => ctr A - x) P z
  --> hQ : (Lin fun x => rexp (-q * ‖x - z‖ ^ 2)) (herm a (fun x => ctr A - x) Q) = √(π / (a + q)) ^ 3 * herm (a * q / (a + q)) (fun x => ctr A - x) Q z
  --> ⊢ … (herm a (fun x => ctr A - x) (P + Q)) = √(π / (a + q)) ^ 3 * herm (a * q / (a + q)) (fun x => ctr A - x) (P + Q) z
  | add P Q hP hQ => simp only [herm_add, map_add, hP, hQ, Pi.add_apply]; /-> ⊢ √(π / (a + q)) ^ 3 * herm (a * q / (a + q)) (fun x => ctr A - x) P z + √(π / (a + q)) ^ 3 * herm (a * q / (a + q)) (fun x => ctr A - x) Q z = √(π / (a + q)) ^ 3 * (herm (a * q / (a + q)) (fun x => ctr A - x) P z + herm (a * q / (a + q)) (fun x => ctr A - x) Q z) -/ ring

def Ker (K : Fn) (F : ℝ → ℝ → ℕ → ℝ) : Prop := Weight K ∧ (∀ C, Weight fun x => K (x - C)) ∧
  ∀ p P Q, 0 < p → Ax (fun l => ∫ x, K (x - ctr Q) * hermiteGauss p l (ctr P - x)) (F p (P - Q)) (P - Q)
def Fc (p z : ℝ) (k : ℕ) : ℝ := 2 * π / p * ((-2 * p) ^ k * boys k (p * z ^ 2))
def Fg (p q z : ℝ) (k : ℕ) : ℝ := √(π / (p + q)) ^ 3 * ((-2 * (p * q / (p + q))) ^ k * exp (-(p * q / (p + q)) * z ^ 2))
theorem ker_coulomb : Ker (fun x => 1 / ‖x‖) Fc := ⟨by fun_prop, fun _ => by fun_prop, fun p P Q hp => by
  --> ⊢ Ax (fun l => ∫ (x : Space), (fun x => 1 / ‖x‖) (x - ctr Q) * hermiteGauss p l (ctr P - x)) (Fc p (P - Q)) (P - Q)
  simp only [hermiteGauss_coulomb hp, ctr_sub]; /-> ⊢ Ax (fun l => 2 * π / p * hermiteCoulomb 0 p l (ctr (P - Q))) (Fc p (P - Q)) (P - Q) -/ exact (ax_coulomb _ _).smul _⟩
theorem ker_gauss (hq : 0 ≤ q) : Ker (fun x => exp (-q * ‖x‖ ^ 2)) fun p => Fg p q :=
  ⟨by fun_prop (disch := positivity), fun _ => by fun_prop (disch := positivity), fun p P Q hp => by
  --> ⊢ Ax (fun l => ∫ (x : Space), (fun x => rexp (-q * ‖x‖ ^ 2)) (x - ctr Q) * hermiteGauss p l (ctr P - x)) ((fun p => Fg p q) p (P - Q)) (P - Q)
  simp only [hermiteGauss_gaussian hp hq, ctr_sub]; /-> ⊢ Ax (fun l => √(π / (p + q)) ^ 3 * hermiteGauss (p * q / (p + q)) l (ctr (P - Q))) (Fg p q (P - Q)) (P - Q) -/ exact (ax_gauss _ _).smul _⟩
theorem Ker.sum {ι} (s : Finset ι) (c : ι → ℝ) {K : ι → Fn} {F : ι → ℝ → ℝ → ℕ → ℝ} (h : ∀ i, Ker (K i) (F i)) :
    Ker (fun x => ∑ i ∈ s, c i * K i x) fun p z k => ∑ i ∈ s, c i * F i p z k := by
  have w {K : ι → Fn} (h : ∀ i, Weight (K i)) : Weight fun x => ∑ i ∈ s, c i * K i x := by fun_prop
  refine ⟨w fun i => (h i).1, fun C => w fun i => (h i).2.1 C, fun p P Q hp => ?_⟩
  --> p P Q : ℝ;  hp : 0 < p
  --> ⊢ Ax (fun l => ∫ (x : Space), (fun x => ∑ i ∈ s, c i * K i x) (x - ctr Q) * hermiteGauss p l (ctr P - x)) ((fun p z k => ∑ i ∈ s, c i * F i p z k) p (P - Q)) (P - Q)
  convert Ax.sum s c fun i => (h i).2.2 p P Q hp with l
  --> l : Fin 3 → ℕ  ⊢ … = ∑ i ∈ s, c i * ∫ (x : Space), K i (x - ctr Q) * hermiteGauss p l (ctr P - x)
  simp only [sum_mul, mul_assoc, ← integral_const_mul]
  --> ⊢ ∫ (x : Space), ∑ x_1 ∈ s, c x_1 * (K x_1 (x - ctr Q) * hermiteGauss p l (ctr P - x)) = ∑ x ∈ s, ∫ (a : Space), c x * (K x (a - ctr Q) * hermiteGauss p l (ctr P - a))
  have i {W f : Fn} (_ : Weight W) (_ : Trial f) : Integrable fun x => W x * f x := by fun_prop
  exact integral_finsetSum _ fun j _ => (i ((h j).2.1 _) (trial_hermiteGauss hp (Proper.id.const_sub _))).const_mul _
def Pot (W : Fn) (R : ℝ → ℝ → ℕ → ℕ → ℝ) : Prop := Weight W ∧
  ∀ p P m ζ n v, 0 < p → Lin W (Lam p P m ζ n v) = (if m = 0 then ζ.re else 0) * R p P n v
theorem Ker.pot {F} (h : Ker K F) (C) : Pot (fun x => K (x - ctr C)) fun p P => RR (F p (P - C)) (P - C) := by
  refine ⟨h.2.1 _, fun p P m ζ n v hp => ?_⟩
  --> p P : ℝ;  m : ℕ;  ζ : ℂ;  n v : ℕ;  hp : 0 < p
  --> ⊢ (Lin fun x => K (x - ctr C)) (Lam p P m ζ n v) = (if m = 0 then ζ.re else 0) * (fun p P => RR (F p (P - C)) (P - C)) p P n v
  rw [← h.2.2 p P C hp, Lam_eq]
  --> ⊢ (Lin fun x => K (x - ctr C)) (herm p (fun x => ctr P - x) (pol m ζ n v)) = (lin fun l => ∫ (x : Space), K (x - ctr C) * hermiteGauss p l (ctr P - x)) (pol m ζ n v)
  induction pol m ζ n v using MvPolynomial.induction_on' with
  | monomial l c =>
    --> l : Fin 3 →₀ ℕ;  c : ℝ
    --> ⊢ (Lin fun x => K (x - ctr C)) (herm p (fun x => ctr P - x) ((MvPolynomial.monomial l) c)) = … ((MvPolynomial.monomial l) c)
    rw [herm_monomial, map_smul, Lin_eq (h.2.1 _) (trial_hermiteGauss hp (Proper.id.const_sub _)), lin_monomial]; /-> ⊢ c • ∫ (x : Space), K (x - ctr C) * hermiteGauss p (⇑l) (ctr P - x) = c * ∫ (x : Space), K (x - ctr C) * hermiteGauss p (⇑l) (ctr P - x) -/ rfl
  --> P Q : MvPolynomial (Fin 3) ℝ
  --> hP : (Lin fun x => K (x - ctr C)) (herm p (fun x => ctr P✝ - x) P) = (lin fun l => ∫ (x : Space), K (x - ctr C) * hermiteGauss p l (ctr P✝ - x)) P
  --> hQ : (Lin fun x => K (x - ctr C)) (herm p (fun x => ctr P✝ - x) Q) = (lin fun l => ∫ (x : Space), K (x - ctr C) * hermiteGauss p l (ctr P✝ - x)) Q
  --> ⊢ (Lin fun x => K (x - ctr C)) (herm p (fun x => ctr P✝ - x) (P + Q)) = (lin fun l => ∫ (x : Space), K (x - ctr C) * hermiteGauss p l (ctr P✝ - x)) (P + Q)
  | add P Q hP hQ => simp only [herm_add, map_add, hP, hQ]
theorem Pot.sum {ι} (s : Finset ι) (c : ι → ℝ) {W : ι → Fn} {R : ι → ℝ → ℝ → ℕ → ℕ → ℝ} (h : ∀ i, Pot (W i) (R i)) :
    Pot (fun x => ∑ i ∈ s, c i * W i x) fun p P n v => ∑ i ∈ s, c i * R i p P n v := by
  have w (i) := (h i).1
  --> w : ∀ (i : ι), Weight (W i)
  refine ⟨by fun_prop, fun p P m ζ n v hp => ?_⟩
  --> p P : ℝ;  m : ℕ;  ζ : ℂ;  n v : ℕ;  hp : 0 < p
  --> ⊢ (Lin fun x => ∑ i ∈ s, c i * W i x) (Lam p P m ζ n v) = (if m = 0 then ζ.re else 0) * (fun p P n v => ∑ i ∈ s, c i * R i p P n v) p P n v
  have t := trial_Lam hp P m ζ n v
  --> t : Trial (Lam p P m ζ n v)
  rw [Lin_eq (by fun_prop) t]; simp only [sum_mul, mul_assoc]
  --> ⊢ ∫ (x : Space), ∑ x_1 ∈ s, c x_1 * (W x_1 x * Lam p P m ζ n v x) = (if m = 0 then ζ.re else 0) * ∑ i ∈ s, c i * R i p P n v
  rw [integral_finsetSum _ fun i _ => by fun_prop, mul_sum]
  --> ⊢ ∑ i ∈ s, ∫ (a : Space), c i * (W i a * Lam p P m ζ n v a) = ∑ i ∈ s, (if m = 0 then ζ.re else 0) * (c i * R i p P n v)
  exact sum_congr rfl fun i _ => by rw [integral_const_mul, ← Lin_eq (w i) t, (h i).2 _ _ _ _ _ _ hp]; /-> i : ι;  x✝ : i ∈ s  ⊢ c i * ((if m = 0 then ζ.re else 0) * R i p P n v) = (if m = 0 then ζ.re else 0) * (c i * R i p P n v) -/ ring
theorem lag_shift (n m y) : lag (n + 1) m y = lag (n + 1) (m + 1) y + (n + 1) * lag n (m + 1) y := by
  induction n generalizing m with
  --> ⊢ lag (0 + 1) m y = lag (0 + 1) (m + 1) y + (↑0 + 1) * lag 0 (m + 1) y
  | zero => simp [lag]; /-> ⊢ y - (↑m + 1) = y - (↑m + 1 + 1) + 1 -/ ring
  | succ n ih =>
    --> ih : ∀ (m : ℕ), lag (n + 1) m y = lag (n + 1) (m + 1) y + (↑n + 1) * lag n (m + 1) y
    --> ⊢ lag (n + 1 + 1) m y = lag (n + 1 + 1) (m + 1) y + (↑(n + 1) + 1) * lag (n + 1) (m + 1) y
    rw [lag.eq_2 m y (n + 1), lag.eq_2 (m + 1) y (n + 1)]; push_cast
    --> ⊢ y * lag (n + 1) (m + 1) y - (↑m + (↑n + 1) + 1) * lag (n + 1) m y = y * lag (n + 1) (m + 1 + 1) y - (↑m + 1 + (↑n + 1) + 1) * lag (n + 1) (m + 1) y + (↑n + 1 + 1) * lag (n + 1) (m + 1) y
    have := lag.eq_2 (m + 1) y n; push_cast at this
    --> this : lag n.succ (m + 1) y = y * lag n (m + 1 + 1) y - (↑m + 1 + ↑n + 1) * lag n (m + 1) y
    linear_combination y * ih (m + 1) - (m + n + 2) * ih m - (n + 1) * this
theorem s_rad (hp : 0 < p) (m n s) : s * rad p m n s =
    1 / (4 * p ^ 2) * rad p m (n + 1) s + (m + 2 * n + 1) / p * rad p m n s + 4 * n * (m + n) * rad p m (n - 1) s := by
  rcases n with _ | n
  --> ⊢ s * rad p m 0 s = 1 / (4 * p ^ 2) * rad p m (0 + 1) s + (↑m + 2 * ↑0 + 1) / p * rad p m 0 s + 4 * ↑0 * (↑m + ↑0) * rad p m (0 - 1) s
  · simp [rad, lag]; field_simp; /-> ⊢ s * p = s * p - (↑m + 1) + (↑m + 1) -/ ring
  --> ⊢ s * rad p m (n + 1) s = 1 / (4 * p ^ 2) * rad p m (n + 1 + 1) s + (↑m + 2 * ↑(n + 1) + 1) / p * rad p m (n + 1) s + 4 * ↑(n + 1) * (↑m + ↑(n + 1)) * rad p m (n + 1 - 1) s
  · have : lag (n + 1 + 1) m (p * s) = (p * s - (m + 2 * n + 3)) * lag (n + 1) m (p * s) - (n + 1) * (m + n + 1) * lag n m (p * s) := by
      rw [lag]; push_cast
      --> ⊢ p * s * lag (n + 1) (m + 1) (p * s) - (↑m + (↑n + 1) + 1) * lag (n + 1) m (p * s) = …
      linear_combination -(p * s) * lag_shift n m (p * s) + (n + 1) * lag.eq_2 m (p * s) n
    simp only [rad, this, Nat.add_sub_cancel]; push_cast; field_simp; /-> ⊢ s * p ^ 2 * 4 * (p * 4) ^ (n + 1) * lag (n + 1) m (s * p) = (p * 4) ^ (n + 1 + 1) * (lag (n + 1) m (s * p) * (s * p - (↑m + 2 * ↑n + 3)) - (↑n + 1) * (↑m + ↑n + 1) * lag n m (s * p)) + p * 4 * (p * 4) ^ (n + 1) * lag (n + 1) m (s * p) * (↑m + 2 * (↑n + 1) + 1) + p ^ 2 * 4 ^ 2 * (↑n + 1) * lag n m (s * p) * (↑m + (↑n + 1)) * (p * 4) ^ n -/ ring
theorem Pot.three {R} (h : Pot W R) {w : Fn} (hw : Slow w) (hp : 0 < p) {P m ζ n v} (c1 c2 c3 n1 n2 n3 v1 v2 v3)
    (e : ∀ x, w x * Lam p P m ζ n v x = c1 * Lam p P m ζ n1 v1 x + c2 * Lam p P m ζ n2 v2 x + c3 * Lam p P m ζ n3 v3 x) :
    Lin (fun x => w x * W x) (Lam p P m ζ n v) =
      (if m = 0 then ζ.re else 0) * (c1 * R p P n1 v1 + c2 * R p P n2 v2 + c3 * R p P n3 v3) := by
  have := h.1
  --> this : Weight W
  have t := trial_Lam hp P m ζ
  --> t : ∀ (n v : ℕ), Trial (Lam p P m ζ n v)
  trans Lin W (c1 • Lam p P m ζ n1 v1 + c2 • Lam p P m ζ n2 v2 + c3 • Lam p P m ζ n3 v3)
  --> ⊢ … = (Lin W) (c1 • Lam p P m ζ n1 v1 + c2 • Lam p P m ζ n2 v2 + c3 • Lam p P m ζ n3 v3)
  · rw [Lin_eq (by fun_prop) (t ..), Lin_eq h.1 (trials.add_mem (trials.add_mem (trials.smul_mem _ (t ..)) (trials.smul_mem _ (t ..))) (trials.smul_mem _ (t ..)))]
    --> ⊢ ∫ (x : Space), w x * W x * Lam p P m ζ n v x = ∫ (x : Space), W x * … x
    congr 1; ext x; simp only [Pi.add_apply, Pi.smul_apply, smul_eq_mul, ← e]; /-> x : Space  ⊢ w x * W x * Lam p P m ζ n v x = W x * (w x * Lam p P m ζ n v x) -/ ring
  --> ⊢ (Lin W) (c1 • Lam p P m ζ n1 v1 + c2 • Lam p P m ζ n2 v2 + c3 • Lam p P m ζ n3 v3) = …
  · simp only [map_add, map_smul, h.2 _ _ _ _ _ _ hp, smul_eq_mul]; /-> ⊢ c1 * ((if m = 0 then ζ.re else 0) * R p P n1 v1) + c2 * ((if m = 0 then ζ.re else 0) * R p P n2 v2) + c3 * ((if m = 0 then ζ.re else 0) * R p P n3 v3) = … -/ ring
def zop (p z : ℝ) (f : ℕ → ℝ) (v : ℕ) : ℝ := 1 / (2 * p) * f (v + 1) + z * f v + v * f (v - 1)
theorem Pot.z {R} (h : Pot W R) (C : ℝ) : Pot (fun x => (x 2 - C) * W x) fun p P n => zop p (P - C) (R p P n) :=
  ⟨by have := h.1; fun_prop, fun p P m ζ n v hp => h.three (by fun_prop) hp _ _ _ _ _ _ _ _ _ fun x => by
    --> ⊢ (x.ofLp 2 - C) * Lam p P m ζ n v x = 1 / (2 * p) * Lam p P m ζ n (v + 1) x + (P - C) * Lam p P m ζ n v x + ↑v * Lam p P m ζ n (v - 1) x
    simp only [Lam, D_succ]; field_simp; /-> ⊢ (x.ofLp 2 - C) * ang m ζ x.ofLp * rad p m n (x.ofLp 0 ^ 2 + x.ofLp 1 ^ 2) * D v p (P - x.ofLp 2) = ang m ζ x.ofLp * rad p m n (x.ofLp 0 ^ 2 + x.ofLp 1 ^ 2) * (-((P - x.ofLp 2) * D v p (P - x.ofLp 2) + ↑v * D (v - 1) p (P - x.ofLp 2)) + D v p (P - x.ofLp 2) * (P - C) + ↑v * D (v - 1) p (P - x.ofLp 2)) -/ ring⟩
theorem Pot.s {R} (h : Pot W R) : Pot (fun x => (x 0 ^ 2 + x 1 ^ 2) * W x)
    fun p P n v => 1 / (4 * p ^ 2) * R p P (n + 1) v + (2 * n + 1) / p * R p P n v + 4 * n * n * R p P (n - 1) v := by
  refine ⟨by have := h.1; fun_prop, fun p P m ζ n v hp => ?_⟩
  --> p P : ℝ;  m : ℕ;  ζ : ℂ;  n v : ℕ;  hp : 0 < p
  --> ⊢ (Lin fun x => (x.ofLp 0 ^ 2 + x.ofLp 1 ^ 2) * W x) (Lam p P m ζ n v) = (if m = 0 then ζ.re else 0) * (fun p P n v => …) p P n v
  rw [h.three (by fun_prop) hp (1 / (4 * p ^ 2)) ((m + 2 * n + 1) / p) (4 * n * (m + n)) (n + 1) n (n - 1) v v v fun x => by
    --> x : Space
    --> ⊢ (x.ofLp 0 ^ 2 + x.ofLp 1 ^ 2) * Lam p P m ζ n v x = 1 / (4 * p ^ 2) * Lam p P m ζ (n + 1) v x + (↑m + 2 * ↑n + 1) / p * Lam p P m ζ n v x + 4 * ↑n * (↑m + ↑n) * Lam p P m ζ (n - 1) v x
    simp only [Lam]; linear_combination ang m ζ x * D v p (P - x 2) * s_rad hp m n (x 0 ^ 2 + x 1 ^ 2)]
  --> ⊢ (if m = 0 then ζ.re else 0) * (1 / (4 * p ^ 2) * R p P (n + 1) v + (↑m + 2 * ↑n + 1) / p * R p P n v + 4 * ↑n * (↑m + ↑n) * R p P (n - 1) v) = …
  split_ifs with h <;> simp [h]
def rop (R : ℕ → ℕ → ℝ) (p z : ℝ) (n v : ℕ) : ℝ :=
  1 / (4 * p ^ 2) * R (n + 1) v + (2 * n + 1) / p * R n v + 4 * n * n * R (n - 1) v + zop p z (zop p z (R n)) v
theorem pot_r (C) : Pot (fun x => ‖x - ctr C‖) fun p P => rop (RR (Fc p (P - C)) (P - C)) p (P - C) := by
  have h := ker_coulomb.pot C
  --> h : Pot (fun x => 1 / ‖x - ctr C‖) fun p P => RR (Fc p (P - C)) (P - C)
  have := Pot.sum univ (fun _ => 1) (W := ![_, _]) (R := ![_, _]) (Fin.forall_fin_two.2 ⟨h.s, (h.z C).z C⟩)
  convert this using 1
  --> ⊢ (fun x => ‖x - ctr C‖) = fun x => ∑ i, 1 * ![fun x => (x.ofLp 0 ^ 2 + x.ofLp 1 ^ 2) * (1 / ‖x - ctr C‖), fun x => (x.ofLp 2 - C) * ((x.ofLp 2 - C) * (1 / ‖x - ctr C‖))] i x
  · ext x
    --> x : Space  ⊢ ‖x - ctr C‖ = …
    have e := EuclideanSpace.real_norm_sq_eq (x - ctr C)
    --> e : ‖x - ctr C‖ ^ 2 = ∑ i, (x - ctr C).ofLp i ^ 2
    simp [Fin.sum_univ_three] at e ⊢
    --> e : ‖x - ctr C‖ ^ 2 = x.ofLp 0 ^ 2 + x.ofLp 1 ^ 2 + (x.ofLp 2 - C) ^ 2
    --> ⊢ ‖x - ctr C‖ = (x.ofLp 0 ^ 2 + x.ofLp 1 ^ 2) * ‖x - ctr C‖⁻¹ + (x.ofLp 2 - C) * ((x.ofLp 2 - C) * ‖x - ctr C‖⁻¹)
    rcases eq_or_ne ‖x - ctr C‖ 0 with h | h
    --> h : ‖x - ctr C‖ = 0
    · simp [h]
    --> h : ‖x - ctr C‖ ≠ 0
    · field_simp; /-> ⊢ ‖x - ctr C‖ ^ 2 = x.ofLp 0 ^ 2 + x.ofLp 1 ^ 2 + (x.ofLp 2 - C) ^ 2 -/ linarith
  · ext; /-> x✝¹ x✝ : ℕ  ⊢ (long) -/ simp [rop, zop]

def Pair (B : Form) (F : ℝ → ℝ → ℝ → ℕ → ℝ) : Prop := ∀ ⦃p q⦄, 0 < p → 0 < q → ∀ P Q m ζ n v m' ζ' n' v',
  B (Lam p P m ζ n v) (Lam q Q m' ζ' n' v') = wt m m' ζ ζ' * ((-1) ^ (m + v') * RR (F p q (P - Q)) (P - Q) (m + n + n') (v + v'))
theorem pair_of (B : Form) (F) (h : ∀ p q P Q, 0 < p → 0 < q → ∃ R, Ax R (F p q (P - Q)) (P - Q) ∧ ∀ l m,
    B (fun x => hermiteGauss p l (ctr P - x)) (fun x => hermiteGauss q m (ctr Q - x)) = (-1) ^ (m 0 + m 1 + m 2) * R (l + m)) : Pair B F := by
  intro p q hp hq P Q m ζ n v m' ζ' n' v'
  --> p q : ℝ;  hp : 0 < p;  hq : 0 < q;  P Q : ℝ;  m : ℕ;  ζ : ℂ;  n v m' : ℕ;  ζ' : ℂ;  n' v' : ℕ
  --> ⊢ (B (Lam p P m ζ n v)) (Lam q Q m' ζ' n' v') = wt m m' ζ ζ' * ((-1) ^ (m + v') * RR (F p q (P - Q)) (P - Q) (m + n + n') (v + v'))
  obtain ⟨R, hR, h⟩ := h p q P Q hp hq
  --> R : (Fin 3 → ℕ) → ℝ;  hR : Ax R (F p q (P - Q)) (P - Q)
  --> h : ∀ (l m : Fin 3 → ℕ), ((B fun x => hermiteGauss p l (ctr P - x)) fun x => hermiteGauss q m (ctr Q - x)) = (-1) ^ (m 0 + m 1 + m 2) * R (l + m)
  have : ∀ S T : Poly, B (herm p (ctr P - ·) S) (herm q (· - ctr Q) T) = lin R (S * T) := by
    intro S T
    --> S T : Poly
    induction S using MvPolynomial.induction_on' with
    --> hR : Ax R (F p q (P✝ - Q✝)) (P✝ - Q✝)
    --> h : ∀ (l m : Fin 3 → ℕ), ((B fun x => hermiteGauss p l (ctr P✝ - x)) fun x => hermiteGauss q m (ctr Q✝ - x)) = …
    --> P Q : MvPolynomial (Fin 3) ℝ
    --> hP : (B (herm p (fun x => ctr P✝ - x) P)) (herm q (fun x => x - ctr Q✝) T) = (lin R) (P * T)
    --> hQ : (B (herm p (fun x => ctr P✝ - x) Q)) (herm q (fun x => x - ctr Q✝) T) = (lin R) (Q * T)
    --> ⊢ (B (herm p (fun x => ctr P✝ - x) (P + Q))) (herm q (fun x => x - ctr Q✝) T) = (lin R) ((P + Q) * T)
    | add P Q hP hQ => simp only [herm_add, add_mul, map_add, LinearMap.add_apply, hP, hQ]
    | monomial l c =>
      --> l : Fin 3 →₀ ℕ;  c : ℝ
      --> ⊢ (B (herm p (fun x => ctr P - x) ((MvPolynomial.monomial l) c))) (herm q (fun x => x - ctr Q) T) = (lin R) ((MvPolynomial.monomial l) c * T)
      induction T using MvPolynomial.induction_on' with
      --> hR : Ax R (F p q (P✝ - Q✝)) (P✝ - Q✝)
      --> h : ∀ (l m : Fin 3 → ℕ), ((B fun x => hermiteGauss p l (ctr P✝ - x)) fun x => hermiteGauss q m (ctr Q✝ - x)) = …
      --> P Q : MvPolynomial (Fin 3) ℝ
      --> hP : (B (herm p (fun x => ctr P✝ - x) ((MvPolynomial.monomial l) c))) (herm q (fun x => x - ctr Q✝) P) = (lin R) ((MvPolynomial.monomial l) c * P)
      --> hQ : (B (herm p (fun x => ctr P✝ - x) ((MvPolynomial.monomial l) c))) (herm q (fun x => x - ctr Q✝) Q) = (lin R) ((MvPolynomial.monomial l) c * Q)
      --> ⊢ (B (herm p (fun x => ctr P✝ - x) ((MvPolynomial.monomial l) c))) (herm q (fun x => x - ctr Q✝) (P + Q)) = (lin R) ((MvPolynomial.monomial l) c * (P + Q))
      | add P Q hP hQ => simp only [herm_add, mul_add, map_add, hP, hQ]
      | monomial k d =>
        --> k : Fin 3 →₀ ℕ;  d : ℝ
        --> ⊢ … (herm q (fun x => x - ctr Q) ((MvPolynomial.monomial k) d)) = (lin R) ((MvPolynomial.monomial l) c * (MvPolynomial.monomial k) d)
        have : (fun x => hermiteGauss q k (x - ctr Q)) = (-1 : ℝ) ^ (k 0 + k 1 + k 2) • fun x => hermiteGauss q k (ctr Q - x) := by
          ext x; rw [← neg_sub, hermiteGauss_neg]; /-> x : Space  ⊢ (-1) ^ (k 0 + k 1 + k 2) * hermiteGauss q (⇑k) (ctr Q - x) = ((-1) ^ (k 0 + k 1 + k 2) • …) x -/ rfl
        simp only [herm_monomial, this, map_smul, LinearMap.smul_apply, h, MvPolynomial.monomial_mul, lin_monomial, smul_eq_mul]
        --> ⊢ d * ((-1) ^ (k 0 + k 1 + k 2) * (c * ((-1) ^ (k 0 + k 1 + k 2) * R (⇑l + ⇑k)))) = c * d * R ⇑(l + k)
        rw [mul_left_comm _ c, mul_left_comm _ c, ← mul_assoc (_ ^ _), ← mul_pow]; /-> ⊢ c * (d * ((-1 * -1) ^ (k 0 + k 1 + k 2) * R (⇑l + ⇑k))) = c * d * R ⇑(l + k) -/ simp [mul_assoc]
  rw [Lam_eq, Lam_eq', map_smul, this, hR.mul]
  --> ⊢ (-1) ^ (m' + v') • (wt m m' ζ ζ' * …) = wt m m' ζ ζ' * ((-1) ^ (m + v') * RR (F p q (P - Q)) (P - Q) (m + n + n') (v + v'))
  by_cases e : m = m'
  --> e : m = m'
  · subst e; simp only [smul_eq_mul]; /-> ⊢ (-1) ^ (m + v') * (wt m m ζ ζ' * …) = wt m m ζ ζ' * … -/ ring
  --> e : ¬m = m'
  · simp [wt, e]
theorem pair_dot : Pair Dot Fg := pair_of _ _ fun p q P Q hp hq => ⟨_, (ax_gauss _ _).smul _, fun l m => by
  --> ⊢ ((Dot fun x => hermiteGauss p l (ctr P - x)) fun x => hermiteGauss q m (ctr Q - x)) = (-1) ^ (m 0 + m 1 + m 2) * (√(π / (p + q)) ^ 3 * hermiteGauss (p * q / (p + q)) (l + m) (ctr (P - Q)))
  rw [Dot_eq (trial_hermiteGauss hp (Proper.id.const_sub _)) (trial_hermiteGauss hq (Proper.id.const_sub _)),
    hermiteGauss_overlap hp hq.le, ctr_sub, mul_assoc]⟩
theorem Ker.pair {F} (h : Ker K F) : Pair (Bil K) fun p q z k => √(π / (p + q)) ^ 3 * F (p * q / (p + q)) z k :=
  pair_of _ _ fun p q P Q hp hq => ⟨_, (h.2.2 _ P Q (by positivity)).smul _, fun l m => by
  --> ⊢ (((Bil K) fun x => hermiteGauss p l (ctr P - x)) fun x => hermiteGauss q m (ctr Q - x)) = (-1) ^ (m 0 + m 1 + m 2) * (√(π / (p + q)) ^ 3 * ∫ (x : Space), K (x - ctr Q) * hermiteGauss (p * q / (p + q)) (l + m) (ctr P - x))
  rw [Bil_eq h.1 (trial_hermiteGauss hp (Proper.id.const_sub _)) (trial_hermiteGauss hq (Proper.id.const_sub _)),
    hermiteGauss_interaction hp hq h.1, mul_assoc]⟩

def AO (a A : ℝ) (m d : ℕ) (c : ℕ → ℝ) (ζ : ℂ) : Fn := ∑ n ∈ range (d / 2 + 1), c n • Lam a A m ζ n (d - 2 * n)
def GF (a A : ℝ) (m L : ℕ) (c : ℕ → ℕ → ℝ) (ζ : ℂ) : Fn :=
  ∑ n ∈ range (L / 2 + 1), ∑ v ∈ range (L - 2 * n + 1), c n v • Lam a A m ζ n v
def dens (a b z : ℝ) (m m' d d' : ℕ) (c c' : ℕ → ℝ) (jf n v : ℕ) : ℝ :=
  ∑ i ∈ range (d / 2 + 1), ∑ j ∈ range (d' / 2 + 1), if n ≤ i + j + jf ∧ v + 2 * (i + j) ≤ d + d' then
    c i * c' j * esf a b m m' jf i j n * ezf a b z (d - 2 * i) (d' - 2 * j) v else 0
theorem trial_AO (ha : 0 < a) (A m d c ζ) : Trial (AO a A m d c ζ) := trial_comb _ _ fun _ => trial_Lam ha ..
def rho (a A : ℝ) (m d : ℕ) (c : ℕ → ℝ) (x : Space) : ℝ :=
  ∑ n ∈ range (d / 2 + 1), c n * (rad a m n (x 0 ^ 2 + x 1 ^ 2) * D (d - 2 * n) a (A - x 2))
theorem AO_apply (a A m d c ζ x) : AO a A m d c ζ x = ang m ζ x * rho a A m d c x := by
  simp only [AO, rho, Finset.sum_apply, Pi.smul_apply, smul_eq_mul, Lam, mul_sum, mul_left_comm (c _)]
theorem rho_mul (hp : 0 < a + b) (A B m m' d d' c c' ζ jf) (x : Space) :
    ang (m + m' - 2 * jf) ζ x * (x 0 ^ 2 + x 1 ^ 2) ^ jf * (rho a A m d c x * rho b B m' d' c' x) =
    GF (a + b) ((a * A + b * B) / (a + b)) (m + m' - 2 * jf) (d + d' + 2 * jf) (dens a b (A - B) m m' d d' c c' jf) ζ x := by
  simp only [rho, GF, Pi.mul_apply, Finset.sum_apply, Pi.smul_apply, smul_eq_mul, Lam]
  trans ang (m + m' - 2 * jf) ζ x * (x 0 ^ 2 + x 1 ^ 2) ^ jf * ∑ i ∈ range (d / 2 + 1), ∑ j ∈ range (d' / 2 + 1), c i * c' j *
    ((rad a m i (x 0 ^ 2 + x 1 ^ 2) * rad b m' j (x 0 ^ 2 + x 1 ^ 2)) * (D (d - 2 * i) a (A - x 2) * D (d' - 2 * j) b (B - x 2)))
  · rw [sum_mul_sum]; simp only [mul_sum]; exact sum_congr rfl fun _ _ => sum_congr rfl fun _ _ => by ring
  generalize x 0 ^ 2 + x 1 ^ 2 = s
  --> s : ℝ  ⊢ (long)
  generalize ang _ _ _ = w
  --> w : ℝ
  --> ⊢ w * s ^ jf * ∑ i ∈ range (d / 2 + 1), ∑ j ∈ range (d' / 2 + 1), c i * c' j * (rad a m i s * rad b m' j s * (D (d - 2 * i) a (A - x.ofLp 2) * D (d' - 2 * j) b (B - x.ofLp 2))) = ∑ c_1 ∈ range ((d + d' + 2 * jf) / 2 + 1), ∑ c_2 ∈ range (d + d' + 2 * jf - 2 * c_1 + 1), dens a b (A - B) m m' d d' c c' jf c_1 c_2 * (w * (rad (a + b) (m + m' - 2 * jf) c_1 s * D c_2 (a + b) ((a * A + b * B) / (a + b) - x.ofLp 2)))
  simp only [dens, sum_mul, mul_sum]
  symm
  refine (sum_congr rfl fun _ _ => sum_comm).trans (sum_comm.trans (sum_congr rfl fun i hi => ?_))
  --> i : ℕ;  hi : i ∈ range (d / 2 + 1)  ⊢ (long)
  refine (sum_congr rfl fun _ _ => sum_comm).trans (sum_comm.trans (sum_congr rfl fun j hj => Eq.symm ?_))
  --> j : ℕ;  hj : j ∈ range (d' / 2 + 1)
  --> ⊢ w * s ^ jf * (c i * c' j * …) = ∑ x_1 ∈ range ((d + d' + 2 * jf) / 2 + 1), ∑ x_2 ∈ range (d + d' + 2 * jf - 2 * x_1 + 1), (if x_1 ≤ i + j + jf ∧ x_2 + 2 * (i + j) ≤ d + d' then c i * c' j * esf a b m m' jf i j x_1 * ezf a b (A - B) (d - 2 * i) (d' - 2 * j) x_2 else 0) * (w * (rad (a + b) (m + m' - 2 * jf) x_1 s * D x_2 (a + b) …))
  rw [mem_range] at hi hj
  --> hi : i < d / 2 + 1;  hj : j < d' / 2 + 1
  trans w * c i * c' j * ((s ^ jf * (rad a m i s * rad b m' j s)) * (D (d - 2 * i) a (A - x 2) * D (d' - 2 * j) b (B - x 2)))
  --> ⊢ … = w * c i * c' j * (s ^ jf * (rad a m i s * rad b m' j s) * (D (d - 2 * i) a (A - x.ofLp 2) * D (d' - 2 * j) b (B - x.ofLp 2)))
  · ring
  --> ⊢ w * c i * c' j * (s ^ jf * (rad a m i s * rad b m' j s) * …) = …
  rw [rad_mul hp, D_mul hp, sum_mul_sum, mul_sum]
  refine sum_subset_zero_on_sdiff (range_mono (by omega)) (fun n hn => sum_eq_zero fun v _ => ?_) fun n hn => ?_
  --> n : ℕ;  hn : n ∈ range ((d + d' + 2 * jf) / 2 + 1) \ range (i + j + jf + 1);  v : ℕ
  --> x✝ : v ∈ range (d + d' + 2 * jf - 2 * n + 1)
  --> ⊢ (if n ≤ i + j + jf ∧ v + 2 * (i + j) ≤ d + d' then c i * c' j * esf a b m m' jf i j n * ezf a b (A - B) (d - 2 * i) (d' - 2 * j) v else 0) * (w * (rad (a + b) (m + m' - 2 * jf) n s * D v (a + b) …)) = 0
  · simp only [mem_sdiff, mem_range] at hn; /-> hn : n < (d + d' + 2 * jf) / 2 + 1 ∧ ¬n < i + j + jf + 1 -/ rw [if_neg (by omega), zero_mul]
  --> n : ℕ;  hn : n ∈ range (i + j + jf + 1)  ⊢ (long)
  rw [mem_range] at hn; rw [mul_sum]
  --> hn : n < i + j + jf + 1  ⊢ (long)
  refine sum_subset_zero_on_sdiff (range_mono (by omega)) (fun v hv => ?_) fun v hv => ?_
  --> v : ℕ;  hv : v ∈ range (d + d' + 2 * jf - 2 * n + 1) \ range (d - 2 * i + (d' - 2 * j) + 1)
  --> ⊢ (if n ≤ i + j + jf ∧ v + 2 * (i + j) ≤ d + d' then c i * c' j * esf a b m m' jf i j n * ezf a b (A - B) (d - 2 * i) (d' - 2 * j) v else 0) * (w * (rad (a + b) (m + m' - 2 * jf) n s * D v (a + b) …)) = 0
  · simp only [mem_sdiff, mem_range] at hv; /-> hv : v < d + d' + 2 * jf - 2 * n + 1 ∧ ¬v < d - 2 * i + (d' - 2 * j) + 1 -/ rw [if_neg (by omega), zero_mul]
  --> v : ℕ;  hv : v ∈ range (d - 2 * i + (d' - 2 * j) + 1)
  --> ⊢ w * c i * c' j * (esf a b m m' jf i j n * rad (a + b) (m + m' - 2 * jf) n s * (ezf a b (A - B) (d - 2 * i) (d' - 2 * j) v * D v (a + b) …)) = (if n ≤ i + j + jf ∧ v + 2 * (i + j) ≤ d + d' then c i * c' j * esf a b m m' jf i j n * ezf a b (A - B) (d - 2 * i) (d' - 2 * j) v else 0) * (w * (rad (a + b) (m + m' - 2 * jf) n s * D v (a + b) ((a * A + b * B) / (a + b) - x.ofLp 2)))
  · rw [mem_range] at hv; rw [if_pos (by omega)]; /-> hv : v < d - 2 * i + (d' - 2 * j) + 1  ⊢ w * c i * c' j * (esf a b m m' jf i j n * rad (a + b) (m + m' - 2 * jf) n s * (ezf a b (A - B) (d - 2 * i) (d' - 2 * j) v * D v (a + b) ((a * A + b * B) / (a + b) - x.ofLp 2))) = c i * c' j * esf a b m m' jf i j n * ezf a b (A - B) (d - 2 * i) (d' - 2 * j) v * (w * (rad (a + b) (m + m' - 2 * jf) n s * D v (a + b) ((a * A + b * B) / (a + b) - x.ofLp 2))) -/ ring
theorem AO_mul (hp : 0 < a + b) (A B m m' d d' c c' ζ ζ') : AO a A m d c ζ * AO b B m' d' c' ζ' =
    ∑ e ∈ range 2, GF (a + b) ((a * A + b * B) / (a + b)) (m + m' - 2 * (e * min m m')) (d + d' + 2 * (e * min m m'))
      (dens a b (A - B) m m' d d' c c' (e * min m m')) (zet e m m' ζ ζ') := by
  ext x
  --> x : Space  ⊢ (AO a A m d c ζ * AO b B m' d' c' ζ') x = (∑ e ∈ range 2, …) x
  simp only [Pi.mul_apply, Finset.sum_apply, ← rho_mul hp, AO_apply, ← sum_mul, ← ang_mul]; /-> ⊢ ang m ζ x.ofLp * rho a A m d c x * (ang m' ζ' x.ofLp * rho b B m' d' c' x) = ang m ζ x.ofLp * ang m' ζ' x.ofLp * (rho a A m d c x * rho b B m' d' c' x) -/ ring
theorem Pot.AO {R} (h : Pot W R) (ha : 0 < a) (hb : 0 < b) (A B m m' d d' c c' ζ ζ') :
    Ov W (AO a A m d c ζ) (AO b B m' d' c' ζ') = wt m m' ζ ζ' * ∑ n ∈ range ((d + d' + 2 * m) / 2 + 1),
      ∑ v ∈ range (d + d' + 2 * m - 2 * n + 1), dens a b (A - B) m m' d d' c c' m n v * R (a + b) ((a * A + b * B) / (a + b)) n v := by
  rw [Ov_eq h.1 (trial_AO ha ..) (trial_AO hb ..)]
  --> ⊢ ∫ (x : Space), W x * (Z.AO a A m d c ζ x * Z.AO b B m' d' c' ζ' x) = …
  refine (Lin_eq h.1 (trial_mul (trial_AO ha ..) (trial_AO hb ..))).symm.trans ?_
  --> ⊢ (Lin W) (Z.AO a A m d c ζ * Z.AO b B m' d' c' ζ') = …
  rw [AO_mul (by positivity), map_sum, ← sum_zet m m' ζ ζ' fun k => ∑ n ∈ range ((d + d' + 2 * k) / 2 + 1),
      ∑ v ∈ range (d + d' + 2 * k - 2 * n + 1), dens a b (A - B) m m' d d' c c' k n v * R (a + b) ((a * A + b * B) / (a + b)) n v]
  simp only [GF, map_sum, map_smul, h.2 _ _ _ _ _ _ (add_pos ha hb), smul_eq_mul, mul_sum, mul_left_comm (dens ..)]
theorem Pair.GF {B F} (h : Pair B F) (hp : 0 < p) (hq : 0 < q) (P Q m m' L L' c c' ζ ζ') :
    B (GF p P m L c ζ) (GF q Q m' L' c' ζ') = wt m m' ζ ζ' * ∑ n ∈ range (L / 2 + 1), ∑ v ∈ range (L - 2 * n + 1), c n v *
      ∑ n' ∈ range (L' / 2 + 1), ∑ v' ∈ range (L' - 2 * n' + 1), c' n' v' * ((-1) ^ (m + v') * RR (F p q (P - Q)) (P - Q) (m + n + n') (v + v')) := by
  rw [Z.GF]; simp only [LinearMap.map_sum₂, LinearMap.map_smul₂]
  --> ⊢ ∑ x ∈ range (L / 2 + 1), ∑ x_1 ∈ range (L - 2 * x + 1), c x x_1 • (B (Lam p P m ζ x x_1)) (Z.GF q Q m' L' c' ζ') = …
  simp only [Z.GF, map_sum, map_smul, h hp hq, smul_eq_mul, mul_left_comm _ (wt ..), ← mul_sum]
def lapc (d : ℕ) (c : ℕ → ℝ) (n : ℕ) : ℝ := -((if n ≤ d / 2 then c n else 0) + (if n = 0 then 0 else c (n - 1))) / 2
theorem Kin_AO (ha : 0 < a) (A m d c ζ u) : Kin (AO a A m d c ζ) u = Dot (AO a A m (d + 2) (lapc d c) ζ) u := by
  simp only [AO, LinearMap.map_sum₂, LinearMap.map_smul₂, Kin_Lam ha, lapc, smul_eq_mul, neg_add, add_div _ _ (2 : ℝ), add_mul, mul_add,
    sum_add_distrib, show (d + 2) / 2 = d / 2 + 1 by omega]
  --> ⊢ ∑ x ∈ range (d / 2 + 1), c x * (-1 / 2 * (Dot (Lam a A m ζ (x + 1) (d - 2 * x))) u) + ∑ x ∈ range (d / 2 + 1), c x * (-1 / 2 * (Dot (Lam a A m ζ x (d - 2 * x + 2))) u) = ∑ x ∈ range (d / 2 + 1 + 1), (-if x ≤ d / 2 then c x else 0) / 2 * (Dot (Lam a A m ζ x (d + 2 - 2 * x))) u + ∑ x ∈ range (d / 2 + 1 + 1), (-if x = 0 then 0 else c (x - 1)) / 2 * (Dot (Lam a A m ζ x (d + 2 - 2 * x))) u
  rw [sum_range_succ _ (d / 2 + 1), sum_range_succ' _ (d / 2 + 1), add_comm]
  simp; congr 1 <;> refine sum_congr rfl fun n hn => ?_ <;> rw [mem_range] at hn
  --> n : ℕ;  hn : n < d / 2 + 1
  --> ⊢ c n * (-1 / 2 * (Dot (Lam a A m ζ n (d - 2 * n + 2))) u) = (-if n ≤ d / 2 then c n else 0) / 2 * (Dot (Lam a A m ζ n (d + 2 - 2 * n))) u
  · rw [if_pos (by omega), show d + 2 - 2 * n = d - 2 * n + 2 by omega]; /-> ⊢ c n * (-1 / 2 * (Dot (Lam a A m ζ n (d - 2 * n + 2))) u) = -c n / 2 * (Dot (Lam a A m ζ n (d - 2 * n + 2))) u -/ ring
  --> n : ℕ;  hn : n < d / 2 + 1
  --> ⊢ c n * (-1 / 2 * (Dot (Lam a A m ζ (n + 1) (d - 2 * n))) u) = -c n / 2 * (Dot (Lam a A m ζ (n + 1) (d + 2 - 2 * (n + 1)))) u
  · rw [show d + 2 - 2 * (n + 1) = d - 2 * n by omega]; /-> ⊢ … = -c n / 2 * (Dot (Lam a A m ζ (n + 1) (d - 2 * n))) u -/ ring

-- Left out here: 10 repetitive declarations (Facts, ga_eq, gw_eq, …, el0_eq).
end Z
namespace Z
open Real Finset QM Numerics QM.HermiteGaussian

theorem sex_pos (s) : 0 < sex s := exp_pos _
def lao (l f m : ℕ) (ζ : ℂ) (g : ℕ) : Fn := AO (sex (ash f m g)) (sce (ash f m g)) m (adg f m g + 2 * l) (lco l f m g) ζ
theorem lao_zero (f m ζ g) : lao 0 f m ζ g = AO (sex (ash f m g)) (sce (ash f m g)) m (adg f m g) (aco f m g) ζ := rfl
@[fun_prop] theorem trial_lao (l f m ζ g) : Trial (lao l f m ζ g) := trial_AO (sex_pos _) ..
theorem Kin_lao (f m ζ g u) : Kin (lao 0 f m ζ g) u = Dot (lao 1 f m ζ g) u := by
  rw [lao_zero, Kin_AO (sex_pos _)]; /-> ⊢ (Dot (AO (sex (ash f m g)) (sce (ash f m g)) m (adg f m g + 2) (lapc (adg f m g) (aco f m g)) ζ)) u = (Dot (lao 1 f m ζ g)) u -/ rfl
def G0 (w : ℕ) : Fn := fun x => ∑ t ∈ range (g0n w), g0w w t * exp (-g0a w t * ‖x - ctr (g0c w t)‖ ^ 2)
def Wk (w : ℕ) : Fn := if w < 3 then fun x => 1 / ‖x - ctr (nc w)‖ else if w < 6 then fun x => ‖x - ctr (nc (w - 3))‖
  else fun x => ∑ t ∈ range (gn w), gw w t * exp (-ga w t * ‖x - ctr (gc w t)‖ ^ 2)
theorem g0a_nonneg (w t) : 0 ≤ g0a w t := by unfold g0a; /-> ⊢ 0 ≤ if w < 7 then 0 else if w = 7 then rexp (onl (t / nK)) * rexp (kla (t % nK)) / (rexp (onl (t / nK)) + rexp (kla (t % nK))) else rexp (chl (w - 8)) -/ split_ifs <;> positivity
theorem ga_nonneg (w t) : 0 ≤ ga w t := by
  rw [ga_eq, ga_d]; split_ifs; /-> h✝ : w < 11  ⊢ 0 ≤ g0a w t -/ exacts [g0a_nonneg .., add_nonneg (g0a_nonneg ..) (g0a_nonneg ..)]
theorem Wk_G0 {w} (h : 6 ≤ w) (k : w < 11) : Wk w = G0 w := by
  rw [Wk, if_neg (by omega), if_neg (by omega)]; ext; /-> x✝ : Space  ⊢ ∑ t ∈ range (gn w), gw w t * rexp (-ga w t * ‖x✝ - ctr (gc w t)‖ ^ 2) = G0 w x✝ -/ simp [G0, gn, gw_eq, gw_d, ga_eq, ga_d, gc_eq, gc_d, k]
theorem norm_ctr_sq (x : Space) (A) : ‖x - ctr A‖ ^ 2 = x 0 ^ 2 + x 1 ^ 2 + (x 2 - A) ^ 2 := by
  rw [EuclideanSpace.real_norm_sq_eq]; simp [Fin.sum_univ_three]
theorem Wk_sq {w} (h : 7 ≤ w) : Wk (w + 4) = fun x => G0 w x * G0 w x := by
  have k : ¬ w + 4 < 11 := by omega
  rw [Wk, if_neg (by omega), if_neg (by omega)]; ext x
  --> x : Space
  --> ⊢ ∑ t ∈ range (gn (w + 4)), gw (w + 4) t * rexp (-ga (w + 4) t * ‖x - ctr (gc (w + 4) t)‖ ^ 2) = G0 w x * G0 w x
  simp only [G0, gn, gw_eq, gw_d, ga_eq, ga_d, gc_eq, gc_d, k, if_false, Nat.add_sub_cancel]
  --> ⊢ ∑ x_1 ∈ range (g0n w * g0n w), g2w w (x_1 / g0n w) (x_1 % g0n w) * rexp (-(g0a w (x_1 / g0n w) + g0a w (x_1 % g0n w)) * ‖x - ctr (g2c w (x_1 / g0n w) (x_1 % g0n w))‖ ^ 2) = (∑ t ∈ range (g0n w), g0w w t * rexp (-g0a w t * ‖x - ctr (g0c w t)‖ ^ 2)) * ∑ t ∈ range (g0n w), g0w w t * rexp (-g0a w t * ‖x - ctr (g0c w t)‖ ^ 2)
  rw [sum_mul_sum, ← sum_range_div_mod]
  --> ⊢ … = ∑ p ∈ range (g0n w * g0n w), g0w w (p / g0n w) * rexp (-g0a w (p / g0n w) * ‖x - ctr (g0c w (p / g0n w))‖ ^ 2) * (g0w w (p % g0n w) * rexp (-g0a w (p % g0n w) * ‖x - ctr (g0c w (p % g0n w))‖ ^ 2))
  refine sum_congr rfl fun t _ => ?_
  --> t : ℕ;  x✝ : t ∈ range (g0n w * g0n w)
  --> ⊢ g2w w (t / g0n w) (t % g0n w) * rexp (-(g0a w (t / g0n w) + g0a w (t % g0n w)) * ‖x - ctr (g2c w (t / g0n w) (t % g0n w))‖ ^ 2) = g0w w (t / g0n w) * rexp (-g0a w (t / g0n w) * ‖x - ctr (g0c w (t / g0n w))‖ ^ 2) * (g0w w (t % g0n w) * rexp (-g0a w (t % g0n w) * ‖x - ctr (g0c w (t % g0n w))‖ ^ 2))
  generalize t / g0n w = i; generalize t % g0n w = j
  --> i j : ℕ
  --> ⊢ g2w w i j * rexp (-(g0a w i + g0a w j) * ‖x - ctr (g2c w i j)‖ ^ 2) = g0w w i * rexp (-g0a w i * ‖x - ctr (g0c w i)‖ ^ 2) * (g0w w j * rexp (-g0a w j * ‖x - ctr (g0c w j)‖ ^ 2))
  rw [g2w, g2c, mul_mul_mul_comm, mul_assoc, ← exp_add, ← exp_add]; congr 2
  --> ⊢ -(g0a w i * g0a w j / (g0a w i + g0a w j)) * (g0c w i - g0c w j) ^ 2 + -(g0a w i + g0a w j) * ‖x - ctr ((g0a w i * g0c w i + g0a w j * g0c w j) / (g0a w i + g0a w j))‖ ^ 2 = -g0a w i * ‖x - ctr (g0c w i)‖ ^ 2 + -g0a w j * ‖x - ctr (g0c w j)‖ ^ 2
  have a := g0a_nonneg w i; have b := g0a_nonneg w j
  --> a : 0 ≤ g0a w i;  b : 0 ≤ g0a w j
  by_cases e : g0a w i + g0a w j = 0
  --> e : g0a w i + g0a w j = 0
  · simp [show g0a w i = 0 by linarith, show g0a w j = 0 by linarith]
  --> e : ¬g0a w i + g0a w j = 0
  · simp only [norm_ctr_sq]; field_simp; /-> ⊢ -(g0a w i * g0a w j * (g0c w i - g0c w j) ^ 2) + -((g0a w i + g0a w j) ^ 2 * (x.ofLp 0 ^ 2 + x.ofLp 1 ^ 2) + ((g0a w i + g0a w j) * x.ofLp 2 - …) ^ 2) = (g0a w i + g0a w j) * (-(g0a w i * (x.ofLp 0 ^ 2 + x.ofLp 1 ^ 2 + (x.ofLp 2 - g0c w i) ^ 2)) + -(g0a w j * (x.ofLp 0 ^ 2 + x.ofLp 1 ^ 2 + (x.ofLp 2 - g0c w j) ^ 2))) -/ ring
theorem Wk_six : Ov (Wk 6) = Dot := by
  rw [Wk_G0 le_rfl (by omega), Dot]; congr 1; ext; /-> x✝ : Space  ⊢ G0 6 x✝ = 1 -/ simp [G0, g0n, g0w, g0a]
theorem RR_Fg (p q z n v) : RR (Fg p q z) z n v = √(π / (p + q)) ^ 3 * rrg (p * q / (p + q)) z n v := by
  simp only [RR, axR, Fg, rrg]; generalize p * q / (p + q) = r; generalize √(π / (p + q)) ^ 3 = c
  --> r c : ℝ
  --> ⊢ fac2 n * ∑ j ∈ range (v / 2 + 1), hc v j * z ^ (v - 2 * j) * (c * ((-2 * r) ^ (n + v - j) * rexp (-r * z ^ 2))) = c * (rexp (-r * z ^ 2) * fac2 n * ∑ j ∈ range (v / 2 + 1), hc v j * z ^ (v - 2 * j) * (-2 * r) ^ (n + v - j))
  generalize -2 * r = u; /-> u : ℝ  ⊢ fac2 n * ∑ j ∈ range (v / 2 + 1), hc v j * z ^ (v - 2 * j) * (c * (u ^ (n + v - j) * rexp (-r * z ^ 2))) = c * (rexp (-r * z ^ 2) * fac2 n * ∑ j ∈ range (v / 2 + 1), hc v j * z ^ (v - 2 * j) * u ^ (n + v - j)) -/ sums
theorem pot_Wk (w) : ∃ R, Pot (Wk w) R ∧ ∀ s t n v, oR w s t n v = R (sex s + sex t) (spc s t) n v := by
  have c (A s t n v) : oC A s t n v = RR (Fc (sex s + sex t) (spc s t - nc A)) (spc s t - nc A) n v := by
    simp only [oC_eq, oC_d, oF_eq, oF_d, RR, axR, Fc]
  simp only [Wk, oR_eq, oR_d]
  split_ifs
  --> h✝ : w < 3
  --> ⊢ ∃ R, Pot (fun x => 1 / ‖x - ctr (nc w)‖) R ∧ ∀ (s t n v : ℕ), oC w s t n v = R (sex s + sex t) (spc s t) n v
  · exact ⟨_, ker_coulomb.pot _, c _⟩
  --> h✝¹ : ¬w < 3;  h✝ : w < 6
  --> ⊢ ∃ R, Pot (fun x => ‖x - ctr (nc (w - 3))‖) R ∧ ∀ (s t n v : ℕ), oD (w - 3) s t n v = R (sex s + sex t) (spc s t) n v
  · exact ⟨_, pot_r _, by simp only [oD, oZ, c, rop, zop, implies_true]⟩
  --> h✝¹ : ¬w < 3;  h✝ : ¬w < 6
  --> ⊢ ∃ R, Pot (fun x => ∑ t ∈ range (gn w), gw w t * rexp (-ga w t * ‖x - ctr (gc w t)‖ ^ 2)) R ∧ ∀ (s t n v : ℕ), ∑ u ∈ range (gn w), gw w u * (√(π / (sex s + sex t + ga w u)) ^ 3 * rrg ((sex s + sex t) * ga w u / (sex s + sex t + ga w u)) (spc s t - gc w u) n v) = R (sex s + sex t) (spc s t) n v
  · exact ⟨_, Pot.sum _ _ fun t => (ker_gauss (ga_nonneg w t)).pot _, by simp only [RR_Fg, implies_true]⟩
@[fun_prop] theorem weight_Wk (w) : Weight (Wk w) := (pot_Wk w).choose_spec.1.1
theorem el_lao (w l k f m m' ζ ζ' g h) : Ov (Wk w) (lao l f m ζ g) (lao k f m' ζ' h) = wt m m' ζ ζ' * el w l k f m g h := by
  obtain ⟨R, hR, e⟩ := pot_Wk w
  --> R : ℝ → ℝ → ℕ → ℕ → ℝ;  hR : Pot (Wk w) R
  --> e : ∀ (s t n v : ℕ), oR w s t n v = R (sex s + sex t) (spc s t) n v
  rcases ne_or_eq m m' with hm | rfl
  --> hm : m ≠ m'
  · rw [lao, lao, hR.AO (sex_pos _) (sex_pos _)]; simp [wt, hm]
  --> ⊢ ((Ov (Wk w)) (lao l f m ζ g)) (lao k f m ζ' h) = wt m m ζ ζ' * el w l k f m g h
  have e' (s t n v) : oR w (max s t) (min s t) n v = R (sex s + sex t) (spc s t) n v := by
    rcases le_total s t with h | h <;> simp [h, e, spc, add_comm]
  have this (l k ζ ζ' g h) : Ov (Wk w) (lao l f m ζ g) (lao k f m ζ' h) = wt m m ζ ζ' * el0 w l k f m g h := by
    rw [lao, lao, hR.AO (sex_pos _) (sex_pos _)]
    simp only [el0_eq, el0_d, e', dens, oes_eq, oes_d, oez_eq, oez_d, spc]
  unfold el; split_ifs
  --> h✝ : l < k ∨ l = k ∧ g < h
  --> ⊢ ((Ov (Wk w)) (lao l f m ζ g)) (lao k f m ζ' h) = wt m m ζ ζ' * el0 w k l f m h g
  · rw [Ov_comm, this]; /-> ⊢ wt m m ζ' ζ * el0 w k l f m h g = wt m m ζ ζ' * el0 w k l f m h g -/ simp [wt, mul_comm]
  --> h✝ : ¬(l < k ∨ l = k ∧ g < h)
  --> ⊢ ((Ov (Wk w)) (lao l f m ζ g)) (lao k f m ζ' h) = wt m m ζ ζ' * el0 w l k f m g h
  · exact this ..

def zt (a b : ℕ) : ℂ := if b ≤ a then 1 - Complex.I else 1 + Complex.I
theorem wt_zt (a b c d) : wt (a + b - 2 * min a b) (c + d - 2 * min c d) (zt a b) (zt c d) = if a + d = b + c then 1 else 0 := by
  unfold wt zt; split_ifs <;> first | omega | norm_num
def cz (c : ℕ) : ℂ := zt (ca c) (cb c)
theorem cab (c) : ca c + cb c = cm c ∧ min (ca c) (cb c) = 0 ∧ c = 2 * cm c - min (ca c) 1 := by
  unfold ca cb cm; /-> ⊢ ((if c % 2 = 1 then (c + 1) / 2 else 0) + if c % 2 = 1 then 0 else c / 2) = (c + 1) / 2 ∧ min (if c % 2 = 1 then (c + 1) / 2 else 0) (if c % 2 = 1 then 0 else c / 2) = 0 ∧ c = 2 * ((c + 1) / 2) - min (if c % 2 = 1 then (c + 1) / 2 else 0) 1 -/ split_ifs <;> omega
theorem wt_cz (c d) : wt (cm c) (cm d) (cz c) (cz d) = if c = d then 1 else 0 := by
  have := cab c; have := cab d
  --> this✝ : ca c + cb c = cm c ∧ min (ca c) (cb c) = 0 ∧ c = 2 * cm c - min (ca c) 1
  --> this : ca d + cb d = cm d ∧ min (ca d) (cb d) = 0 ∧ d = 2 * cm d - min (ca d) 1
  convert wt_zt (ca c) (cb c) (ca d) (cb d) using 2 <;> first | omega | rfl | exact ⟨by rintro rfl; omega, by omega⟩
/-- A combination of the first `n` basis functions of a channel. -/
def lcb (l f c n : ℕ) (v : ℕ → ℝ) : Fn := ∑ g ∈ range n, v g • lao l f (cm c) (cz c) g
@[fun_prop] theorem trial_lcb (l f c n v) : Trial (lcb l f c n v) := trial_comb _ _ fun _ => trial_lao ..
theorem Kin_lcb (f c n v u) : Kin (lcb 0 f c n v) u = Dot (lcb 1 f c n v) u := by
  simp only [lcb, LinearMap.map_sum₂, LinearMap.map_smul₂, Kin_lao]
theorem el_lcb (w l k f c d n n' u v) : Ov (Wk w) (lcb l f c n u) (lcb k f d n' v) =
    if c = d then ∑ g ∈ range n, u g * ∑ h ∈ range n', v h * el w l k f (cm c) g h else 0 := by
  rw [lcb, lcb, form_sum]; simp only [el_lao, wt_cz]; /-> ⊢ ∑ x ∈ range n, u x * ∑ x_1 ∈ range n', v x_1 * ((if c = d then 1 else 0) * el w l k f (cm c) x x_1) = … -/ split_ifs <;> simp
def mo (f c i : ℕ) : Fn := lcb 0 f c (na f (cm c)) (mc f (cm c) i)
def orb (f p : ℕ) : Fn := mo f (oc f p) (oi f p)
@[fun_prop] theorem trial_orb (f p) : Trial (orb f p) := trial_lcb ..
theorem orbitals_orb (h : AON.Facts) {f} (hf : f < 2) : Orbitals (no f) (orb f) := by
  refine ⟨fun _ _ => trial_orb .., fun p hp q hq => ?_⟩
  --> p : ℕ;  hp : p < no f;  q : ℕ;  hq : q < no f
  --> ⊢ ∫ (y : Space), orb f p y * orb f q y = if p = q then 1 else 0
  obtain ⟨h1, h2, h3, -⟩ := h
  --> h1 : ∀ f < 2, ∀ m < 7, ∀ i < nm f m, 0 < mW f m i i
  --> h2 : ∀ f < 2, ∀ p < no f, oc f p < 11 ∧ oi f p < nm f (cm (oc f p)) ∧ bar f p < no f ∧ bar f (bar f p) = p ∧ oi f (bar f p) = oi f p ∧ ca (oc f (bar f p)) = cb (oc f p) ∧ cb (oc f (bar f p)) = ca (oc f p)
  --> h3 : ∀ f < 2, ∀ p < no f, ∀ q < no f, p = q ∨ oc f p ≠ oc f q ∨ oi f p ≠ oi f q
  by_cases e : oc f p = oc f q
  --> e : oc f p = oc f q
  · have a := (h2 f hf p hp).2.1; obtain ⟨c, b, -⟩ := h2 f hf q hq
    --> a : oi f p < nm f (cm (oc f p));  c : oc f q < 11;  b : oi f q < nm f (cm (oc f q))
    have d : p = q ↔ oi f p = oi f q := ⟨by rintro rfl; rfl, by have := h3 f hf p hp q hq; /-> this : p = q ∨ oc f p ≠ oc f q ∨ oi f p ≠ oi f q  ⊢ oi f p = oi f q → p = q -/ tauto⟩
    simp only [orb, d]; rw [e] at a ⊢; generalize oc f q = k at a b c
    --> k : ℕ;  a : oi f p < nm f (cm k);  b : oi f q < nm f (cm k);  c : k < 11
    --> ⊢ ∫ (y : Space), mo f k (oi f p) y * mo f k (oi f q) y = if oi f p = oi f q then 1 else 0
    have := (orbitals_of_gramSchmidt (M := na f (cm k)) (n := nm f (cm k)) (b := lao 0 f (cm k) (cz k)) (U := mc f (cm k)) (fun _ _ => trial_lao ..)
      (el 6 0 0 f (cm k)) (mc0 f (cm k)) (mW f (cm k))
      (fun _ _ _ _ => by rw [← Dot_eq (trial_lao ..) (trial_lao ..), ← Wk_six, el_lao, wt_cz]; /-> x✝² : x✝³ < na f (cm k);  x✝ : x✝¹ < na f (cm k)  ⊢ (if k = k then 1 else 0) * el 6 0 0 f (cm k) x✝³ x✝¹ = el 6 0 0 f (cm k) x✝³ x✝¹ -/ simp)
      (fun j hj i _ => by
        --> j : ℕ;  hj : j < nm f (cm k);  i : ℕ;  x✝ : i ≤ j
        --> ⊢ mW f (cm k) i j = ∑ p ∈ range (na f (cm k)), mc0 f (cm k) j p * ∑ q ∈ range (na f (cm k)), el 6 0 0 f (cm k) p q * mc0 f (cm k) i q - ∑ k_1 ∈ range i, mW f (cm k) k_1 j * mW f (cm k) k_1 i / mW f (cm k) k_1 k_1
        rw [mW, if_pos hj]; congr 1
        --> ⊢ ∑ g ∈ range (na f (cm k)), mc0 f (cm k) j g * mS f (cm k) i g = …
        exact sum_congr rfl fun g hg => by rw [mS, if_pos (mem_range.1 hg)])
      (fun _ _ => by rw [mc]) (h1 f hf _ (by unfold cm; omega))).overlap _ a _ b
    --> this : ∫ (y : Space), combine (na f (cm k)) (lao 0 f (cm k) (cz k)) (mc f (cm k)) (oi f p) y * combine (na f (cm k)) (lao 0 f (cm k) (cz k)) (mc f (cm k)) (oi f q) y = if oi f p = oi f q then 1 else 0
    simpa [combine, mo, lcb] using this
  --> e : ¬oc f p = oc f q
  · rw [← Dot_eq (trial_orb ..) (trial_orb ..), ← Wk_six, orb, orb, mo, mo, el_lcb, if_neg e, if_neg (by rintro rfl; /-> hq : p < no f;  e : ¬oc f p = oc f p  ⊢ False -/ exact e rfl)]
theorem nuclei_eq : nuclei = [(nz 0, ctr (nc 0)), (nz 1, ctr (nc 1)), (nz 2, ctr (nc 2))] := by
  simp [nuclei, nz, nc]; /-> ⊢ !₂[0, 0, -4.683] = ctr (-4.683) ∧ !₂[0, 0, 0.888] = ctr 0.888 ∧ !₂[0, 0, 7.307] = ctr 7.307 -/ refine ⟨?_, ?_, ?_⟩ <;> ext k <;> fin_cases k <;> simp <;> norm_num
def Vn : Fn := fun x => -∑ A ∈ range 3, nz A * Wk A x
theorem Vn_eq : (fun y : Space => -(nuclei.map fun n => n.1 / ‖y - n.2‖).sum) = Vn := by
  ext; simp [nuclei_eq, Vn, Wk, sum_range_succ]; /-> x✝ : Space  ⊢ -(nz 2 / ‖x✝ - ctr (nc 2)‖) + -(nz 1 / ‖x✝ - ctr (nc 1)‖) + -(nz 0 / ‖x✝ - ctr (nc 0)‖) = -(nz 2 * ‖x✝ - ctr (nc 2)‖⁻¹) + (-(nz 1 * ‖x✝ - ctr (nc 1)‖⁻¹) + -(nz 0 * ‖x✝ - ctr (nc 0)‖⁻¹)) -/ ring
@[fun_prop] theorem weight_Vn : Weight Vn := by unfold Vn; /-> ⊢ Weight fun x => -∑ A ∈ range 3, nz A * Wk A x -/ fun_prop
theorem Ov_Vn (f g) : Ov Vn f g = -∑ A ∈ range 3, nz A * Ov (Wk A) f g := by
  simp only [Ov_tf weight_Vn, Ov_tf (weight_Wk _), Vn, neg_mul, integral_neg, sum_mul, mul_assoc]
  --> ⊢ -∫ (a : Space), ∑ x ∈ range 3, nz x * (Wk x a * (tf f a * tf g a)) = -∑ x ∈ range 3, nz x * ∫ (x_1 : Space), Wk x x_1 * (tf f x_1 * tf g x_1)
  rw [integral_finsetSum _ fun _ _ => by fun_prop]; /-> ⊢ -∑ i ∈ range 3, ∫ (a : Space), nz i * (Wk i a * (tf f a * tf g a)) = … -/ simp only [integral_const_mul]
theorem norm_ctr' (A) : ‖ctr A‖ = |A| := by
  rw [← sq_eq_sq₀ (norm_nonneg _) (abs_nonneg _), EuclideanSpace.real_norm_sq_eq]; simp [Fin.sum_univ_three]
theorem enuc_eq : nuclearRepulsion nuclei = 28 / 5.571 + 28 / 11.99 + 16 / 6.419 := by
  simp only [nuclei_eq, nuclearRepulsion, List.map, ctr_sub, norm_ctr']; norm_num [nz, nc]
end Z
end
end

-- Module Four
section
noncomputable section
set_option maxHeartbeats 200000
namespace Z
open Real Finset QM Numerics
section
open FourierTransform
def nrm (t : ℝ) : ℝ := √(1 / (π * t)) ^ 3
def Ng (t : ℝ) (z : Space) : Fn := fun x => nrm t * exp (-t⁻¹ * ‖x - z‖ ^ 2)
@[fun_prop] theorem trial_Ng {t} (ht : 0 < t) (z) : Trial (Ng t z) := by unfold Ng; /-> ⊢ Trial fun x => nrm t * rexp (-t⁻¹ * ‖x - z‖ ^ 2) -/ fun_prop (disch := positivity)
def Cs (f : Fn) (k : Space) : ℝ := ∫ x, cos (2 * π * inner ℝ x k) * f x
def Sn (f : Fn) (k : Space) : ℝ := ∫ x, sin (2 * π * inner ℝ x k) * f x
theorem ft_eq {f : Fn} (hf : Integrable f) (k : Space) : (𝓕 (fun x => (f x : ℂ)) k).re = Cs f k ∧ (𝓕 (fun x => (f x : ℂ)) k).im = -Sn f k := by
  have i : Integrable fun v : Space => Complex.exp (↑(-2 * π * inner ℝ v k) * Complex.I) • (f v : ℂ) :=
    hf.ofReal.bdd_mul (c := 1) (by fun_prop) (.of_forall fun x => (Complex.norm_exp_ofReal_mul_I _).le)
  rw [Real.fourier_eq', Sn, ← integral_neg]
  --> ⊢ (∫ (v : Space), Complex.exp (↑(-2 * π * inner ℝ v k) * Complex.I) • ↑(f v)).re = Cs f k ∧ (∫ (v : Space), Complex.exp (↑(-2 * π * inner ℝ v k) * Complex.I) • ↑(f v)).im = ∫ (a : Space), -(sin (2 * π * inner ℝ a k) * f a)
  refine ⟨(integral_re i).symm.trans ?_, (integral_im i).symm.trans ?_⟩ <;> refine integral_congr_ae (.of_forall fun x => ?_) <;>
    simp only [RCLike.re_to_complex, RCLike.im_to_complex, smul_eq_mul, Complex.re_mul_ofReal, Complex.im_mul_ofReal, Complex.exp_ofReal_mul_I_re, Complex.exp_ofReal_mul_I_im, neg_mul, cos_neg, sin_neg]
theorem ft_ae {f : Space → ℂ} (h1 : Integrable f) (h2 : MemLp f 2) : ((𝓕 (h2.toLp f) : Lp ℂ 2 (volume : Measure Space)) : Space → ℂ) =ᵐ[volume] 𝓕 f := …  -- left out, as it's proved elsewhere
theorem planch {f g : Fn} (hf : Rapid f) (hg : Rapid g) : Integrable (fun k => Cs f k * Cs g k + Sn f k * Sn g k) ∧ ∫ k, (Cs f k * Cs g k + Sn f k * Sn g k) = ∫ x, f x * g x := by
  have f1 : Integrable f := by fun_prop
  have g1 : Integrable g := by fun_prop
  have f2 : MemLp (fun x => (f x : ℂ)) 2 := MemLp.ofReal ((memLp_two_iff_integrable_sq f1.1).2 (by fun_prop))
  have g2 : MemLp (fun x => (g x : ℂ)) 2 := MemLp.ofReal ((memLp_two_iff_integrable_sq g1.1).2 (by fun_prop))
  have i := L2.integrable_inner (𝕜 := ℂ) (𝓕 (f2.toLp _)) (𝓕 (g2.toLp _))
  --> i : Integrable (fun x => inner ℂ (↑↑(𝓕 (MemLp.toLp (fun x => ↑(f x)) f2)) x) (↑↑(𝓕 (MemLp.toLp (fun x => ↑(g x)) g2)) x)) volume
  have e := congrArg RCLike.re (Lp.inner_fourier_eq (f2.toLp _) (g2.toLp _))
  --> e : RCLike.re (inner ℂ (𝓕 (MemLp.toLp (fun x => ↑(f x)) f2)) (𝓕 (MemLp.toLp (fun x => ↑(g x)) g2))) = RCLike.re (inner ℂ (MemLp.toLp (fun x => ↑(f x)) f2) (MemLp.toLp (fun x => ↑(g x)) g2))
  rw [L2.inner_def, L2.inner_def, ← integral_re i, ← integral_re (L2.integrable_inner _ _)] at e
  --> e : ∫ (x : Space), RCLike.re (inner ℂ (↑↑… x) (↑↑… x)) = ∫ (x : Space), RCLike.re (inner ℂ (↑↑(MemLp.toLp (fun x => ↑(f x)) f2) x) (↑↑(MemLp.toLp (fun x => ↑(g x)) g2) x))
  refine (fun k => ⟨i.re.congr k, ((integral_congr_ae k).symm.trans e).trans (integral_congr_ae ?_)⟩) ?_; swap
  --> k : (fun x => RCLike.re (inner ℂ (↑↑(𝓕 (MemLp.toLp (fun x => ↑(f x)) f2)) x) (↑↑(𝓕 (MemLp.toLp (fun x => ↑(g x)) g2)) x))) =ᵐ[volume] fun k => Cs f k * Cs g k + Sn f k * Sn g k
  --> ⊢ (fun x => RCLike.re (inner ℂ (↑↑(MemLp.toLp (fun x => ↑(f x)) f2) x) (↑↑(MemLp.toLp (fun x => ↑(g x)) g2) x))) =ᵐ[volume] fun x => f x * g x
  · filter_upwards [f2.coeFn_toLp, g2.coeFn_toLp] with x a b; rw [a, b]; /-> x : Space;  a : ↑↑(MemLp.toLp (fun x => ↑(f x)) f2) x = ↑(f x);  b : ↑↑(MemLp.toLp (fun x => ↑(g x)) g2) x = ↑(g x)  ⊢ RCLike.re (inner ℂ ↑(f x) ↑(g x)) = f x * g x -/ simp [mul_comm]
  --> ⊢ (fun x => RCLike.re (inner ℂ (↑↑(𝓕 (MemLp.toLp (fun x => ↑(f x)) f2)) x) (↑↑(𝓕 (MemLp.toLp (fun x => ↑(g x)) g2)) x))) =ᵐ[volume] fun k => Cs f k * Cs g k + Sn f k * Sn g k
  · filter_upwards [ft_ae f1.ofReal f2, ft_ae g1.ofReal g2] with x a b
    --> x : Space;  a : ↑↑(𝓕 (MemLp.toLp (fun x => ↑(f x)) f2)) x = 𝓕 (fun x => ↑(f x)) x
    --> b : ↑↑(𝓕 (MemLp.toLp (fun x => ↑(g x)) g2)) x = 𝓕 (fun x => ↑(g x)) x
    --> ⊢ … = Cs f x * Cs g x + Sn f x * Sn g x
    erw [a, b]; /-> ⊢ RCLike.re (inner ℂ (𝓕 (fun x => ↑(f x)) x) (𝓕 (fun x => ↑(g x)) x)) = Cs f x * Cs g x + Sn f x * Sn g x -/ simp [ft_eq f1, ft_eq g1, mul_comm]
theorem cs_pd {u : Fn} (hu : Trial u) (j) (k : Space) : Cs (pd (unit j) u) k = 2 * π * k j * Sn u k ∧ Sn (pd (unit j) u) k = -(2 * π * k j) * Cs u k := by
  have d (x) : DifferentiableAt ℝ (fun x : Space => 2 * π * inner ℝ x k) x := (differentiableAt_id.inner ℝ (differentiableAt_const k)).const_mul _
  have p (x) : pd (unit j) (fun x : Space => 2 * π * inner ℝ x k) x = 2 * π * k j := pd_of_line (d x) (by
    --> x : Space  ⊢ HasDerivAt (fun t => 2 * π * inner ℝ (x + t • unit j) k) (2 * π * k.ofLp j) 0
    simp only [inner_add_left, real_inner_smul_left, unit, EuclideanSpace.inner_single_left]
    --> ⊢ HasDerivAt (fun t => 2 * π * (inner ℝ x k + t * ((starRingEnd ℝ) 1 * k.ofLp j))) (2 * π * k.ofLp j) 0
    simpa using (((hasDerivAt_id (0 : ℝ)).mul_const (k j)).const_add (inner ℝ x k)).const_mul (2 * π))
  unfold Cs Sn
  --> ⊢ ∫ (x : Space), cos (2 * π * inner ℝ x k) * pd (unit j) u x = 2 * π * k.ofLp j * ∫ (x : Space), sin (2 * π * inner ℝ x k) * u x ∧ ∫ (x : Space), sin (2 * π * inner ℝ x k) * pd (unit j) u x = -(2 * π * k.ofLp j) * ∫ (x : Space), cos (2 * π * inner ℝ x k) * u x
  rw [by_parts (f := fun x => cos (2 * π * inner ℝ x k)) (by fun_prop) hu, by_parts (f := fun x => sin (2 * π * inner ℝ x k)) (by fun_prop) hu]
  --> ⊢ -∫ (x : Space), pd (unit j) (fun x => cos (2 * π * inner ℝ x k)) x * u x = … ∧ -∫ (x : Space), pd (unit j) (fun x => sin (2 * π * inner ℝ x k)) x * u x = …
  simp only [← integral_const_mul, ← integral_neg]
  --> ⊢ ∫ (a : Space), -(pd (unit j) … a * u a) = ∫ (a : Space), 2 * π * k.ofLp j * (sin (2 * π * inner ℝ a k) * u a) ∧ ∫ (a : Space), -(pd (unit j) … a * u a) = ∫ (a : Space), -(2 * π * k.ofLp j) * (cos (2 * π * inner ℝ a k) * u a)
  constructor <;> refine integral_congr_ae (.of_forall fun x => ?_) <;> dsimp only
  --> x : Space  ⊢ -(pd (unit j) … x * u x) = 2 * π * k.ofLp j * (sin (2 * π * inner ℝ x k) * u x)
  · rw [pd_comp (f := fun x : Space => 2 * π * inner ℝ x k) (hasDerivAt_cos _) (d x), p]; /-> ⊢ -(-sin (2 * π * inner ℝ x k) * (2 * π * k.ofLp j) * u x) = … -/ ring
  --> x : Space  ⊢ -(pd (unit j) … x * u x) = -(2 * π * k.ofLp j) * (cos (2 * π * inner ℝ x k) * u x)
  · rw [pd_comp (f := fun x : Space => 2 * π * inner ℝ x k) (hasDerivAt_sin _) (d x), p]; /-> ⊢ -(cos (2 * π * inner ℝ x k) * (2 * π * k.ofLp j) * u x) = … -/ ring
theorem bil_ft {f : Fn} (hf : Trial f) {t} (ht : 0 < t) : Integrable (fun k : Space => exp (-(π ^ 2 * t) * ‖k‖ ^ 2) * (Cs f k * Cs f k + Sn f k * Sn f k)) ∧
    ∫ k : Space, exp (-(π ^ 2 * t) * ‖k‖ ^ 2) * (Cs f k * Cs f k + Sn f k * Sn f k) = Bil (Ng t 0) f f := by
  have g0 : Trial fun k : Space => exp (-(π ^ 2 * t) * ‖k - 0‖ ^ 2) := by fun_prop (disch := positivity)
  simp only [sub_zero] at g0
  --> g0 : Trial fun k => rexp (-(π ^ 2 * t) * ‖k‖ ^ 2)
  have g1 : Integrable fun k : Space => exp (-(π ^ 2 * t) * ‖k‖ ^ 2) := g0.rapid.integrable
  have f1 : Integrable f := by fun_prop
  have n (x : Space) : Ng t 0 x = Cs (fun k => exp (-(π ^ 2 * t) * ‖k‖ ^ 2)) x := by
    have := fourier_gaussian_innerProductSpace (V := Space) (b := (π ^ 2 * t : ℝ)) (by rw [Complex.ofReal_re]; positivity) x
    --> this : 𝓕 (fun v => Complex.exp (-↑(π ^ 2 * t) * ↑‖v‖ ^ 2)) x = (↑π / ↑(π ^ 2 * t)) ^ (↑(Module.finrank ℝ Space) / 2) * Complex.exp (-↑π ^ 2 * ↑‖x‖ ^ 2 / ↑(π ^ 2 * t))
    rw [← (ft_eq g1 x).1, ← Complex.ofReal_re (Ng t 0 x)]; congr 1
    --> ⊢ ↑(Ng t 0 x) = 𝓕 (fun x => ↑(rexp (-(π ^ 2 * t) * ‖x‖ ^ 2))) x
    have e : nrm t = (π / (π ^ 2 * t)) ^ (3 / 2 : ℝ) := by
      rw [nrm, sqrt_eq_rpow, ← rpow_natCast, ← rpow_mul (by positivity)]; congr 1; field_simp; /-> ⊢ 1 / 2 * ↑3 = 3 / 2 -/ norm_num
    have p : (π : ℂ) ≠ 0 := by simp
    rw [Ng, e, Complex.ofReal_mul, Complex.ofReal_cpow (by positivity)]; push_cast at this ⊢
    --> this : 𝓕 (fun v => Complex.exp (-(↑π ^ 2 * ↑t) * ↑‖v‖ ^ 2)) x = (↑π / (↑π ^ 2 * ↑t)) ^ (↑(Module.finrank ℝ Space) / 2) * Complex.exp (-↑π ^ 2 * ↑‖x‖ ^ 2 / (↑π ^ 2 * ↑t))
    --> ⊢ (↑π / (↑π ^ 2 * ↑t)) ^ (3 / 2) * Complex.exp (-(↑t)⁻¹ * ↑‖x - 0‖ ^ 2) = 𝓕 (fun x => Complex.exp (-(↑π ^ 2 * ↑t) * ↑‖x‖ ^ 2)) x
    rw [this, sub_zero]; congr 2; simp; /-> ⊢ -(↑t)⁻¹ * ↑‖x‖ ^ 2 = -↑π ^ 2 * ↑‖x‖ ^ 2 / (↑π ^ 2 * ↑t) -/ field_simp
  have i : Integrable (Function.uncurry fun (k : Space) (z : Space × Space) => cos (2 * π * inner ℝ k (z.1 - z.2)) * (exp (-(π ^ 2 * t) * ‖k‖ ^ 2) * (f z.1 * f z.2))) (volume.prod (volume.prod volume)) :=
    (g1.mul_prod (f1.mul_prod f1)).bdd_mul (c := 1) (Continuous.aestronglyMeasurable (by fun_prop)) (.of_forall fun x => abs_cos_le_one _)
  have e (k : Space) : exp (-(π ^ 2 * t) * ‖k‖ ^ 2) * (Cs f k * Cs f k + Sn f k * Sn f k) = ∫ z : Space × Space, cos (2 * π * inner ℝ k (z.1 - z.2)) * (exp (-(π ^ 2 * t) * ‖k‖ ^ 2) * (f z.1 * f z.2)) ∂volume.prod volume := by
    have a : Integrable fun x => cos (2 * π * inner ℝ x k) * f x := f1.bdd_mul (c := 1) (Continuous.aestronglyMeasurable (by fun_prop)) (.of_forall fun x => abs_cos_le_one _)
    have b : Integrable fun x => sin (2 * π * inner ℝ x k) * f x := f1.bdd_mul (c := 1) (Continuous.aestronglyMeasurable (by fun_prop)) (.of_forall fun x => abs_sin_le_one _)
    rw [Cs, Sn, ← integral_prod_mul, ← integral_prod_mul, ← integral_add (a.mul_prod a) (b.mul_prod b), ← integral_const_mul]
    --> ⊢ ∫ (a : Space × Space), rexp (-(π ^ 2 * t) * ‖k‖ ^ 2) * (cos (2 * π * inner ℝ a.1 k) * f a.1 * (cos (2 * π * inner ℝ a.2 k) * f a.2) + sin (2 * π * inner ℝ a.1 k) * f a.1 * (sin (2 * π * inner ℝ a.2 k) * f a.2)) ∂volume.prod volume = …
    refine integral_congr_ae (.of_forall fun x => ?_); simp only [inner_sub_right, mul_sub, cos_sub, real_inner_comm k]; /-> x : Space × Space  ⊢ rexp (-(π ^ 2 * t) * ‖k‖ ^ 2) * (cos (2 * π * inner ℝ k x.1) * f x.1 * (cos (2 * π * inner ℝ k x.2) * f x.2) + sin (2 * π * inner ℝ k x.1) * f x.1 * (sin (2 * π * inner ℝ k x.2) * f x.2)) = (cos (2 * π * inner ℝ k x.1) * cos (2 * π * inner ℝ k x.2) + sin (2 * π * inner ℝ k x.1) * sin (2 * π * inner ℝ k x.2)) * (rexp (-(π ^ 2 * t) * ‖k‖ ^ 2) * (f x.1 * f x.2)) -/ ring
  simp only [e]; refine ⟨i.integral_prod_left, ?_⟩
  --> ⊢ ∫ (k : Space), ∫ (z : Space × Space), cos (2 * π * inner ℝ k (z.1 - z.2)) * (rexp (-(π ^ 2 * t) * ‖k‖ ^ 2) * (f z.1 * f z.2)) ∂volume.prod volume = ((Bil (Ng t 0)) f) f
  rw [integral_integral_swap i, Bil_prod (by have := trial_Ng ht 0; fun_prop) hf hf]
  --> ⊢ ∫ (y : Space × Space), ∫ (x : Space), cos (2 * π * inner ℝ x (y.1 - y.2)) * (rexp (-(π ^ 2 * t) * ‖x‖ ^ 2) * (f y.1 * f y.2)) ∂volume.prod volume = ∫ (z : Space × Space), Ng t 0 (z.1 - z.2) * (f z.1 * f z.2)
  refine integral_congr_ae (.of_forall fun x => ?_); /-> x : Space × Space  ⊢ (fun y => …) x = (fun z => …) x -/ simp only [n, Cs, ← integral_mul_const, mul_assoc]
def HasI {X} [MeasureSpace X] (f : X → ℝ) (a : ℝ) : Prop := Integrable f ∧ ∫ x, f x = a
section
variable {X : Type*} [MeasureSpace X] {f g : X → ℝ} {a b : ℝ}
theorem HasI.add (h : HasI f a) (k : HasI g b) : HasI (fun x => f x + g x) (a + b) := ⟨h.1.add k.1, by rw [integral_add h.1 k.1, h.2, k.2]⟩
theorem HasI.sub (h : HasI f a) (k : HasI g b) : HasI (fun x => f x - g x) (a - b) := ⟨h.1.sub k.1, by rw [integral_sub h.1 k.1, h.2, k.2]⟩
theorem HasI.mul (h : HasI f a) (c : ℝ) : HasI (fun x => c * f x) (c * a) := ⟨h.1.const_mul c, by rw [integral_const_mul, h.2]⟩
theorem HasI.sum {ι} (s : Finset ι) {f : ι → X → ℝ} {a : ι → ℝ} (h : ∀ i ∈ s, HasI (f i) (a i)) : HasI (fun x => ∑ i ∈ s, f i x) (∑ i ∈ s, a i) := …  -- left out, as it's much like another proof
theorem HasI.le (h : HasI f a) (k : HasI g b) (l : ∀ᵐ x, f x ≤ g x) : a ≤ b := h.2 ▸ k.2 ▸ integral_mono_ae h.1 k.1 l
theorem HasI.eq (h : HasI f a) (k : HasI g b) (l : ∀ᵐ x, f x = g x) : a = b := h.2 ▸ k.2 ▸ integral_congr_ae l
theorem HasI.cg (h : HasI f a) (l : ∀ x, f x = g x) (e : a = b) : HasI g b := funext l ▸ e ▸ h
theorem hasI (f : X → ℝ) (h : Integrable f := by fun_prop) : HasI f (∫ x, f x) := ⟨h, rfl⟩
end
theorem hasI_Ov {W f g} (hW : Weight W) (hf : Trial f) (hg : Trial g) : HasI (fun x => W x * (f x * g x)) (Ov W f g) := ⟨by fun_prop, (Ov_eq hW hf hg).symm⟩
theorem hasI_Dot {f g} (hf : Trial f) (hg : Trial g) : HasI (fun x => f x * g x) (Dot f g) := ⟨by fun_prop, (Dot_eq hf hg).symm⟩
theorem resolvent (n : ℕ) (w t : ℕ → ℝ) (d c : ℝ) (ht : ∀ j, 0 < t j)
    (h : ∀ y ≥ 0, ∀ a b : ℝ, 2 * a * b ≤ (∑ j ∈ range n, w j * exp (-(t j / 2) * y) + d) * a ^ 2 + (y + c) * b ^ 2) {f u} (hf : Trial f) (hu : Trial u) :
    2 * Dot f u ≤ Kin u u + c * Dot u u + (∑ j ∈ range n, w j * Bil (Ng (t j) 0) f f + d * Dot f f) := by
  rw [Dot_eq hf hu, Dot_eq hu hu, Dot_eq hf hf, Kin_tf, tf_eq hu]
  --> ⊢ 2 * ∫ (x : Space), f x * u x ≤ ((1 / 2 * ∑ k, ∫ (x : Space), pd (unit k) u x * pd (unit k) u x) + c * ∫ (x : Space), u x * u x) + (… + d * ∫ (x : Space), f x * f x)
  have P {f g : Fn} (hf : Rapid f) (hg : Rapid g) : HasI _ _ := planch hf hg
  --> P : ∀ {f g : Space → ℝ}, Rapid f → Rapid g → HasI (fun k => Cs f k * Cs g k + Sn f k * Sn g k) (∫ (x : Space), f x * g x)
  have r (k) : Rapid (pd (unit k) u) := by fun_prop
  refine ((P hf.rapid hu.rapid).mul 2).le ((((HasI.sum _ fun k _ => P (r k) (r k)).mul _).add ((P hu.rapid hu.rapid).mul _)).add
    ((HasI.sum _ fun j _ => HasI.mul (bil_ft hf (ht j)) _).add ((P hf.rapid hf.rapid).mul _))) (.of_forall fun k => ?_)
  --> k : Space
  --> ⊢ 2 * (Cs f k * Cs u k + Sn f k * Sn u k) ≤ 1 / 2 * ∑ i, (Cs (pd (unit i) u) k * Cs (pd (unit i) u) k + Sn (pd (unit i) u) k * Sn (pd (unit i) u) k) + c * (Cs u k * Cs u k + Sn u k * Sn u k) + (∑ i ∈ range n, w i * (rexp (-(π ^ 2 * t i) * ‖k‖ ^ 2) * (Cs f k * Cs f k + Sn f k * Sn f k)) + d * (Cs f k * Cs f k + Sn f k * Sn f k))
  have a := h (2 * π ^ 2 * ‖k‖ ^ 2) (by positivity)
  --> a : ∀ (a b : ℝ), 2 * a * b ≤ (∑ j ∈ range n, w j * rexp (-(t j / 2) * (2 * π ^ 2 * ‖k‖ ^ 2)) + d) * a ^ 2 + (2 * π ^ 2 * ‖k‖ ^ 2 + c) * b ^ 2
  have e (j) : -(t j / 2) * (2 * π ^ 2 * ‖k‖ ^ 2) = -(π ^ 2 * t j) * ‖k‖ ^ 2 := by ring
  simp only [e] at a
  --> a : ∀ (a b : ℝ), 2 * a * b ≤ (∑ x ∈ range n, w x * rexp (-(π ^ 2 * t x) * ‖k‖ ^ 2) + d) * a ^ 2 + (2 * π ^ 2 * ‖k‖ ^ 2 + c) * b ^ 2
  simp only [cs_pd hu, ← mul_assoc (w _), ← sum_mul]
  --> ⊢ … ≤ 1 / 2 * ∑ x, (2 * π * k.ofLp x * Sn u k * (2 * π * k.ofLp x * Sn u k) + -(2 * π * k.ofLp x) * Cs u k * (-(2 * π * k.ofLp x) * Cs u k)) + … + ((∑ i ∈ range n, w i * rexp (-(π ^ 2 * t i) * ‖k‖ ^ 2)) * (Cs f k * Cs f k + Sn f k * Sn f k) + …)
  generalize ∑ j ∈ range n, w j * exp (-(π ^ 2 * t j) * ‖k‖ ^ 2) = S at *
  --> S : ℝ;  a : ∀ (a b : ℝ), 2 * a * b ≤ (S + d) * a ^ 2 + (2 * π ^ 2 * ‖k‖ ^ 2 + c) * b ^ 2
  --> ⊢ … ≤ … + (S * (Cs f k * Cs f k + Sn f k * Sn f k) + …)
  simp only [EuclideanSpace.real_norm_sq_eq, Fin.sum_univ_three] at a ⊢
  --> a : ∀ (a b : ℝ), 2 * a * b ≤ (S + d) * a ^ 2 + (2 * π ^ 2 * (k.ofLp 0 ^ 2 + k.ofLp 1 ^ 2 + k.ofLp 2 ^ 2) + c) * b ^ 2
  --> ⊢ … ≤ 1 / 2 * (2 * π * k.ofLp 0 * Sn u k * (2 * π * k.ofLp 0 * Sn u k) + -(2 * π * k.ofLp 0) * Cs u k * (-(2 * π * k.ofLp 0) * Cs u k) + (2 * π * k.ofLp 1 * Sn u k * (2 * π * k.ofLp 1 * Sn u k) + -(2 * π * k.ofLp 1) * Cs u k * (-(2 * π * k.ofLp 1) * Cs u k)) + (2 * π * k.ofLp 2 * Sn u k * (2 * π * k.ofLp 2 * Sn u k) + -(2 * π * k.ofLp 2) * Cs u k * (-(2 * π * k.ofLp 2) * Cs u k))) + … + …
  linarith [a (Cs f k) (Cs u k), a (Sn f k) (Sn u k)]
end
end Z
end
end

-- Module Cr0
section
noncomputable section
set_option maxHeartbeats 200000
namespace Z
open Real Finset QM Numerics
macro "bil" l:(Lean.Parser.Tactic.location)? : tactic => `(tactic| simp only [map_add, map_sub, map_smul, map_neg, LinearMap.add_apply, LinearMap.sub_apply, LinearMap.smul_apply, LinearMap.neg_apply, smul_eq_mul] $[$l]?)
theorem fin_rank {ι} (s : Finset ι) (Q : Form) (sy : ∀ f g, Q f g = Q g f) (t : ι → Fn) (ht : ∀ i, Trial (t i)) (h : IndexLE Trial (fun f => Q f f) #s)
    (neg : ∀ z : ι → ℝ, Q (∑ i ∈ s, z i • t i) (∑ i ∈ s, z i • t i) + ∑ i ∈ s, z i ^ 2 ≤ 0) {F} (hF : Trial F) : 0 ≤ Q F F + ∑ i ∈ s, Q (t i) F ^ 2 := by
  obtain ⟨l, hl⟩ := h
  --> l : (Space → ℝ) →ₗ[ℝ] Fin #s → ℝ
  --> hl : ∀ (f : Space → ℝ), Trial f → l f = 0 → 0 ≤ (fun f => (Q f) f) f
  let T := Fintype.linearCombination ℝ fun i : s => t i
  have hT (z) : Trial (T z) := trial_comb _ _ fun i => ht _
  have n (z : s → ℝ) : Q (T z) (T z) + ∑ i, z i ^ 2 ≤ 0 := by
    have := neg (Function.extend Subtype.val z 0)
    --> this : (Q (∑ i ∈ s, Function.extend Subtype.val z 0 i • t i)) (∑ i ∈ s, Function.extend Subtype.val z 0 i • t i) + ∑ i ∈ s, Function.extend Subtype.val z 0 i ^ 2 ≤ 0
    simp only [← sum_coe_sort s, Subtype.val_injective.extend_apply] at this; /-> this : (Q (∑ x, z x • t ↑x)) (∑ x, z x • t ↑x) + ∑ x, z x ^ 2 ≤ 0 -/ exact this
  obtain ⟨z, hz⟩ := (LinearMap.injective_iff_surjective_of_finrank_eq_finrank (f := l ∘ₗ T) (by simp)).1 ((injective_iff_map_eq_zero _).2 fun z hz => by
    --> z : ↥s → ℝ;  hz : (l ∘ₗ T) z = 0  ⊢ z = 0
    ext i; have := hl _ (hT z) hz
    --> i : ↥s;  this : 0 ≤ (fun f => (Q f) f) (T z)  ⊢ z i = 0 i
    exact pow_eq_zero_iff (n := 2) (by omega) |>.1 (le_antisymm (by linarith [n z, single_le_sum (fun j _ => sq_nonneg (z j)) (mem_univ i)]) (sq_nonneg _))) (l F)
  --> z : ↥s → ℝ;  hz : (l ∘ₗ T) z = l F
  have p := hl (F - T z) (hF.pi_sub (hT z)) (by rw [map_sub, ← hz]; /-> ⊢ (l ∘ₗ T) z - l (T z) = 0 -/ simp)
  --> p : 0 ≤ (fun f => (Q f) f) (F - T z)
  bil at p
  --> p : 0 ≤ (Q F) F - (Q (T z)) F - ((Q F) (T z) - (Q (T z)) (T z))
  have : 0 ≤ 2 * Q (T z) F + ∑ i, z i ^ 2 + ∑ i ∈ s, Q (t i) F ^ 2 := by
    simp only [← sum_coe_sort s, T, Fintype.linearCombination_apply, LinearMap.map_sum₂, mul_sum, ← sum_add_distrib]
    --> ⊢ 0 ≤ ∑ x, (2 * (Q (z x • t ↑x)) F + z x ^ 2 + (Q (t ↑x)) F ^ 2)
    exact sum_nonneg fun i _ => by bil; /-> i : ↥s;  x✝ : i ∈ univ  ⊢ 0 ≤ 2 * (z i * (Q (t ↑i)) F) + z i ^ 2 + (Q (t ↑i)) F ^ 2 -/ nlinarith [sq_nonneg (z i + Q (t i) F)]
  linarith [n z, sy F (T z)]
theorem hyd_index {A} (hA : A < 3) {Z k : ℝ} (hZ : 0 < Z) (hk : 0 < k) (n N : ℕ) (h : ∑ l ∈ range n, (2 * l + 1) * (n - l) ≤ N) :
    IndexLE Trial (fun f => (k • Kin - Z • Ov (Wk A) + (Z ^ 2 / (2 * k * (n + 1) ^ 2)) • Dot) f f) N := by
  have p : 0 < Z / k := by positivity
  have e : (fun x => -(Z / k) / ‖x - ctr (nc A)‖) = fun x => -(Z / k) * Wk A x := by simp only [Wk, hA, if_true, mul_one_div]
  have w : Weight fun x => -(Z / k) * Wk A x := by fun_prop
  refine IndexLE.mono (fewBelow_trial (ρ := bohrLevel (Z / k) n) w ((isL2Form_form₁ w).test.fewBelow (hydrogenShells n) (fun q x => hydrogenState (Z / k) q (x - ctr (nc A)))
    (fun q hq => ?_) ?_ fun f hf o => ?_)) fun f hf => ⟨hf, fun o => ?_⟩
  --> q : ℕ × ℤ × ℕ;  hq : q ∈ hydrogenShells n
  --> ⊢ MemLp (fun x => hydrogenState (Z / k) q (x - ctr (nc A))) 2 volume
  · have := trial_hydrogenState p hq
    --> this : Trial (hydrogenState (Z / k) q)
    exact Trial.memLp (by fun_prop)
  --> ⊢ #(hydrogenShells n) ≤ N
  · refine le_trans (le_of_eq (Nat.cast_injective (R := ℝ) ?_)) h
    --> ⊢ ↑(#(hydrogenShells n)) = ↑(∑ l ∈ range n, (2 * l + 1) * (n - l))
    simpa using sum_hydrogenShells n fun _ => 1
  --> f : Space → ℝ;  hf : Test f
  --> o : ∀ a ∈ hydrogenShells n, ∫ (x : Space), hydrogenState (Z / k) a (x - ctr (nc A)) * f x = 0
  --> ⊢ bohrLevel (Z / k) n * ∫ (x : Space), f x ^ 2 ≤ form₁ (fun x => -(Z / k) * Wk A x) f f
  · have := hydrogen_shells p (ctr (nc A)) n hf
    --> this : (bohrLevel (Z / k) n * ∫ (x : Space), f x ^ 2) - ∑ q ∈ hydrogenShells n, (bohrLevel (Z / k) n - bohrLevel (Z / k) (q.2.2 + q.1)) * (∫ (x : Space), hydrogenState (Z / k) q (x - ctr (nc A)) * f x) ^ 2 ≤ form₁ (fun x => -(Z / k) / ‖x - ctr (nc A)‖) f f
    rwa [sum_eq_zero fun q hq => by rw [o q hq]; ring, sub_zero, e] at this
  --> f : Space → ℝ;  hf : Trial f
  --> o : 0 ≤ form₁ (fun x => -(Z / k) * Wk A x) f f - bohrLevel (Z / k) n * ∫ (x : Space), f x ^ 2
  --> ⊢ 0 ≤ ((k • Kin - Z • Ov (Wk A) + (Z ^ 2 / (2 * k * (↑n + 1) ^ 2)) • Dot) f) f
  · rw [form₁_eq' w hf hf, ← ((hasI_Ov (weight_Wk A) hf hf).mul (-(Z / k))).eq (hasI_Ov w hf hf) (.of_forall fun _ => by ring)] at o
    --> o : 0 ≤ (Kin f) f + -(Z / k) * ((Ov (Wk A)) f) f - bohrLevel (Z / k) n * ∫ (x : Space), f x ^ 2
    simp only [sq, ← Dot_eq hf hf, bohrLevel] at o; bil
    --> o : 0 ≤ (Kin f) f + -(Z / k) * ((Ov (Wk A)) f) f - -(Z / k / (↑n + 1) * (Z / k / (↑n + 1))) / 2 * (Dot f) f
    --> ⊢ 0 ≤ k * (Kin f) f - Z * ((Ov (Wk A)) f) f + Z ^ 2 / (2 * k * (↑n + 1) ^ 2) * (Dot f) f
    refine (mul_nonneg hk.le o).trans (le_of_eq ?_); field_simp; /-> ⊢ k * (k * (Kin f) f + -(Z * ((Ov (Wk A)) f) f)) * (↑n + 1) ^ 2 * 2 - -(Z ^ 2 * (Dot f) f) = k * (↑n + 1) ^ 2 * 2 * (k * (Kin f) f - Z * ((Ov (Wk A)) f) f) + Z ^ 2 * (Dot f) f -/ ring
theorem disc {a b c : ℝ} (h : ∀ x, 0 ≤ a + 2 * b * x + c * x ^ 2) : b ^ 2 ≤ a * c := by
  have := discrim_le_zero (a := c) (b := 2 * b) (c := a) fun x => by linarith [h x]
  --> this : discrim c (2 * b) a ≤ 0
  unfold discrim at this; /-> this : (2 * b) ^ 2 - 4 * c * a ≤ 0 -/ linarith
theorem dot_cs (f g) : Dot f g ^ 2 ≤ Dot f f * Dot g g := disc fun x => by
  --> ⊢ 0 ≤ (Dot f) f + 2 * (Dot f) g * x + (Dot g) g * x ^ 2
  have := Dot_nonneg (f + x • g); bil at this; rw [Dot_comm g f] at this; /-> this : 0 ≤ (Dot f) f + x * (Dot f) g + x * ((Dot f) g + x * (Dot g) g) -/ linarith
theorem cou_nn {A} (hA : A < 3) {y t} (hy : Trial y) (ht : Trial t) : 2 * Dot y t ≤ Ov (Wk (A + 3)) y y + Ov (Wk A) t t := by
  refine ((hasI_Dot hy ht).mul 2).le ((hasI_Ov (weight_Wk _) hy hy).add (hasI_Ov (weight_Wk _) ht ht)) ?_
  --> ⊢ ∀ᵐ (x : Space), 2 * (y x * t x) ≤ Wk (A + 3) x * (y x * y x) + Wk A x * (t x * t x)
  filter_upwards [Measure.ae_ne volume (ctr (nc A))] with x hx
  --> x : Space;  hx : x ≠ ctr (nc A)
  have p := norm_sub_pos_iff.2 hx
  --> p : 0 < ‖x - ctr (nc A)‖
  simp only [Wk, hA, if_true, show ¬A + 3 < 3 by omega, show A + 3 < 6 by omega, if_false, Nat.add_sub_cancel]
  --> ⊢ 2 * (y x * t x) ≤ ‖x - ctr (nc A)‖ * (y x * y x) + 1 / ‖x - ctr (nc A)‖ * (t x * t x)
  field_simp; /-> ⊢ 2 * y x * t x * ‖x - ctr (nc A)‖ ≤ y x ^ 2 * ‖x - ctr (nc A)‖ ^ 2 + t x ^ 2 -/ nlinarith [sq_nonneg (‖x - ctr (nc A)‖ * y x - t x)]
theorem ims {w : Fn} (hw : Trial w) {a} (ha : 0 < a) (b : ℝ) (c : Space) {χ : Fn} (hχ : χ = fun x => b * exp (-a * ‖x - c‖ ^ 2)) :
    HasI (fun x => χ x ^ 2 * (1 / 2 * ∑ k, pd (unit k) w x * pd (unit k) w x - (2 * a ^ 2 * ‖x - c‖ ^ 2 - 3 * a) * (w x * w x))) (Kin (χ * w) (χ * w)) := by
  have t : Trial χ := by rw [hχ]; /-> ⊢ Trial fun x => b * rexp (-a * ‖x - c‖ ^ 2) -/ fun_prop (disch := positivity)
  have hF := trial_mul t hw
  --> hF : Trial (χ * w)
  have hG := trial_mul hF hF
  --> hG : Trial (χ * w * (χ * w))
  have B (k : Fin 3) : HasI (fun x : Space => (x k - c k) * pd (unit k) (χ * w * (χ * w)) x + (χ * w * (χ * w)) x) 0 := by
    generalize χ * w * (χ * w) = G at hG
    --> G : Space → ℝ;  hG : Trial G  ⊢ HasI (fun x => (x.ofLp k - c.ofLp k) * pd (unit k) G x + G x) 0
    refine ((hasI fun x : Space => (x k - c k) * pd (unit k) G x).add (hasI G)).cg (fun _ => rfl) ?_
    --> ⊢ (∫ (x : Space), (x.ofLp k - c.ofLp k) * pd (unit k) G x) + ∫ (x : Space), G x = 0
    have this (x : Space) : pd (unit k) (fun x : Space => x k - c k) x = 1 := by rw [pd, fderiv_sub_const, ← pd, pd_coord, if_pos rfl]
    rw [by_parts (f := fun x : Space => x k - c k) (by fun_prop) hG]; /-> ⊢ (-∫ (x : Space), pd (unit k) (fun x => x.ofLp k - c.ofLp k) x * G x) + ∫ (x : Space), G x = 0 -/ simp [this]
  have K := (HasI.sum univ fun k _ => (hasI (fun x => pd (unit k) (χ * w) x * pd (unit k) (χ * w) x) (by generalize χ * w = F at hF; fun_prop)).add ((B k).mul (2 * a))).mul (1 / 2)
  --> K : HasI (fun x => 1 / 2 * ∑ i, (pd (unit i) (χ * w) x * pd (unit i) (χ * w) x + 2 * a * ((x.ofLp i - c.ofLp i) * pd (unit i) (χ * w * (χ * w)) x + (χ * w * (χ * w)) x))) (1 / 2 * ∑ i, ((∫ (x : Space), pd (unit i) (χ * w) x * pd (unit i) (χ * w) x) + 2 * a * 0))
  simp only [mul_zero, add_zero] at K
  --> K : HasI (fun x => 1 / 2 * ∑ x_1, (pd (unit x_1) (χ * w) x * pd (unit x_1) (χ * w) x + 2 * a * ((x.ofLp x_1 - c.ofLp x_1) * pd (unit x_1) (χ * w * (χ * w)) x + (χ * w * (χ * w)) x))) (1 / 2 * ∑ x, ∫ (x_1 : Space), pd (unit x) (χ * w) x_1 * pd (unit x) (χ * w) x_1)
  rw [Kin_tf, tf_eq hF]
  --> ⊢ HasI … (1 / 2 * ∑ k, ∫ (x : Space), pd (unit k) (χ * w) x * pd (unit k) (χ * w) x)
  refine (fun e => ⟨K.1.congr e, (integral_congr_ae e).symm.trans K.2⟩) ?_
  --> ⊢ (fun x => 1 / 2 * ∑ x_1, (pd (unit x_1) (χ * w) x * pd (unit x_1) (χ * w) x + 2 * a * ((x.ofLp x_1 - c.ofLp x_1) * pd (unit x_1) (χ * w * (χ * w)) x + (χ * w * (χ * w)) x))) =ᵐ[volume] fun x => …
  filter_upwards [hw.ae_differentiableAt, t.ae_differentiableAt] with x d e
  --> x : Space;  d : DifferentiableAt ℝ w x;  e : DifferentiableAt ℝ χ x
  --> ⊢ 1 / 2 * ∑ x_1, (pd (unit x_1) (χ * w) x * pd (unit x_1) (χ * w) x + 2 * a * ((x.ofLp x_1 - c.ofLp x_1) * pd (unit x_1) (χ * w * (χ * w)) x + (χ * w * (χ * w)) x)) = χ x ^ 2 * (1 / 2 * ∑ k, pd (unit k) w x * pd (unit k) w x - (2 * a ^ 2 * ‖x - c‖ ^ 2 - 3 * a) * (w x * w x))
  have p (k) : pd (unit k) χ x = -2 * a * (x k - c k) * χ x := by
    subst hχ; simp (disch := fun_prop) only [pd_const_mul, pd_exp, pd_norm_sq]; ring
  have q (k) : pd (unit k) (χ * w) x = _ := pd_mul e d
  --> q : ∀ (k : Fin 3), pd (unit k) (χ * w) x = pd (unit k) χ x * w x + χ x * pd (unit k) w x
  have r (k) : pd (unit k) (χ * w * (χ * w)) x = _ := pd_mul (e.mul d) (e.mul d)
  --> r : ∀ (k : Fin 3), pd (unit k) (χ * w * (χ * w)) x = pd (unit k) (χ * w) x * (χ * w) x + (χ * w) x * pd (unit k) (χ * w) x
  simp only [r, q, p, Pi.mul_apply, EuclideanSpace.real_norm_sq_eq, Fin.sum_univ_three, PiLp.sub_apply]; ring
theorem sum_chan (B : Form) (M : ℕ → ℕ → ℕ → ℝ) (t u : ℕ → ℕ → Fn) (h : ∀ c d i j, B (t c i) (u d j) = if c = d then M c i j else 0) (n : ℕ → ℕ) (z : ℕ → ℕ → ℝ) :
    B (∑ c ∈ range 13, ∑ i ∈ range (n c), z c i • t c i) (∑ c ∈ range 13, ∑ i ∈ range (n c), z c i • u c i) = ∑ c ∈ range 13, ∑ i ∈ range (n c), ∑ j ∈ range (n c), z c i * M c i j * z c j := by
  simp only [LinearMap.map_sum₂]; refine sc1 fun c hc => sc1 fun i _ => ?_
  --> c : ℕ;  hc : c ∈ range 13;  i : ℕ;  x✝ : i ∈ range (n c)  ⊢ (B (z c i • t c i)) … = …
  simp only [map_sum]; bil; simp only [h]
  --> ⊢ ∑ x ∈ range 13, ∑ x_1 ∈ range (n x), z x x_1 * (z c i * if c = x then M c i x_1 else 0) = …
  rw [sum_eq_single_of_mem c hc fun d _ e => by simp [e.symm]]; simp only [if_true]; /-> ⊢ ∑ x ∈ range (n c), z c x * (z c i * M c i x) = ∑ j ∈ range (n c), z c i * M c i j * z c j -/ exact sc1 fun _ _ => by ring
end Z
end
end

-- Module Ma0
section
noncomputable section
set_option maxHeartbeats 200000
namespace Z
open Real Finset QM Numerics
notation "⟪" x ", " y "⟫" => inner ℝ x y
macro "ipx" l:(Lean.Parser.Tactic.location)? : tactic => `(tactic| simp only [sum_inner, inner_sum, real_inner_smul_left, real_inner_smul_right, inner_add_left, inner_add_right,
  inner_sub_left, inner_sub_right, inner_neg_left, inner_neg_right] $[$l]?)
def an (s : ℕ) : Fn →ₗ[ℝ] Module.End ℝ Fock where
  toFun f := Fock.destroy s (tf f)
  map_add' f g := LinearMap.ext fun u => by
    --> ⊢ (Fock.destroy s (tf (f + g))) u = (Fock.destroy s (tf f) + Fock.destroy s (tf g)) u
    simpa [tf_add] using Fock.destroy_sum s u (I := univ) (F := fun i => tf (![f, g] i)) (fun _ _ => (trial_tf _).rapid) 1
  map_smul' c f := LinearMap.ext fun u => by
    --> ⊢ (Fock.destroy s (tf (c • f))) u = ((RingHom.id ℝ) c • Fock.destroy s (tf f)) u
    simpa [tf_smul] using Fock.destroy_sum s u (I := range 1) (F := fun _ => tf f) (fun _ _ => (trial_tf _).rapid) fun _ => c
theorem an_eq (s f) : an s f = Fock.destroy s (tf f) := rfl
theorem an_an (s t f g u) : an s f (an t g u) = -an t g (an s f u) := by simp only [an_eq]; /-> ⊢ (Fock.destroy s (tf f)) ((Fock.destroy t (tf g)) u) = -(Fock.destroy t (tf g)) ((Fock.destroy s (tf f)) u) -/ apply Fock.destroy_destroy
theorem cr_cr (s f g u v) : ⟪Fock.create s (tf f) u, Fock.create s (tf g) v⟫ = Dot f g * ⟪u, v⟫ - ⟪an s g u, an s f v⟫ := by
  rw [Fock.inner_create, Fock.destroy_create _ _ _ (trial_tf _).rapid (trial_tf _).rapid, an_eq, Fock.inner_destroy, if_pos rfl, Dot_tf, an_eq]; /-> ⊢ ⟪u, (∫ (y : Space), tf f y * tf g y) • v - (Fock.create s (tf g)) ((Fock.destroy s (tf f)) v)⟫ = (∫ (x : Space), tf f x * tf g x) * ⟪u, v⟫ - ⟪u, (Fock.create s (tf g)) ((Fock.destroy s (tf f)) v)⟫ -/ ipx
attribute [irreducible] an
section
variable {ι κ : Type} [Fintype ι] [Fintype κ]
theorem onb (v : ι → Fock) : ∃ (n : ℕ) (e : Fin n → Fock) (T : Fin n → ι → ℝ), (∀ a, e a = ∑ k, T a k • v k) ∧ (∀ a b, ⟪e a, e b⟫ = if a = b then 1 else 0) ∧
    ∀ x k, ⟪x, v k⟫ = ∑ a, ⟪e a, x⟫ * ⟪e a, v k⟫ := by
  let m := SeparationQuotient.mkCLM ℝ Fock
  have mi (x y) : ⟪x, y⟫ = ⟪m x, m y⟫ := rfl
  let K := Submodule.span ℝ (Set.range fun k => m (v k))
  have : FiniteDimensional ℝ K := .span_of_finite _ (Set.finite_range _)
  obtain ⟨n, ⟨b⟩⟩ : ∃ n, Nonempty (OrthonormalBasis (Fin n) ℝ K) := ⟨_, ⟨stdOrthonormalBasis ℝ K⟩⟩
  choose T hT using fun a => (Submodule.mem_span_range_iff_exists_fun ℝ).1 (b a).2
  --> T : Fin n → ι → ℝ;  hT : ∀ (a : Fin n), ∑ i, T a i • m (v i) = ↑(b a)
  have e (a) : m (∑ k, T a k • v k) = b a := by simp only [map_sum, map_smul, hT]
  refine ⟨n, _, T, fun _ => rfl, fun a c => ?_, fun x k => ?_⟩
  --> a c : Fin n  ⊢ ⟪∑ k, T a k • v k, ∑ k, T c k • v k⟫ = if a = c then 1 else 0
  · rw [mi, e, e]; /-> ⊢ ⟪↑(b a), ↑(b c)⟫ = if a = c then 1 else 0 -/ exact orthonormal_iff_ite.1 b.orthonormal a c
  --> x : Fock;  k : ι  ⊢ ⟪x, v k⟫ = ∑ a, ⟪∑ k, T a k • v k, x⟫ * ⟪∑ k, T a k • v k, v k⟫
  · simp only [mi, e]
    --> ⊢ ⟪m x, m (v k)⟫ = ∑ x_1, ⟪↑(b x_1), m x⟫ * ⟪↑(b x_1), m (v k)⟫
    have := congrArg (fun y : K => ⟪m x, y.1⟫) (b.sum_repr' ⟨m (v k), Submodule.subset_span ⟨k, rfl⟩⟩)
    --> this : ⟪m x, ↑(∑ i, ⟪b i, ⟨m (v k), ⋯⟩⟫ • b i)⟫ = ⟪m x, ↑⟨m (v k), ⋯⟩⟫
    refine this.symm.trans ?_
    --> ⊢ ⟪m x, ↑(∑ i, ⟪b i, ⟨m (v k), ⋯⟩⟫ • b i)⟫ = ∑ x_1, ⟪↑(b x_1), m x⟫ * ⟪↑(b x_1), m (v k)⟫
    simp only [Submodule.coe_sum, Submodule.coe_smul, Submodule.coe_inner]; ipx; /-> ⊢ ∑ x_1, ⟪↑(b x_1), m (v k)⟫ * ⟪m x, ↑(b x_1)⟫ = ∑ x_1, ⟪↑(b x_1), m x⟫ * ⟪↑(b x_1), m (v k)⟫ -/ exact sc1 fun a _ => by rw [mul_comm, real_inner_comm]
theorem psd_vec {R : ι → ι → ℝ} (h : ∀ c : ι → ℝ, 0 ≤ ∑ k, ∑ l, R k l * (c k * c l)) (d : ι → Fock) : 0 ≤ ∑ k, ∑ l, R k l * ⟪d k, d l⟫ := by
  obtain ⟨n, e, -, -, -, p⟩ := onb d
  --> n : ℕ;  e : Fin n → Fock;  p : ∀ (x : Fock) (k : ι), ⟪x, d k⟫ = ∑ a, ⟪e a, x⟫ * ⟪e a, d k⟫
  refine (sum_nonneg fun a (_ : a ∈ univ) => h fun k => ⟪e a, d k⟫).trans_eq ?_
  --> ⊢ ∑ i, ∑ k, ∑ l, R k l * (⟪e i, d k⟫ * ⟪e i, d l⟫) = ∑ k, ∑ l, R k l * ⟪d k, d l⟫
  simp only [p (d _)]; /-> ⊢ ∑ i, ∑ k, ∑ l, R k l * (⟪e i, d k⟫ * ⟪e i, d l⟫) = ∑ x, ∑ x_1, R x x_1 * ∑ a, ⟪e a, d x⟫ * ⟪e a, d x_1⟫ -/ sums
theorem exists_M {R : ι → ι → ℝ} (h : ∀ c : ι → ℝ, 0 ≤ ∑ k, ∑ l, R k l * (c k * c l)) (v d : ι → Fock) : ∃ M : ι → ι → ℝ,
    (∀ (x : ι → ℝ) a, (∀ c : ι → ℝ, 2 * ∑ k, c k * x k ≤ a + ∑ k, ∑ l, R k l * (c k * c l)) → ∑ k, ∑ l, M k l * (x k * x l) ≤ a) ∧
    2 * ∑ k, ⟪d k, v k⟫ ≤ ∑ k, ∑ l, M k l * ⟪v k, v l⟫ + ∑ k, ∑ l, R k l * ⟪d k, d l⟫ := by
  have this (k) : ∃ P : ι → ℝ, ∀ l, ⟪∑ j, P j • v j, v l⟫ = ⟪d k, v l⟫ := by
    obtain ⟨n, e, T, t, -, p⟩ := onb v
    --> n : ℕ;  e : Fin n → Fock;  T : Fin n → ι → ℝ;  t : ∀ (a : Fin n), e a = ∑ k, T a k • v k
    --> p : ∀ (x : Fock) (k : ι), ⟪x, v k⟫ = ∑ a, ⟪e a, x⟫ * ⟪e a, v k⟫
    refine ⟨fun j => ∑ a, ⟪e a, d k⟫ * T a j, fun l => ?_⟩
    --> l : ι  ⊢ ⟪∑ j, (fun j => ∑ a, ⟪e a, d k⟫ * T a j) j • v j, v l⟫ = ⟪d k, v l⟫
    rw [p (d k)]; simp only [fun a => congrArg (⟪·, v l⟫) (t a)]; ipx; /-> ⊢ ∑ x, (∑ a, ⟪e a, d k⟫ * T a x) * ⟪v x, v l⟫ = ∑ x, ⟪e x, d k⟫ * ∑ x_1, T x x_1 * ⟪v x_1, v l⟫ -/ sums
  choose P hP using this
  --> P : ι → ι → ℝ;  hP : ∀ (k l : ι), ⟪∑ j, P k j • v j, v l⟫ = ⟪d k, v l⟫
  refine ⟨fun j m => 2 * P m j - ∑ k, ∑ l, R k l * (P k j * P l m), fun x a h => ?_, ?_⟩
  --> x : ι → ℝ;  a : ℝ;  h : ∀ (c : ι → ℝ), 2 * ∑ k, c k * x k ≤ a + ∑ k, ∑ l, R k l * (c k * c l)
  --> ⊢ ∑ k, ∑ l, (fun j m => 2 * P m j - ∑ k, ∑ l, R k l * (P k j * P l m)) k l * (x k * x l) ≤ a
  · refine le_of_eq_of_le ?_ (sub_le_iff_le_add.2 (h fun k => ∑ j, P k j * x j))
    --> ⊢ … = 2 * ∑ k, (∑ j, P k j * x j) * x k - ∑ k, ∑ l, R k l * ((∑ j, P k j * x j) * ∑ j, P l j * x j)
    simp only [sub_mul, sum_sub_distrib, sum_mul_sum]; simp only [mul_sum, sum_mul]
    --> ⊢ ∑ x_1, ∑ x_2, 2 * P x_2 x_1 * (x x_1 * x x_2) - ∑ x_1, ∑ x_2, ∑ x_3, ∑ i, R x_3 i * (P x_3 x_1 * P i x_2) * (x x_1 * x x_2) = ∑ x_1, ∑ i, 2 * (P x_1 i * x i * x x_1) - ∑ x_1, ∑ x_2, ∑ x_3, ∑ i, R x_1 x_2 * (P x_1 x_3 * x x_3 * (P x_2 i * x i))
    exact congrArg₂ _ (sc2 fun _ _ => by sums) (sc3 fun _ _ => sc3 fun _ _ => by sums)
  --> ⊢ 2 * ∑ k, ⟪d k, v k⟫ ≤ ∑ k, ∑ l, (fun j m => 2 * P m j - ∑ k, ∑ l, R k l * (P k j * P l m)) k l * ⟪v k, v l⟫ + ∑ k, ∑ l, R k l * ⟪d k, d l⟫
  obtain ⟨p, hp⟩ : ∃ p : ι → Fock, ∀ k, ∑ j, P k j • v j = p k := ⟨_, fun _ => rfl⟩
  simp only [hp] at hP
  --> hP : ∀ (k l : ι), ⟪p k, v l⟫ = ⟪d k, v l⟫
  have e1 (k l) : ⟪d k, p l⟫ = ⟪p k, p l⟫ := by rw [← hp l]; ipx; /-> ⊢ ∑ x, P l x * ⟪d k, v x⟫ = ∑ x, P l x * ⟪p k, v x⟫ -/ simp only [hP]
  have e2 (k l) : ⟪p k, d l⟫ = ⟪p k, p l⟫ := by rw [real_inner_comm, e1, real_inner_comm]
  have := psd_vec h fun k => d k - p k
  --> this : 0 ≤ ∑ k, ∑ l, R k l * ⟪d k - p k, d l - p l⟫
  simp only [inner_sub_left, inner_sub_right, e1, e2, sub_self, sub_zero, mul_sub, sum_sub_distrib] at this
  --> this : 0 ≤ ∑ x, ∑ x_1, R x x_1 * ⟪d x, d x_1⟫ - ∑ x, ∑ x_1, R x x_1 * ⟪p x, p x_1⟫
  have e : ∑ j, ∑ m, (2 * P m j - ∑ k, ∑ l, R k l * (P k j * P l m)) * ⟪v j, v m⟫ = 2 * ∑ k, ⟪d k, v k⟫ - ∑ k, ∑ l, R k l * ⟪p k, p l⟫ := by
    simp only [sub_mul, sum_sub_distrib, ← hP, ← hp, sum_inner]; ipx; simp only [mul_sum, sum_mul]
    --> ⊢ ∑ x, ∑ x_1, 2 * P x_1 x * ⟪v x, v x_1⟫ - ∑ x, ∑ x_1, ∑ x_2, ∑ i, R x_2 i * (P x_2 x * P i x_1) * ⟪v x, v x_1⟫ = ∑ x, ∑ i, 2 * (P x i * ⟪v i, v x⟫) - ∑ x, ∑ x_1, ∑ x_2, ∑ i, R x x_1 * (P x_1 i * (P x x_2 * ⟪v x_2, v i⟫))
    exact congrArg₂ _ (sc2 fun _ _ => by sums) (sc3 fun _ _ => sc3 fun _ _ => by sums)
  linarith
theorem schur {R X : ι → ι → ℝ} (s : ∀ k l, R k l = R l k) (h : ∀ c : ι → ℝ, 0 ≤ ∑ k, ∑ l, R k l * (c k * c l))
    (k : ∀ c : ι → ℝ, 0 ≤ ∑ k, ∑ l, X k l * (c k * c l)) : 0 ≤ ∑ k, ∑ l, R k l * X k l := by
  have : (Matrix.of R).PosSemidef := .of_dotProduct_mulVec_nonneg (by ext; simp [s]) fun c => (h c).trans_eq (by simp [dotProduct, Matrix.mulVec]; /-> c : ι → ℝ  ⊢ ∑ k, ∑ l, R k l * (c k * c l) = ∑ i, c i * ∑ i_1, R i i_1 * c i_1 -/ sums)
  obtain ⟨n, v, e⟩ := Matrix.posSemidef_iff_eq_sum_vecMulVec.1 this
  --> n : ℕ;  v : Fin n → ι → ℝ;  e : Matrix.of R = ∑ i, Matrix.vecMulVec (v i) (star (v i))
  have e (k l) : R k l = ∑ a, v a k * v a l := by simpa [Matrix.sum_apply, Matrix.vecMulVec] using congrFun₂ e k l
  refine (sum_nonneg fun a (_ : a ∈ univ) => k (v a)).trans_eq ?_
  --> ⊢ ∑ i, ∑ k, ∑ l, X k l * (v i k * v i l) = ∑ k, ∑ l, R k l * X k l
  simp only [e]; /-> ⊢ ∑ i, ∑ k, ∑ l, X k l * (v i k * v i l) = ∑ x, ∑ x_1, (∑ a, v a x * v a x_1) * X x x_1 -/ sums
theorem form_quad (R : Form) (f : ι → Fn) (c : ι → ℝ) : R (∑ k, c k • f k) (∑ k, c k • f k) = ∑ k, ∑ l, R (f k) (f l) * (c k * c l) := by rw [form_sum]; /-> ⊢ ∑ i, c i * ∑ j, c j * (R (f i)) (f j) = ∑ k, ∑ l, (R (f k)) (f l) * (c k * c l) -/ sums
def V1 (Ψ : Fock) (s : ℕ) (P : Fn →ₗ[ℝ] Fn) (R : Form) (A : ℝ) : Prop := ∀ (ι : Type) [Fintype ι] (f : ι → Fn) (d : ι → Fock), (∀ k, Trial (f k)) →
  2 * ∑ k, ⟪d k, an s (f k - P (f k)) Ψ⟫ ≤ A + ∑ k, ∑ l, R (f k) (f l) * ⟪d k, d l⟫
def V2 (Ψ : Fock) (s t : ℕ) (U : Fn) (A : ℝ) : Prop := ∀ (ι : Type) [Fintype ι] (f g : ι → Fn) (d : ι → Fock), (∀ k, Trial (f k)) → (∀ k, Trial (g k)) →
  2 * ∑ k, ⟪d k, an t (g k) (an s (f k) Ψ)⟫ ≤ A + ∑ k, ∑ l, Bil U (f k * f l) (g k * g l) * ⟪d k, d l⟫
variable {ψ : Config 13 → ℝ}
theorem v1_of (hP : Pauli 7 ψ) (hψ : Test ψ) {V : Fn} (hV : Weight V) (g : κ → Fn) (Z : κ → κ → ℝ) {P : Fn →ₗ[ℝ] Fn} {R : Form}
    (h : ∀ f u, Trial f → Trial u → 2 * Dot (f - P f) u ≤ Kin u u + Ov V u u - ∑ p, ∑ q, Z p q * (Dot (g p) u * Dot (g q) u) + R f f) (s) :
    V1 (Fock.embed 7 ψ) s P R (∑ i with spin 7 i = s, ((∫ x, gradSqOf i ψ x) / 2 + ∫ x, V (x i) * ψ x ^ 2) - ∑ p, ∑ q, Z p q * ⟪an s (g p) (Fock.embed 7 ψ), an s (g q) (Fock.embed 7 ψ)⟫) := by
  intro ι _ f d hf
  --> ι : Type;  f : ι → Space → ℝ;  d : ι → Fock;  hf : ∀ (k : ι), Trial (f k)
  --> ⊢ 2 * ∑ k, ⟪d k, ((an s) (f k - P (f k))) (Fock.embed 7 ψ)⟫ ≤ … - … + ∑ k, ∑ l, (R (f k)) (f l) * ⟪d k, d l⟫
  obtain ⟨M, m1, m2⟩ := exists_M (R := fun k l => R (f k) (f l)) (fun c => by
    --> c : ι → ℝ  ⊢ 0 ≤ ∑ k, ∑ l, (R (f k)) (f l) * (c k * c l)
    rw [← form_quad]; have := h _ 0 (trial_comb univ c hf) trials.zero_mem; simpa only [map_zero, mul_zero, sum_const_zero, sub_self, zero_add] using this) (fun k => an s (f k - P (f k)) (Fock.embed 7 ψ)) d
  --> M : ι → ι → ℝ
  --> m1 : ∀ (x : ι → ℝ) (a : ℝ), (∀ (c : ι → ℝ), 2 * ∑ k, c k * x k ≤ a + ∑ k, ∑ l, (R (f k)) (f l) * (c k * c l)) → ∑ k, ∑ l, M k l * (x k * x l) ≤ a
  --> m2 : 2 * ∑ k, ⟪d k, ((an s) (f k - P (f k))) (Fock.embed 7 ψ)⟫ ≤ ∑ k, ∑ l, M k l * ⟪((an s) (f k - P (f k))) (Fock.embed 7 ψ), ((an s) (f l - P (f l))) (Fock.embed 7 ψ)⟫ + ∑ k, ∑ l, (R (f k)) (f l) * ⟪d k, d l⟫
  have := lift_spin (up := 7) (e := 0) (t := univ) (M := Sum.elim (fun k => Sum.elim (-M k ·) fun _ => 0) fun p => Sum.elim (fun _ => 0) (-Z p ·))
    (f := fun k => tf (Sum.elim (fun k => f k - P (f k)) g k)) s (by omega) hψ hV (fun _ _ => (trial_tf _).rapid) fun u hu => by
    --> u : Space → ℝ;  hu : Test u
    --> ⊢ 0 * ∫ (y : Space), u y ^ 2 ≤ form₁ V u u + ∑ a, ∑ b, Sum.elim (fun k => Sum.elim (fun x => -M k x) fun x => 0) (fun p => Sum.elim (fun x => 0) fun x => -Z p x) a b * ((∫ (y : Space), tf (Sum.elim (fun k => f k - P (f k)) g a) y * u y) * ∫ (y : Space), tf (Sum.elim (fun k => f k - P (f k)) g b) y * u y)
    have e (f) : ∫ y, tf f y * u y = Dot f u := by rw [Dot_tf, tf_eq hu.trial]
    have := m1 (fun k => Dot (f k - P (f k)) u) _ fun c => by
      --> c : ι → ℝ
      --> ⊢ 2 * ∑ k, c k * (Dot (f k - P (f k))) u ≤ ?m.384 + ∑ k, ∑ l, (R (f k)) (f l) * (c k * c l)
      rw [← form_quad]; refine le_of_eq_of_le ?_ (h _ u (trial_comb univ c hf) hu.trial); /-> ⊢ 2 * ∑ k, c k * (Dot (f k - P (f k))) u = 2 * (Dot (∑ k, c k • f k - P (∑ k, c k • f k))) u -/ simp [mul_sub]
    --> this : ∑ k, ∑ l, M k l * ((Dot (f k - P (f k))) u * (Dot (f l - P (f l))) u) ≤ (Kin u) u + ((Ov V) u) u - ∑ p, ∑ q, Z p q * ((Dot (g p)) u * (Dot (g q)) u)
    simp only [e, form₁_eq' hV hu.trial hu.trial, Fintype.sum_sum_type, Sum.elim_inl, Sum.elim_inr, zero_mul, sum_const_zero, add_zero, zero_add, neg_mul, sum_neg_distrib]; /-> ⊢ 0 ≤ (Kin u) u + ((Ov V) u) u + (-∑ x, ∑ x_1, M x x_1 * ((Dot (f x - P (f x))) u * (Dot (f x_1 - P (f x_1))) u) + -∑ x, ∑ x_1, Z x x_1 * ((Dot (g x)) u * (Dot (g x_1)) u)) -/ linarith
  --> this : (↑(spinCount 13 7 s) * 0 * ∫ (x : Config 13), ψ x ^ 2) - ∑ a, ∑ b, Sum.elim (fun k => Sum.elim (fun x => -M k x) fun x => 0) (fun p => Sum.elim (fun x => 0) fun x => -Z p x) a b * spinRdm₁ 7 ψ s (tf (Sum.elim (fun k => f k - P (f k)) g a)) (tf (Sum.elim (fun k => f k - P (f k)) g b)) ≤ ∑ i with spin 7 i = s, ((∫ (x : Config 13), gradSqOf i ψ x) / 2 + ∫ (x : Config 13), V (x i) * ψ x ^ 2)
  simp only [← Fock.inner_destroy₁ s hP hψ.trial.rapid (trial_tf _).rapid (trial_tf _).rapid, ← an_eq, Fintype.sum_sum_type, Sum.elim_inl, Sum.elim_inr, zero_mul, sum_const_zero, add_zero, zero_add, neg_mul, sum_neg_distrib] at this
  --> this : … - (-∑ x, ∑ x_1, M x x_1 * ⟪((an s) (f x - P (f x))) (Fock.embed 7 ψ), ((an s) (f x_1 - P (f x_1))) (Fock.embed 7 ψ)⟫ + -∑ x, ∑ x_1, Z x x_1 * ⟪((an s) (g x)) (Fock.embed 7 ψ), ((an s) (g x_1)) (Fock.embed 7 ψ)⟫) ≤ …
  linarith
theorem hasI_two {U f g : Fn} (hU : Weight U) (hf : Trial f) (hg : Trial g) : HasI (fun y : Config 2 => U (y 0 - y 1) * (f (y 0) * g (y 1))) (Bil U f g) := by
  have i := int_pair U f g; rw [wf_eq hU, tf_eq hf, tf_eq hg] at i
  --> i : Integrable (fun z => U (z.1 - z.2) * (f z.1 * g z.2)) (volume.prod volume)
  have m := volume_preserving_finTwoArrow Space
  --> m : MeasurePreserving (⇑MeasurableEquiv.finTwoArrow) volume volume
  exact ⟨m.integrable_comp_of_integrable i, by rw [Bil_prod hU hf hg, ← m.integral_comp']; /-> ⊢ ∫ (x : Config 2), … x = ∫ (x : Fin 2 → Space), U ((MeasurableEquiv.finTwoArrow x).1 - (MeasurableEquiv.finTwoArrow x).2) * (f (MeasurableEquiv.finTwoArrow x).1 * g (MeasurableEquiv.finTwoArrow x).2) -/ rfl⟩
theorem v2_of (hP : Pauli 7 ψ) (hψ : Test ψ) {U W : Fn} (hU : Weight U) (hW : Weight fun y : Config 2 => W (y 0 - y 1))
    (h : ∀ x, x ≠ 0 → ∀ a b, 2 * a * b ≤ U x * a ^ 2 + W x * b ^ 2) (s t) :
    V2 (Fock.embed 7 ψ) s t U (∑ i with spin 7 i = s, ∑ j with spin 7 j = t ∧ j ≠ i, ∫ x, W (x i - x j) * ψ x ^ 2) := by
  intro ι _ f g d hf hg
  --> ι : Type;  f g : ι → Space → ℝ;  d : ι → Fock;  hf : ∀ (k : ι), Trial (f k)
  --> hg : ∀ (k : ι), Trial (g k)
  --> ⊢ 2 * ∑ k, ⟪d k, ((an t) (g k)) (((an s) (f k)) (Fock.embed 7 ψ))⟫ ≤ … + ∑ k, ∑ l, ((Bil U) (f k * f l)) (g k * g l) * ⟪d k, d l⟫
  have key (u : Config 2 → ℝ) (hu : Trial u) (c : ι → ℝ) : 2 * ∑ k, c k * ∫ y, f k (y 0) * g k (y 1) * u y ≤ (∫ y, W (y 0 - y 1) * u y ^ 2) + ∑ k, ∑ l, Bil U (f k * f l) (g k * g l) * (c k * c l) := by
    simp only [mul_comm (Bil U _ _)]
    --> ⊢ … ≤ … + ∑ x, ∑ x_1, c x * c x_1 * ((Bil U) (f x * f x_1)) (g x * g x_1)
    have iw (V : Config 2 → ℝ) (hV : Weight V) : Integrable fun y => V y * u y ^ 2 := by fun_prop
    refine ((HasI.sum _ fun k _ => (hasI _ ?_).mul (c k)).mul 2).le ((hasI _ (iw _ hW)).add (HasI.sum _ fun k _ => HasI.sum _ fun l _ => (hasI_two hU (trial_mul (hf k) (hf l)) (trial_mul (hg k) (hg l))).mul _)) ?_
    --> k : ι;  x✝ : k ∈ univ  ⊢ Integrable (fun y => f k (y 0) * g k (y 1) * u y) volume
    · have := (((FockSpace.tame (hf k).rapid).bounded.comp (measurable_pi_apply (X := fun _ : Fin 2 => Space) 0)).mul ((FockSpace.tame (hg k).rapid).bounded.comp (measurable_pi_apply 1)))
      --> this : FockSpace.Bounded fun x => f k (x 0) * g k (x 1)
      obtain ⟨C, hC⟩ := this.bound
      --> C : ℝ;  hC : ∀ (x : Fin 2 → Space), ‖f k (x 0) * g k (x 1)‖ ≤ C
      exact hu.rapid.integrable.bdd_mul this.measurable.aestronglyMeasurable (.of_forall hC)
    --> ⊢ ∀ᵐ (x : Config 2), 2 * ∑ i, c i * (f i (x 0) * g i (x 1) * u x) ≤ W (x 0 - x 1) * u x ^ 2 + ∑ i, ∑ i_1, c i * c i_1 * (U (x 0 - x 1) * ((f i * f i_1) (x 0) * (g i * g i_1) (x 1)))
    filter_upwards [ae_distinct] with y hy
    --> y : Config 2;  hy : ∀ (i j : Fin 2), i ≠ j → y i ≠ y j
    --> ⊢ 2 * ∑ i, c i * (f i (y 0) * g i (y 1) * u y) ≤ W (y 0 - y 1) * u y ^ 2 + ∑ i, ∑ i_1, c i * c i_1 * (U (y 0 - y 1) * ((f i * f i_1) (y 0) * (g i * g i_1) (y 1)))
    refine le_of_eq_of_le ?_ ((h _ (sub_ne_zero.2 (hy 0 1 (by simp))) (∑ k, c k * (f k (y 0) * g k (y 1))) (u y)).trans_eq ?_)
    --> ⊢ 2 * ∑ i, c i * (f i (y 0) * g i (y 1) * u y) = (2 * ∑ k, c k * (f k (y 0) * g k (y 1))) * u y
    · sums
    --> ⊢ U (y 0 - y 1) * (∑ k, c k * (f k (y 0) * g k (y 1))) ^ 2 + W (y 0 - y 1) * u y ^ 2 = …
    · rw [add_comm, add_right_inj, sq, sum_mul_sum]; simp only [Pi.mul_apply]; /-> ⊢ U (y 0 - y 1) * ∑ i, ∑ j, c i * (f i (y 0) * g i (y 1)) * (c j * (f j (y 0) * g j (y 1))) = ∑ x, ∑ x_1, c x * c x_1 * (U (y 0 - y 1) * (f x (y 0) * f x_1 (y 0) * (g x (y 1) * g x_1 (y 1)))) -/ sums
  obtain ⟨M, m1, m2⟩ := exists_M (R := fun k l => Bil U (f k * f l) (g k * g l)) (fun c => by simpa using key (fun _ => 0) (by fun_prop) c) (fun k => an t (g k) (an s (f k) (Fock.embed 7 ψ))) d
  --> M : ι → ι → ℝ
  --> m1 : ∀ (x : ι → ℝ) (a : ℝ), (∀ (c : ι → ℝ), 2 * ∑ k, c k * x k ≤ a + ∑ k, ∑ l, ((Bil U) (f k * f l)) (g k * g l) * (c k * c l)) → ∑ k, ∑ l, M k l * (x k * x l) ≤ a
  --> m2 : 2 * ∑ k, ⟪d k, ((an t) (g k)) (((an s) (f k)) (Fock.embed 7 ψ))⟫ ≤ ∑ k, ∑ l, M k l * ⟪((an t) (g k)) (((an s) (f k)) (Fock.embed 7 ψ)), ((an t) (g l)) (((an s) (f l)) (Fock.embed 7 ψ))⟫ + ∑ k, ∑ l, ((Bil U) (f k * f l)) (g k * g l) * ⟪d k, d l⟫
  have := lift_pairs (I := univ) s t hP hψ hW (fun k _ => ⟨(hf k).rapid, (hg k).rapid⟩) fun u hu _ => m1 _ _ (key u hu.trial)
  --> this : ∑ a, ∑ b, M a b * spinRdm₂ 7 ψ s t (f a) (g a) (f b) (g b) ≤ ∑ i with spin 7 i = s, ∑ j with spin 7 j = t ∧ j ≠ i, ∫ (x : Config 13), W (![x i, x j] 0 - ![x i, x j] 1) * ψ x ^ 2
  simp only [← Fock.inner_destroy₂ s t hP hψ.trial.rapid (hf _).rapid (hg _).rapid (hf _).rapid (hg _).rapid, Matrix.cons_val_zero, Matrix.cons_val_one] at this
  --> this : ∑ x, ∑ x_1, M x x_1 * ⟪(Fock.destroy t (g x)) ((Fock.destroy s (f x)) (Fock.embed 7 ψ)), (Fock.destroy t (g x_1)) ((Fock.destroy s (f x_1)) (Fock.embed 7 ψ))⟫ ≤ ∑ i with spin 7 i = s, ∑ j with spin 7 j = t ∧ j ≠ i, ∫ (x : Config 13), W (x i - x j) * ψ x ^ 2
  simp only [an_eq, tf_eq (hf _), tf_eq (hg _)] at m2 ⊢; /-> m2 : 2 * ∑ x, ⟪d x, (Fock.destroy t (g x)) ((Fock.destroy s (f x)) (Fock.embed 7 ψ))⟫ ≤ ∑ x, ∑ x_1, M x x_1 * ⟪(Fock.destroy t (g x)) ((Fock.destroy s (f x)) (Fock.embed 7 ψ)), (Fock.destroy t (g x_1)) ((Fock.destroy s (f x_1)) (Fock.embed 7 ψ))⟫ + …  ⊢ 2 * ∑ x, ⟪d x, (Fock.destroy t (g x)) ((Fock.destroy s (f x)) (Fock.embed 7 ψ))⟫ ≤ … -/ linarith
def Fp (P : Fn →ₗ[ℝ] Fn) : Fn →ₗ[ℝ] Fn := (1 / 2 : ℝ) • (LinearMap.id + P)
theorem half [DecidableEq κ] {Ψ s t P R A E} {Rt : Form} (h : V1 Ψ s P R A) (r1 : ∀ f g, Trial f → Trial g → R f g = R g f) (r2 : ∀ f, Trial f → 0 ≤ R f f)
    (hE : ∀ f, Trial f → ⟪an t (Fp P f) Ψ, an t (Fp P f) Ψ⟫ ≤ E * Rt f f) (c : κ → Fock) (hc : ∀ f, ∑ a, ⟪an t f (c a), an t f (c a)⟫ ≤ ⟪an t f Ψ, an t f Ψ⟫)
    {la : ℝ} (hl : 0 < la) (al : ι → κ) (f : ι → Fn) (hf : ∀ k, Trial (f k)) (x : ι → ℝ) :
    0 ≤ la * A + 2 * ∑ k, x k * ⟪c (al k), an t (Fp P (f k)) (an s (f k - P (f k)) Ψ)⟫ +
      ∑ k, ∑ l, x k * x l * (R (f k) (f l) * (Dot (Fp P (f k)) (Fp P (f l)) * ⟪c (al k), c (al l)⟫ + (if al k = al l then E else 0) * Rt (f k) (f l)) / la) := by
  generalize Fp P = F at *
  --> F : (Space → ℝ) →ₗ[ℝ] Space → ℝ
  --> hE : ∀ (f : Space → ℝ), Trial f → ⟪((an t) (F f)) Ψ, ((an t) (F f)) Ψ⟫ ≤ E * (Rt f) f
  --> ⊢ 0 ≤ la * A + 2 * ∑ k, x k * ⟪c (al k), ((an t) (F (f k))) (((an s) (f k - P (f k))) Ψ)⟫ + ∑ k, ∑ l, x k * x l * ((R (f k)) (f l) * ((Dot (F (f k))) (F (f l)) * ⟪c (al k), c (al l)⟫ + …) / la)
  have ex (x : ι → ℝ) : 0 ≤ ∑ k, ∑ l, x k * x l * (⟪an t (F (f l)) (c (al k)), an t (F (f k)) (c (al l))⟫ + (if al k = al l then E else 0) * Rt (f k) (f l)) := by
    let h (a) := ∑ k, (if al k = a then x k else 0) • f k
    let y (a b) := an t (F (h b)) (c a)
    have p1 : ∑ b, ∑ a, ⟪y a b, y a b⟫ ≤ ∑ b, E * Rt (h b) (h b) := sum_le_sum fun b _ => (hc _).trans (hE _ (trial_comb _ _ hf))
    have p2 : 0 ≤ ∑ a, ∑ b, (⟪y a b, y a b⟫ + 2 * ⟪y a b, y b a⟫ + ⟪y b a, y b a⟫) := sum_nonneg fun a _ => sum_nonneg fun b _ => real_inner_self_nonneg.trans_eq (real_inner_add_add_self _ _)
    simp only [sum_add_distrib, ← mul_sum] at p2; rw [sum_comm] at p2
    --> p2 : 0 ≤ ∑ y_1, ∑ x, ⟪y x y_1, y x y_1⟫ + 2 * ∑ i, ∑ i_1, ⟪y i i_1, y i_1 i⟫ + ∑ x, ∑ x_1, ⟪y x_1 x, y x_1 x⟫
    refine le_of_le_of_eq (b := ∑ a, ∑ b, ⟪y a b, y b a⟫ + ∑ b, E * Rt (h b) (h b)) (by linarith) ?_
    --> ⊢ ∑ a, ∑ b, ⟪y a b, y b a⟫ + ∑ b, E * (Rt (h b)) (h b) = …
    simp only [mul_add, sum_add_distrib]; refine congrArg₂ _ ?_ ?_
    --> ⊢ ∑ a, ∑ b, ⟪y a b, y b a⟫ = ∑ x_1, ∑ x_2, x x_1 * x x_2 * ⟪((an t) (F (f x_2))) (c (al x_1)), ((an t) (F (f x_1))) (c (al x_2))⟫
    · simp only [y, h, map_sum, map_smul, LinearMap.sum_apply, LinearMap.smul_apply, inner_sum]; simp only [sum_inner]
      --> ⊢ ∑ x_1, ∑ x_2, ∑ x_3, ∑ i, ⟪(if al i = x_2 then x i else 0) • ((an t) (F (f i))) (c x_1), (if al x_3 = x_1 then x x_3 else 0) • ((an t) (F (f x_3))) (c x_2)⟫ = …
      refine sc3 fun k _ => sc3 fun l _ => ?_; ipx; simp; /-> k : ι;  x✝¹ : k ∈ univ;  l : ι;  x✝ : l ∈ univ  ⊢ x k * (x l * ⟪((an t) (F (f l))) (c (al k)), ((an t) (F (f k))) (c (al l))⟫) = x k * x l * ⟪((an t) (F (f l))) (c (al k)), ((an t) (F (f k))) (c (al l))⟫ -/ ring
    --> ⊢ ∑ b, E * (Rt (h b)) (h b) = ∑ x_1, ∑ x_2, x x_1 * x x_2 * ((if al x_1 = al x_2 then E else 0) * (Rt (f x_1)) (f x_2))
    · simp only [h, form_quad, mul_sum]; refine sc2 fun k _ => sc2 fun l _ => ?_; simp; /-> k : ι;  x✝¹ : k ∈ univ;  l : ι;  x✝ : l ∈ univ  ⊢ (if al k = al l then E * ((Rt (f k)) (f l) * (x k * x l)) else 0) = if al k = al l then x k * x l * (E * (Rt (f k)) (f l)) else 0 -/ split_ifs <;> ring
  have p1 := schur (R := fun k l => R (f k) (f l)) (X := fun k l => x k * x l * (⟪an t (F (f l)) (c (al k)), an t (F (f k)) (c (al l))⟫ + (if al k = al l then E else 0) * Rt (f k) (f l)))
    (fun k l => r1 _ _ (hf k) (hf l)) (fun c => form_quad R f c ▸ r2 _ (trial_comb _ _ hf)) fun c => (ex fun k => c k * x k).trans_eq (by sums)
  --> p1 : 0 ≤ ∑ k, ∑ l, (R (f k)) (f l) * (x k * x l * (⟪((an t) (F (f l))) (c (al k)), ((an t) (F (f k))) (c (al l))⟫ + (if al k = al l then E else 0) * (Rt (f k)) (f l)))
  have p2 := mul_le_mul_of_nonneg_left (h ι f (fun k => (-x k / la) • Fock.create t (tf (F (f k))) (c (al k))) hf) hl.le
  --> p2 : la * (2 * ∑ k, ⟪(-x k / la) • (Fock.create t (tf (F (f k)))) (c (al k)), ((an s) (f k - P (f k))) Ψ⟫) ≤ la * (A + ∑ k, ∑ l, (R (f k)) (f l) * ⟪(-x k / la) • (Fock.create t (tf (F (f k)))) (c (al k)), (-x l / la) • (Fock.create t (tf (F (f l)))) (c (al l))⟫)
  simp only [real_inner_smul_left, real_inner_smul_right, cr_cr] at p2; simp only [Fock.inner_create, ← an_eq] at p2
  --> p2 : la * (2 * ∑ x_1, -x x_1 / la * ⟪c (al x_1), ((an t) (F (f x_1))) (((an s) (f x_1 - P (f x_1))) Ψ)⟫) ≤ la * (A + ∑ x_1, ∑ x_2, (R (f x_1)) (f x_2) * (-x x_2 / la * (-x x_1 / la * ((Dot (F (f x_1))) (F (f x_2)) * ⟪c (al x_1), c (al x_2)⟫ - ⟪((an t) (F (f x_2))) (c (al x_1)), ((an t) (F (f x_1))) (c (al x_2))⟫))))
  refine (add_nonneg (sub_nonneg.2 p2) (div_nonneg p1 hl.le)).trans_eq ?_
  have this {a b c d e g : ℝ} (h : -(la * c) = e) (k : la * b + d = g) : la * (a + b) - la * c + d = la * a + e + g := by linarith
  apply this
  --> ⊢ -(la * (2 * ∑ x_1, -x x_1 / la * ⟪c (al x_1), ((an t) (F (f x_1))) (((an s) (f x_1 - P (f x_1))) Ψ)⟫)) = …
  · simp only [mul_sum, ← sum_neg_distrib]; /-> ⊢ ∑ x_1, -(la * (2 * (-x x_1 / la * …))) = ∑ i, 2 * (x i * ⟪c (al i), ((an t) (F (f i))) (((an s) (f i - P (f i))) Ψ)⟫) -/ exact sc1 fun _ _ => by field_simp
  · simp only [mul_sum, sum_div, ← sum_add_distrib]; /-> ⊢ ∑ x_1, ∑ x_2, (la * ((R (f x_1)) (f x_2) * (-x x_2 / la * (-x x_1 / la * ((Dot (F (f x_1))) (F (f x_2)) * ⟪c (al x_1), c (al x_2)⟫ - ⟪((an t) (F (f x_2))) (c (al x_1)), ((an t) (F (f x_1))) (c (al x_2))⟫)))) + (R (f x_1)) (f x_2) * (x x_1 * x x_2 * (⟪((an t) (F (f x_2))) (c (al x_1)), ((an t) (F (f x_1))) (c (al x_2))⟫ + (if al x_1 = al x_2 then E else 0) * (Rt (f x_1)) (f x_2))) / la) = … -/ exact sc1 fun _ _ => sc1 fun _ _ => by field_simp; /-> x✝³ : ι;  x✝² : x✝³ ∈ univ;  x✝¹ : ι;  x✝ : x✝¹ ∈ univ  ⊢ (long) -/ ring
def PP (φ g : κ → Fn) : Fn →ₗ[ℝ] Fn := ∑ p, (Dot (φ p)).smulRight (g p)
theorem PP_apply (φ g : κ → Fn) (f) : PP φ g f = ∑ p, Dot (φ p) f • g p := by simp [PP]
def RT (R : Form) (φ : κ → Fn) (e : κ → ℝ) : Form := (1 / 4 : ℝ) • R + ∑ p, (e p)⁻¹ • (Dot (φ p)).smulRight (Dot (φ p))
theorem RT_apply (R) (φ : κ → Fn) (e f g) : RT R φ e f g = 1 / 4 * R f g + ∑ p, (e p)⁻¹ * (Dot (φ p) f * Dot (φ p) g) := by simp [RT]
theorem V1.nn {Ψ s P R A} (h : V1 Ψ s P R A) : 0 ≤ A := by simpa using h Empty 0 0 (by simp)
theorem V1.plus {Ψ s R A} {φ g : κ → Fn} (h : V1 Ψ s (PP φ g) R A) {e : κ → ℝ} (he : ∀ p, 0 < e p) (r2 : ∀ f, Trial f → 0 ≤ R f f) (f) (hf : Trial f) :
    ⟪an s (Fp (PP φ g) f) Ψ, an s (Fp (PP φ g) f) Ψ⟫ ≤ (A + ∑ p, e p * ⟪an s (g p) Ψ, an s (g p) Ψ⟫) * RT R φ e f f := by
  have k (d) : 2 * ⟪d, an s (Fp (PP φ g) f) Ψ⟫ ≤ (A + ∑ p, e p * ⟪an s (g p) Ψ, an s (g p) Ψ⟫) + RT R φ e f f * ⟪d, d⟫ := by
    have p1 := h Unit (fun _ => f) (fun _ => (1 / 2 : ℝ) • d) fun _ => hf
    --> p1 : 2 * ∑ k, ⟪(1 / 2) • d, ((an s) (f - (PP φ g) f)) Ψ⟫ ≤ A + ∑ k, ∑ l, (R f) f * ⟪(1 / 2) • d, (1 / 2) • d⟫
    have p2 : 2 * ⟪d, an s (PP φ g f) Ψ⟫ ≤ ∑ p, e p * ⟪an s (g p) Ψ, an s (g p) Ψ⟫ + (∑ p, (e p)⁻¹ * (Dot (φ p) f * Dot (φ p) f)) * ⟪d, d⟫ := by
      simp only [PP_apply, map_sum, LinearMap.sum_apply, inner_sum, mul_sum, sum_mul, ← sum_add_distrib]
      --> ⊢ ∑ i, 2 * ⟪d, ((an s) ((Dot (φ i)) f • g i)) Ψ⟫ ≤ ∑ x, (e x * ⟪((an s) (g x)) Ψ, ((an s) (g x)) Ψ⟫ + (e x)⁻¹ * ((Dot (φ x)) f * (Dot (φ x)) f) * ⟪d, d⟫)
      refine sum_le_sum fun p _ => sub_nonneg.1 ((div_nonneg (real_inner_self_nonneg (x := Dot (φ p) f • d - e p • an s (g p) Ψ)) (he p).le).trans_eq ?_)
      --> p : κ;  x✝ : p ∈ univ
      --> ⊢ ⟪(Dot (φ p)) f • d - e p • ((an s) (g p)) Ψ, (Dot (φ p)) f • d - e p • ((an s) (g p)) Ψ⟫ / e p = e p * ⟪((an s) (g p)) Ψ, ((an s) (g p)) Ψ⟫ + (e p)⁻¹ * ((Dot (φ p)) f * (Dot (φ p)) f) * ⟪d, d⟫ - 2 * ⟪d, ((an s) ((Dot (φ p)) f • g p)) Ψ⟫
      have := he p; rw [real_inner_sub_sub_self]; bil; ipx; field_simp; /-> this : 0 < e p  ⊢ (Dot (φ p)) f * ((Dot (φ p)) f * ⟪d, d⟫ - 2 * e p * ⟪d, ((an s) (g p)) Ψ⟫) + e p ^ 2 * … = e p ^ 2 * ⟪((an s) (g p)) Ψ, ((an s) (g p)) Ψ⟫ + (Dot (φ p)) f ^ 2 * ⟪d, d⟫ - (Dot (φ p)) f * 2 * e p * ⟪d, ((an s) (g p)) Ψ⟫ -/ ring
    simp only [Fintype.sum_unique] at p1; rw [RT_apply, Fp]; bil at p1 ⊢; ipx at p1 ⊢; simp only [LinearMap.id_apply]; /-> p1 : 2 * (1 / 2 * ⟪d, ((an s) f) Ψ⟫ - 1 / 2 * ⟪d, ((an s) ((PP φ g) f)) Ψ⟫) ≤ A + (R f) f * (1 / 2 * (1 / 2 * ⟪d, d⟫))  ⊢ 2 * (1 / 2 * (⟪d, ((an s) f) Ψ⟫ + ⟪d, ((an s) ((PP φ g) f)) Ψ⟫)) ≤ … + (1 / 4 * (R f) f + ∑ p, (e p)⁻¹ * ((Dot (φ p)) f * (Dot (φ p)) f)) * ⟪d, d⟫ -/ linarith
  have : 0 ≤ (A + ∑ p, e p * ⟪an s (g p) Ψ, an s (g p) Ψ⟫) * RT R φ e f f := mul_nonneg (add_nonneg h.nn (sum_nonneg fun p _ => mul_nonneg (he p).le real_inner_self_nonneg))
    (RT_apply R φ e f f ▸ add_nonneg (by linarith [r2 f hf]) (sum_nonneg fun p _ => mul_nonneg (inv_pos.2 (he p)).le (mul_self_nonneg _)))
  generalize an s (Fp (PP φ g) f) Ψ = y at *
  --> y : Fock
  --> k : ∀ (d : Fock), 2 * ⟪d, y⟫ ≤ A + ∑ p, e p * ⟪((an s) (g p)) Ψ, ((an s) (g p)) Ψ⟫ + ((RT R φ e) f) f * ⟪d, d⟫
  --> ⊢ ⟪y, y⟫ ≤ (A + ∑ p, e p * ⟪((an s) (g p)) Ψ, ((an s) (g p)) Ψ⟫) * ((RT R φ e) f) f
  have := disc (a := A + ∑ p, e p * ⟪an s (g p) Ψ, an s (g p) Ψ⟫) (b := -⟪y, y⟫) (c := RT R φ e f f * ⟪y, y⟫) fun x => by have := k (x • y); ipx at this; /-> x : ℝ;  this : 2 * (x * ⟪y, y⟫) ≤ A + ∑ p, e p * ⟪((an s) (g p)) Ψ, ((an s) (g p)) Ψ⟫ + ((RT R φ e) f) f * (x * (x * ⟪y, y⟫))  ⊢ 0 ≤ A + ∑ p, e p * ⟪((an s) (g p)) Ψ, ((an s) (g p)) Ψ⟫ + 2 * -⟪y, y⟫ * x + ((RT R φ e) f) f * ⟪y, y⟫ * x ^ 2 -/ linarith
  --> this : (-⟪y, y⟫) ^ 2 ≤ (A + ∑ p, e p * ⟪((an s) (g p)) Ψ, ((an s) (g p)) Ψ⟫) * (((RT R φ e) f) f * ⟪y, y⟫)
  by_contra! l; /-> l : (A + ∑ p, e p * ⟪((an s) (g p)) Ψ, ((an s) (g p)) Ψ⟫) * ((RT R φ e) f) f < ⟪y, y⟫  ⊢ False -/ nlinarith
theorem ext_int (σ L : ι → Fn) (K : ι → ι → Space × Space → ℝ) (A : ℝ) (hσ : ∀ i, Integrable (σ i)) (hL : ∀ i, FockSpace.Bounded (L i)) (hK : ∀ i j, FockSpace.Bounded (K i j))
    (sy : ∀ i j y z, K i j (y, z) = K j i (z, y))
    (h : ∀ n (c : Fin n → ℝ) (i : Fin n → ι) (z : Fin n → Space), 0 ≤ A + 2 * ∑ k, c k * L (i k) (z k) + ∑ k, ∑ l, c k * c l * K (i k) (i l) (z k, z l)) :
    0 ≤ A + 2 * (∑ i, ∫ z, σ i z * L i z) + ∑ i, ∑ j, ∫ z : Space × Space, σ i z.1 * σ j z.2 * K i j z := by
  letI : MeasurableSpace ι := ⊤
  let m : Measure (ι × Space) := ∑ i, volume.map (Prod.mk i)
  have : SFinite m := by simp only [m, ← Measure.sum_fintype]; /-> ⊢ SFinite (Measure.sum fun i => Measure.map (Prod.mk i) volume) -/ infer_instance
  have cnt (F : ι × Space → ℝ) (h : ∀ i, Integrable fun z => F (i, z)) : Integrable F m ∧ ∫ y, F y ∂m = ∑ i, ∫ z, F (i, z) := by
    have k (i) (_ : i ∈ univ) : Integrable F (volume.map (Prod.mk i)) := (measurableEmbedding_prodMk_left i).integrable_map_iff.2 (h i)
    exact ⟨integrable_finset_sum_measure.2 k, (integral_finset_sum_measure k).trans (sc1 fun i _ => (measurableEmbedding_prodMk_left i).integral_map _)⟩
  have it (i j) {K} (hK : FockSpace.Bounded K) : Integrable (fun z : Space × Space => σ i z.1 * σ j z.2 * K z) := ((hσ i).mul_prod (hσ j)).mul_bdd hK.1.aestronglyMeasurable (.of_forall hK.2.choose_spec)
  refine le_of_forall_pos_le_add fun ε hε => ?_
  --> ε : ℝ;  hε : 0 < ε
  --> ⊢ 0 ≤ ((A + 2 * ∑ i, ∫ (z : Space), σ i z * L i z) + ∑ i, ∑ j, ∫ (z : Space × Space), σ i z.1 * σ j z.2 * K i j z) + ε
  have a0 : 0 ≤ A := by simpa using h 0 ![] ![] ![]
  obtain ⟨Q, eQ⟩ : ∃ Q : ι → ι → Space × Space → ℝ, Q = fun i j z => (A + ε) * K i j z + -1 * (L i z.1 * L j z.2) := ⟨_, rfl⟩
  have bL (i j) : FockSpace.Bounded fun z : Space × Space => L i z.1 * L j z.2 := ((hL i).comp measurable_fst).mul ((hL j).comp measurable_snd)
  have hQ (i j) : FockSpace.Bounded (Q i j) := eQ ▸ ((FockSpace.Bounded.const _).mul (hK i j)).add ((FockSpace.Bounded.const _).mul (bL i j))
  have pk : PosKernel fun x y : ι × Space => Q x.1 y.1 (x.2, y.2) := ⟨fun x y => by simp only [eQ]; rw [sy]; ring, fun n c x => by
    --> n : ℕ;  c : Fin n → ℝ;  x : Fin n → ι × Space
    --> ⊢ 0 ≤ ∑ i, ∑ j, c i * Q (x i).1 (x j).1 ((x i).2, (x j).2) * c j
    have := disc (a := A + ε) (b := ∑ k, c k * L (x k).1 (x k).2) (c := ∑ k, ∑ l, c k * c l * K (x k).1 (x l).1 ((x k).2, (x l).2)) fun t =>
      (h n (t * c ·) (fun k => (x k).1) fun k => (x k).2).trans (add_le_add (add_le_add (by linarith) (le_of_eq (by sums))) (le_of_eq (by sums)))
    --> this : (∑ k, c k * L (x k).1 (x k).2) ^ 2 ≤ (A + ε) * ∑ k, ∑ l, c k * c l * K (x k).1 (x l).1 ((x k).2, (x l).2)
    refine (sub_nonneg.2 this).trans_eq ?_
    --> ⊢ (A + ε) * ∑ k, ∑ l, c k * c l * K (x k).1 (x l).1 ((x k).2, (x l).2) - (∑ k, c k * L (x k).1 (x k).2) ^ 2 = …
    rw [sq, sum_mul_sum]; simp only [mul_sum, ← sum_sub_distrib, eQ]; /-> ⊢ ∑ x_1, ∑ x_2, ((A + ε) * (c x_1 * c x_2 * K (x x_1).1 (x x_2).1 ((x x_1).2, (x x_2).2)) - c x_1 * L (x x_1).1 (x x_1).2 * (c x_2 * L (x x_2).1 (x x_2).2)) = ∑ x_1, ∑ x_2, c x_1 * ((A + ε) * K (x x_1).1 (x x_2).1 ((x x_1).2, (x x_2).2) + -1 * (L (x x_1).1 (x x_1).2 * L (x x_2).1 (x x_2).2)) * c x_2 -/ sums⟩
  choose C hC using fun i : ι × ι => (hQ i.1 i.2).2
  --> C : ι × ι → ℝ;  hC : ∀ (i : ι × ι) (x : Space × Space), ‖Q i.1 i.2 x‖ ≤ C i
  obtain ⟨D, hD⟩ := Finite.exists_le C
  --> D : ℝ;  hD : ∀ (i : ι × ι), C i ≤ D
  have p := pk.integral_nonneg (σ := fun x => σ x.1 x.2) (m := m) (C := D)
    ((measurable_from_prod_countable_right (f := fun x : (ι × ι) × Space × Space => Q x.1.1 x.1.2 x.2) fun i => (hQ i.1 i.2).1).comp (f := fun x : (ι × Space) × ι × Space => ((x.1.1, x.2.1), x.1.2, x.2.2)) (by fun_prop))
    (fun x y => (hC (x.1, y.1) _).trans (hD _)) (cnt _ hσ).1
  --> p : 0 ≤ ∫ (y : ι × Space), σ y.1 y.2 * ∫ (z : ι × Space), Q y.1 z.1 (y.2, z.2) * σ z.1 z.2 ∂m ∂m
  have e1 (y : ι × Space) : σ y.1 y.2 * ∫ z, Q y.1 z.1 (y.2, z.2) * σ z.1 z.2 ∂m = ∑ j, ∫ z, σ y.1 y.2 * σ j z * Q y.1 j (y.2, z) := by
    rw [(cnt _ fun j => (hσ j).bdd_mul ((hQ y.1 j).1.comp measurable_prodMk_left).aestronglyMeasurable (.of_forall fun _ => hC (y.1, j) _)).2, mul_sum]
    --> ⊢ ∑ i, σ y.1 y.2 * ∫ (z : Space), Q y.1 (i, z).1 (y.2, (i, z).2) * σ (i, z).1 (i, z).2 = …
    refine sc1 fun j _ => ?_; rw [← integral_const_mul]; congr 1; ext; /-> j : ι;  x✝¹ : j ∈ univ;  x✝ : Space  ⊢ σ y.1 y.2 * (Q y.1 (j, x✝).1 (y.2, (j, x✝).2) * σ (j, x✝).1 (j, x✝).2) = σ y.1 y.2 * σ j x✝ * Q y.1 j (y.2, x✝) -/ ring
  simp only [e1] at p
  --> p : 0 ≤ ∫ (y : ι × Space), ∑ j, ∫ (z : Space), σ y.1 y.2 * σ j z * Q y.1 j (y.2, z) ∂m
  rw [(cnt _ fun i => integrable_finset_sum _ fun j _ => (it i j (hQ i j)).integral_prod_left).2] at p
  --> p : 0 ≤ ∑ i, ∫ (z : Space), ∑ j, ∫ (z_1 : Space), σ (i, z).1 (i, z).2 * σ j z_1 * Q (i, z).1 j ((i, z).2, z_1)
  replace p := p.trans_eq (c := (A + ε) * (∑ i, ∑ j, ∫ z : Space × Space, σ i z.1 * σ j z.2 * K i j z) - (∑ i, ∫ z, σ i z * L i z) ^ 2) (by
    --> ⊢ ∑ i, ∫ (z : Space), ∑ j, ∫ (z_1 : Space), σ (i, z).1 (i, z).2 * σ j z_1 * Q (i, z).1 j ((i, z).2, z_1) = ((A + ε) * …) - (∑ i, ∫ (z : Space), σ i z * L i z) ^ 2
    rw [sq, sum_mul_sum]; simp only [mul_sum, ← sum_sub_distrib]
    --> ⊢ ∑ x, ∫ (z : Space), ∑ x_1, ∫ (z_1 : Space), σ x z * σ x_1 z_1 * Q x x_1 (z, z_1) = ∑ x, ∑ x_1, (((A + ε) * ∫ (z : Space × Space), σ x z.1 * σ x_1 z.2 * K x x_1 z) - (∫ (z : Space), σ x z * L x z) * ∫ (z : Space), σ x_1 z * L x_1 z)
    refine sc1 fun i _ => (integral_finset_sum _ fun j _ => (it i j (hQ i j)).integral_prod_left).trans (sc1 fun j _ => (integral_prod _ (it i j (hQ i j))).symm.trans ?_)
    --> i : ι;  x✝¹ : i ∈ univ;  j : ι;  x✝ : j ∈ univ
    --> ⊢ ∫ (z : Space × Space), σ i z.1 * σ j z.2 * Q i j z ∂volume.prod volume = ((A + ε) * ∫ (z : Space × Space), σ i z.1 * σ j z.2 * K i j z) - (∫ (z : Space), σ i z * L i z) * ∫ (z : Space), σ j z * L j z
    rw [← integral_prod_mul]
    --> ⊢ … = … - ∫ (z : Space × Space), σ i z.1 * L i z.1 * (σ j z.2 * L j z.2) ∂volume.prod volume
    exact (hasI _ (it i j (hQ i j))).eq (((hasI _ (it i j (hK i j))).mul _).sub (hasI _ ((it i j (bL i j)).congr (.of_forall fun z => by ring)))) (.of_forall fun z => by simp only [eQ]; /-> z : Space × Space  ⊢ σ i z.1 * σ j z.2 * ((A + ε) * K i j z + -1 * (L i z.1 * L j z.2)) = (A + ε) * (σ i z.1 * σ j z.2 * K i j z) - … -/ ring))
  --> p : 0 ≤ ((A + ε) * ∑ i, ∑ j, ∫ (z : Space × Space), σ i z.1 * σ j z.2 * K i j z) - (∑ i, ∫ (z : Space), σ i z * L i z) ^ 2
  refine le_of_mul_le_mul_left ?_ (show 0 < A + ε by linarith)
  --> ⊢ (A + ε) * 0 ≤ (A + ε) * (… + ε)
  linarith [sq_nonneg (A + ε + ∑ i, ∫ z, σ i z * L i z)]
end
end Z
end
end

-- Module Ma1
section
noncomputable section
set_option maxHeartbeats 200000
namespace Z
open Real Finset QM Numerics
structure Gem where
  n : ℕ
  w : ℕ → ℝ
  σ : ℕ → Fn
  pos : ∀ i, 0 < w i
  tr : ∀ i, Trial (σ i)
section
variable {I X T : Type} [MeasureSpace X] {s : Finset I} {σ : I → X → ℝ} {pt : I → X → T} {L L' : T → ℝ} {v v' : ℝ}
def HG (s : Finset I) (σ : I → X → ℝ) (pt : I → X → T) (L : T → ℝ) (v : ℝ) : Prop :=
  (∀ i, FockSpace.Bounded fun z => L (pt i z)) ∧ HasI (fun z => ∑ i ∈ s, σ i z * L (pt i z)) v
theorem HG.add (h : HG s σ pt L v) (k : HG s σ pt L' v') : HG s σ pt (fun f => L f + L' f) (v + v') :=
  ⟨fun i => (h.1 i).add (k.1 i), (h.2.add k.2).cg (fun z => by simp only [mul_add, sum_add_distrib]) rfl⟩
theorem HG.mul (c) (h : HG s σ pt L v) : HG s σ pt (fun f => c * L f) (c * v) := ⟨fun i => (FockSpace.Bounded.const c).mul (h.1 i), (h.2.mul c).cg (fun z => by sums) rfl⟩
theorem HG.zero : HG s σ pt (fun _ => 0) 0 := ⟨fun _ => .const _, by simp [HasI]⟩
theorem HG.sum {J} (t : Finset J) {L : J → T → ℝ} {v : J → ℝ} (h : ∀ j ∈ t, HG s σ pt (L j) (v j)) : HG s σ pt (fun f => ∑ j ∈ t, L j f) (∑ j ∈ t, v j) := by
  induction t using Finset.cons_induction with
  --> h : ∀ j ∈ ∅, HG s σ pt (L j) (v j)  ⊢ HG s σ pt (fun f => ∑ j ∈ ∅, L j f) (∑ j ∈ ∅, v j)
  | empty => exact HG.zero
  --> a : J;  h✝ : a ∉ t
  --> ih : (∀ j ∈ t, HG s σ pt (L j) (v j)) → HG s σ pt (fun f => ∑ j ∈ t, L j f) (∑ j ∈ t, v j)
  --> h : ∀ j ∈ cons a t h✝, HG s σ pt (L j) (v j)
  --> ⊢ HG s σ pt (fun f => ∑ j ∈ cons a t h✝, L j f) (∑ j ∈ cons a t h✝, v j)
  | cons a t _ ih => simp only [sum_cons]; /-> ⊢ HG s σ pt (fun f => L a f + ∑ j ∈ t, L j f) (v a + ∑ j ∈ t, v j) -/ exact (h a (by simp)).add (ih fun j hj => h j (by simp [hj]))
theorem HG.cg (h : HG s σ pt L v) (l : ∀ i z, L (pt i z) = L' (pt i z)) (e : v = v') : HG s σ pt L' v' := by simpa only [HG, l, e] using h
theorem HG.of (hσ : ∀ i, Integrable (σ i)) (b : ∀ i, FockSpace.Bounded fun z => L (pt i z)) : HG s σ pt L (∑ i ∈ s, ∫ z, σ i z * L (pt i z)) :=
  ⟨b, HasI.sum _ fun i _ => hasI _ ((hσ i).mul_bdd (b i).1.aestronglyMeasurable (.of_forall (b i).2.choose_spec))⟩
theorem HG.val (h : HG s σ pt L v) (hσ : ∀ i, Integrable (σ i)) : v = ∑ i ∈ s, ∫ z, σ i z * L (pt i z) := h.2.2.symm.trans (HG.of hσ h.1).2.2
end
abbrev Has1 (G : Gem) (L : Fn → ℝ) (v : ℝ) := HG (range G.n) G.σ (fun i z => Ng (G.w i) z) L v
abbrev Has2 (G H : Gem) (K : Fn × Fn → ℝ) (v : ℝ) := HG (range G.n ×ˢ range H.n) (fun i (z : Space × Space) => G.σ i.1 z.1 * H.σ i.2 z.2) (fun i z => (Ng (G.w i.1) z.1, Ng (H.w i.2) z.2)) K v
theorem Gem.int (G : Gem) (i) : Integrable (G.σ i) := (G.tr i).rapid.integrable
theorem cg1 {G L L' v v'} (h : Has1 G L v) (l : ∀ f, Trial f → L f = L' f) (e : v = v') : Has1 G L' v' := h.cg (fun i z => l _ (trial_Ng (G.pos i) z)) e
theorem cg2 {G H L L' v v'} (h : Has2 G H L v) (l : ∀ f g, Trial f → Trial g → L (f, g) = L' (f, g)) (e : v = v') : Has2 G H L' v' :=
  h.cg (fun _ _ => l _ _ (trial_Ng (G.pos _) _) (trial_Ng (H.pos _) _)) e
theorem has_prod {G H L L' v v'} (h : Has1 G L v) (k : Has1 H L' v') : Has2 G H (fun f => L f.1 * L' f.2) (v * v') :=
  ⟨fun i => ((h.1 i.1).comp measurable_fst).mul ((k.1 i.2).comp measurable_snd), HasI.cg ⟨h.2.1.mul_prod k.2.1, integral_prod_mul (fun z => ∑ i ∈ range G.n, G.σ i z * L (Ng (G.w i) z)) fun z => ∑ i ∈ range H.n, H.σ i z * L' (Ng (H.w i) z)⟩
    (fun z => by rw [sum_mul_sum, sum_product]; sums) (congrArg₂ _ h.2.2 k.2.2)⟩
section
variable {α κ X : Type} [Fintype α] [Fintype κ] [Fintype X]
theorem ext_gem {G : α → Gem} {L : α → Fn → ℝ} {K : α → α → Fn × Fn → ℝ} {l : α → ℝ} {k : α → α → ℝ} (A : ℝ) (hL : ∀ a, Has1 (G a) (L a) (l a))
    (hK : ∀ a b, Has2 (G a) (G b) (K a b) (k a b)) (sy : ∀ a b f g, Trial f → Trial g → K a b (f, g) = K b a (g, f))
    (h : ∀ n (c : Fin n → ℝ) (i : Fin n → α) (f : Fin n → Fn), (∀ k, Trial (f k)) → 0 ≤ A + 2 * ∑ k, c k * L (i k) (f k) + ∑ k, ∑ l, c k * c l * K (i k) (i l) (f k, f l)) :
    0 ≤ A + 2 * ∑ a, l a + ∑ a, ∑ b, k a b := by
  have t (a i z) := trial_Ng ((G a).pos i) z
  --> t : ∀ (a : α) (i : ℕ) (z : Space), Trial (Ng ((G a).w i) z)
  refine (ext_int (ι := Σ a, Fin (G a).n) (fun i => (G i.1).σ i.2) _ _ A (fun i => Gem.int ..) (fun i => (hL i.1).1 i.2) (fun i j => (hK i.1 j.1).1 (i.2, j.2))
    (fun _ _ _ _ => sy _ _ _ _ (t ..) (t ..)) fun n c i z => h n c _ _ fun _ => t ..).trans_eq ?_
  --> ⊢ (A + 2 * ∑ i, ∫ (z : Space), (G i.fst).σ (↑i.snd) z * L i.fst ((fun i_1 z => Ng ((G i.fst).w i_1) z) (↑i.snd) z)) + ∑ i, ∑ j, ∫ (z : Space × Space), (G i.fst).σ (↑i.snd) z.1 * (G j.fst).σ (↑j.snd) z.2 * K i.fst j.fst ((fun i_1 z => (Ng ((G i.fst).w i_1.1) z.1, Ng ((G j.fst).w i_1.2) z.2)) (↑i.snd, ↑j.snd) z) = A + 2 * ∑ a, l a + ∑ a, ∑ b, k a b
  simp only [Fintype.sum_sigma, fun a => (hL a).val (G a).int, fun a b => (hK a b).val fun i => ((G a).int i.1).mul_prod ((G b).int i.2), sum_product, sum_range]
  exact congrArg _ (sc1 fun _ _ => sum_comm)
def Gems (φ g : κ → Fn) (R : Form) (U : Fn) (e : κ → ℝ) (la et : ℝ) (GP UG : α → κ × κ → ℝ) (C : α → α → ℝ) : Prop := ∃ (G : α → Gem) (Ex : α → ℝ),
  (∀ a x, Has1 (G a) (fun f => Dot (φ x.1) f * Dot (φ x.2) f) (GP a x)) ∧ (∀ a x, Has1 (G a) (fun f => Bil U (g x.1 * f) (g x.2 * f)) (UG a x)) ∧
  (∀ a b, Has2 (G a) (G b) (fun f => Bil U (f.1 * f.2) (f.1 * f.2) + 2 / la * (R f.1 f.2 * Dot (Fp (PP φ g) f.1) (Fp (PP φ g) f.2))) (C a b)) ∧
  (∀ a, Has2 (G a) (G a) (fun f => R f.1 f.2 * RT R φ e f.1 f.2) (Ex a)) ∧ ∑ a, Ex a ≤ et
def Mf {T : Type*} (ip : T → T → ℝ) (U : X → X → ℝ) (GP UG : α → X → ℝ) (C : α → α → ℝ) (c : α → T) (v w : X → T) : ℝ :=
  2 * ∑ x, ip (w x) (v x) - ∑ x, ∑ y, U x y * ip (w x) (w y) + 2 * ∑ a, ∑ x, ip (c a) (v x) * GP a x - 2 * ∑ a, ∑ x, ip (c a) (w x) * UG a x - ∑ a, ∑ b, ip (c a) (c b) * C a b
def Dom (Y U : X → X → ℝ) (O GP UG : α → X → ℝ) (C : α → α → ℝ) : Prop :=
  ∀ v : X → ℝ, ∃ w, ∑ x, ∑ y, Y x y * (v x * v y) ≤ Mf (· * ·) U GP UG C (fun a => ∑ x, O a x * v x) v w
theorem Dom.vec {Y U : X → X → ℝ} {O GP UG : α → X → ℝ} {C} (h : Dom Y U O GP UG C) (v : X → Fock) :
    ∃ w, ∑ x, ∑ y, Y x y * ⟪v x, v y⟫ ≤ Mf (inner ℝ) U GP UG C (fun a => ∑ x, O a x • v x) v w := by
  obtain ⟨n, e, -, -, o, p⟩ := onb v
  --> n : ℕ;  e : Fin n → Fock;  o : ∀ (a b : Fin n), ⟪e a, e b⟫ = if a = b then 1 else 0
  --> p : ∀ (x : Fock) (k : X), ⟪x, v k⟫ = ∑ a, ⟪e a, x⟫ * ⟪e a, v k⟫
  choose w hw using fun a => h fun x => ⟪e a, v x⟫
  --> w : Fin n → X → ℝ
  --> hw : ∀ (a : Fin n), ∑ x, ∑ y, Y x y * (⟪e a, v x⟫ * ⟪e a, v y⟫) ≤ Mf (fun x1 x2 => x1 * x2) U GP UG C (fun a_1 => ∑ x, O a_1 x * ⟪e a, v x⟫) (fun x => ⟪e a, v x⟫) (w a)
  obtain ⟨W, hW⟩ : ∃ W : X → Fock, ∀ x, W x = ∑ a, w a x • e a := ⟨_, fun _ => rfl⟩
  obtain ⟨c, hc⟩ : ∃ c : α → Fock, ∀ a, ∑ x, O a x • v x = c a := ⟨_, fun _ => rfl⟩
  have e1 (a x) : ⟪e a, W x⟫ = w a x := by rw [hW]; ipx; /-> ⊢ ∑ x_1, w x_1 x * ⟪e a, e x_1⟫ = w a x -/ simp [o]
  have e2 (u x) : ⟪u, W x⟫ = ∑ a, ⟪e a, u⟫ * w a x := by rw [hW]; ipx; /-> ⊢ ∑ x_1, w x_1 x * ⟪u, e x_1⟫ = ∑ a, ⟪e a, u⟫ * w a x -/ exact sc1 fun _ _ => by rw [real_inner_comm, mul_comm]
  have e3 (a b) : ∑ x, O b x * ⟪e a, v x⟫ = ⟪e a, c b⟫ := by rw [← hc]; /-> ⊢ ∑ x, O b x * ⟪e a, v x⟫ = ⟪e a, ∑ x, O b x • v x⟫ -/ ipx
  have e4 (u b) : ⟪u, c b⟫ = ∑ a, ⟪e a, u⟫ * ⟪e a, c b⟫ := by rw [← hc]; ipx; simp only [p u]; /-> ⊢ ∑ x, O b x * ∑ a, ⟪e a, u⟫ * ⟪e a, v x⟫ = ∑ x, ⟪e x, u⟫ * ∑ x_1, O b x_1 * ⟪e x, v x_1⟫ -/ sums
  refine ⟨W, le_of_eq_of_le ?_ ((sum_le_sum fun a (_ : a ∈ univ) => hw a).trans_eq ?_)⟩
  --> ⊢ ∑ x, ∑ y, Y x y * ⟪v x, v y⟫ = ∑ i, ∑ x, ∑ y, Y x y * (⟪e i, v x⟫ * ⟪e i, v y⟫)
  · simp only [p (v _)]; /-> ⊢ ∑ x, ∑ x_1, Y x x_1 * ∑ a, ⟪e a, v x⟫ * ⟪e a, v x_1⟫ = ∑ i, ∑ x, ∑ y, Y x y * (⟪e i, v x⟫ * ⟪e i, v y⟫) -/ sums
  --> ⊢ ∑ i, Mf (fun x1 x2 => x1 * x2) U GP UG C (fun a => ∑ x, O a x * ⟪e i, v x⟫) (fun x => ⟪e i, v x⟫) (w i) = Mf (inner ℝ) U GP UG C (fun a => ∑ x, O a x • v x) v W
  simp only [Mf, hc, e3, p (W _), p (c _), e2 (W _), e2 (c _), e1, e4 (c _), sum_add_distrib, sum_sub_distrib]
  refine congrArg₂ _ (congrArg₂ _ (congrArg₂ _ (congrArg₂ _ ?_ ?_) ?_) ?_) ?_ <;> sums
theorem gem_pair {φ g : κ → Fn} {R U e la et} {GP UG : α → κ × κ → ℝ} {C} (h : Gems φ g R U e la et GP UG C) (hg : ∀ p, Trial (g p)) (he : ∀ p, 0 < e p) (hl : 0 < la)
    (r1 : ∀ f g, Trial f → Trial g → R f g = R g f) (r2 : ∀ f, Trial f → 0 ≤ R f f) {Ψ s t W} {A E : ℕ → ℝ} (v1 : ∀ s, V1 Ψ s (PP φ g) R (A s)) (v2 : V2 Ψ s t U W)
    (hE : ∀ s, A s + ∑ p, e p * ⟪an s (g p) Ψ, an s (g p) Ψ⟫ = E s) (c : α → Fock) (hc : ∀ t f, ∑ a, ⟪an t f (c a), an t f (c a)⟫ ≤ ⟪an t f Ψ, an t f Ψ⟫) (w) :
    Mf (inner ℝ) (fun x y : κ × κ => Bil U (g x.1 * g y.1) (g x.2 * g y.2)) GP UG C c (fun x => an t (g x.2) (an s (g x.1) Ψ)) w ≤ W + (la * (A s + A t) + (E s + E t) / la * et) := by
  classical
  obtain ⟨G, Ex, h1, h2, h3, h4, h5⟩ := h
  --> G : α → Gem;  Ex : α → ℝ
  --> h1 : ∀ (a : α) (x : κ × κ), Has1 (G a) (fun f => (Dot (φ x.1)) f * (Dot (φ x.2)) f) (GP a x)
  --> h2 : ∀ (a : α) (x : κ × κ), Has1 (G a) (fun f => ((Bil U) (g x.1 * f)) (g x.2 * f)) (UG a x)
  --> h3 : ∀ (a b : α), Has2 (G a) (G b) (fun f => ((Bil U) (f.1 * f.2)) (f.1 * f.2) + 2 / la * ((R f.1) f.2 * (Dot ((Fp (PP φ g)) f.1)) ((Fp (PP φ g)) f.2))) (C a b)
  --> h4 : ∀ (a : α), Has2 (G a) (G a) (fun f => (R f.1) f.2 * ((RT R φ e) f.1) f.2) (Ex a)
  --> h5 : ∑ a, Ex a ≤ et
  have E0 (s) : 0 ≤ E s := hE s ▸ add_nonneg (v1 s).nn (sum_nonneg fun p _ => mul_nonneg (he p).le real_inner_self_nonneg)
  have h6 (a b) : Has2 (G a) (G b) (fun f => if a = b then R f.1 f.2 * RT R φ e f.1 f.2 else 0) (if a = b then Ex a else 0) := by
    split_ifs with k; /-> k : a = b  ⊢ Has2 (G a) (G b) (fun f => (R f.1) f.2 * ((RT R φ e) f.1) f.2) (Ex a) -/ exacts [k ▸ h4 a, HG.zero]
  have := ext_gem (W + la * (A s + A t) + ∑ x, ∑ y, Bil U (g x.1 * g y.1) (g x.2 * g y.2) * ⟪w x, w y⟫ - 2 * ∑ x, ⟪w x, an t (g x.2) (an s (g x.1) Ψ)⟫)
    (fun a => (HG.sum univ fun x _ => (h2 a x).mul ⟪c a, w x⟫).add ((HG.sum univ fun x _ => (h1 a x).mul ⟪c a, an t (g x.2) (an s (g x.1) Ψ)⟫).mul (-1)))
    (fun a b => ((h3 a b).mul ⟪c a, c b⟫).add ((h6 a b).mul ((E s + E t) / la))) (fun a b f k hf hk => by
      --> a b : α;  f k : Space → ℝ;  hf : Trial f;  hk : Trial k  ⊢ (long)
      simp only [RT_apply, r1 f k hf hk, mul_comm f k, real_inner_comm (c a), Dot_comm (Fp _ f), @eq_comm _ a b, mul_comm (Dot (φ _) f)]) fun n x i f hf => by
      --> n : ℕ;  x : Fin n → ℝ;  i : Fin n → α;  f : Fin n → Space → ℝ;  hf : ∀ (k : Fin n), Trial (f k)
      --> ⊢ (long)
      have p1 := half (v1 s) r1 r2 (hE t ▸ (v1 t).plus he r2) c (hc t) hl i f hf x
      --> p1 : 0 ≤ la * A s + 2 * ∑ k, x k * ⟪c (i k), ((an t) ((Fp (PP φ g)) (f k))) (((an s) (f k - (PP φ g) (f k))) Ψ)⟫ + ∑ k, ∑ l, x k * x l * ((R (f k)) (f l) * ((Dot ((Fp (PP φ g)) (f k))) ((Fp (PP φ g)) (f l)) * ⟪c (i k), c (i l)⟫ + (if i k = i l then E t else 0) * ((RT R φ e) (f k)) (f l)) / la)
      --> ⊢ (long)
      have p2 := half (v1 t) r1 r2 (hE s ▸ (v1 s).plus he r2) c (hc s) hl i f hf fun k => -x k
      --> p2 : 0 ≤ la * A t + 2 * ∑ k, -x k * ⟪c (i k), ((an s) ((Fp (PP φ g)) (f k))) (((an t) (f k - (PP φ g) (f k))) Ψ)⟫ + ∑ k, ∑ l, -x k * -x l * ((R (f k)) (f l) * ((Dot ((Fp (PP φ g)) (f k))) ((Fp (PP φ g)) (f l)) * ⟪c (i k), c (i l)⟫ + (if i k = i l then E s else 0) * ((RT R φ e) (f k)) (f l)) / la)
      --> ⊢ (long)
      have tt : ∀ k, Trial (Sum.elim g f k) := by rintro (k | k); /-> k : κ  ⊢ Trial (Sum.elim g f (Sum.inl k)) -/ exacts [hg k, hf k]
      have p3 := v2 (κ × κ ⊕ Fin n) (Sum.elim (g ·.1) f) (Sum.elim (g ·.2) f) (Sum.elim w fun k => x k • c (i k)) (by rintro (k | k); exacts [hg _, hf k]) (by rintro (k | k); /-> k : κ × κ  ⊢ Trial (Sum.elim (fun x => g x.2) f (Sum.inl k)) -/ exacts [hg _, hf k])
      --> p3 : 2 * ∑ k, ⟪Sum.elim w (fun k => x k • c (i k)) k, ((an t) (Sum.elim (fun x => g x.2) f k)) (((an s) (Sum.elim (fun x => g x.1) f k)) Ψ)⟫ ≤ W + ∑ k, ∑ l, ((Bil U) (Sum.elim (fun x => g x.1) f k * Sum.elim (fun x => g x.1) f l)) (Sum.elim (fun x => g x.2) f k * Sum.elim (fun x => g x.2) f l) * ⟪Sum.elim w (fun k => x k • c (i k)) k, Sum.elim w (fun k => x k • c (i k)) l⟫
      --> ⊢ (long)
      simp only [Fintype.sum_sum_type, Sum.elim_inl, Sum.elim_inr, sum_add_distrib, real_inner_smul_left, real_inner_smul_right] at p3
      have this {a1 a2 a3 a4 a5 a6 a7 a8 a9 a10 b1 b2 : ℝ} (p1 : 0 ≤ la * A s + 2 * a1 + a2) (p2 : 0 ≤ la * A t + 2 * a3 + a4) (p3 : 2 * (a5 + a6) ≤ W + (a7 + a8 + (a9 + a10)))
        (e1 : a8 = a9) (e2 : a1 + a3 + a8 - a6 = b1) (e3 : a2 + a4 + a10 = b2) : 0 ≤ W + la * (A s + A t) + a7 - 2 * a5 + 2 * b1 + b2 := by linarith
      refine this p1 p2 p3 (sc2 fun y _ => sc1 fun k _ => by rw [real_inner_comm, mul_comm (f k), mul_comm (f k)]) ?_ ?_ <;> clear p1 p2 p3 this <;> simp only [← sum_add_distrib, ← sum_sub_distrib]
      · refine sc1 fun k _ => ?_
        --> k : Fin n;  x✝ : k ∈ univ  ⊢ (long)
        have e1 : ∑ y : κ × κ, ⟪c (i k), an t (g y.2) (an s (g y.1) Ψ)⟫ * (Dot (φ y.1) (f k) * Dot (φ y.2) (f k)) = ⟪c (i k), an t (PP φ g (f k)) (an s (PP φ g (f k)) Ψ)⟫ := by
          simp only [PP_apply, Fintype.sum_prod_type, map_sum, map_smul, LinearMap.sum_apply, LinearMap.smul_apply]; ipx; /-> ⊢ ∑ x, ∑ x_1, ⟪c (i k), ((an t) (g x_1)) (((an s) (g x)) Ψ)⟫ * ((Dot (φ x)) (f k) * (Dot (φ x_1)) (f k)) = ∑ x, (Dot (φ x)) (f k) * ∑ x_1, (Dot (φ x_1)) (f k) * ⟪c (i k), ((an t) (g x_1)) (((an s) (g x)) Ψ)⟫ -/ sums
        have e2 : ∑ y : κ × κ, Bil U (f k * g y.1) (f k * g y.2) * (x k * ⟪c (i k), w y⟫) = x k * ∑ y, ⟪c (i k), w y⟫ * Bil U (g y.1 * f k) (g y.2 * f k) := by
          simp only [mul_comm (f k)]; /-> ⊢ ∑ x_1, ((Bil U) (g x_1.1 * f k)) (g x_1.2 * f k) * (x k * ⟪c (i k), w x_1⟫) = … -/ sums
        rw [e1, e2, an_an s t]; generalize PP φ g = P; simp only [Fp]; bil; ipx; simp only [LinearMap.id_apply]; /-> P : (Space → ℝ) →ₗ[ℝ] Space → ℝ  ⊢ (long) -/ ring
      · exact sc1 fun k _ => sc1 fun l _ => by split_ifs <;> ring
  --> this : 0 ≤ W + la * (A s + A t) + ∑ x, ∑ y, ((Bil U) (g x.1 * g y.1)) (g x.2 * g y.2) * ⟪w x, w y⟫ - 2 * ∑ x, ⟪w x, ((an t) (g x.2)) (((an s) (g x.1)) Ψ)⟫ + 2 * ∑ a, (∑ j, ⟪c a, w j⟫ * UG a j + -1 * ∑ j, ⟪c a, ((an t) (g j.2)) (((an s) (g j.1)) Ψ)⟫ * GP a j) + ∑ a, ∑ b, (⟪c a, c b⟫ * C a b + (E s + E t) / la * if a = b then Ex a else 0)
  simp only [sum_add_distrib, ← mul_sum, sum_ite_eq, mem_univ, if_true] at this
  --> this : 0 ≤ … + 2 * (∑ x, ∑ j, ⟪c x, w j⟫ * UG x j + -1 * ∑ i, ∑ j, ⟪c i, …⟫ * GP i j) + (∑ x, ∑ x_1, ⟪c x, c x_1⟫ * C x x_1 + (E s + E t) / la * ∑ i, Ex i)
  have k := mul_le_mul_of_nonneg_left h5 (div_nonneg (add_nonneg (E0 s) (E0 t)) hl.le)
  --> k : (E s + E t) / la * ∑ a, Ex a ≤ (E s + E t) / la * et
  simp only [Mf]; /-> ⊢ 2 * ∑ x, ⟪w x, …⟫ - ∑ x, ∑ x_1, ((Bil U) (g x.1 * g x_1.1)) (g x.2 * g x_1.2) * ⟪w x, w x_1⟫ + 2 * ∑ x, ∑ x_1, ⟪c x, ((an t) (g x_1.2)) (((an s) (g x_1.1)) Ψ)⟫ * GP x x_1 - 2 * ∑ a, ∑ x, ⟪c a, w x⟫ * UG a x - ∑ a, ∑ b, ⟪c a, c b⟫ * C a b ≤ … -/ linarith
def ga1 (Ψ : Fock) (g : κ → Fn) (p q : κ) : ℝ := ∑ s ∈ range 2, ⟪an s (g p) Ψ, an s (g q) Ψ⟫
def ga2 (Ψ : Fock) (g : κ → Fn) (x y : κ × κ) : ℝ := ∑ s ∈ range 2, ∑ t ∈ range 2, ⟪an t (g x.2) (an s (g x.1) Ψ), an t (g y.2) (an s (g y.1) Ψ)⟫
theorem gem_all {φ g : κ → Fn} {R U e la et} {O GP UG : α → κ × κ → ℝ} {C Y} (h : Gems φ g R U e la et GP UG C) (hg : ∀ p, Trial (g p)) (n : ∀ p, Dot (g p) (g p) = 1)
    (he : ∀ p, 0 < e p) (hl : 0 < la) (le : la + et / la ≤ 1) (r1 : ∀ f g, Trial f → Trial g → R f g = R g f) (r2 : ∀ f, Trial f → 0 ≤ R f f)
    (o1 : ∀ a x, O a x.swap = O a x) (o2 : ∑ a, (∑ x, |O a x|) ^ 2 ≤ 1) (d : Dom Y (fun x y : κ × κ => Bil U (g x.1 * g y.1) (g x.2 * g y.2)) O GP UG C)
    {Ψ} {A : ℕ → ℝ} {W : ℕ → ℕ → ℝ} (v1 : ∀ s, V1 Ψ s (PP φ g) R (A s)) (v2 : ∀ s t, V2 Ψ s t U (W s t)) :
    (∑ x, ∑ y, Y x y * ga2 Ψ g x y) / 2 - et / la * ∑ p, e p * ga1 Ψ g p p ≤ ∑ s ∈ range 2, A s + (∑ s ∈ range 2, ∑ t ∈ range 2, W s t) / 2 := by
  obtain ⟨E, hE⟩ : ∃ E : ℕ → ℝ, ∀ s, A s + ∑ p, e p * ⟪an s (g p) Ψ, an s (g p) Ψ⟫ = E s := ⟨_, fun _ => rfl⟩
  have nn (s p u) : ‖an s (g p) u‖ ≤ ‖u‖ := by
    have := real_inner_self_nonneg.trans_eq (cr_cr s (g p) (g p) u u)
    --> this : 0 ≤ (Dot (g p)) (g p) * ⟪u, u⟫ - ⟪((an s) (g p)) u, ((an s) (g p)) u⟫
    simp only [n, real_inner_self_eq_norm_sq] at this; /-> this : 0 ≤ 1 * ‖u‖ ^ 2 - ‖((an s) (g p)) u‖ ^ 2 -/ exact le_of_sq_le_sq (by linarith) (norm_nonneg _)
  have k (s t) : ∑ x, ∑ y, Y x y * ⟪an t (g x.2) (an s (g x.1) Ψ), an t (g y.2) (an s (g y.1) Ψ)⟫ ≤ W s t + if s = t then 0 else la * (A s + A t) + (E s + E t) / la * et := by
    obtain ⟨w, hw⟩ := d.vec fun x => an t (g x.2) (an s (g x.1) Ψ)
    --> w : κ × κ → Fock
    --> hw : ∑ x, ∑ y, Y x y * ⟪((an t) (g x.2)) (((an s) (g x.1)) Ψ), ((an t) (g y.2)) (((an s) (g y.1)) Ψ)⟫ ≤ Mf (inner ℝ) (fun x y => ((Bil U) (g x.1 * g y.1)) (g x.2 * g y.2)) GP UG C (fun a => ∑ x, O a x • ((an t) (g x.2)) (((an s) (g x.1)) Ψ)) (fun x => ((an t) (g x.2)) (((an s) (g x.1)) Ψ)) w
    refine hw.trans ?_; clear hw; split_ifs with k
    --> k : s = t
    --> ⊢ Mf (inner ℝ) (fun x y => ((Bil U) (g x.1 * g y.1)) (g x.2 * g y.2)) GP UG C (fun a => ∑ x, O a x • …) (fun x => ((an t) (g x.2)) (((an s) (g x.1)) Ψ)) w ≤ W s t + 0
    · subst k
      --> ⊢ Mf (inner ℝ) … GP UG C (fun a => ∑ x, O a x • ((an s) (g x.2)) (((an s) (g x.1)) Ψ)) (fun x => ((an s) (g x.2)) (((an s) (g x.1)) Ψ)) w ≤ W s s + 0
      have z (a u) : ⟪∑ x, O a x • an s (g x.2) (an s (g x.1) Ψ), u⟫ = 0 := by
        ipx; rw [← neg_eq_self, ← sum_neg_distrib]
        --> ⊢ ∑ x, -(O a x * ⟪…, u⟫) = ∑ x, O a x * ⟪((an s) (g x.2)) (((an s) (g x.1)) Ψ), u⟫
        exact Fintype.sum_equiv (.prodComm _ _) _ _ fun x => by rw [an_an]; /-> x : κ × κ  ⊢ -(O a x * ⟪-((an s) (g x.1)) (((an s) (g x.2)) Ψ), u⟫) = O a ((Equiv.prodComm κ κ) x) * ⟪((an s) (g ((Equiv.prodComm κ κ) x).2)) (((an s) (g ((Equiv.prodComm κ κ) x).1)) Ψ), u⟫ -/ simp [o1]
      have := v2 s s (κ × κ) (g ·.1) (g ·.2) w (fun _ => hg _) fun _ => hg _
      --> this : 2 * ∑ k, ⟪w k, ((an s) (g k.2)) (((an s) (g k.1)) Ψ)⟫ ≤ W s s + ∑ k, ∑ l, ((Bil U) (g k.1 * g l.1)) (g k.2 * g l.2) * ⟪w k, w l⟫
      simp only [Mf, z, zero_mul, sum_const_zero]; /-> ⊢ 2 * ∑ x, ⟪w x, …⟫ - ∑ x, ∑ x_1, ((Bil U) (g x.1 * g x_1.1)) (g x.2 * g x_1.2) * ⟪w x, w x_1⟫ + 2 * 0 - 2 * 0 - 0 ≤ W s s + 0 -/ linarith
    --> k : ¬s = t
    --> ⊢ Mf (inner ℝ) (fun x y => ((Bil U) (g x.1 * g y.1)) (g x.2 * g y.2)) GP UG C (fun a => ∑ x, O a x • …) (fun x => ((an t) (g x.2)) (((an s) (g x.1)) Ψ)) w ≤ W s t + (la * (A s + A t) + (E s + E t) / la * et)
    refine gem_pair h hg he hl r1 r2 v1 (v2 s t) hE _ (fun r f => ?_) w
    --> r : ℕ;  f : Space → ℝ
    --> ⊢ ∑ a, ⟪((an r) f) (∑ x, …), ((an r) f) (∑ x, O a x • …)⟫ ≤ ⟪((an r) f) Ψ, ((an r) f) Ψ⟫
    simp only [real_inner_self_eq_norm_sq]
    --> ⊢ ∑ x, ‖((an r) f) (∑ x_1, O x x_1 • ((an t) (g x_1.2)) (((an s) (g x_1.1)) Ψ))‖ ^ 2 ≤ ‖((an r) f) Ψ‖ ^ 2
    refine le_trans ?_ (mul_le_of_le_one_left (sq_nonneg _) o2)
    --> ⊢ … ≤ (∑ a, (∑ x, |O a x|) ^ 2) * ‖((an r) f) Ψ‖ ^ 2
    rw [sum_mul]; refine sum_le_sum fun a _ => ?_
    --> a : α;  x✝ : a ∈ univ
    --> ⊢ ‖((an r) f) (∑ x, O a x • ((an t) (g x.2)) (((an s) (g x.1)) Ψ))‖ ^ 2 ≤ (∑ x, |O a x|) ^ 2 * ‖((an r) f) Ψ‖ ^ 2
    rw [← mul_pow, map_sum, sum_mul]; refine pow_le_pow_left₀ (norm_nonneg _) (norm_sum_le_of_le _ fun x _ => ?_) 2
    --> x : κ × κ;  x✝ : x ∈ univ
    --> ⊢ ‖((an r) f) (O a x • ((an t) (g x.2)) (((an s) (g x.1)) Ψ))‖ ≤ |O a x| * ‖((an r) f) Ψ‖
    rw [map_smul, norm_smul, an_an r, an_an r, map_neg, neg_neg]
    --> ⊢ ‖O a x‖ * ‖((an t) (g x.2)) (((an s) (g x.1)) (((an r) f) Ψ))‖ ≤ |O a x| * ‖((an r) f) Ψ‖
    exact mul_le_mul_of_nonneg_left ((nn ..).trans (nn ..)) (abs_nonneg _)
  have k0 := k 0 0; have k1 := k 0 1; have k2 := k 1 0; have k3 := k 1 1
  --> k0 : ∑ x, ∑ y, Y x y * ⟪((an 0) (g x.2)) (((an 0) (g x.1)) Ψ), ((an 0) (g y.2)) (((an 0) (g y.1)) Ψ)⟫ ≤ W 0 0 + if 0 = 0 then 0 else la * (A 0 + A 0) + (E 0 + E 0) / la * et
  --> k1 : ∑ x, ∑ y, Y x y * ⟪((an 1) (g x.2)) (((an 0) (g x.1)) Ψ), ((an 1) (g y.2)) (((an 0) (g y.1)) Ψ)⟫ ≤ W 0 1 + if 0 = 1 then 0 else la * (A 0 + A 1) + (E 0 + E 1) / la * et
  --> k2 : ∑ x, ∑ y, Y x y * ⟪((an 0) (g x.2)) (((an 1) (g x.1)) Ψ), ((an 0) (g y.2)) (((an 1) (g y.1)) Ψ)⟫ ≤ W 1 0 + if 1 = 0 then 0 else la * (A 1 + A 0) + (E 1 + E 0) / la * et
  --> k3 : ∑ x, ∑ y, Y x y * ⟪((an 1) (g x.2)) (((an 1) (g x.1)) Ψ), ((an 1) (g y.2)) (((an 1) (g y.1)) Ψ)⟫ ≤ W 1 1 + if 1 = 1 then 0 else la * (A 1 + A 1) + (E 1 + E 1) / la * et
  simp only [if_true, zero_ne_one, one_ne_zero, if_false, ← hE] at k0 k1 k2 k3
  --> k0 : ∑ x, ∑ y, Y x y * ⟪((an 0) (g x.2)) (((an 0) (g x.1)) Ψ), ((an 0) (g y.2)) (((an 0) (g y.1)) Ψ)⟫ ≤ W 0 0 + 0
  --> k1 : … ≤ W 0 1 + (la * (A 0 + A 1) + (A 0 + ∑ p, e p * ⟪((an 0) (g p)) Ψ, ((an 0) (g p)) Ψ⟫ + (A 1 + ∑ p, e p * ⟪((an 1) (g p)) Ψ, ((an 1) (g p)) Ψ⟫)) / la * et)
  --> k2 : … ≤ W 1 0 + (la * (A 1 + A 0) + (A 1 + ∑ p, e p * ⟪((an 1) (g p)) Ψ, ((an 1) (g p)) Ψ⟫ + (A 0 + ∑ p, e p * ⟪((an 0) (g p)) Ψ, ((an 0) (g p)) Ψ⟫)) / la * et)
  --> k3 : ∑ x, ∑ y, Y x y * ⟪((an 1) (g x.2)) (((an 1) (g x.1)) Ψ), ((an 1) (g y.2)) (((an 1) (g y.1)) Ψ)⟫ ≤ W 1 1 + 0
  simp only [ga1, ga2, sum_range_succ, sum_range_zero, zero_add, mul_add, sum_add_distrib]
  have := mul_le_of_le_one_left (add_nonneg (v1 0).nn (v1 1).nn) le
  --> this : (la + et / la) * (A 0 + A 1) ≤ A 0 + A 1  ⊢ (long)
  simp only [div_eq_mul_inv _ la] at *; /-> le : la + et * la⁻¹ ≤ 1;  k : ∀ (s t : ℕ), … ≤ W s t + if s = t then 0 else la * (A s + A t) + (E s + E t) * la⁻¹ * et;  k1 : … ≤ W 0 1 + (la * (A 0 + A 1) + … * la⁻¹ * et);  k2 : … ≤ W 1 0 + (la * (A 1 + A 0) + … * la⁻¹ * et);  this : (la + et * la⁻¹) * (A 0 + A 1) ≤ A 0 + A 1  ⊢ (long) -/ linarith
theorem master {φ g : κ → Fn} {R U e la et} {O GP UG : α → κ × κ → ℝ} {C Y} (h : Gems φ g R U e la et GP UG C) (hg : ∀ p, Trial (g p)) (n : ∀ p, Dot (g p) (g p) = 1)
    (he : ∀ p, 0 < e p) (hl : 0 < la) (le : la + et / la ≤ 1) (r1 : ∀ f g, Trial f → Trial g → R f g = R g f)
    (o1 : ∀ a x, O a x.swap = O a x) (o2 : ∑ a, (∑ x, |O a x|) ^ 2 ≤ 1) (d : Dom Y (fun x y : κ × κ => Bil U (g x.1 * g y.1) (g x.2 * g y.2)) O GP UG C)
    {V W : Fn} (hV : Weight V) (hU : Weight U) (hW : ∀ N (i j : Fin N), Weight fun x : Config N => W (x i - x j)) (Z : κ → κ → ℝ)
    (ob : ∀ f u, Trial f → Trial u → 2 * Dot (f - PP φ g f) u ≤ Kin u u + Ov V u u - ∑ p, ∑ q, Z p q * (Dot (g p) u * Dot (g q) u) + R f f)
    (uw : ∀ x, x ≠ 0 → ∀ a b, 2 * a * b ≤ U x * a ^ 2 + W x * b ^ 2) {k0 : ℝ}
    (pot : ∀ x : Config 13, k0 + ∑ i, V (x i) + 1 / 2 * ∑ i, ∑ j ∈ Iio i, (W (x i - x j) + W (x j - x i)) ≤ (molecule 13 7 nuclei).potential x)
    {ψ} (hψ : (molecule 13 7 nuclei).IsState ψ) :
    k0 + ∑ p, ∑ q, Z p q * ga1 (Fock.embed 7 ψ) g p q + (∑ x, ∑ y, Y x y * ga2 (Fock.embed 7 ψ) g x y) / 2 - et / la * ∑ p, e p * ga1 (Fock.embed 7 ψ) g p p ≤ (molecule 13 7 nuclei).energy ψ := by
  have t : Test ψ := ⟨hψ.1, hψ.2.1⟩
  have p1 := gem_all h hg n he hl le r1 (fun f hf => by simpa only [map_zero, mul_zero, sum_const_zero, sub_self, zero_add] using ob f 0 hf trials.zero_mem) o1 o2 d
    (v1_of hψ.2.2.1 t hV g Z ob) (v2_of hψ.2.2.1 t hU (hW 2 0 1) uw)
  rw [sum_sub_distrib, ← sum_by_spin, ← sum_pairs_by_spin] at p1
  --> p1 : (∑ x, ∑ y, Y x y * ga2 (Fock.embed 7 ψ) g x y) / 2 - et / la * ∑ p, e p * ga1 (Fock.embed 7 ψ) g p p ≤ ∑ i, ((∫ (x : Config 13), gradSqOf i ψ x) / 2 + ∫ (x : Config 13), V (x i) * ψ x ^ 2) - ∑ x ∈ range 2, ∑ p, ∑ q, Z p q * ⟪((an x) (g p)) (Fock.embed 7 ψ), ((an x) (g q)) (Fock.embed 7 ψ)⟫ + (∑ i, ∑ j < i, ((∫ (x : Config 13), W (x i - x j) * ψ x ^ 2) + ∫ (x : Config 13), W (x j - x i) * ψ x ^ 2)) / 2
  have iw {V : Config 13 → ℝ} (hV : Weight V) := hasI fun y => V y * ψ y ^ 2
  --> iw : ∀ {V : Config 13 → ℝ}, Weight V → HasI (fun y => V y * ψ y ^ 2) (∫ (x : Config 13), V x * ψ x ^ 2)
  have w := (regular_molecule 13 7 nuclei).weight
  --> w : Weight (molecule 13 7 nuclei).potential
  have p2 := ((((hasI fun y => ψ y ^ 2).mul k0).add (HasI.sum univ fun i _ => iw (V := fun x => V (x i)) (by fun_prop))).add
    ((HasI.sum univ fun i _ => HasI.sum (Iio i) fun j _ => (iw (hW _ i j)).add (iw (hW _ j i))).mul (1 / 2))).le (iw w)
    (.of_forall fun x => le_of_eq_of_le (by simp only [← add_mul, ← sum_mul]; ring) (mul_le_mul_of_nonneg_right (pot x) (sq_nonneg (ψ x))))
  --> p2 : ((k0 * ∫ (x : Fin 13 → Space), ψ x ^ 2) + ∑ i, ∫ (x : Config 13), V (x i) * ψ x ^ 2) + 1 / 2 * ∑ i, ∑ i_1 < i, ((∫ (x : Config 13), W (x i - x i_1) * ψ x ^ 2) + ∫ (x : Config 13), W (x i_1 - x i) * ψ x ^ 2) ≤ ∫ (x : Config 13), (molecule 13 7 nuclei).potential x * ψ x ^ 2
  have e1 : ∑ s ∈ range 2, ∑ p, ∑ q, Z p q * ⟪an s (g p) (Fock.embed 7 ψ), an s (g q) (Fock.embed 7 ψ)⟫ = ∑ p, ∑ q, Z p q * ga1 (Fock.embed 7 ψ) g p q := by unfold ga1; /-> ⊢ … = ∑ p, ∑ q, Z p q * ∑ s ∈ range 2, ⟪((an s) (g p)) (Fock.embed 7 ψ), ((an s) (g q)) (Fock.embed 7 ψ)⟫ -/ sums
  have m (i) : (molecule 13 7 nuclei).mass i = 1 := rfl
  rw [hψ.2.2.2] at p2; rw [e1, sum_add_distrib] at p1; rw [energy_eq w t.trial]; simp only [m, mul_one]; /-> p1 : … ≤ (∑ x, (∫ (x_1 : Config 13), gradSqOf x ψ x_1) / 2 + ∑ x, ∫ (x_1 : Config 13), V (x_1 x) * ψ x_1 ^ 2) - ∑ p, ∑ q, Z p q * ga1 (Fock.embed 7 ψ) g p q + …;  p2 : (k0 * 1 + …) + … ≤ …  ⊢ … ≤ ∑ x, (∫ (x_1 : Config 13), gradSqOf x ψ x_1) / 2 + ∫ (x : Fin 13 → Space), (molecule 13 7 nuclei).potential x * ψ x ^ 2 -/ linarith
end
end Z
end
end

-- Module Sos0
section
noncomputable section
set_option maxHeartbeats 200000
namespace Z
open Real Finset QM Numerics
section
variable {ι κ : Type} [Fintype ι] [Fintype κ] [DecidableEq κ]
def QF (A : ι → ι → ℝ) (v w : ι → ℝ) : ℝ := ∑ x, ∑ y, A x y * (v x * w y)
def Psd (A : ι → ι → ℝ) : Prop := ∀ c, 0 ≤ QF A c c
variable {A B : ι → ι → ℝ}
theorem Psd.cg (h : Psd A) (e : ∀ x y, A x y = B x y) : Psd B := funext₂ e ▸ h
theorem Psd.add (h : Psd A) (k : Psd B) : Psd fun x y => A x y + B x y := fun c => by simp only [QF, add_mul, sum_add_distrib]; /-> ⊢ 0 ≤ ∑ x, ∑ x_1, A x x_1 * (c x * c x_1) + ∑ x, ∑ x_1, B x x_1 * (c x * c x_1) -/ exact add_nonneg (h c) (k c)
theorem Psd.mul (h : Psd A) (t : ℝ) (ht : 0 ≤ t := by norm_num) : Psd fun x y => t * A x y := fun c => (mul_nonneg ht (h c)).trans_eq (by unfold QF; /-> ⊢ t * ∑ x, ∑ y, A x y * (c x * c y) = ∑ x, ∑ y, (fun x y => t * A x y) x y * (c x * c y) -/ sums)
theorem Psd.sum {J} (s : Finset J) {A : J → ι → ι → ℝ} (h : ∀ j, Psd (A j)) : Psd fun x y => ∑ j ∈ s, A j x y := fun c => (sum_nonneg fun j (_ : j ∈ s) => h j c).trans_eq (by unfold QF; /-> ⊢ ∑ i ∈ s, ∑ x, ∑ y, A i x y * (c x * c y) = ∑ x, ∑ y, (fun x y => ∑ j ∈ s, A j x y) x y * (c x * c y) -/ sums)
theorem psd_gr (v : ι → Fock) : Psd fun x y => ⟪v x, v y⟫ := fun c => (real_inner_self_nonneg (x := ∑ x, c x • v x)).trans_eq (by rw [sum_inner, QF]; ipx; /-> ⊢ ∑ x, ∑ x_1, c x_1 * (c x * ⟪v x, v x_1⟫) = ∑ x, ∑ y, ⟪v x, v y⟫ * (c x * c y) -/ sums)
theorem Psd.push {J K : Type} [Fintype J] [Fintype K] (h : Psd A) (f : J → K → ι) (w : J → K → ℝ) : Psd fun i j => ∑ a, ∑ b, w i a * w j b * A (f i a) (f j b) := fun c => by
  --> ⊢ 0 ≤ QF (fun i j => ∑ a, ∑ b, w i a * w j b * A (f i a) (f j b)) c c
  classical
  refine (h fun x => ∑ i, ∑ a, if f i a = x then c i * w i a else 0).trans_eq ?_
  --> ⊢ (QF A (fun x => ∑ i, ∑ a, if f i a = x then c i * w i a else 0) fun x => ∑ i, ∑ a, if f i a = x then c i * w i a else 0) = …
  simp only [QF, sum_mul]; simp only [mul_sum]
  --> ⊢ ∑ x, ∑ x_1, ∑ x_2, ∑ x_3, ∑ x_4, ∑ i, A x x_1 * ((if f x_2 x_3 = x then c x_2 * w x_2 x_3 else 0) * if f x_4 i = x_1 then c x_4 * w x_4 i else 0) = ∑ x, ∑ x_1, ∑ x_2, ∑ i, w x x_2 * w x_1 i * A (f x x_2) (f x_1 i) * (c x * c x_1)
  refine sc3 fun i _ => sc4 fun j _ => sc3 fun a _ => sc3 fun b _ => ?_
  --> i : J;  x✝³ : i ∈ univ;  j : J;  x✝² : j ∈ univ;  a : K;  x✝¹ : a ∈ univ;  b : K;  x✝ : b ∈ univ
  --> ⊢ ∑ a_1, ∑ b_1, A a_1 b_1 * ((if f i a = a_1 then c i * w i a else 0) * if f j b = b_1 then c j * w j b else 0) = w i a * w j b * A (f i a) (f j b) * (c i * c j)
  simp; /-> ⊢ A (f i a) (f j b) * (c i * w i a * (c j * w j b)) = w i a * w j b * A (f i a) (f j b) * (c i * c j) -/ ring
theorem Psd.pm (h : Psd A) (f g : ι → ι) (s : ℝ) : Psd fun i j => A (f i) (f j) + s * A (f i) (g j) + s * A (g i) (f j) + s * s * A (g i) (g j) :=
  (h.push (fun i => ![f i, g i]) fun _ => ![1, s]).cg fun _ _ => by simp; /-> ⊢ A (f x✝¹) (f x✝) + s * A (f x✝¹) (g x✝) + (s * A (g x✝¹) (f x✝) + s * s * A (g x✝¹) (g x✝)) = A (f x✝¹) (f x✝) + s * A (f x✝¹) (g x✝) + s * A (g x✝¹) (f x✝) + s * s * A (g x✝¹) (g x✝) -/ ring
theorem Psd.mask {K : Type} [DecidableEq K] (h : Psd A) (k : ι → K) : Psd fun x y => if k x = k y then A x y else 0 := fun c => by
  --> ⊢ 0 ≤ QF (fun x y => if k x = k y then A x y else 0) c c
  have := sum_nonneg fun j (_ : j ∈ univ.image k) => h fun x => if k x = j then c x else 0
  --> this : 0 ≤ ∑ i ∈ image k univ, QF A (fun x => if k x = i then c x else 0) fun x => if k x = i then c x else 0
  refine this.trans_eq ?_; unfold QF; refine sc2 fun x _ => sc2 fun y _ => ?_
  --> x : ι;  x✝¹ : x ∈ univ;  y : ι;  x✝ : y ∈ univ
  --> ⊢ ∑ a ∈ image k univ, A x y * ((fun x => if k x = a then c x else 0) x * (fun x => if k x = a then c x else 0) y) = … x y * (c x * c y)
  simp
theorem Psd.of {n A} (h : Numerics.psd n A) : Psd fun i j : Fin n => A i j := fun c => by
  --> ⊢ 0 ≤ QF (fun i j => A ↑i ↑j) c c
  simpa [sum_range, QF, mul_comm, mul_left_comm] using h fun i => if h : i < n then c ⟨i, h⟩ else 0
theorem Psd.gram (h : Psd A) (r : ι → ℕ) (F : ι → ℕ → ℝ) : 0 ≤ ∑ x, ∑ y, (if r x = r y then ∑ k ∈ range (r x), F x k * F y k else 0) * A x y := by
  have k (j) : 0 ≤ ∑ x, ∑ y, if r x = j then (if j = r y then ∑ k ∈ range j, F x k * F y k else 0) * A x y else 0 := by
    have := sum_nonneg fun k (_ : k ∈ range j) => h fun x => if r x = j then F x k else 0
    --> this : 0 ≤ ∑ i ∈ range j, QF A (fun x => if r x = j then F x i else 0) fun x => if r x = j then F x i else 0
    refine this.trans_eq ?_; unfold QF; refine sc2 fun x _ => sc2 fun y _ => ?_
    --> x : ι;  x✝¹ : x ∈ univ;  y : ι;  x✝ : y ∈ univ
    --> ⊢ ∑ a ∈ range j, A x y * ((fun x => if r x = j then F x a else 0) x * (fun x => if r x = j then F x a else 0) y) = …
    simp only [@eq_comm _ j]; split_ifs; sums; /-> h✝¹ : r x = j;  h✝ : ¬r y = j  ⊢ ∑ x_1 ∈ range j, A x y * (F x x_1 * 0) = 0 * A x y -/ all_goals simp
  have := sum_nonneg fun j (_ : j ∈ univ.image r) => k j
  --> this : 0 ≤ ∑ i ∈ image r univ, ∑ x, ∑ y, if r x = i then (if i = r y then ∑ k ∈ range i, F x k * F y k else 0) * A x y else 0
  refine this.trans_eq ?_; refine sc2 fun x _ => sc2 fun y _ => ?_
  --> x : ι;  x✝¹ : x ∈ univ;  y : ι;  x✝ : y ∈ univ
  --> ⊢ (∑ a ∈ image r univ, if r x = a then (if a = r y then ∑ k ∈ range a, F x k * F y k else 0) * A x y else 0) = …
  rw [sum_ite_eq, if_pos (by simp)]
def dl (p q : κ) : ℝ := if p = q then 1 else 0
variable (γ : κ → κ → ℝ) (Γ : κ → κ → κ → κ → ℝ) in
def Gsb : Option (κ × κ) → Option (κ × κ) → ℝ
  | some x, some y => dl x.2 y.2 * γ x.1 y.1 + Γ x.1 y.2 x.2 y.1
  | some x, none => γ x.1 x.2
  | none, some y => γ y.2 y.1
  | none, none => 1
structure Rdm (γ : κ → κ → ℝ) (Γ : κ → κ → κ → κ → ℝ) : Prop where
  s : Psd (Gsb γ Γ)
  t : Psd fun x y : κ × κ => 3 / 2 * (dl x.2 y.2 * γ x.1 y.1) - Γ x.1 y.2 y.1 x.2 - 1 / 2 * Γ x.1 y.2 x.2 y.1
  q : Psd fun x y : κ × κ => (4 * (dl x.1 y.1 * dl x.2 y.2) - 2 * (dl y.2 x.1 * dl x.2 y.1)) +
    (dl y.2 x.1 * γ y.1 x.2 + dl x.2 y.1 * γ y.2 x.1 - 2 * (dl x.1 y.1 * γ y.2 x.2) - 2 * (dl x.2 y.2 * γ y.1 x.1)) + Γ y.1 y.2 x.1 x.2
  c : Psd fun p r => 12 * γ p r - ∑ q, Γ p q r q
  h : Psd fun p r => 2 * dl p r - γ r p
  n : 0 ≤ 156 - 24 * ∑ p, γ p p + ∑ p, ∑ q, Γ p q p q
theorem rdm_model (m : QM.SpinOrbitals (· % 2) (spinCount 13 7)) (n : ℕ) : Rdm (fun p r : Fin n => ∑ s : Fin 2, m.γ (2 * p + s) (2 * r + s))
    fun p q r u => ∑ s : Fin 2, ∑ t : Fin 2, m.Γ (2 * p + s) (2 * q + t) (2 * r + s) (2 * u + t) := by
  obtain ⟨ix, hi⟩ : ∃ ix : Fin 2 → Fin n → ℕ, ∀ (s : Fin 2) (p : Fin n), 2 * p.1 + s.1 = ix s p := ⟨_, fun _ _ => rfl⟩
  have ie (s t p q) : ix s p = ix t q ↔ s = t ∧ p = q := by simp only [← hi]; /-> ⊢ 2 * ↑p + ↑s = 2 * ↑q + ↑t ↔ s = t ∧ p = q -/ omega
  have de (s t p q) : QM.SpinOrbitals.δ (ix s p) (ix t q) = if s = t then dl p q else 0 := by simp only [QM.SpinOrbitals.δ, ie, ite_and, dl]
  have ad (p u w) : ⟪u, m.c p w⟫ = ⟪m.a p u, w⟫ := by rw [real_inner_comm, m.adjoint, real_inner_comm]
  have cc (p q u w) : ⟪m.c p u, m.c q w⟫ = QM.SpinOrbitals.δ p q * ⟪u, w⟫ - ⟪m.a q u, m.a p w⟫ := by rw [m.adjoint, m.ac]; ipx; /-> ⊢ SpinOrbitals.δ p q * ⟪u, w⟫ - ⟪u, (m.c q) ((m.a p) w)⟫ = SpinOrbitals.δ p q * ⟪u, w⟫ - ⟪(m.a q) u, (m.a p) w⟫ -/ rw [ad]
  simp only [hi, QM.SpinOrbitals.γ, QM.SpinOrbitals.Γ]
  --> ⊢ Rdm (fun p r => ∑ s, ⟪(m.a (ix s p)) m.Ψ, (m.a (ix s r)) m.Ψ⟫) fun p q r u => ∑ x, ∑ t, ⟪(m.a (ix t q)) ((m.a (ix x p)) m.Ψ), (m.a (ix t u)) ((m.a (ix x r)) m.Ψ)⟫
  let B (s t) (x : Fin n × Fin n) := m.c (ix t x.2) (m.a (ix s x.1) m.Ψ)
  constructor
  --> ⊢ Psd (Gsb … …)
  · refine (psd_gr fun x : Option _ => x.elim m.Ψ fun x => B 0 0 x + B 1 1 x).cg ?_
    --> ⊢ ∀ (x y : Option (Fin n × Fin n)), ⟪x.elim m.Ψ fun x => B 0 0 x + B 1 1 x, y.elim m.Ψ fun x => B 0 0 x + B 1 1 x⟫ = Gsb … (fun p q r u => …) x y
    rintro (_ | ⟨p, q⟩) (_ | ⟨r, s⟩) <;> simp only [Gsb, Option.elim, B, Fin.sum_univ_two, m.normal] <;> ipx
    --> r s : Fin n
    --> ⊢ ⟪m.Ψ, (m.c (ix 0 s)) ((m.a (ix 0 r)) m.Ψ)⟫ + ⟪m.Ψ, (m.c (ix 1 s)) ((m.a (ix 1 r)) m.Ψ)⟫ = ⟪(m.a (ix 0 s)) m.Ψ, (m.a (ix 0 r)) m.Ψ⟫ + ⟪(m.a (ix 1 s)) m.Ψ, (m.a (ix 1 r)) m.Ψ⟫
    · simp only [ad]
    --> p q : Fin n
    --> ⊢ ⟪(m.c (ix 0 q)) ((m.a (ix 0 p)) m.Ψ), m.Ψ⟫ + ⟪(m.c (ix 1 q)) ((m.a (ix 1 p)) m.Ψ), m.Ψ⟫ = ⟪(m.a (ix 0 p)) m.Ψ, (m.a (ix 0 q)) m.Ψ⟫ + ⟪(m.a (ix 1 p)) m.Ψ, (m.a (ix 1 q)) m.Ψ⟫
    · simp only [m.adjoint]
    --> p q r s : Fin n  ⊢ (long)
    simp only [cc, de, m.aa (ix _ q) (ix _ r), if_true, zero_ne_one, one_ne_zero, if_false]; ipx; ring
  --> ⊢ Psd fun x y => 3 / 2 * (dl x.2 y.2 * ∑ s, ⟪(m.a (ix s x.1)) m.Ψ, (m.a (ix s y.1)) m.Ψ⟫) - ∑ x_1, ∑ t, ⟪(m.a (ix t y.2)) ((m.a (ix x_1 x.1)) m.Ψ), (m.a (ix t x.2)) ((m.a (ix x_1 y.1)) m.Ψ)⟫ - 1 / 2 * ∑ x_1, ∑ t, ⟪(m.a (ix t y.2)) ((m.a (ix x_1 x.1)) m.Ψ), (m.a (ix t y.1)) ((m.a (ix x_1 x.2)) m.Ψ)⟫
  · refine (((psd_gr (B 0 1)).add (psd_gr (B 1 0))).add ((psd_gr fun x => B 0 0 x - B 1 1 x).mul (1 / 2))).cg fun (p, q) (r, s) => ?_
    --> x✝¹ x✝ : Fin n × Fin n;  p q r s : Fin n  ⊢ (long)
    ipx; simp only [B, Fin.sum_univ_two, cc, de, m.aa (ix _ q) (ix _ r), if_true, zero_ne_one, one_ne_zero, if_false]; ipx; ring
  · refine (Psd.sum univ fun s => Psd.sum univ fun t => psd_gr fun x : Fin n × Fin n => m.c (ix t x.2) (m.c (ix s x.1) m.Ψ)).cg fun (p, q) (r, s) => ?_
    --> x✝¹ x✝ : Fin n × Fin n;  p q r s : Fin n  ⊢ (long)
    simp only [cc, m.ac]; ipx; simp only [cc]; simp only [ad, m.adjoint, m.normal, m.aa (ix _ r) (ix _ s), m.aa (ix _ p) (ix _ q), inner_neg_neg, Fin.sum_univ_two, de, if_true, zero_ne_one, one_ne_zero, if_false]; ring
  --> ⊢ Psd fun p r => 12 * … - ∑ q, ∑ x, ∑ t, ⟪(m.a (ix t q)) ((m.a (ix x p)) m.Ψ), (m.a (ix t q)) ((m.a (ix x r)) m.Ψ)⟫
  · have k (s t : Fin 2) : Psd fun p r => ((spinCount 13 7 t : ℝ) - QM.SpinOrbitals.δ s t) * ⟪m.a (ix s p) m.Ψ, m.a (ix s r) m.Ψ⟫ - ∑ q, ⟪m.a (ix t q) (m.a (ix s p) m.Ψ), m.a (ix t q) (m.a (ix s r) m.Ψ)⟫ := fun c => by
      --> s t : Fin 2;  c : Fin n → ℝ
      --> ⊢ 0 ≤ QF (fun p r => (↑(spinCount 13 7 ↑t) - SpinOrbitals.δ ↑s ↑t) * … - ∑ q, ⟪(m.a (ix t q)) ((m.a (ix s p)) m.Ψ), (m.a (ix t q)) ((m.a (ix s r)) m.Ψ)⟫) c c
      have md (s p) : ix s p % 2 = s := by rw [← hi]; /-> ⊢ (2 * ↑p + ↑s) % 2 = ↑s -/ omega
      have := m.le_total t (univ.image (ix t)) (∑ p, c p • m.a (ix s p) m.Ψ) (by simp [md])
      --> this : ∑ p ∈ image (ix t) univ, ⟪(m.a p) (∑ p, c p • (m.a (ix s p)) m.Ψ), (m.a p) (∑ p, c p • (m.a (ix s p)) m.Ψ)⟫ ≤ ⟪∑ p, c p • (m.a (ix s p)) m.Ψ, (m.total ↑t) (∑ p, c p • (m.a (ix s p)) m.Ψ)⟫
      rw [sum_image fun _ _ _ _ h => ((ie ..).1 h).2] at this
      --> this : ∑ x, ⟪(m.a (ix t x)) (∑ p, c p • (m.a (ix s p)) m.Ψ), (m.a (ix t x)) (∑ p, c p • (m.a (ix s p)) m.Ψ)⟫ ≤ …
      refine (sub_nonneg.2 this).trans_eq ?_
      --> ⊢ ⟪∑ p, c p • (m.a (ix s p)) m.Ψ, (m.total ↑t) (∑ p, c p • (m.a (ix s p)) m.Ψ)⟫ - ∑ x, ⟪(m.a (ix t x)) (∑ p, c p • (m.a (ix s p)) m.Ψ), (m.a (ix t x)) (∑ p, c p • (m.a (ix s p)) m.Ψ)⟫ = …
      simp only [map_sum, map_smul, m.total_a, m.total_Ψ, md, ← sub_smul, sum_inner]; generalize (spinCount 13 7 t : ℝ) - QM.SpinOrbitals.δ s t = z
      --> z : ℝ
      --> ⊢ ∑ i, ⟪c i • (m.a (ix s i)) m.Ψ, ∑ x, c x • z • (m.a (ix s x)) m.Ψ⟫ - ∑ x, ∑ i, ⟪c i • (m.a (ix t x)) ((m.a (ix s i)) m.Ψ), ∑ x_1, c x_1 • (m.a (ix t x)) ((m.a (ix s x_1)) m.Ψ)⟫ = QF (fun p r => z * … - …) c c
      ipx; simp only [QF, sub_mul, sum_sub_distrib]; /-> ⊢ ∑ x, ∑ x_1, c x_1 * (z * (c x * ⟪(m.a (ix s x)) m.Ψ, (m.a (ix s x_1)) m.Ψ⟫)) - ∑ x, ∑ x_1, ∑ x_2, c x_2 * (c x_1 * ⟪…, (m.a (ix t x)) ((m.a (ix s x_2)) m.Ψ)⟫) = ∑ x, ∑ x_1, z * ⟪(m.a (ix s x)) m.Ψ, (m.a (ix s x_1)) m.Ψ⟫ * (c x * c x_1) - ∑ x, ∑ x_1, (∑ q, ⟪(m.a (ix t q)) ((m.a (ix s x)) m.Ψ), (m.a (ix t q)) ((m.a (ix s x_1)) m.Ψ)⟫) * (c x * c x_1) -/ refine congrArg₂ _ ?_ ?_ <;> sums
    refine (Psd.sum univ fun s => Psd.sum univ (k s)).cg fun p r => ?_
    --> p r : Fin n
    --> ⊢ ∑ j, ∑ j_1, ((↑(spinCount 13 7 ↑j_1) - SpinOrbitals.δ ↑j ↑j_1) * ⟪(m.a (ix j p)) m.Ψ, (m.a (ix j r)) m.Ψ⟫ - ∑ q, ⟪(m.a (ix j_1 q)) ((m.a (ix j p)) m.Ψ), (m.a (ix j_1 q)) ((m.a (ix j r)) m.Ψ)⟫) = …
    simp [spinCount, QM.SpinOrbitals.δ, sum_add_distrib]; /-> ⊢ (7 - 1) * ⟪(m.a (ix 0 p)) m.Ψ, (m.a (ix 0 r)) m.Ψ⟫ + 7 * ⟪(m.a (ix 1 p)) m.Ψ, (m.a (ix 1 r)) m.Ψ⟫ + (6 * ⟪(m.a (ix 0 p)) m.Ψ, (m.a (ix 0 r)) m.Ψ⟫ + (6 - 1) * ⟪(m.a (ix 1 p)) m.Ψ, (m.a (ix 1 r)) m.Ψ⟫) = 12 * (⟪(m.a (ix 0 p)) m.Ψ, (m.a (ix 0 r)) m.Ψ⟫ + ⟪(m.a (ix 1 p)) m.Ψ, (m.a (ix 1 r)) m.Ψ⟫) -/ ring
  --> ⊢ Psd fun p r => 2 * dl p r - ∑ s, ⟪(m.a (ix s r)) m.Ψ, (m.a (ix s p)) m.Ψ⟫
  · refine (Psd.sum univ fun s => psd_gr fun p => m.c (ix s p) m.Ψ).cg fun p r => ?_
    --> p r : Fin n
    --> ⊢ ∑ j, ⟪(m.c (ix j p)) m.Ψ, (m.c (ix j r)) m.Ψ⟫ = 2 * dl p r - ∑ s, ⟪(m.a (ix s r)) m.Ψ, (m.a (ix s p)) m.Ψ⟫
    simp only [cc, de, if_true, m.normal, Fin.sum_univ_two]; /-> ⊢ dl p r * 1 - ⟪(m.a (ix 0 r)) m.Ψ, (m.a (ix 0 p)) m.Ψ⟫ + (dl p r * 1 - ⟪(m.a (ix 1 r)) m.Ψ, (m.a (ix 1 p)) m.Ψ⟫) = 2 * dl p r - (⟪(m.a (ix 0 r)) m.Ψ, (m.a (ix 0 p)) m.Ψ⟫ + ⟪(m.a (ix 1 r)) m.Ψ, (m.a (ix 1 p)) m.Ψ⟫) -/ ring
  --> ⊢ 0 ≤ 156 - 24 * ∑ p, ∑ s, ⟪(m.a (ix s p)) m.Ψ, (m.a (ix s p)) m.Ψ⟫ + ∑ p, ∑ q, ∑ x, ∑ t, ⟪(m.a (ix t q)) ((m.a (ix x p)) m.Ψ), (m.a (ix t q)) ((m.a (ix x p)) m.Ψ)⟫
  have k (I : Finset ℕ) (k : ℤ) (u) : 0 ≤ k * (k - 1) * ⟪u, u⟫ - 2 * (k - 1) * ∑ p ∈ I, ⟪m.a p u, m.a p u⟫ + ∑ p ∈ I, ∑ q ∈ I, ⟪m.a q (m.a p u), m.a q (m.a p u)⟫ := by
    induction I using Finset.cons_induction generalizing k u with
    | empty =>
      --> ⊢ 0 ≤ ↑k * (↑k - 1) * ⟪u, u⟫ - 2 * (↑k - 1) * ∑ p ∈ ∅, ⟪(m.a p) u, (m.a p) u⟫ + ∑ p ∈ ∅, ∑ q ∈ ∅, …
      have : 0 ≤ k * (k - 1) := by nlinarith [Int.le_self_sq k]
      simp only [sum_empty, mul_zero, sub_zero, add_zero]; /-> ⊢ 0 ≤ ↑k * (↑k - 1) * ⟪u, u⟫ -/ exact mul_nonneg (by exact_mod_cast this) real_inner_self_nonneg
    | cons r I hr ih =>
      --> r : ℕ;  hr : r ∉ I
      --> ih : ∀ (k : ℤ) (u : Fock), 0 ≤ ↑k * (↑k - 1) * ⟪u, u⟫ - 2 * (↑k - 1) * ∑ p ∈ I, ⟪(m.a p) u, (m.a p) u⟫ + ∑ p ∈ I, ∑ q ∈ I, ⟪(m.a q) ((m.a p) u), (m.a q) ((m.a p) u)⟫
      --> ⊢ 0 ≤ ↑k * (↑k - 1) * ⟪u, u⟫ - 2 * (↑k - 1) * ∑ p ∈ cons r I hr, ⟪(m.a p) u, (m.a p) u⟫ + ∑ p ∈ cons r I hr, ∑ q ∈ cons r I hr, …
      have p1 := ih (k - 1) (m.a r u); have p2 := ih k (m.c r u)
      --> p1 : 0 ≤ ↑(k - 1) * (↑(k - 1) - 1) * ⟪(m.a r) u, (m.a r) u⟫ - 2 * (↑(k - 1) - 1) * ∑ p ∈ I, ⟪(m.a p) ((m.a r) u), (m.a p) ((m.a r) u)⟫ + ∑ p ∈ I, ∑ q ∈ I, ⟪(m.a q) ((m.a p) ((m.a r) u)), (m.a q) ((m.a p) ((m.a r) u))⟫
      --> p2 : 0 ≤ ↑k * (↑k - 1) * ⟪(m.c r) u, (m.c r) u⟫ - 2 * (↑k - 1) * ∑ p ∈ I, ⟪(m.a p) ((m.c r) u), (m.a p) ((m.c r) u)⟫ + ∑ p ∈ I, ∑ q ∈ I, ⟪(m.a q) ((m.a p) ((m.c r) u)), (m.a q) ((m.a p) ((m.c r) u))⟫
      have e (p) (hp : p ∈ I) (u) : m.a p (m.c r u) = -m.c r (m.a p u) := by rw [m.ac]; /-> ⊢ SpinOrbitals.δ p r • u - (m.c r) ((m.a p) u) = -(m.c r) ((m.a p) u) -/ simp [QM.SpinOrbitals.δ, ne_of_mem_of_not_mem hp hr]
      simp +contextual only [e, map_neg, inner_neg_neg, cc, QM.SpinOrbitals.δ, if_true, one_mul, sum_sub_distrib] at p2
      --> p2 : 0 ≤ ↑k * (↑k - 1) * (⟪u, u⟫ - ⟪(m.a r) u, (m.a r) u⟫) - 2 * (↑k - 1) * (∑ x ∈ I, ⟪(m.a x) u, (m.a x) u⟫ - ∑ x ∈ I, ⟪(m.a r) ((m.a x) u), (m.a r) ((m.a x) u)⟫) + (∑ x ∈ I, ∑ x_1 ∈ I, ⟪(m.a x_1) ((m.a x) u), (m.a x_1) ((m.a x) u)⟫ - ∑ x ∈ I, ∑ x_1 ∈ I, ⟪(m.a r) ((m.a x_1) ((m.a x) u)), (m.a r) ((m.a x_1) ((m.a x) u))⟫)
      have e1 (p u) : ⟪m.a r (m.a p u), m.a r (m.a p u)⟫ = ⟪m.a p (m.a r u), m.a p (m.a r u)⟫ := by rw [m.aa, inner_neg_neg]
      have e2 (p q) : ⟪m.a r (m.a q (m.a p u)), m.a r (m.a q (m.a p u))⟫ = ⟪m.a q (m.a p (m.a r u)), m.a q (m.a p (m.a r u))⟫ := by rw [e1, m.aa r, map_neg, inner_neg_neg]
      simp only [e2] at p2; simp only [sum_cons, sum_add_distrib]; rw [sc1 fun p _ => e1 p u] at p2 ⊢; push_cast at p1
      --> p2 : 0 ≤ … - 2 * (↑k - 1) * (∑ x ∈ I, ⟪(m.a x) u, (m.a x) u⟫ - ∑ k ∈ I, ⟪(m.a k) ((m.a r) u), (m.a k) ((m.a r) u)⟫) + (… - ∑ x ∈ I, ∑ x_1 ∈ I, ⟪(m.a x_1) ((m.a x) ((m.a r) u)), (m.a x_1) ((m.a x) ((m.a r) u))⟫)
      --> p1 : 0 ≤ (↑k - 1) * (↑k - 1 - 1) * ⟪(m.a r) u, (m.a r) u⟫ - 2 * (↑k - 1 - 1) * … + …
      --> ⊢ 0 ≤ ↑k * (↑k - 1) * ⟪u, u⟫ - 2 * (↑k - 1) * (⟪(m.a r) u, (m.a r) u⟫ + ∑ p ∈ I, ⟪(m.a p) u, (m.a p) u⟫) + (⟪(m.a r) ((m.a r) u), (m.a r) ((m.a r) u)⟫ + ∑ k ∈ I, ⟪(m.a k) ((m.a r) u), (m.a k) ((m.a r) u)⟫ + (∑ q ∈ I, ⟪(m.a q) ((m.a r) u), (m.a q) ((m.a r) u)⟫ + ∑ x ∈ I, ∑ q ∈ I, ⟪(m.a q) ((m.a x) u), (m.a q) ((m.a x) u)⟫))
      linarith [real_inner_self_nonneg (x := m.a r (m.a r u))]
  obtain ⟨E, hE⟩ : ∃ E : Fin n × Fin 2 ↪ ℕ, ∀ x, E x = ix x.2 x.1 := ⟨⟨fun x : Fin n × Fin 2 => ix x.2 x.1, fun _ _ h => Prod.ext ((ie ..).1 h).2 ((ie ..).1 h).1⟩, fun _ => rfl⟩
  have := k (univ.map E) 13 m.Ψ
  --> this : 0 ≤ ↑13 * (↑13 - 1) * ⟪m.Ψ, m.Ψ⟫ - 2 * (↑13 - 1) * ∑ p ∈ map E univ, ⟪(m.a p) m.Ψ, (m.a p) m.Ψ⟫ + ∑ p ∈ map E univ, ∑ q ∈ map E univ, ⟪(m.a q) ((m.a p) m.Ψ), (m.a q) ((m.a p) m.Ψ)⟫
  simp only [sum_map, hE, Fintype.sum_prod_type, Fin.sum_univ_two, sum_add_distrib, m.normal] at this ⊢; push_cast at this; linarith
def Hh (b : κ → κ) (v : κ × κ → ℝ) (x : κ × κ) : ℝ := (v x + v (x.1, b x.2) + v (b x.1, x.2) - v (b x.1, b x.2)) / 2
def H2 (b : κ → κ) (A : κ × κ → κ × κ → ℝ) (x y : κ × κ) : ℝ := Hh b (fun x => Hh b (A x) y) x
variable {γ : κ → κ → ℝ} {Γ : κ → κ → κ → κ → ℝ} {b : κ → κ}
theorem Rdm.cx (h : Rdm γ Γ) (hb : Function.Involutive b) : Rdm (fun p r => (γ p r + γ (b p) (b r)) / 2)
    fun p q r s => (H2 b (fun x y => Γ x.1 x.2 y.1 y.2) (p, q) (r, s) + H2 b (fun x y => Γ x.1 x.2 y.1 y.2) (b p, b q) (b r, b s)) / 2 := by
  have d (p q) : dl (b p) q = dl p (b q) := by simp only [dl, hb.eq_iff]
  have sb (F : κ → ℝ) : ∑ q, F (b q) = ∑ q, F q := hb.bijective.sum_comp F
  have tr (p r) : ∑ q, (H2 b (fun x y => Γ x.1 x.2 y.1 y.2) (p, q) (r, q) + H2 b (fun x y => Γ x.1 x.2 y.1 y.2) (b p, b q) (b r, b q)) / 2 = (∑ q, Γ p q r q + ∑ q, Γ (b p) q (b r) q) / 2 := by
    have e (p r) : ∑ q, Γ p (b q) r q = ∑ q, Γ p q r (b q) := by rw [← sb]; /-> ⊢ ∑ q, Γ p (b (b q)) r (b q) = ∑ q, Γ p q r (b q) -/ simp only [hb _]
    simp only [H2, Hh, hb _, ← sum_div, sum_add_distrib, sum_sub_distrib, e, fun p r => sb fun q => Γ p q r q]; ring
  constructor
  --> ⊢ Psd (Gsb … …)
  · refine (((h.s.pm id (.map fun x => (b x.1, b x.2)) 1).add (h.s.pm (.map fun x => (x.1, b x.2)) (.map fun x => (b x.1, x.2)) (-1))).mul (1 / 4)).cg ?_
    rintro (_ | ⟨p, q⟩) (_ | ⟨r, s⟩) <;> simp only [Gsb, Option.map, id, H2, Hh, d, hb _] <;> ring
  --> ⊢ Psd fun x y => 3 / 2 * (dl x.2 y.2 * ((γ x.1 y.1 + γ (b x.1) (b y.1)) / 2)) - (H2 b (fun x y => Γ x.1 x.2 y.1 y.2) (x.1, y.2) (y.1, x.2) + H2 b (fun x y => Γ x.1 x.2 y.1 y.2) (b x.1, b y.2) (b y.1, b x.2)) / 2 - 1 / 2 * ((H2 b (fun x y => Γ x.1 x.2 y.1 y.2) (x.1, y.2) (x.2, y.1) + H2 b (fun x y => Γ x.1 x.2 y.1 y.2) (b x.1, b y.2) (b x.2, b y.1)) / 2)
  · exact (((h.t.pm id (fun x => (b x.1, b x.2)) 1).add (h.t.pm (fun x => (x.1, b x.2)) (fun x => (b x.1, x.2)) (-1))).mul (1 / 4)).cg fun x y => by simp only [id, H2, Hh, d, hb _]; /-> x y : κ × κ  ⊢ (long) -/ ring
  · exact (((h.q.pm id (fun x => (b x.1, b x.2)) (-1)).add (h.q.pm (fun x => (x.1, b x.2)) (fun x => (b x.1, x.2)) 1)).mul (1 / 4)).cg fun x y => by simp only [id, H2, Hh, d, hb _]; ring
  --> ⊢ Psd fun p r => 12 * ((γ p r + γ (b p) (b r)) / 2) - ∑ q, (H2 b (fun x y => Γ x.1 x.2 y.1 y.2) (p, q) (r, q) + H2 b (fun x y => Γ x.1 x.2 y.1 y.2) (b p, b q) (b r, b q)) / 2
  · exact (((h.c.pm id b 1).add (h.c.pm id b (-1))).mul (1 / 4)).cg fun x y => by simp only [id, tr]; /-> x y : κ  ⊢ (long) -/ ring
  --> ⊢ Psd fun p r => 2 * dl p r - (γ r p + γ (b r) (b p)) / 2
  · exact (((h.h.pm id b 1).add (h.h.pm id b (-1))).mul (1 / 4)).cg fun x y => by simp only [id, d, hb _]; /-> x y : κ  ⊢ 1 / 4 * (2 * dl x y - γ y x + 1 * (2 * dl x (b y) - γ (b y) x) + 1 * (2 * dl x (b y) - γ y (b x)) + 1 * 1 * (2 * dl x y - γ (b y) (b x)) + (2 * dl x y - γ y x + -1 * (2 * dl x (b y) - γ (b y) x) + -1 * (2 * dl x (b y) - γ y (b x)) + -1 * -1 * (2 * dl x y - γ (b y) (b x)))) = 2 * dl x y - (γ y x + γ (b y) (b x)) / 2 -/ ring
  --> ⊢ 0 ≤ 156 - 24 * ∑ p, (γ p p + γ (b p) (b p)) / 2 + ∑ p, ∑ q, (H2 b (fun x y => Γ x.1 x.2 y.1 y.2) (p, q) (p, q) + H2 b (fun x y => Γ x.1 x.2 y.1 y.2) (b p, b q) (b p, b q)) / 2
  simp only [tr]; simp only [← sum_div, sum_add_distrib, sb fun p => γ p p, sb fun p => ∑ q, Γ p q p q]; /-> ⊢ 0 ≤ 156 - 24 * ((∑ x, γ x x + ∑ x, γ x x) / 2) + (∑ x, ∑ q, Γ x q x q + ∑ x, ∑ q, Γ x q x q) / 2 -/ linarith [h.n]
theorem Rdm.mask (h : Rdm γ Γ) (ch : κ → ℕ) : Rdm (fun p r => if ch p = ch r then γ p r else 0) fun p q r s => if ch p + ch q = ch r + ch s then Γ p q r s else 0 := by
  have z (p q) (P Q : Prop) [Decidable P] [Decidable Q] (x : ℝ) (h : ch p = ch q → (P ↔ Q)) : dl p q * (if P then x else 0) = dl p q * if Q then x else 0 := by
    by_cases e : p = q; rw [if_congr (h (congrArg _ e)) rfl rfl]; /-> e : ¬p = q -/ simp [dl, e]
  constructor
  --> ⊢ Psd (Gsb … …)
  · refine (h.s.mask fun x => x.elim (0 : ℤ) fun x => ch x.1 - ch x.2).cg ?_
    --> ⊢ ∀ (x y : Option (κ × κ)), (if (x.elim 0 fun x => ↑(ch x.1) - ↑(ch x.2)) = y.elim 0 fun x => ↑(ch x.1) - ↑(ch x.2) then Gsb γ Γ x y else 0) = Gsb … (fun p q r s => …) x y
    rintro (_ | ⟨p, q⟩) (_ | ⟨r, s⟩) <;> simp only [Gsb, Option.elim, dl] <;> clear z h <;> grind
  --> ⊢ Psd fun x y => (3 / 2 * (dl x.2 y.2 * if ch x.1 = ch y.1 then γ x.1 y.1 else 0) - if ch x.1 + ch y.2 = ch y.1 + ch x.2 then Γ x.1 y.2 y.1 x.2 else 0) - 1 / 2 * if ch x.1 + ch y.2 = ch x.2 + ch y.1 then Γ x.1 y.2 x.2 y.1 else 0
  · refine (h.t.mask fun x => (ch x.1 - ch x.2 : ℤ)).cg fun (p, q) (r, s) => ?_
    --> x✝¹ x✝ : κ × κ;  p q r s : κ  ⊢ (long)
    simp only [dl]; clear z h; /-> ⊢ (if ↑(ch p) - ↑(ch q) = ↑(ch r) - ↑(ch s) then 3 / 2 * ((if q = s then 1 else 0) * γ p r) - Γ p s r q - 1 / 2 * Γ p s q r else 0) = (3 / 2 * ((if q = s then 1 else 0) * if ch p = ch r then γ p r else 0) - if ch p + ch s = ch r + ch q then Γ p s r q else 0) - 1 / 2 * if ch p + ch s = ch q + ch r then Γ p s q r else 0 -/ grind
  --> ⊢ Psd fun x y => 4 * (dl x.1 y.1 * dl x.2 y.2) - 2 * (dl y.2 x.1 * dl x.2 y.1) + (((dl y.2 x.1 * if ch y.1 = ch x.2 then γ y.1 x.2 else 0) + dl x.2 y.1 * if ch y.2 = ch x.1 then γ y.2 x.1 else 0) - 2 * (dl x.1 y.1 * if ch y.2 = ch x.2 then γ y.2 x.2 else 0) - 2 * (dl x.2 y.2 * if ch y.1 = ch x.1 then γ y.1 x.1 else 0)) + if ch y.1 + ch y.2 = ch x.1 + ch x.2 then Γ y.1 y.2 x.1 x.2 else 0
  · refine (h.q.mask fun x => ch x.1 + ch x.2).cg fun (p, q) (r, s) => ?_
    --> x✝¹ x✝ : κ × κ;  p q r s : κ  ⊢ (long)
    dsimp only
    rw [z s p (ch r = ch q) (ch p + ch q = ch r + ch s) _ (by omega), z q r (ch s = ch p) (ch p + ch q = ch r + ch s) _ (by omega), z p r (ch s = ch q) (ch p + ch q = ch r + ch s) _ (by omega), z q s (ch r = ch p) (ch p + ch q = ch r + ch s) _ (by omega)]
    simp only [@eq_comm _ (ch r + ch s)]; split_ifs with e; rfl; simp only [dl, mul_zero]; clear z h; /-> e : ¬ch p + ch q = ch r + ch s  ⊢ 0 = 4 * ((if p = r then 1 else 0) * if q = s then 1 else 0) - 2 * ((if s = p then 1 else 0) * if q = r then 1 else 0) + (0 + 0 - 0 - 0) + 0 -/ grind
  --> ⊢ Psd fun p r => (12 * if ch p = ch r then γ p r else 0) - ∑ q, if ch p + ch q = ch r + ch q then Γ p q r q else 0
  · refine (h.c.mask ch).cg fun p r => ?_
    --> p r : κ  ⊢ (if ch p = ch r then 12 * γ p r - ∑ q, Γ p q r q else 0) = …
    simp only [add_left_inj]; /-> ⊢ … = … - ∑ x, if ch p = ch r then Γ p x r x else 0 -/ split_ifs <;> simp
  --> ⊢ Psd fun p r => 2 * dl p r - if ch r = ch p then γ r p else 0
  · refine (h.h.mask ch).cg fun p r => ?_
    --> p r : κ
    --> ⊢ (if ch p = ch r then 2 * dl p r - γ r p else 0) = 2 * dl p r - if ch r = ch p then γ r p else 0
    simp only [dl]; clear z h; /-> ⊢ (if ch p = ch r then (2 * if p = r then 1 else 0) - γ r p else 0) = (2 * if p = r then 1 else 0) - if ch r = ch p then γ r p else 0 -/ grind
  --> ⊢ 0 ≤ (156 - 24 * ∑ p, if ch p = ch p then γ p p else 0) + ∑ p, ∑ q, if ch p + ch q = ch p + ch q then Γ p q p q else 0
  simpa only [if_true] using h.n
section
variable (K : ℕ → ℕ → ℝ) (w : ℕ → κ → κ → ℕ) (c h : κ → ℕ)
def So0 : ℝ := K 1 1 + 156 * K 2 2 + ∑ p, (2 * K (h p) (h p) + ∑ q, (4 * K (w 2 p q) (w 2 p q) - 2 * K (w 2 p q) (w 2 q p)))
def So1 (p r : κ) : ℝ := K (w 0 p r) 1 + K 1 (w 0 r p) + 12 * K (c p) (c r) - K (h r) (h p) - (if p = r then 24 * K 2 2 else 0) +
  ∑ q, (K (w 0 p q) (w 0 r q) + 3 / 2 * K (w 1 p q) (w 1 r q) + K (w 2 q r) (w 2 p q) + K (w 2 r q) (w 2 q p) - 2 * K (w 2 q r) (w 2 q p) - 2 * K (w 2 r q) (w 2 p q))
def So2 (p q r s : κ) : ℝ := K (w 0 p r) (w 0 s q) - K (w 1 p s) (w 1 r q) - K (w 1 p r) (w 1 s q) / 2 + K (w 2 r s) (w 2 p q) + if q = s then (if p = r then K 2 2 else 0) - K (c p) (c r) else 0
theorem Rdm.sos (R : Rdm γ Γ) (hK : ∀ {ι : Type} [Fintype ι] {A : ι → ι → ℝ}, Psd A → ∀ r : ι → ℕ, 0 ≤ ∑ x, ∑ y, K (r x) (r y) * A x y) :
    0 ≤ So0 K w h + ∑ p, ∑ r, So1 K w c h p r * γ p r + ∑ p, ∑ q, ∑ r, ∑ s, So2 K w c p q r s * Γ p q r s := by
  have p1 := hK R.s fun x => x.elim 1 fun x => w 0 x.1 x.2
  --> p1 : 0 ≤ ∑ x, ∑ y, K (x.elim 1 fun x => w 0 x.1 x.2) (y.elim 1 fun x => w 0 x.1 x.2) * Gsb γ Γ x y
  have p2 := hK R.t fun x => w 1 x.1 x.2
  --> p2 : 0 ≤ ∑ x, ∑ y, K (w 1 x.1 x.2) (w 1 y.1 y.2) * (3 / 2 * (dl x.2 y.2 * γ x.1 y.1) - Γ x.1 y.2 y.1 x.2 - 1 / 2 * Γ x.1 y.2 x.2 y.1)
  have p3 := hK R.q fun x => w 2 x.1 x.2
  --> p3 : 0 ≤ ∑ x, ∑ y, K (w 2 x.1 x.2) (w 2 y.1 y.2) * (4 * (dl x.1 y.1 * dl x.2 y.2) - 2 * (dl y.2 x.1 * dl x.2 y.1) + (dl y.2 x.1 * γ y.1 x.2 + dl x.2 y.1 * γ y.2 x.1 - 2 * (dl x.1 y.1 * γ y.2 x.2) - 2 * (dl x.2 y.2 * γ y.1 x.1)) + Γ y.1 y.2 x.1 x.2)
  have p4 := hK R.c c
  --> p4 : 0 ≤ ∑ x, ∑ y, K (c x) (c y) * (12 * γ x y - ∑ q, Γ x q y q)
  have p5 := hK R.h h
  --> p5 : 0 ≤ ∑ x, ∑ y, K (h x) (h y) * (2 * dl x y - γ y x)
  have p6 := mul_nonneg (show 0 ≤ K 2 2 by simpa using hK (ι := Unit) (A := fun _ _ => 1) (fun c => by simp [QF, mul_self_nonneg]) fun _ => 2) R.n
  --> p6 : 0 ≤ K 2 2 * (156 - 24 * ∑ p, γ p p + ∑ p, ∑ q, Γ p q p q)
  have a1 (F : κ → κ → κ → κ → ℝ) : ∑ p, ∑ q, ∑ r, ∑ s, F p q r s * Γ p s q r = ∑ p, ∑ s, ∑ q, ∑ r, F p q r s * Γ p s q r := sc1 fun _ _ => sc3 fun _ _ => rfl
  have a2 (F : κ → κ → κ → κ → ℝ) : ∑ p, ∑ q, ∑ r, ∑ s, F p q r s * Γ p s r q = ∑ p, ∑ s, ∑ r, ∑ q, F p q r s * Γ p s r q := sc1 fun _ _ => sc3 fun _ _ => sum_comm
  have a3 (F : κ → κ → κ → κ → ℝ) : ∑ p, ∑ q, ∑ r, ∑ s, F p q r s * Γ r s p q = ∑ r, ∑ s, ∑ p, ∑ q, F p q r s * Γ r s p q := sc3 fun _ _ => sc3 fun _ _ => rfl
  have b1 (F : κ → κ → κ → ℝ) : ∑ p, ∑ q, ∑ r, F p q r * γ p r = ∑ p, ∑ r, ∑ q, F p q r * γ p r := sc1 fun _ _ => sum_comm
  have b2 (F : κ → κ → κ → ℝ) : ∑ q, ∑ p, ∑ r, F p q r * γ p r = ∑ p, ∑ r, ∑ q, F p q r * γ p r := sc2 fun _ _ => sum_comm
  have b3 (F : κ → κ → κ → ℝ) : ∑ r, ∑ q, ∑ p, F p q r * γ p r = ∑ p, ∑ r, ∑ q, F p q r * γ p r := sc3 fun _ _ => rfl
  have b4 (F : κ → κ → ℝ) : ∑ r, ∑ p, F p r * γ p r = ∑ p, ∑ r, F p r * γ p r := sum_comm
  have m (n : ℝ) (i j) (x : ℝ) : K i j * (n * x) = n * (K i j * x) := by ring
  simp only [Fintype.sum_option, Fintype.sum_prod_type, Gsb, Option.elim, mul_add, mul_sub, sum_add_distrib, sum_sub_distrib, m 2, m 4, m 12, m (1 / 2), m (3 / 2), mul_sum _ _ (K _ _)] at p1 p2 p3 p4 p5
  --> p1 : 0 ≤ K 1 1 * 1 + ∑ x, ∑ x_1, K (w 0 x x_1) 1 * γ x x_1 + (∑ x, ∑ x_1, K 1 (w 0 x x_1) * γ x_1 x + (∑ x, ∑ x_1, ∑ x_2, ∑ x_3, K (w 0 x x_1) (w 0 x_2 x_3) * (dl x_1 x_3 * γ x x_2) + ∑ x, ∑ x_1, ∑ x_2, ∑ x_3, K (w 0 x x_1) (w 0 x_2 x_3) * Γ x x_3 x_1 x_2))
  --> p2 : 0 ≤ ∑ x, ∑ x_1, ∑ x_2, ∑ x_3, 3 / 2 * (K (w 1 x x_1) (w 1 x_2 x_3) * (dl x_1 x_3 * γ x x_2)) - ∑ x, ∑ x_1, ∑ x_2, ∑ x_3, K (w 1 x x_1) (w 1 x_2 x_3) * Γ x x_3 x_2 x_1 - ∑ x, ∑ x_1, ∑ x_2, ∑ x_3, 1 / 2 * (K (w 1 x x_1) (w 1 x_2 x_3) * Γ x x_3 x_1 x_2)
  --> p4 : 0 ≤ ∑ x, ∑ x_1, 12 * (K (c x) (c x_1) * γ x x_1) - ∑ x, ∑ x_1, ∑ i, K (c x) (c x_1) * Γ x i x_1 i
  --> p5 : 0 ≤ ∑ x, ∑ x_1, 2 * (K (h x) (h x_1) * dl x x_1) - ∑ x, ∑ x_1, K (h x) (h x_1) * γ x_1 x
  simp only [← mul_sum _ _ (2 : ℝ), ← mul_sum _ _ (4 : ℝ), ← mul_sum _ _ (12 : ℝ), ← mul_sum _ _ (_ / 2 : ℝ)] at p2 p3 p4 p5
  --> p2 : 0 ≤ 3 / 2 * ∑ i, ∑ i_1, ∑ i_2, ∑ i_3, K (w 1 i i_1) (w 1 i_2 i_3) * (dl i_1 i_3 * γ i i_2) - … - 1 / 2 * ∑ i, ∑ i_1, ∑ i_2, ∑ i_3, K (w 1 i i_1) (w 1 i_2 i_3) * Γ i i_3 i_1 i_2
  --> p4 : 0 ≤ 12 * ∑ i, ∑ i_1, K (c i) (c i_1) * γ i i_1 - ∑ x, ∑ x_1, ∑ i, K (c x) (c x_1) * Γ x i x_1 i
  --> p5 : 0 ≤ 2 * ∑ i, ∑ i_1, K (h i) (h i_1) * dl i i_1 - ∑ x, ∑ x_1, K (h x) (h x_1) * γ x_1 x
  simp only [dl, ite_mul, mul_ite, mul_one, one_mul, mul_zero, zero_mul, sum_ite_irrel, sum_const_zero, sum_ite_eq, sum_ite_eq', mem_univ, if_true] at p1 p2 p3 p5
  --> p1 : 0 ≤ K 1 1 + … + (… + (∑ x, ∑ x_1, ∑ x_2, K (w 0 x x_1) (w 0 x_2 x_1) * γ x x_2 + …))
  --> p2 : 0 ≤ 3 / 2 * ∑ x, ∑ x_1, ∑ x_2, K (w 1 x x_1) (w 1 x_2 x_1) * γ x x_2 - … - …
  --> p3 : 0 ≤ 4 * ∑ x, ∑ x_1, K (w 2 x x_1) (w 2 x x_1) - 2 * ∑ x, ∑ x_1, K (w 2 x x_1) (w 2 x_1 x) + (∑ x, ∑ x_1, ∑ x_2, K (w 2 x x_1) (w 2 x_2 x) * γ x_2 x_1 + ∑ x, ∑ x_1, ∑ x_2, K (w 2 x x_1) (w 2 x_1 x_2) * γ x_2 x - 2 * ∑ x, ∑ x_1, ∑ x_2, K (w 2 x x_1) (w 2 x x_2) * γ x_2 x_1 - 2 * ∑ x, ∑ x_1, ∑ x_2, K (w 2 x x_1) (w 2 x_2 x_1) * γ x_2 x) + ∑ x, ∑ x_1, ∑ x_2, ∑ x_3, K (w 2 x x_1) (w 2 x_2 x_3) * Γ x_2 x_3 x x_1
  --> p5 : 0 ≤ 2 * ∑ x, K (h x) (h x) - ∑ x, ∑ x_1, K (h x) (h x_1) * γ x_1 x
  simp only [a1, a2, a3, b1, b2, b3, b4] at p1 p2 p3 p5
  --> p1 : 0 ≤ … + (∑ p, ∑ r, K 1 (w 0 r p) * γ p r + (∑ p, ∑ r, ∑ q, K (w 0 p q) (w 0 r q) * γ p r + ∑ p, ∑ s, ∑ q, ∑ r, K (w 0 p q) (w 0 r s) * Γ p s q r))
  --> p2 : 0 ≤ 3 / 2 * ∑ p, ∑ r, ∑ q, K (w 1 p q) (w 1 r q) * γ p r - ∑ p, ∑ s, ∑ r, ∑ q, K (w 1 p q) (w 1 r s) * Γ p s r q - 1 / 2 * ∑ p, ∑ s, ∑ q, ∑ r, K (w 1 p q) (w 1 r s) * Γ p s q r
  --> p3 : 0 ≤ … + (∑ p, ∑ r, ∑ q, K (w 2 q r) (w 2 p q) * γ p r + ∑ p, ∑ r, ∑ q, K (w 2 r q) (w 2 q p) * γ p r - 2 * ∑ p, ∑ r, ∑ q, K (w 2 q r) (w 2 q p) * γ p r - 2 * ∑ p, ∑ r, ∑ q, K (w 2 r q) (w 2 p q) * γ p r) + ∑ r, ∑ s, ∑ p, ∑ q, K (w 2 p q) (w 2 r s) * Γ r s p q
  --> p5 : 0 ≤ 2 * ∑ x, K (h x) (h x) - ∑ p, ∑ r, K (h r) (h p) * γ p r
  simp only [So0, So1, So2, add_mul, sub_mul, sum_mul, ite_mul, zero_mul, sum_add_distrib, sum_sub_distrib, sum_ite_irrel, sum_const_zero, sum_ite_eq, mem_univ, if_true, mul_assoc, div_mul_eq_mul_div (K _ _), ← sum_div,
    ← mul_sum _ _ (2 : ℝ), ← mul_sum _ _ (4 : ℝ), ← mul_sum _ _ (24 : ℝ), ← mul_sum _ _ (12 : ℝ), ← mul_sum _ _ (3 / 2 : ℝ), ← mul_sum _ _ (K 2 2)]
  have : ∑ p, ∑ r, ∑ q, K (c p) (c r) * Γ p q r q = ∑ p, ∑ q, ∑ r, K (c p) (c r) * Γ p q r q := sc1 fun _ _ => sum_comm
  linarith
end
end
theorem rdm_state {ψ} (hψ : (molecule 13 7 nuclei).IsState ψ) {n g} (t : ∀ p, Trial (g p)) (o : Orbitals n g) :
    Rdm (ga1 (Fock.embed 7 ψ) fun p : Fin n => g p) fun p q r s => ga2 (Fock.embed 7 ψ) (fun p : Fin n => g p) (p, q) (r, s) := by
  have r := (Test.mk hψ.1 hψ.2.1).trial.rapid
  --> r : Rapid ψ
  obtain ⟨m, e1, e2⟩ := exists_spinOrbitals (n := 2 * n) (f := fun p => g (p / 2)) (up := 7) (· % 2) (by omega) hψ.2.2.1 r hψ.2.2.2 (fun _ _ => (t _).rapid) fun x =>
    (sum_eq_zero fun p hp => sum_eq_zero fun q hq => by
      --> x : ℕ → ℝ;  p : ℕ;  hp : p ∈ range (2 * n);  q : ℕ;  hq : q ∈ range (2 * n)
      --> ⊢ x p * (fun p q => SpinOrbitals.δ p q - SpinOrbitals.δ (p % 2) (q % 2) * ∫ (y : Space), g (p / 2) y * g (q / 2) y) p q * x q = 0
      rw [mem_range] at hp hq; simp only [o.overlap (p / 2) (by omega) (q / 2) (by omega), QM.SpinOrbitals.δ]; split_ifs <;> first | omega | ring1).ge
  --> m : SpinOrbitals (fun x => x % 2) (spinCount 13 7)
  --> e1 : ∀ p < 2 * n, ∀ q < 2 * n, p % 2 = q % 2 → m.γ p q = spinRdm₁ 7 ψ (p % 2) (g (p / 2)) (g (q / 2))
  --> e2 : ∀ p < 2 * n, ∀ q < 2 * n, ∀ r < 2 * n, ∀ s < 2 * n, p % 2 = r % 2 → q % 2 = s % 2 → m.Γ p q r s = spinRdm₂ 7 ψ (p % 2) (q % 2) (g (p / 2)) (g (q / 2)) (g (r / 2)) (g (s / 2))
  have a (p : Fin n) (s : Fin 2) : 2 * p.1 + s.1 < 2 * n ∧ (2 * p.1 + s.1) % 2 = s ∧ (2 * p.1 + s.1) / 2 = p := by omega
  refine (congrArg₂ Rdm (funext₂ fun p q => ?_) (funext₂ fun p q => funext₂ fun u v => ?_)).mp (rdm_model m n) <;> simp only [ga1, ga2, sum_range, an_eq, tf_eq (t _)]
  --> p q : Fin n
  --> ⊢ ∑ s, m.γ (2 * ↑p + ↑s) (2 * ↑q + ↑s) = ∑ i, ⟪(Fock.destroy (↑i) (g ↑p)) (Fock.embed 7 ψ), (Fock.destroy (↑i) (g ↑q)) (Fock.embed 7 ψ)⟫
  · refine sc1 fun s _ => ?_
    --> s : Fin 2;  x✝ : s ∈ univ
    --> ⊢ m.γ (2 * ↑p + ↑s) (2 * ↑q + ↑s) = ⟪(Fock.destroy (↑s) (g ↑p)) (Fock.embed 7 ψ), (Fock.destroy (↑s) (g ↑q)) (Fock.embed 7 ψ)⟫
    rw [e1 _ (a ..).1 _ (a ..).1 (by simp only [a]), Fock.inner_destroy₁ _ hψ.2.2.1 r (t _).rapid (t _).rapid]; /-> ⊢ spinRdm₁ 7 ψ ((2 * ↑p + ↑s) % 2) (g ((2 * ↑p + ↑s) / 2)) (g ((2 * ↑q + ↑s) / 2)) = spinRdm₁ 7 ψ (↑s) (g ↑p) (g ↑q) -/ simp only [a]
  --> p q u v : Fin n
  --> ⊢ ∑ s, ∑ t, m.Γ (2 * ↑p + ↑s) (2 * ↑q + ↑t) (2 * ↑u + ↑s) (2 * ↑v + ↑t) = ∑ i, ∑ i_1, ⟪(Fock.destroy (↑i_1) (g ↑q)) ((Fock.destroy (↑i) (g ↑p)) (Fock.embed 7 ψ)), (Fock.destroy (↑i_1) (g ↑v)) ((Fock.destroy (↑i) (g ↑u)) (Fock.embed 7 ψ))⟫
  · refine sc1 fun s _ => sc1 fun _ _ => ?_
    --> s : Fin 2;  x✝² : s ∈ univ;  x✝¹ : Fin 2;  x✝ : x✝¹ ∈ univ
    --> ⊢ m.Γ (2 * ↑p + ↑s) (2 * ↑q + ↑x✝¹) (2 * ↑u + ↑s) (2 * ↑v + ↑x✝¹) = ⟪(Fock.destroy (↑x✝¹) (g ↑q)) ((Fock.destroy (↑s) (g ↑p)) (Fock.embed 7 ψ)), (Fock.destroy (↑x✝¹) (g ↑v)) ((Fock.destroy (↑s) (g ↑u)) (Fock.embed 7 ψ))⟫
    rw [e2 _ (a ..).1 _ (a ..).1 _ (a ..).1 _ (a ..).1 (by simp only [a]) (by simp only [a]), Fock.inner_destroy₂ _ _ hψ.2.2.1 r (t _).rapid (t _).rapid (t _).rapid (t _).rapid]; /-> ⊢ spinRdm₂ 7 ψ ((2 * ↑p + ↑s) % 2) ((2 * ↑q + ↑x✝¹) % 2) (g ((2 * ↑p + ↑s) / 2)) (g ((2 * ↑q + ↑x✝¹) / 2)) (g ((2 * ↑u + ↑s) / 2)) (g ((2 * ↑v + ↑x✝¹) / 2)) = spinRdm₂ 7 ψ (↑s) (↑x✝¹) (g ↑p) (g ↑q) (g ↑u) (g ↑v) -/ simp only [a]
end Z
end
end

-- Module Bz0
section
noncomputable section
set_option maxHeartbeats 200000
namespace Z
open Real Finset QM Numerics
section
variable {ι κ α : Type} [Fintype ι] [Fintype κ] [DecidableEq κ] [DecidableEq ι] [Fintype α]
def Bz (Y U I : ι → ι → ℝ) : Prop := ∀ v, ∃ w, QF Y v v + QF U w w ≤ 2 * QF I w v
theorem QF_add (A B : ι → ι → ℝ) (v w) : QF (fun x y => A x y + B x y) v w = QF A v w + QF B v w := by simp only [QF, add_mul, sum_add_distrib]
theorem QF_sub (A B : ι → ι → ℝ) (v w) : QF (fun x y => A x y - B x y) v w = QF A v w - QF B v w := by simp only [QF, sub_mul, sum_sub_distrib]
theorem QF_dg (d v w : ι → ℝ) : QF (fun x y => if x = y then d x else 0) v w = ∑ x, d x * (v x * w x) := by simp [QF]
theorem QF_tr (A : ι → ι → ℝ) (v) : QF (fun x y => A y x) v v = QF A v v := by unfold QF; /-> ⊢ ∑ x, ∑ y, (fun x y => A y x) x y * (v x * v y) = ∑ x, ∑ y, A x y * (v x * v y) -/ exact sc2 fun _ _ => by sums
theorem QF_err {E : ι → ι → ℝ} {e} (h : ∀ x y, |E x y| ≤ e) (k v : ι → ℝ) : QF E v v ≤ ∑ x, e * (exp (k x) * ∑ y, exp (-k y)) * (v x * v x) := by
  have a (x y) : E x y * (v x * v y) ≤ e * (exp (k x) * exp (-k y)) * (v x * v x) / 2 + e * (exp (k y) * exp (-k x)) * (v y * v y) / 2 := by
    have p := exp_pos (k x); have q := exp_pos (k y)
    --> p : 0 < rexp (k x);  q : 0 < rexp (k y)
    rw [exp_neg, exp_neg]; generalize exp (k x) = s at *; generalize exp (k y) = t at *
    --> s : ℝ;  p : 0 < s;  t : ℝ;  q : 0 < t
    --> ⊢ E x y * (v x * v y) ≤ e * (s * t⁻¹) * (v x * v x) / 2 + e * (t * s⁻¹) * (v y * v y) / 2
    obtain ⟨l, u⟩ := abs_le.1 (h x y)
    --> l : -e ≤ E x y;  u : E x y ≤ e
    have : 0 ≤ ((e - E x y) * (s * v x + t * v y) ^ 2 + (e + E x y) * (s * v x - t * v y) ^ 2) / (4 * s * t) :=
      div_nonneg (add_nonneg (mul_nonneg (by linarith) (sq_nonneg _)) (mul_nonneg (by linarith) (sq_nonneg _))) (by positivity)
    rw [← sub_nonneg]; refine this.trans_eq ?_; field_simp; /-> ⊢ ((e - E x y) * (s * v x + t * v y) ^ 2 + (e + E x y) * (s * v x - t * v y) ^ 2) * 2 = 4 * (e * (s ^ 2 * v x ^ 2 + t ^ 2 * v y ^ 2) - E x y * s * v x * t * v y * 2) -/ ring
  refine (sum_le_sum fun x _ => sum_le_sum fun y _ => a x y).trans_eq ?_
  --> ⊢ ∑ i, ∑ i_1, (e * (rexp (k i) * rexp (-k i_1)) * (v i * v i) / 2 + e * (rexp (k i_1) * rexp (-k i)) * (v i_1 * v i_1) / 2) = …
  simp only [sum_add_distrib, ← sum_div]; rw [sum_comm (f := fun x y => e * (exp (k y) * exp (-k x)) * (v y * v y)), add_halves]; /-> ⊢ ∑ i, ∑ i_1, … = … -/ sums
theorem QF_abs (E : ι → ι → ℝ) (v) : QF E v v ≤ ∑ z, (∑ x, ∑ y, |E x y|) * (v z * v z) := by
  rw [← mul_sum]; simp only [sum_mul]; refine sum_le_sum fun x _ => sum_le_sum fun y _ => (le_abs_self _).trans ?_
  --> x : ι;  x✝¹ : x ∈ univ;  y : ι;  x✝ : y ∈ univ  ⊢ |E x y * (v x * v y)| ≤ |E x y| * ∑ i, v i * v i
  have a (x) : v x * v x ≤ ∑ z, v z * v z := single_le_sum (f := fun z => v z * v z) (fun _ _ => mul_self_nonneg _) (mem_univ x)
  rw [abs_mul]; /-> ⊢ |E x y| * |v x * v y| ≤ |E x y| * ∑ i, v i * v i -/ refine mul_le_mul_of_nonneg_left (abs_le.2 ⟨?_, ?_⟩) (abs_nonneg _) <;> nlinarith [a x, a y, sq_nonneg (v x - v y), sq_nonneg (v x + v y)]
theorem bz_block {Y U I : ι → ι → ℝ} (sa sb k : ι → ℝ) (V Yi T P : ι → ι → ℝ) {H ep : ℝ} (ha : ∀ i, 0 < sa i) (hI : ∀ i j, i = j ∨ I i j = 0) (hs : ∀ i j, Yi i j = Yi j i)
    (hY : ∀ i j, |sa i * sa j * Y i j + (if i = j then exp (k i) * (∑ y, exp (-k y)) / 2 else 0) - Yi i j| ≤ 1 / 2)
    (hT : ∀ j l, |∑ m, Yi l m * V j m - T j l| ≤ H) (hp : ∀ i, (∑ l, |V i l|) * H ≤ ep)
    (hP : ∀ i j, P i j = ∑ l, T j l * V i l ∨ P i j = ∑ l, T i l * V j l)
    (h : Psd fun i j => 2 * (I i i * sa i * sb i) * V j i - sb i * sb j * U i j - P i j - if i = j then ep * (exp (k i) * ∑ y, exp (-k y)) + 1 else 0) : Bz Y U I := by
  let L : (ι → ℝ) →ₗ[ℝ] ι → ℝ := Matrix.mulVecLin (Matrix.of fun i j => V j i)
  have hL (x i) : L x i = ∑ j, V j i * x j := rfl
  clear_value L
  have e0 (i j) : |∑ l, (∑ m, Yi l m * V j m) * V i l - ∑ l, T j l * V i l| ≤ ep := by
    refine le_trans ?_ (hp i); rw [← sum_sub_distrib, sum_mul]; refine (abs_sum_le_sum_abs _ _).trans (sum_le_sum fun l _ => ?_)
    --> l : ι;  x✝ : l ∈ univ  ⊢ |(∑ m, Yi l m * V j m) * V i l - T j l * V i l| ≤ |V i l| * H
    rw [← sub_mul, abs_mul, mul_comm]; /-> ⊢ |V i l| * |∑ m, Yi l m * V j m - T j l| ≤ |V i l| * H -/ exact mul_le_mul_of_nonneg_left (hT j l) (abs_nonneg _)
  have e1 (i j) : |∑ l, (∑ m, Yi l m * V j m) * V i l - P i j| ≤ ep := by
    rcases hP i j with e | e <;> rw [e]; /-> e : P i j = ∑ l, T j l * V i l  ⊢ |∑ l, (∑ m, Yi l m * V j m) * V i l - ∑ l, T j l * V i l| ≤ ep -/ exact e0 i j
    --> e : P i j = ∑ l, T i l * V j l  ⊢ |∑ l, (∑ m, Yi l m * V j m) * V i l - ∑ l, T i l * V j l| ≤ ep
    rw [show ∑ l, (∑ m, Yi l m * V j m) * V i l = ∑ l, (∑ m, Yi l m * V i m) * V j l by simp only [sum_mul]; exact sc2 fun l _ => sc1 fun m _ => by rw [hs]; ring]; /-> ⊢ |∑ l, (∑ m, Yi l m * V i m) * V j l - ∑ l, T i l * V j l| ≤ ep -/ exact e0 j i
  have key (x : ι → ℝ) : QF Y (fun i => sa i * L x i) (fun i => sa i * L x i) + QF U (fun i => sb i * x i) (fun i => sb i * x i) + ∑ i, x i * x i ≤ 2 * QF I (fun i => sb i * x i) (fun i => sa i * L x i) := by
    have a := QF_err hY k (L x); have b := QF_err e1 k x; have c := h x
    --> a : QF (fun x y => (sa x * sa y * Y x y + if x = y then (rexp (k x) * ∑ y, rexp (-k y)) / 2 else 0) - Yi x y) (L x) (L x) ≤ ∑ x_1, 1 / 2 * (rexp (k x_1) * ∑ y, rexp (-k y)) * (L x x_1 * L x x_1)
    --> b : QF (fun x y => ∑ l, (∑ m, Yi l m * V y m) * V x l - P x y) x x ≤ ∑ x_1, ep * (rexp (k x_1) * ∑ y, rexp (-k y)) * (x x_1 * x x_1)
    --> c : 0 ≤ QF (fun i j => 2 * (I i i * sa i * sb i) * V j i - sb i * sb j * U i j - P i j - if i = j then ep * (rexp (k i) * ∑ y, rexp (-k y)) + 1 else 0) x x
    rw [QF_sub, QF_add, QF_dg] at a; rw [QF_sub] at b; rw [QF_sub, QF_sub, QF_sub, QF_dg] at c
    --> a : QF (fun x y => sa x * sa y * Y x y) (L x) (L x) + ∑ x_1, (rexp (k x_1) * ∑ y, rexp (-k y)) / 2 * (L x x_1 * L x x_1) - QF Yi (L x) (L x) ≤ …
    --> b : QF (fun x y => ∑ l, (∑ m, Yi l m * V y m) * V x l) x x - QF P x x ≤ …
    --> c : 0 ≤ QF (fun i j => 2 * (I i i * sa i * sb i) * V j i) x x - QF (fun i j => sb i * sb j * U i j) x x - QF P x x - ∑ x_1, (ep * (rexp (k x_1) * ∑ y, rexp (-k y)) + 1) * (x x_1 * x x_1)
    have s (A : ι → ι → ℝ) (s v : ι → ℝ) : QF (fun i j => s i * s j * A i j) v v = QF A (fun i => s i * v i) (fun i => s i * v i) := sc1 fun _ _ => sc1 fun _ _ => by ring
    rw [s] at a c
    --> a : (QF Y (fun i => sa i * L x i) fun i => sa i * L x i) + … - QF Yi (L x) (L x) ≤ …
    --> c : 0 ≤ (… - QF U (fun i => sb i * x i) fun i => sb i * x i) - QF P x x - …
    have d : QF Yi (L x) (L x) = QF (fun i j => ∑ l, (∑ m, Yi l m * V j m) * V i l) x x := by
      simp only [QF, hL, sum_mul]; simp only [mul_sum]; /-> ⊢ ∑ x_1, ∑ x_2, ∑ x_3, ∑ i, Yi x_1 x_2 * (V x_3 x_1 * x x_3 * (V i x_2 * x i)) = ∑ x_1, ∑ x_2, ∑ x_3, ∑ i, Yi x_3 i * V x_2 i * V x_1 x_3 * (x x_1 * x x_2) -/ exact sc3 fun _ _ => sc3 fun _ _ => sc1 fun _ _ => sc1 fun _ _ => by ring
    have f : QF (fun i j => 2 * (I i i * sa i * sb i) * V j i) x x = 2 * QF I (fun i => sb i * x i) (fun i => sa i * L x i) := by
      rw [QF, QF, mul_sum]; refine sc1 fun i _ => .symm ?_
      --> i : ι;  x✝ : i ∈ univ
      --> ⊢ 2 * ∑ y, I i y * (sb i * x i * (sa y * L x y)) = ∑ y, 2 * (I i i * sa i * sb i) * V y i * (x i * x y)
      rw [sum_eq_single i (fun j _ n => by rw [(hI i j).resolve_left n.symm, zero_mul]) (by simp), hL]; /-> ⊢ 2 * (I i i * (sb i * x i * (sa i * ∑ j, V j i * x j))) = ∑ y, 2 * (I i i * sa i * sb i) * V y i * (x i * x y) -/ sums
    generalize ∑ y, exp (-k y) = K at *
    --> K : ℝ
    --> hY : ∀ (i j : ι), |(sa i * sa j * Y i j + if i = j then rexp (k i) * K / 2 else 0) - Yi i j| ≤ 1 / 2
    --> h : Psd fun i j => … - if i = j then ep * (rexp (k i) * K) + 1 else 0
    --> a : … + ∑ x_1, rexp (k x_1) * K / 2 * (L x x_1 * L x x_1) - QF Yi (L x) (L x) ≤ ∑ x_1, 1 / 2 * (rexp (k x_1) * K) * (L x x_1 * L x x_1)
    --> b : … ≤ ∑ x_1, ep * (rexp (k x_1) * K) * (x x_1 * x x_1)
    --> c : 0 ≤ … - ∑ x_1, (ep * (rexp (k x_1) * K) + 1) * (x x_1 * x x_1)
    have g : ∑ i, exp (k i) * K / 2 * (L x i * L x i) = ∑ i, 1 / 2 * (exp (k i) * K) * (L x i * L x i) := sc1 fun _ _ => by ring
    simp only [add_mul, sum_add_distrib, one_mul] at c; /-> c : 0 ≤ … - (∑ x_1, ep * (rexp (k x_1) * K) * (x x_1 * x x_1) + ∑ x_1, x x_1 * x x_1) -/ linarith
  intro v
  --> v : ι → ℝ  ⊢ ∃ w, QF Y v v + QF U w w ≤ 2 * QF I w v
  by_cases neg : ∃ w, QF U w w < 0
  --> neg : ∃ w, QF U w w < 0
  · obtain ⟨w, hw⟩ := neg
    --> w : ι → ℝ;  hw : QF U w w < 0
    by_contra! c
    --> c : ∀ (w : ι → ℝ), 2 * QF I w v < QF Y v v + QF U w w  ⊢ False
    have q (t : ℝ) : 2 * (t * QF I w v) < QF Y v v + t ^ 2 * QF U w w := by
      have := c fun i => t * w i
      --> this : 2 * QF I (fun i => t * w i) v < QF Y v v + QF U (fun i => t * w i) fun i => t * w i
      rwa [show QF I (fun i => t * w i) v = t * QF I w v by unfold QF; sums, show QF U (fun i => t * w i) (fun i => t * w i) = t ^ 2 * QF U w w by unfold QF; sums] at this
    have p := q 0; have a := q √(QF Y v v / -QF U w w); have b := q (-√(QF Y v v / -QF U w w))
    --> p : 2 * (0 * QF I w v) < QF Y v v + 0 ^ 2 * QF U w w
    --> a : 2 * (√(QF Y v v / -QF U w w) * QF I w v) < QF Y v v + √(QF Y v v / -QF U w w) ^ 2 * QF U w w
    --> b : 2 * (-√(QF Y v v / -QF U w w) * QF I w v) < QF Y v v + (-√(QF Y v v / -QF U w w)) ^ 2 * QF U w w
    rw [neg_sq] at b; rw [sq_sqrt (div_nonneg (by linarith) (by linarith))] at a b
    --> a : 2 * (√(QF Y v v / -QF U w w) * QF I w v) < QF Y v v + QF Y v v / -QF U w w * QF U w w
    --> b : 2 * (-√(QF Y v v / -QF U w w) * QF I w v) < QF Y v v + QF Y v v / -QF U w w * QF U w w
    have : QF Y v v / -QF U w w * QF U w w = -QF Y v v := by have := hw.ne; /-> this : QF U w w ≠ 0 -/ field_simp
    linarith
  --> neg : ¬∃ w, QF U w w < 0
  have inj : Function.Injective L := (injective_iff_map_eq_zero L).2 fun x e => by
    --> x : ι → ℝ;  e : L x = 0  ⊢ x = 0
    have a := key x; have z (A : ι → ι → ℝ) (w) : QF A w (fun i => sa i * L x i) = 0 := by simp [QF, e]
    --> a : ((QF Y (fun i => sa i * L x i) fun i => sa i * L x i) + QF U (fun i => sb i * x i) fun i => sb i * x i) + ∑ i, x i * x i ≤ 2 * QF I (fun i => sb i * x i) fun i => sa i * L x i
    rw [z, z] at a; have b := not_lt.1 (not_exists.1 neg fun i => sb i * x i)
    --> a : (0 + QF U (fun i => sb i * x i) fun i => sb i * x i) + ∑ i, x i * x i ≤ 2 * 0
    --> b : 0 ≤ QF U (fun i => sb i * x i) fun i => sb i * x i
    exact funext fun i => (sum_mul_self_eq_zero_iff _ _).1 (le_antisymm (by linarith) (sum_nonneg fun _ _ => mul_self_nonneg _)) i (mem_univ _)
  obtain ⟨x, e⟩ := LinearMap.injective_iff_surjective.1 inj fun i => v i / sa i
  --> x : ι → ℝ;  e : L x = fun i => v i / sa i
  have a := key x; simp only [e, mul_div_cancel₀ _ (ha _).ne'] at a
  --> a : ((QF Y (fun i => v i) fun i => v i) + QF U (fun i => sb i * x i) fun i => sb i * x i) + ∑ i, x i * x i ≤ 2 * QF I (fun i => sb i * x i) fun i => v i
  exact ⟨fun i => sb i * x i, le_trans (le_add_of_nonneg_right (sum_nonneg fun _ _ => mul_self_nonneg _)) a⟩
theorem dom_of {Y U Y' : ι → ι → ℝ} {O GP UG : α → ι → ℝ} {C : α → α → ℝ} (d r : α → ι → ℝ) (C' : α → α → ℝ) {e} (he : 0 < e) (hU : ∀ x y, U x y = U y x)
    (hr : ∀ a x, r a x = ∑ y, U x y * d a y - UG a x) (hC : ∀ a b, C' a b = C a b + ∑ x, ((r a x - UG a x) * d b x + r a x * r b x / e))
    (hY : ∀ v, QF Y v v - QF (fun x y => ∑ a, O a x * (2 * (GP a y - d a y) - ∑ b, C' a b * O b y)) v v ≤ QF Y' v v)
    (h : Bz Y' (fun x y => U x y + if x = y then e else 0) fun x y => if x = y then 1 else 0) : Dom Y U O GP UG C := fun v => by
  --> ⊢ ∃ w, ∑ x, ∑ y, Y x y * (v x * v y) ≤ Mf (fun x1 x2 => x1 * x2) U GP UG C (fun a => ∑ x, O a x * v x) v w
  obtain ⟨w, hw⟩ := h v; have y := hY v
  --> w : ι → ℝ
  --> hw : QF Y' v v + QF (fun x y => U x y + if x = y then e else 0) w w ≤ 2 * QF (fun x y => if x = y then 1 else 0) w v
  --> y : QF Y v v - QF (fun x y => ∑ a, O a x * (2 * (GP a y - d a y) - ∑ b, C' a b * O b y)) v v ≤ QF Y' v v
  obtain ⟨c, hc⟩ : ∃ c : α → ℝ, ∀ a, ∑ x, O a x * v x = c a := ⟨_, fun _ => rfl⟩
  obtain ⟨S, hS⟩ : ∃ S : (α → ι → ℝ) → ι → ℝ, ∀ f x, S f x = ∑ a, c a * f a x := ⟨_, fun _ _ => rfl⟩
  refine ⟨fun x => w x - S d x, ?_⟩
  --> ⊢ ∑ x, ∑ y, Y x y * (v x * v y) ≤ Mf (fun x1 x2 => x1 * x2) U GP UG C (fun a => ∑ x, O a x * v x) v fun x => w x - S d x
  rw [QF_add, QF_dg, QF_dg] at hw
  --> hw : QF Y' v v + (QF U w w + ∑ x, e * (w x * w x)) ≤ 2 * ∑ x, 1 * (w x * v x)
  have s1 (f : α → ι → ℝ) (u : ι → ℝ) : ∑ a, ∑ x, c a * u x * f a x = ∑ x, u x * S f x := by simp only [hS]; /-> ⊢ ∑ a, ∑ x, c a * u x * f a x = ∑ x, u x * ∑ a, c a * f a x -/ sums
  have s2 (f g : α → ι → ℝ) : ∑ a, ∑ b, c a * c b * ∑ x, f a x * g b x = ∑ x, S f x * S g x := by simp only [hS]; /-> ⊢ ∑ a, ∑ b, c a * c b * ∑ x, f a x * g b x = ∑ x, (∑ a, c a * f a x) * ∑ a, c a * g a x -/ sums
  have s3 (B : α → ι → ℝ) : QF (fun x y => ∑ a, O a x * B a y) v v = ∑ a, ∑ y, c a * v y * B a y := by simp only [QF, ← hc]; /-> ⊢ ∑ x, ∑ x_1, (∑ a, O a x * B a x_1) * (v x * v x_1) = ∑ x, ∑ x_1, (∑ x_2, O x x_2 * v x_2) * v x_1 * B x x_1 -/ sums
  have s4 : ∑ a, ∑ y, c a * v y * ∑ b, C' a b * O b y = ∑ a, ∑ b, c a * c b * C' a b := sc1 fun a _ => by generalize c a = t; simp only [← hc]; /-> a : α;  x✝ : a ∈ univ;  t : ℝ  ⊢ ∑ y, t * v y * ∑ b, C' a b * O b y = ∑ x, (t * ∑ x_1, O x x_1 * v x_1) * C' a x -/ sums
  have u1 (x) : ∑ y, U x y * S d y = S r x + S UG x := by simp only [hS, hr, mul_sub, sum_sub_distrib, sub_add_cancel]; /-> ⊢ ∑ x_1, U x x_1 * ∑ a, c a * d a x_1 = ∑ x_1, c x_1 * ∑ y, U x y * d x_1 y -/ sums
  have u2 (u) : QF U u (S d) = ∑ x, u x * (S r x + S UG x) := by simp only [← u1, QF]; /-> ⊢ ∑ x, ∑ y, U x y * (u x * S d y) = ∑ x, u x * ∑ y, U x y * S d y -/ sums
  have u3 : QF U (S d) w = QF U w (S d) := sc2 fun x _ => sc1 fun y _ => by rw [hU]; /-> x : ι;  x✝¹ : x ∈ univ;  y : ι;  x✝ : y ∈ univ  ⊢ U x y * (S d y * w x) = U x y * (w x * S d y) -/ ring
  have u4 : ∑ x, ∑ y, U x y * ((w x - S d x) * (w y - S d y)) = QF U w w - QF U (S d) w - QF U w (S d) + QF U (S d) (S d) := by
    simp only [QF, ← sum_sub_distrib, ← sum_add_distrib]; /-> ⊢ … = ∑ x, ∑ x_1, (U x x_1 * (w x * w x_1) - U x x_1 * (S d x * w x_1) - U x x_1 * (w x * S d x_1) + U x x_1 * (S d x * S d x_1)) -/ exact sc1 fun _ _ => sc1 fun _ _ => by ring
  have s5 : ∑ a, ∑ b, c a * c b * C' a b = ∑ a, ∑ b, c a * c b * C a b + (∑ x, S r x * S d x - ∑ x, S UG x * S d x + (∑ x, S r x * S r x) / e) := by
    simp only [← s2]; /-> ⊢ ∑ a, ∑ b, c a * c b * C' a b = ∑ a, ∑ b, c a * c b * C a b + (∑ a, ∑ b, c a * c b * ∑ x, r a x * d b x - ∑ a, ∑ b, c a * c b * ∑ x, UG a x * d b x + (∑ a, ∑ b, c a * c b * ∑ x, r a x * r b x) / e) -/ simp only [hC, sub_mul, sum_add_distrib, sum_sub_distrib, mul_add, mul_sub, ← sum_div, ← mul_div_assoc]
  have s6 : ∑ a, ∑ y, c a * v y * (2 * (GP a y - d a y)) = 2 * (∑ x, v x * S GP x - ∑ x, v x * S d x) := by simp only [← s1, ← sum_sub_distrib]; /-> ⊢ … = 2 * ∑ x, ∑ x_1, (c x * v x_1 * GP x x_1 - c x * v x_1 * d x x_1) -/ sums
  rw [s3] at y; simp only [mul_sub (c _ * v _), sum_sub_distrib] at y; rw [s4, s5, s6] at y
  --> y : QF Y v v - (2 * (∑ x, v x * S GP x - ∑ x, v x * S d x) - (∑ a, ∑ b, c a * c b * C a b + (∑ x, S r x * S d x - ∑ x, S UG x * S d x + (∑ x, S r x * S r x) / e))) ≤ QF Y' v v
  have p : 0 ≤ ∑ x, (e * w x + S r x) ^ 2 / e := sum_nonneg fun _ _ => by positivity
  have q : ∑ x, (e * w x + S r x) ^ 2 / e = 2 * ∑ x, (w x - S d x) * v x + 2 * ∑ x, w x * (S r x + S UG x) - ∑ x, S d x * (S r x + S UG x) - 2 * ∑ x, (w x - S d x) * S UG x +
      2 * ∑ x, v x * S d x + (∑ x, S r x * S d x - ∑ x, S UG x * S d x + (∑ x, S r x * S r x) / e) + ∑ x, e * (w x * w x) - 2 * ∑ x, 1 * (w x * v x) := by
    simp only [mul_sum, sum_div, ← sum_sub_distrib, ← sum_add_distrib]; /-> ⊢ ∑ x, (e * w x + S r x) ^ 2 / e = ∑ x, (2 * ((w x - S d x) * v x) + 2 * (w x * (S r x + S UG x)) - S d x * (S r x + S UG x) - 2 * ((w x - S d x) * S UG x) + 2 * (v x * S d x) + (S r x * S d x - S UG x * S d x + S r x * S r x / e) + e * (w x * w x) - 2 * (1 * (w x * v x))) -/ exact sc1 fun _ _ => by field_simp; /-> x✝¹ : ι;  x✝ : x✝¹ ∈ univ  ⊢ (e * w x✝¹ + S r x✝¹) ^ 2 = e * (2 * ((w x✝¹ - S d x✝¹) * v x✝¹ + w x✝¹ * (S r x✝¹ + S UG x✝¹)) - S d x✝¹ * (S r x✝¹ + S UG x✝¹) - 2 * (w x✝¹ - S d x✝¹) * S UG x✝¹ + 2 * S d x✝¹ * v x✝¹) + (e * S d x✝¹ * (S r x✝¹ - S UG x✝¹) + S r x✝¹ ^ 2) + e ^ 2 * w x✝¹ ^ 2 - e * w x✝¹ * 2 * v x✝¹ -/ ring
  change QF Y v v ≤ _
  --> ⊢ QF Y v v ≤ Mf (fun x1 x2 => x1 * x2) U GP UG C (fun a => ∑ x, O a x * v x) v fun x => w x - S d x
  simp only [Mf, hc]; rw [u4, u3, u2, u2, s1, s1]; /-> ⊢ QF Y v v ≤ 2 * ∑ x, (w x - S d x) * v x - (QF U w w - ∑ x, w x * (S r x + S UG x) - ∑ x, w x * (S r x + S UG x) + ∑ x, S d x * (S r x + S UG x)) + 2 * ∑ x, v x * S GP x - 2 * ∑ x, (w x - S d x) * S UG x - ∑ x, ∑ x_1, c x * c x_1 * C x x_1 -/ linarith
theorem bz_sum {K : Type} [Fintype K] [DecidableEq K] {n : K → ℕ} (ev : ∀ k, Fin (n k) → ι → ℝ) (A : ℕ → ι → ι → ℝ) (B : ℕ → K → ℕ → ℕ → ℝ)
    (sp : ∀ v, v ∈ Submodule.span ℝ (Set.range fun k : Σ k, Fin (n k) => ev k.1 k.2))
    (o : ∀ w k l i j, QF (A w) (ev k i) (ev l j) = if k = l then 4 * B w k i j else 0)
    (h : ∀ k, Bz (ι := Fin (n k)) (fun i j => B 0 k i j) (fun i j => B 1 k i j) fun i j => B 2 k i j) : Bz (A 0) (A 1) (A 2) := fun v => by
  --> ⊢ ∃ w, QF (A 0) v v + QF (A 1) w w ≤ 2 * QF (A 2) w v
  obtain ⟨c, e⟩ := (Submodule.mem_span_range_iff_exists_fun ℝ).1 (sp v)
  --> c : (k : K) × Fin (n k) → ℝ;  e : ∑ i, c i • ev i.fst i.snd = v
  choose w hw using fun k => h k fun i => c ⟨k, i⟩
  --> w : (k : K) → Fin (n k) → ℝ
  --> hw : ∀ (k : K), (QF (fun i j => B 0 k ↑i ↑j) (fun i => c ⟨k, i⟩) fun i => c ⟨k, i⟩) + QF (fun i j => B 1 k ↑i ↑j) (w k) (w k) ≤ 2 * QF (fun i j => B 2 k ↑i ↑j) (w k) fun i => c ⟨k, i⟩
  have q (m) (a b : ∀ k, Fin (n k) → ℝ) : QF (A m) (fun x => ∑ k, ∑ i, a k i * ev k i x) (fun x => ∑ k, ∑ i, b k i * ev k i x) = 4 * ∑ k, QF (fun i j : Fin (n k) => B m k i j) (a k) (b k) := by
    trans ∑ k, ∑ i, ∑ l, ∑ j, a k i * b l j * QF (A m) (ev k i) (ev l j)
    --> ⊢ … = ∑ k, ∑ i, ∑ l, ∑ j, a k i * b l j * QF (A m) (ev k i) (ev l j)
    · simp only [QF, sum_mul]; simp only [mul_sum]; /-> ⊢ ∑ x, ∑ x_1, ∑ x_2, ∑ x_3, ∑ x_4, ∑ i, A m x x_1 * (a x_2 x_3 * ev x_2 x_3 x * (b x_4 i * ev x_4 i x_1)) = ∑ x, ∑ x_1, ∑ x_2, ∑ x_3, ∑ x_4, ∑ i, a x x_1 * b x_2 x_3 * (A m x_4 i * (ev x x_1 x_4 * ev x_2 x_3 i)) -/ exact sc3 fun _ _ => sc3 fun _ _ => sc3 fun _ _ => sc3 fun _ _ => sc1 fun _ _ => sc1 fun _ _ => by ring
    --> ⊢ ∑ k, ∑ i, ∑ l, ∑ j, a k i * b l j * QF (A m) (ev k i) (ev l j) = …
    rw [mul_sum]; refine sc1 fun k _ => ?_
    --> k : K;  x✝ : k ∈ univ
    --> ⊢ ∑ i, ∑ l, ∑ j, a k i * b l j * QF (A m) (ev k i) (ev l j) = 4 * QF (fun i j => B m k ↑i ↑j) (a k) (b k)
    simp only [o, mul_ite, mul_zero, sum_ite_irrel, sum_const_zero, sum_ite_eq, mem_univ, if_true]; unfold QF; /-> ⊢ ∑ x, ∑ x_1, a k x * b k x_1 * (4 * B m k ↑x ↑x_1) = 4 * ∑ x, ∑ y, (fun i j => B m k ↑i ↑j) x y * (a k x * b k y) -/ sums
  obtain rfl : v = fun x => ∑ k, ∑ i, c ⟨k, i⟩ * ev k i x := by rw [← e, Fintype.sum_sigma]; ext x; /-> x : ι  ⊢ (∑ x, ∑ y, c ⟨x, y⟩ • ev ⟨x, y⟩.fst ⟨x, y⟩.snd) x = ∑ k, ∑ i, c ⟨k, i⟩ * ev k i x -/ simp
  --> ⊢ ∃ w, (QF (A 0) (fun x => ∑ k, ∑ i, c ⟨k, i⟩ * ev k i x) fun x => ∑ k, ∑ i, c ⟨k, i⟩ * ev k i x) + QF (A 1) w w ≤ 2 * QF (A 2) w fun x => ∑ k, ∑ i, c ⟨k, i⟩ * ev k i x
  refine ⟨fun x => ∑ k, ∑ i, w k i * ev k i x, ?_⟩
  --> ⊢ (… + QF (A 1) (fun x => ∑ k, ∑ i, w k i * ev k i x) fun x => ∑ k, ∑ i, w k i * ev k i x) ≤ 2 * QF (A 2) (fun x => ∑ k, ∑ i, w k i * ev k i x) …
  have := sum_le_sum fun k (_ : k ∈ univ) => hw k
  --> this : ∑ i, ((QF (fun i_1 j => B 0 i ↑i_1 ↑j) (fun i_1 => c ⟨i, i_1⟩) fun i_1 => c ⟨i, i_1⟩) + QF (fun i_1 j => B 1 i ↑i_1 ↑j) (w i) (w i)) ≤ ∑ i, 2 * QF (fun i_1 j => B 2 i ↑i_1 ↑j) (w i) fun i_1 => c ⟨i, i_1⟩
  rw [sum_add_distrib, ← mul_sum] at this; rw [q, q, q]; /-> this : (∑ x, QF (fun i j => B 0 x ↑i ↑j) (fun i => c ⟨x, i⟩) fun i => c ⟨x, i⟩) + ∑ x, QF (fun i j => B 1 x ↑i ↑j) (w x) (w x) ≤ 2 * ∑ i, …  ⊢ (4 * ∑ k, QF (fun i j => B 0 k ↑i ↑j) (fun i => c ⟨k, i⟩) fun i => c ⟨k, i⟩) + 4 * ∑ k, QF (fun i j => B 1 k ↑i ↑j) (w k) (w k) ≤ 2 * (4 * ∑ k, QF (fun i j => B 2 k ↑i ↑j) (w k) fun i => c ⟨k, i⟩) -/ linarith
variable (b : κ → κ)
def sg2 (a : Fin 2) : ℝ := if a.1 = 0 then 1 else -1
def ST (a c : Fin 2) (f : κ × κ → ℝ) (y : κ × κ) : ℝ := f y + sg2 a * f (y.2, y.1) + sg2 c * (f (b y.1, b y.2) + sg2 a * f (b y.2, b y.1))
def evc (a c : Fin 2) (y x : κ × κ) : ℝ := ST b a c (fun y => if x = y then 1 else 0) y
structure Inva (A : κ × κ → κ × κ → ℝ) : Prop where
  t : ∀ p q r s, A (q, p) (s, r) = A (p, q) (r, s)
  b : ∀ p q r s, A (b p, b q) (b r, b s) = A (p, q) (r, s)
variable {b} (hb : Function.Involutive b)
theorem evc_dot (a c y) (f : κ × κ → ℝ) : ∑ x, evc b a c y x * f x = ST b a c f y := by
  simp only [evc, ST, add_mul, mul_assoc, sum_add_distrib, ← mul_sum, ite_mul, one_mul, zero_mul, sum_ite_eq', mem_univ, if_true]
include hb
theorem Inva.qf {A} (h : Inva b A) (a c a' c' x y) : QF A (evc b a c x) (evc b a' c' y) = if a = a' ∧ c = c' then 4 * ST b a c (A x) y else 0 := by
  trans ST b a c (fun x => ST b a' c' (A x) y) x
  --> ⊢ QF A (evc b a c x) (evc b a' c' y) = ST b a c (fun x => ST b a' c' (A x) y) x
  · simp only [← evc_dot, QF]; /-> ⊢ ∑ x_1, ∑ y_1, A x_1 y_1 * (evc b a c x x_1 * evc b a' c' y y_1) = ∑ x_1, evc b a c x x_1 * ∑ x, evc b a' c' y x * A x_1 x -/ sums
  --> ⊢ ST b a c (fun x => ST b a' c' (A x) y) x = if a = a' ∧ c = c' then 4 * ST b a c (A x) y else 0
  obtain ⟨p, q⟩ := x; obtain ⟨r, s⟩ := y
  --> p q r s : κ
  --> ⊢ ST b a c (fun x => ST b a' c' (A x) (r, s)) (p, q) = if a = a' ∧ c = c' then 4 * ST b a c (A (p, q)) (r, s) else 0
  have e (r s) : A (b p, b q) (r, s) = A (p, q) (b r, b s) := by rw [← h.b p q, hb, hb]
  simp only [ST, h.t p q, h.t (b p) (b q), e, hb _]
  fin_cases a <;> fin_cases c <;> fin_cases a' <;> fin_cases c' <;> norm_num [sg2] <;> ring
theorem evc_span (S : Submodule ℝ (κ × κ → ℝ)) (h : ∀ a c x, evc b a c x x = 0 ∨ ∃ y, evc b a c y x ≠ 0 ∧ evc b a c y ∈ S) (v) : v ∈ S := by
  have m (a c x) : evc b a c x ∈ S := by
    rcases h a c x with z | ⟨⟨p, q⟩, n, m⟩
    --> z : evc b a c x x = 0
    · have := Inva.qf hb (A := fun x y => if x = y then 1 else 0) ⟨by simp [and_comm], by simp [hb.injective.eq_iff]⟩ a c a c x x
      --> this : QF (fun x y => if x = y then 1 else 0) (evc b a c x) (evc b a c x) = if a = a ∧ c = c then 4 * ST b a c (fun y => if x = y then 1 else 0) x else 0
      rw [QF_dg, if_pos ⟨rfl, rfl⟩, ← evc, z] at this; simp only [one_mul, mul_zero, sum_mul_self_eq_zero_iff] at this
      --> this : ∀ i ∈ univ, evc b a c x i = 0
      rw [show evc b a c x = 0 from funext fun y => this y (mem_univ _)]; /-> ⊢ 0 ∈ S -/ exact S.zero_mem
    --> p q : κ;  n : evc b a c (p, q) x ≠ 0;  m : evc b a c (p, q) ∈ S
    have t {p q} (m : evc b a c (p, q) ∈ S) : evc b a c (q, p) ∈ S := by
      convert S.smul_mem (sg2 a) m using 1; ext x; simp only [Pi.smul_apply, smul_eq_mul, evc]; generalize (fun y => if x = y then (1 : ℝ) else 0) = f; simp only [ST, sg2]; /-> n : evc b a c (p✝, q✝) x✝ ≠ 0;  f : κ × κ → ℝ  ⊢ f (q, p) + (if ↑a = 0 then 1 else -1) * f (p, q) + (if ↑c = 0 then 1 else -1) * (f (b q, b p) + (if ↑a = 0 then 1 else -1) * f (b p, b q)) = (if ↑a = 0 then 1 else -1) * (f (p, q) + (if ↑a = 0 then 1 else -1) * f (q, p) + (if ↑c = 0 then 1 else -1) * (f (b p, b q) + (if ↑a = 0 then 1 else -1) * f (b q, b p))) -/ split_ifs <;> ring
    have u : evc b a c (b p, b q) ∈ S := by
      convert S.smul_mem (sg2 c) m using 1; ext x; simp only [Pi.smul_apply, smul_eq_mul, evc]; generalize (fun y => if x = y then (1 : ℝ) else 0) = f; simp only [ST, sg2, hb _]; /-> n : evc b a c (p, q) x✝ ≠ 0;  f : κ × κ → ℝ  ⊢ f (b p, b q) + (if ↑a = 0 then 1 else -1) * f (b q, b p) + (if ↑c = 0 then 1 else -1) * (f (p, q) + (if ↑a = 0 then 1 else -1) * f (q, p)) = (if ↑c = 0 then 1 else -1) * (f (p, q) + (if ↑a = 0 then 1 else -1) * f (q, p) + (if ↑c = 0 then 1 else -1) * (f (b p, b q) + (if ↑a = 0 then 1 else -1) * f (b q, b p))) -/ split_ifs <;> ring
    by_contra z
    --> z : ¬evc b a c x ∈ S  ⊢ False
    have w {y} (m : evc b a c y ∈ S) : x ≠ y := fun e => z (e ▸ m)
    exact n (by simp [evc, ST, w m, w u, w (t m), w (t u)])
  have : v = ∑ y, (v y / 4) • ∑ a, ∑ c, evc b a c y := by
    ext x; have this (y) : ∑ a, ∑ c, evc b a c y x = 4 * if x = y then 1 else 0 := by simp only [evc, ST, Fin.sum_univ_two, show sg2 0 = 1 from rfl, show sg2 1 = -1 from rfl]; /-> x : κ × κ  ⊢ (long) -/ ring
    --> x : κ × κ  ⊢ v x = (∑ y, (v y / 4) • ∑ a, ∑ c, evc b a c y) x
    simp only [Finset.sum_apply, Pi.smul_apply, this]; /-> ⊢ v x = ∑ x_1, (v x_1 / 4) • (4 * if x = x_1 then 1 else 0) -/ simp
  rw [this]; /-> ⊢ ∑ y, (v y / 4) • ∑ a, ∑ c, evc b a c y ∈ S -/ exact S.sum_mem fun _ _ => S.smul_mem _ (S.sum_mem fun _ _ => S.sum_mem fun _ _ => m _ _ _)
theorem Hh_Hh (v) : Hh b (Hh b v) = v := by ext x; simp only [Hh, hb _]; /-> x : κ × κ  ⊢ ((v x + v (x.1, b x.2) + v (b x.1, x.2) - v (b x.1, b x.2)) / 2 + (v (x.1, b x.2) + v (x.1, x.2) + v (b x.1, b x.2) - v (b x.1, x.2)) / 2 + (v (b x.1, x.2) + v (b x.1, b x.2) + v (x.1, x.2) - v (x.1, b x.2)) / 2 - (v (b x.1, b x.2) + v (b x.1, x.2) + v (x.1, b x.2) - v (x.1, x.2)) / 2) / 2 = v x -/ ring
theorem Hh_dot (v w : κ × κ → ℝ) : ∑ x, Hh b v x * w x = ∑ x, v x * Hh b w x := by
  have e {f g : κ → κ} (hf : Function.Involutive f) (hg : Function.Involutive g) : ∑ x : κ × κ, v (f x.1, g x.2) * w x = ∑ x, v x * w (f x.1, g x.2) := by
    rw [← (hf.prodMap hg).bijective.sum_comp]; /-> ⊢ ∑ i, v (f (Prod.map f g i).1, g (Prod.map f g i).2) * w (Prod.map f g i) = ∑ x, v x * w (f x.1, g x.2) -/ simp [Prod.map, hf _, hg _]
  have i : Function.Involutive fun p : κ => p := fun _ => rfl
  simp only [Hh, div_mul_eq_mul_div, ← mul_div_assoc, ← sum_div, add_mul, sub_mul, mul_add, mul_sub, sum_add_distrib, sum_sub_distrib, e hb hb, e i hb, e hb i]
theorem H2_dot (A B : κ × κ → κ × κ → ℝ) : ∑ x, ∑ y, H2 b A x y * B x y = ∑ x, ∑ y, A x y * H2 b B x y := by
  rw [sum_comm]; simp only [H2, Hh_dot hb]; rw [sum_comm]; simp only [Hh_dot hb]; /-> ⊢ ∑ x, ∑ x_1, A x x_1 * Hh b (fun x_2 => Hh b (fun x => B x x_2) x) x_1 = ∑ x, ∑ y, A x y * Hh b (fun x => Hh b (B x) y) x -/ exact sc1 fun _ _ => sc1 fun _ _ => by simp only [Hh]; /-> x✝³ : κ × κ;  x✝² : x✝³ ∈ univ;  x✝¹ : κ × κ;  x✝ : x✝¹ ∈ univ  ⊢ (long) -/ ring
theorem QF_H2 (A v) : QF (H2 b A) v v = QF A (Hh b v) (Hh b v) := by
  rw [QF, H2_dot hb]; /-> ⊢ ∑ x, ∑ y, A x y * H2 b (fun x y => v x * v y) x y = QF A (Hh b v) (Hh b v) -/ exact sc1 fun _ _ => sc1 fun _ _ => by simp only [H2, Hh]; ring
theorem Dom.hh {Y U C} {O GP UG : α → κ × κ → ℝ} (h : Dom Y (H2 b U) O (fun a => Hh b (GP a)) (fun a => Hh b (UG a)) C) : Dom (H2 b Y) U (fun a => Hh b (O a)) GP UG C := fun v => by
  --> ⊢ ∃ w, ∑ x, ∑ y, H2 b Y x y * (v x * v y) ≤ Mf (fun x1 x2 => x1 * x2) U GP UG C (fun a => ∑ x, (fun a => Hh b (O a)) a x * v x) v w
  obtain ⟨w, hw⟩ := h (Hh b v)
  --> w : κ × κ → ℝ
  --> hw : ∑ x, ∑ y, Y x y * (Hh b v x * Hh b v y) ≤ Mf (fun x1 x2 => x1 * x2) (H2 b U) (fun a => Hh b (GP a)) (fun a => Hh b (UG a)) C (fun a => ∑ x, O a x * Hh b v x) (Hh b v) w
  refine ⟨Hh b w, (QF_H2 hb Y v).trans_le (hw.trans_eq ?_)⟩
  --> ⊢ Mf (fun x1 x2 => x1 * x2) (H2 b U) (fun a => Hh b (GP a)) (fun a => Hh b (UG a)) C (fun a => ∑ x, O a x * Hh b v x) (Hh b v) w = Mf (fun x1 x2 => x1 * x2) U GP UG C … v (Hh b w)
  have e := QF_H2 hb U w; unfold QF at e
  --> e : ∑ x, ∑ y, H2 b U x y * (w x * w y) = ∑ x, ∑ y, U x y * (Hh b w x * Hh b w y)
  simp only [Mf, e, mul_assoc, ← mul_sum, Hh_dot hb, Hh_Hh hb]
end
theorem nat_round {A B H T : ℕ} (e : T = (A - B) / (2 * H)) (p : 0 < T) : |(A : ℝ) - B - H - 2 * H * T| ≤ H := by
  obtain ⟨h, l⟩ := Nat.div_pos_iff.1 (e ▸ p)
  --> h : 0 < 2 * H;  l : 2 * H ≤ A - B
  have a := Nat.div_add_mod (A - B) (2 * H); have b := Nat.mod_lt (A - B) h; rw [← e] at a
  --> a : 2 * H * T + (A - B) % (2 * H) = A - B;  b : (A - B) % (2 * H) < 2 * H
  have c : ((B + 2 * H * T : ℕ) : ℝ) ≤ A := Nat.cast_le.2 (by omega)
  have d : (A : ℝ) ≤ (B + 2 * H * T + 2 * H : ℕ) := Nat.cast_le.2 (by omega)
  push_cast at c d; rw [abs_le]; /-> c : ↑B + 2 * ↑H * ↑T ≤ ↑A;  d : ↑A ≤ ↑B + 2 * ↑H * ↑T + 2 * ↑H  ⊢ -↑H ≤ ↑A - ↑B - ↑H - 2 * ↑H * ↑T ∧ ↑A - ↑B - ↑H - 2 * ↑H * ↑T ≤ ↑H -/ constructor <;> linarith
theorem off_dot (n : ℕ) (f g : ℕ → ℝ) (a b : ℝ) : ∑ i ∈ range n, (f i - a) * (g i - b) = ∑ i ∈ range n, f i * g i + n * (a * b) - ((∑ i ∈ range n, f i) * b + (∑ i ∈ range n, g i) * a) := by
  induction n with
  --> ⊢ ∑ i ∈ range 0, (f i - a) * (g i - b) = ∑ i ∈ range 0, f i * g i + ↑0 * (a * b) - ((∑ i ∈ range 0, f i) * b + (∑ i ∈ range 0, g i) * a)
  | zero => simp
  --> h : ∑ i ∈ range n, (f i - a) * (g i - b) = ∑ i ∈ range n, f i * g i + ↑n * (a * b) - ((∑ i ∈ range n, f i) * b + (∑ i ∈ range n, g i) * a)
  --> ⊢ ∑ i ∈ range (n + 1), (f i - a) * (g i - b) = ∑ i ∈ range (n + 1), f i * g i + ↑(n + 1) * (a * b) - ((∑ i ∈ range (n + 1), f i) * b + (∑ i ∈ range (n + 1), g i) * a)
  | succ n h => simp only [sum_range_succ, h]; push_cast; /-> ⊢ ∑ i ∈ range n, f i * g i + ↑n * (a * b) - ((∑ i ∈ range n, f i) * b + (∑ i ∈ range n, g i) * a) + (f n - a) * (g n - b) = ∑ i ∈ range n, f i * g i + f n * g n + (↑n + 1) * (a * b) - ((∑ i ∈ range n, f i + f n) * b + (∑ i ∈ range n, g i + g n) * a) -/ ring

-- Left out here: 51 repetitive declarations (Facts, erho_eq, etop_eq, …, zP0_eq).
end Z
namespace Z
open Real Finset QM Numerics QM.HermiteGaussian

def UU : Fn := fun x => ∑ t ∈ range nU, uw t * exp (-ua t * ‖x‖ ^ 2)
def KK (f : ℕ) : Fn := if f = 0 then UU else fun x => 1 / ‖x‖
def FF (f : ℕ) (p z : ℝ) (k : ℕ) : ℝ := if f = 0 then ∑ t ∈ range nU, uw t * Fg p (ua t) z k else Fc p z k
theorem ua_nonneg (t) : 0 ≤ ua t := abs_nonneg _
theorem ker_KK (f) : Ker (KK f) (FF f) := by
  unfold KK FF; split_ifs; /-> h✝ : f = 0  ⊢ Ker UU fun p z k => ∑ t ∈ range nU, uw t * Fg p (ua t) z k -/ exacts [Ker.sum _ _ fun t => ker_gauss (ua_nonneg t), ker_coulomb]
theorem Bil_comm {K f g : Fn} (hK : Weight K) (e : ∀ x, K (-x) = K x) (hf : Trial f) (hg : Trial g) : Bil K f g = Bil K g f := by
  rw [Bil_prod hK hf hg, Bil_prod hK hg hf]
  --> ⊢ ∫ (z : Space × Space), K (z.1 - z.2) * (f z.1 * g z.2) = ∫ (z : Space × Space), K (z.1 - z.2) * (g z.1 * f z.2)
  refine (integral_prod_swap _).symm.trans ?_
  --> ⊢ ∫ (z : Space × Space), K (z.swap.1 - z.swap.2) * (f z.swap.1 * g z.swap.2) ∂volume.prod volume = …
  congr 1; ext z; rw [← e]; /-> z : Space × Space  ⊢ K (-(z.swap.1 - z.swap.2)) * (f z.swap.1 * g z.swap.2) = K (z.1 - z.2) * (g z.1 * f z.2) -/ simp [mul_comm]
theorem KK_neg (f x) : KK f (-x) = KK f x := by unfold KK; /-> ⊢ (if f = 0 then UU else fun x => 1 / ‖x‖) (-x) = (if f = 0 then UU else fun x => 1 / ‖x‖) x -/ split_ifs <;> simp [UU]
def LP (f M : ℕ) (ζ : ℂ) (P n v : ℕ) : Fn := Lam (pe f P) (pc f P) M ζ n v
theorem pe_pos (f P) : 0 < pe f P := add_pos (sex_pos _) (sex_pos _)
theorem Bil_LP (f M ζ P n v M' ζ' Q n' v') : Bil (KK f) (LP f M ζ P n v) (LP f M' ζ' Q n' v') =
    wt M M' ζ ζ' * ((-1) ^ (M + v') * eR f P Q (M + n + n') (v + v')) := by
  have a (P Q k) : eF f P Q k = √(π / (pe f P + pe f Q)) ^ 3 * FF f (erho f P Q) (pc f P - pc f Q) k := by
    simp only [eF_eq, eF_d, FF, Fc, Fg, eamp_eq, eamp_d, ered_eq, ered_d, etop_eq, etop_d]
    congr 1; split_ifs with _ h
    --> _ : f = 0
    --> ⊢ ∑ x ∈ range nU, uw x * √(π / (erho f P Q + ua x)) ^ 3 * rexp (-(erho f P Q * ua x / (erho f P Q + ua x)) * (pc f P - pc f Q) ^ 2) * (-2 * (erho f P Q * ua x / (erho f P Q + ua x))) ^ k = ∑ t ∈ range nU, uw t * (√(π / (erho f P Q + ua t)) ^ 3 * ((-2 * (erho f P Q * ua t / (erho f P Q + ua t))) ^ k * rexp (-(erho f P Q * ua t / (erho f P Q + ua t)) * (pc f P - pc f Q) ^ 2)))
    · exact sum_congr rfl fun _ _ => by ac_rfl
    --> _ : ¬f = 0;  h : k ≤ uL f P + uL f Q
    --> ⊢ 2 * π / erho f P Q * ((-2 * erho f P Q) ^ k * qm_boys_down k (uL f P + uL f Q - k) (erho f P Q * (pc f P - pc f Q) ^ 2) (rexp (-(erho f P Q * (pc f P - pc f Q) ^ 2))) (boys (uL f P + uL f Q) (erho f P Q * (pc f P - pc f Q) ^ 2))) = 2 * π / erho f P Q * ((-2 * erho f P Q) ^ k * boys k (erho f P Q * (pc f P - pc f Q) ^ 2))
    · rw [boys_down h]
    --> _ : ¬f = 0;  h : ¬k ≤ uL f P + uL f Q
    --> ⊢ 2 * π / erho f P Q * ((-2 * erho f P Q) ^ k * boys k (erho f P Q * (pc f P - pc f Q) ^ 2)) = 2 * π / erho f P Q * ((-2 * erho f P Q) ^ k * boys k (erho f P Q * (pc f P - pc f Q) ^ 2))
    · rfl
  have b (k) : eF f (max P Q) (min P Q) k = eF f P Q k := by
    rcases le_total P Q with h | h <;> simp [h]
    --> h : P ≤ Q  ⊢ eF f Q P k = eF f P Q k
    simp only [a, erho_eq, erho_d, FF, Fg, Fc, add_comm (pe f P), mul_comm (pe f P), sub_sq_comm (pc f P)]
  rw [LP, LP, (ker_KK f).pair (pe_pos ..) (pe_pos ..)]
  --> ⊢ wt M M' ζ ζ' * ((-1) ^ (M + v') * RR ((fun p q z k => √(π / (p + q)) ^ 3 * FF f (p * q / (p + q)) z k) (pe f P) (pe f Q) (pc f P - pc f Q)) (pc f P - pc f Q) (M + n + n') (v + v')) = …
  simp only [eR_eq, eR_d, b]; /-> ⊢ wt M M' ζ ζ' * ((-1) ^ (M + v') * RR (fun k => √(π / (pe f P + pe f Q)) ^ 3 * FF f (pe f P * pe f Q / (pe f P + pe f Q)) (pc f P - pc f Q) k) (pc f P - pc f Q) (M + n + n') (v + v')) = wt M M' ζ ζ' * ((-1) ^ (M + v') * (fac2 (M + n + n') * ∑ x ∈ range ((v + v') / 2 + 1), hc (v + v') x * (pc f P - pc f Q) ^ (v + v' - 2 * x) * eF f P Q (M + n + n' + (v + v') - x))) -/ simp only [a, RR, axR, erho_eq, erho_d]
def rh (f m g : ℕ) : Fn := rho (sex (ash f m g)) (sce (ash f m g)) m (adg f m g) (aco f m g)
def mr (f m i : ℕ) (x : Space) : ℝ := ∑ g ∈ range (na f m), mc f m i g * rh f m g x
def Dk (k : ℕ) (ζ : ℂ) (b : ℕ) : Fn := fun x =>
  ang (kM k) ζ x * (x 0 ^ 2 + x 1 ^ 2) ^ kj k * (mr (kf k) (km k) (bi k b) x * mr (kf k) (kn k) (bj k b) x)
theorem Dk_eq (h : EriN.Facts) {k} (hk : k < 50) (ζ b) : Dk k ζ b = ∑ g ∈ range (na (kf k) (km k)), mc (kf k) (km k) (bi k b) g •
    ∑ h ∈ range (na (kf k) (kn k)), mc (kf k) (kn k) (bj k b) h • ∑ n ∈ range (aL k (fa k g h) / 2 + 1),
      ∑ v ∈ range (aL k (fa k g h) - 2 * n + 1), den k (fa k g h) n v • LP (kf k) (kM k) ζ (us k (fa k g h)) n v := by
  have (a) (ha : a < kA k) : ∑ n ∈ range (aL k a / 2 + 1), ∑ v ∈ range (aL k a - 2 * n + 1), den k a n v • LP (kf k) (kM k) ζ (us k a) n v =
      fun x : Space => ang (kM k) ζ x * (x 0 ^ 2 + x 1 ^ 2) ^ kj k * (rh (kf k) (km k) (ug k a) x * rh (kf k) (kn k) (uh k a) x) := by
    ext x; rw [rh, rh, kM, rho_mul (add_pos (sex_pos _) (sex_pos _)), GF]
    --> x : Space  ⊢ (long)
    refine congrFun (sum_congr rfl fun n _ => sum_congr rfl fun v _ => ?_) x
    --> n : ℕ;  x✝¹ : n ∈ range (aL k a / 2 + 1);  v : ℕ;  x✝ : v ∈ range (aL k a - 2 * n + 1)  ⊢ (long)
    congr 1
    --> ⊢ den k a n v = dens (sex (ash (kf k) (km k) (ug k a))) (sex (ash (kf k) (kn k) (uh k a))) (sce (ash (kf k) (km k) (ug k a)) - sce (ash (kf k) (kn k) (uh k a))) (km k) (kn k) (adg (kf k) (km k) (ug k a)) (adg (kf k) (kn k) (uh k a)) (aco (kf k) (km k) (ug k a)) (aco (kf k) (kn k) (uh k a)) (kj k) n v
    · rw [den_eq]; /-> ⊢ den_d k a n v = … -/ rfl
    --> ⊢ LP (kf k) (km k + kn k - 2 * kj k) ζ (us k a) n v = Lam (sex (ash (kf k) (km k) (ug k a)) + sex (ash (kf k) (kn k) (uh k a))) ((sex (ash (kf k) (km k) (ug k a)) * sce (ash (kf k) (km k) (ug k a)) + sex (ash (kf k) (kn k) (uh k a)) * sce (ash (kf k) (kn k) (uh k a))) / (sex (ash (kf k) (km k) (ug k a)) + sex (ash (kf k) (kn k) (uh k a)))) (km k + kn k - 2 * kj k) ζ n v
    · rcases h.2.1 k hk a ha with e | e <;> simp only [LP, pe, pc, spc, e.1, e.2, add_comm]
  ext x
  --> x : Space  ⊢ Dk k ζ b x = (∑ g ∈ range (na (kf k) (km k)), …) x
  simp only [Dk, mr]; rw [sum_mul_sum, mul_sum, Finset.sum_apply]
  refine sum_congr rfl fun g hg => ?_
  --> g : ℕ;  hg : g ∈ range (na (kf k) (km k))
  --> ⊢ ang (kM k) ζ x.ofLp * (x.ofLp 0 ^ 2 + x.ofLp 1 ^ 2) ^ kj k * ∑ j ∈ range (na (kf k) (kn k)), mc (kf k) (km k) (bi k b) g * rh (kf k) (km k) g x * (mc (kf k) (kn k) (bj k b) j * rh (kf k) (kn k) j x) = (mc (kf k) (km k) (bi k b) g • …) x
  rw [mul_sum, smul_sum, Finset.sum_apply]
  --> ⊢ ∑ i ∈ range (na (kf k) (kn k)), … * (… * (mc (kf k) (kn k) (bj k b) i * rh (kf k) (kn k) i x)) = ∑ c ∈ range (na (kf k) (kn k)), (mc (kf k) (km k) (bi k b) g • mc (kf k) (kn k) (bj k b) c • ∑ n ∈ range (aL k (fa k g c) / 2 + 1), ∑ v ∈ range (aL k (fa k g c) - 2 * n + 1), den k (fa k g c) n v • LP (kf k) (kM k) ζ (us k (fa k g c)) n v) x
  refine sum_congr rfl fun j hj => ?_
  --> j : ℕ;  hj : j ∈ range (na (kf k) (kn k))
  --> ⊢ … * (… * (mc (kf k) (kn k) (bj k b) j * rh (kf k) (kn k) j x)) = (mc (kf k) (km k) (bi k b) g • mc (kf k) (kn k) (bj k b) j • ∑ n ∈ range (aL k (fa k g j) / 2 + 1), ∑ v ∈ range (aL k (fa k g j) - 2 * n + 1), den k (fa k g j) n v • LP (kf k) (kM k) ζ (us k (fa k g j)) n v) x
  obtain ⟨ha, e⟩ := h.1 k hk g (mem_range.1 hg) j (mem_range.1 hj)
  --> ha : fa k g j < kA k
  --> e : ug k (fa k g j) = g ∧ uh k (fa k g j) = j ∨ km k = kn k ∧ ug k (fa k g j) = j ∧ uh k (fa k g j) = g
  rw [this _ ha]; /-> ⊢ … = (mc (kf k) (km k) (bi k b) g • mc (kf k) (kn k) (bj k b) j • fun x => ang (kM k) ζ x.ofLp * (x.ofLp 0 ^ 2 + x.ofLp 1 ^ 2) ^ kj k * (rh (kf k) (km k) (ug k (fa k g j)) x * rh (kf k) (kn k) (uh k (fa k g j)) x)) x -/ rcases e with e | e <;> simp only [Pi.smul_apply, smul_eq_mul, e] <;> ac_rfl
theorem trial_Dk (h : EriN.Facts) {k} (hk : k < 50) (ζ b) : Trial (Dk k ζ b) :=
  Dk_eq h hk ζ b ▸ trial_comb _ _ fun _ => trial_comb _ _ fun _ => trials.sum_mem fun _ _ => trial_comb _ _ fun _ => trial_Lam (pe_pos ..) ..
theorem Bil_Dk (h : EriN.Facts) {l k} (hl : l < 50) (hk : k < 50) (e : kf k = kf l) (ζ ζ' x b) :
    Bil (KK (kf l)) (Dk l ζ x) (Dk k ζ' b) = wt (kM l) (kM k) ζ ζ' * eh6 l k x b := by
  rcases ne_or_eq (kM l) (kM k) with m | m
  --> m : kM l ≠ kM k
  · simp [Dk_eq h hl, Dk_eq h hk, e, Bil_LP, wt, m]
  --> m : kM l = kM k
  have this (y) : Bil (KK (kf l)) (Dk l ζ x) (LP (kf l) (kM k) ζ' (xp (kf l) (kM l) y) (xn (kf l) (kM l) y) (xv (kf l) (kM l) y)) =
      wt (kM l) (kM k) ζ ζ' * eh3 l y x := by
    have s (n : ℕ) (r : ℝ) : (if n % 2 = 0 then r else -r) = (-1) ^ n * r := by
      rw [neg_one_pow_eq_pow_mod_two]; /-> ⊢ (if n % 2 = 0 then r else -r) = (-1) ^ (n % 2) * r -/ rcases Nat.mod_two_eq_zero_or_one n with h | h <;> simp [h]
    simp only [Dk_eq h hl, LinearMap.map_sum₂, LinearMap.map_smul₂, Bil_LP, smul_eq_mul, eh3_eq, eh3_d, eh2_eq, eh2_d, eh1_eq, eh1_d, s]
    generalize (-1 : ℝ) ^ _ = u; /-> u : ℝ  ⊢ (long) -/ sums
  simp only [Dk_eq h hk, map_sum, map_smul, smul_eq_mul, eh6_eq, eh6_d, eh5_eq, eh5_d, eh4_eq, eh4_d, mul_sum]
  refine sc1 fun g hg => sc1 fun j hj => sc1 fun n hn => sc1 fun v hv => ?_
  --> g : ℕ;  hg : g ∈ range (na (kf k) (km k));  j : ℕ;  hj : j ∈ range (na (kf k) (kn k));  n : ℕ
  --> hn : n ∈ range (aL k (fa k g j) / 2 + 1);  v : ℕ;  hv : v ∈ range (aL k (fa k g j) - 2 * n + 1)
  --> ⊢ mc (kf k) (km k) (bi k b) g * (mc (kf k) (kn k) (bj k b) j * (den k (fa k g j) n v * ((Bil (KK (kf l))) (Dk l ζ x)) (LP (kf k) (kM k) ζ' (us k (fa k g j)) n v))) = wt (kM l) (kM k) ζ ζ' * (mc (kf k) (km k) (bi k b) g * (mc (kf k) (kn k) (bj k b) j * (den k (fa k g j) n v * eh3 l (ax k (fa k g j) n + v) x)))
  rw [mem_range] at *
  --> hg : g < na (kf k) (km k);  hj : j < na (kf k) (kn k);  hn : n < aL k (fa k g j) / 2 + 1
  --> hv : v < aL k (fa k g j) - 2 * n + 1
  obtain ⟨a1, a2, a3⟩ := h.2.2.1 k hk _ (h.1 k hk g hg j hj).1 n hn v hv
  --> a1 : xp (kf k) (kM k) (ax k (fa k g j) n + v) = us k (fa k g j)
  --> a2 : xn (kf k) (kM k) (ax k (fa k g j) n + v) = n;  a3 : xv (kf k) (kM k) (ax k (fa k g j) n + v) = v
  have := this (ax k (fa k g j) n + v)
  --> this : ((Bil (KK (kf l))) (Dk l ζ x)) (LP (kf l) (kM k) ζ' (xp (kf l) (kM l) (ax k (fa k g j) n + v)) (xn (kf l) (kM l) (ax k (fa k g j) n + v)) (xv (kf l) (kM l) (ax k (fa k g j) n + v))) = wt (kM l) (kM k) ζ ζ' * eh3 l (ax k (fa k g j) n + v) x
  rw [← e, m, a1, a2, a3] at this; rw [← e, m, this]; /-> this : ((Bil (KK (kf k))) (Dk l ζ x)) (LP (kf k) (kM k) ζ' (us k (fa k g j)) n v) = wt (kM k) (kM k) ζ ζ' * eh3 l (ax k (fa k g j) n + v) x  ⊢ mc (kf k) (km k) (bi k b) g * (mc (kf k) (kn k) (bj k b) j * (den k (fa k g j) n v * (wt (kM k) (kM k) ζ ζ' * eh3 l (ax k (fa k g j) n + v) x))) = wt (kM k) (kM k) ζ ζ' * … -/ ring
theorem Bil_Dk' (h : EriN.Facts) {l k} (hl : l < 50) (hk : k < 50) (e : kf k = kf l) (ζ ζ' x b) :
    Bil (KK (kf l)) (Dk l ζ x) (Dk k ζ' b) = wt (kM l) (kM k) ζ ζ' * eV l k x b := by
  unfold eV; split_ifs
  --> h✝ : l < k ∨ l = k ∧ b ≤ x
  --> ⊢ ((Bil (KK (kf l))) (Dk l ζ x)) (Dk k ζ' b) = wt (kM l) (kM k) ζ ζ' * eh6 l k x b
  · exact Bil_Dk h hl hk e ..
  --> h✝ : ¬(l < k ∨ l = k ∧ b ≤ x)
  --> ⊢ ((Bil (KK (kf l))) (Dk l ζ x)) (Dk k ζ' b) = wt (kM l) (kM k) ζ ζ' * eh6 k l b x
  rw [Bil_comm (ker_KK _).1 (KK_neg _) (trial_Dk h hl ..) (trial_Dk h hk ..), ← e, Bil_Dk h hk hl e.symm]
  --> ⊢ wt (kM k) (kM l) ζ' ζ * eh6 k l b x = wt (kM l) (kM k) ζ ζ' * eh6 k l b x
  congr 1; /-> ⊢ wt (kM k) (kM l) ζ' ζ = wt (kM l) (kM k) ζ ζ' -/ by_cases m : kM l = kM k <;> simp [wt, m, mul_comm, Ne.symm]
def cas (a b : ℕ) (x : Space) : ℝ := ((1 - Complex.I) * ((x 0 + x 1 * Complex.I) ^ a * starRingEnd ℂ ((x 0 + x 1 * Complex.I) ^ b))).re
theorem cas_eq (a b x) : cas a b x = ang (a + b - 2 * min a b) (zt a b) x * (x 0 ^ 2 + x 1 ^ 2) ^ min a b := by
  rw [cas, ang, zt, ← Complex.normSq_add_mul_I, ← map_pow]
  --> ⊢ ((1 - Complex.I) * ((↑(x.ofLp 0) + ↑(x.ofLp 1) * Complex.I) ^ a * (starRingEnd ℂ) ((↑(x.ofLp 0) + ↑(x.ofLp 1) * Complex.I) ^ b))).re = ((if b ≤ a then 1 - Complex.I else 1 + Complex.I) * (↑(x.ofLp 0) + ↑(x.ofLp 1) * Complex.I) ^ (a + b - 2 * min a b)).re * Complex.normSq ((↑(x.ofLp 0) + ↑(x.ofLp 1) * Complex.I) ^ min a b)
  generalize (x 0 + x 1 * Complex.I : ℂ) = W
  --> W : ℂ
  --> ⊢ ((1 - Complex.I) * (W ^ a * (starRingEnd ℂ) (W ^ b))).re = (… * W ^ (a + b - 2 * min a b)).re * Complex.normSq (W ^ min a b)
  split_ifs with h
  --> h : b ≤ a  ⊢ … = ((1 - Complex.I) * W ^ (a + b - 2 * min a b)).re * Complex.normSq (W ^ min a b)
  · obtain ⟨k, rfl⟩ := Nat.exists_eq_add_of_le h
    --> k : ℕ;  h : b ≤ b + k
    --> ⊢ ((1 - Complex.I) * (W ^ (b + k) * (starRingEnd ℂ) (W ^ b))).re = ((1 - Complex.I) * W ^ (b + k + b - 2 * min (b + k) b)).re * Complex.normSq (W ^ min (b + k) b)
    rw [min_eq_right h, show b + k + b - 2 * b = k by omega, pow_add]
    --> ⊢ ((1 - Complex.I) * (W ^ b * W ^ k * (starRingEnd ℂ) (W ^ b))).re = ((1 - Complex.I) * W ^ k).re * Complex.normSq (W ^ b)
    generalize W ^ b = u; generalize W ^ k = v; simp [Complex.normSq_apply]; /-> u v : ℂ  ⊢ (u.re * v.re - u.im * v.im) * u.re + (u.re * v.im + u.im * v.re) * u.im - (-((u.re * v.im + u.im * v.re) * u.re) + (u.re * v.re - u.im * v.im) * u.im) = (v.re + v.im) * (u.re * u.re + u.im * u.im) -/ ring
  --> h : ¬b ≤ a  ⊢ … = ((1 + Complex.I) * W ^ (a + b - 2 * min a b)).re * Complex.normSq (W ^ min a b)
  · obtain ⟨k, rfl⟩ := Nat.exists_eq_add_of_le (not_le.1 h).le
    --> k : ℕ;  h : ¬a + k ≤ a
    --> ⊢ ((1 - Complex.I) * (W ^ a * (starRingEnd ℂ) (W ^ (a + k)))).re = ((1 + Complex.I) * W ^ (a + (a + k) - 2 * min a (a + k))).re * Complex.normSq (W ^ min a (a + k))
    rw [min_eq_left (by omega), show a + (a + k) - 2 * a = k by omega, pow_add]
    --> ⊢ ((1 - Complex.I) * (W ^ a * (starRingEnd ℂ) (W ^ a * W ^ k))).re = ((1 + Complex.I) * W ^ k).re * Complex.normSq (W ^ a)
    generalize W ^ a = u; generalize W ^ k = v; simp [Complex.normSq_apply]; /-> u v : ℂ  ⊢ u.re * (u.re * v.re - u.im * v.im) - u.im * (-(u.re * v.im) + -(u.im * v.re)) - (-(u.im * (u.re * v.re - u.im * v.im)) + -(u.re * (-(u.re * v.im) + -(u.im * v.re)))) = (v.re - v.im) * (u.re * u.re + u.im * u.im) -/ ring
theorem cas_mul (a b c d x) : cas a b x * cas c d x = (cas (a + c) (b + d) x + cas (a + d) (b + c) x + cas (b + c) (a + d) x - cas (b + d) (a + c) x) / 2 := by
  simp only [cas, pow_add]; generalize (x 0 + x 1 * Complex.I : ℂ) = W
  --> W : ℂ  ⊢ (long)
  generalize W ^ a = s; generalize W ^ b = t; generalize W ^ c = u; generalize W ^ d = v
  --> s t u v : ℂ
  --> ⊢ ((1 - Complex.I) * (s * (starRingEnd ℂ) t)).re * ((1 - Complex.I) * (u * (starRingEnd ℂ) v)).re = (((1 - Complex.I) * (s * u * (starRingEnd ℂ) (t * v))).re + ((1 - Complex.I) * (s * v * (starRingEnd ℂ) (t * u))).re + ((1 - Complex.I) * (t * u * (starRingEnd ℂ) (s * v))).re - ((1 - Complex.I) * (t * v * (starRingEnd ℂ) (s * u))).re) / 2
  simp; ring
theorem orb_apply (f p x) : orb f p x = cas (ca (oc f p)) (cb (oc f p)) x * mr f (cm (oc f p)) (oi f p) x := by
  simp only [cas_eq, (cab _).1, (cab _).2.1, orb, mo, lcb, Finset.sum_apply, Pi.smul_apply, smul_eq_mul, lao_zero, AO_apply, mr, rh, cz,
    mul_zero, Nat.sub_zero]; sums
def Dn (f p r : ℕ) : Fn := fun x => cas (ca (oc f p) + ca (oc f r)) (cb (oc f p) + cb (oc f r)) x *
  (mr f (cm (oc f p)) (oi f p) x * mr f (cm (oc f r)) (oi f r) x)
variable {f p q r s : ℕ}
theorem bar_lt (h : AON.Facts) (hf : f < 2) (hp : p < no f) : bar f p < no f := (h.2.1 f hf p hp).2.2.1
theorem bar_bar (h : AON.Facts) (hf : f < 2) (hp : p < no f) : bar f (bar f p) = p := (h.2.1 f hf p hp).2.2.2.1
theorem om_eq (h : AON.Facts) (hf : f < 2) (hp : p < no f) : om f p + cb (oc f p) = 8 + ca (oc f p) := by
  have := (h.2.1 f hf p hp).1; have := cab (oc f p); unfold om; /-> this✝ : oc f p < 11;  this : ca (oc f p) + cb (oc f p) = cm (oc f p) ∧ min (ca (oc f p)) (cb (oc f p)) = 0 ∧ oc f p = 2 * cm (oc f p) - min (ca (oc f p)) 1  ⊢ 8 + ca (oc f p) - cb (oc f p) + cb (oc f p) = 8 + ca (oc f p) -/ omega
theorem om_bar (h : AON.Facts) (hf : f < 2) (hp : p < no f) : om f (bar f p) + om f p = 16 := by
  have := om_eq h hf hp; have := om_eq h hf (bar_lt h hf hp); have := h.2.1 f hf p hp; /-> this✝¹ : om f p + cb (oc f p) = 8 + ca (oc f p);  this✝ : om f (bar f p) + cb (oc f (bar f p)) = 8 + ca (oc f (bar f p));  this : oc f p < 11 ∧ oi f p < nm f (cm (oc f p)) ∧ bar f p < no f ∧ bar f (bar f p) = p ∧ oi f (bar f p) = oi f p ∧ ca (oc f (bar f p)) = cb (oc f p) ∧ cb (oc f (bar f p)) = ca (oc f p) -/ omega
theorem orb_mul (h : AON.Facts) (hf : f < 2) (hp : p < no f) (hr : r < no f) : orb f p * orb f r =
    (1 / 2 : ℝ) • (Dn f p r + Dn f p (bar f r) + Dn f (bar f p) r - Dn f (bar f p) (bar f r)) := by
  ext x
  --> x : Space  ⊢ (orb f p * orb f r) x = ((1 / 2) • …) x
  have c {p} (hp : p < no f) : cm (oc f (bar f p)) = cm (oc f p) := by
    have := h.2.1 f hf p hp; have := (cab (oc f p)).1; have := (cab (oc f (bar f p))).1; /-> this✝¹ : oc f p < 11 ∧ oi f p < nm f (cm (oc f p)) ∧ bar f p < no f ∧ bar f (bar f p) = p ∧ oi f (bar f p) = oi f p ∧ ca (oc f (bar f p)) = cb (oc f p) ∧ cb (oc f (bar f p)) = ca (oc f p);  this✝ : ca (oc f p) + cb (oc f p) = cm (oc f p);  this : ca (oc f (bar f p)) + cb (oc f (bar f p)) = cm (oc f (bar f p)) -/ omega
  simp only [c hp, c hr, Pi.mul_apply, Pi.smul_apply, Pi.add_apply, Pi.sub_apply, Dn, orb_apply, (h.2.1 f hf p hp).2.2.2.2, (h.2.1 f hf r hr).2.2.2.2, smul_eq_mul]
  rw [mul_mul_mul_comm, cas_mul]; ring
theorem Dn_eq (h : EriN.Facts) (hf : f < 2) (hp : p < no f) (hr : r < no f) : ∀ a b, a = ca (oc f p) + ca (oc f r) → b = cb (oc f p) + cb (oc f r) →
    kM (ok f p r) = a + b - 2 * min a b ∧ Dn f p r = Dk (ok f p r) (zt a b) (ob f p r) := by
  intro a b ha hb
  --> a b : ℕ;  ha : a = ca (oc f p) + ca (oc f r);  hb : b = cb (oc f p) + cb (oc f r)
  obtain ⟨-, h1, h2, h3⟩ := h.2.2.2.1 f hf p hp r hr
  --> h1 : kf (ok f p r) = f
  --> h2 : kj (ok f p r) = min (ca (oc f p) + ca (oc f r)) (cb (oc f p) + cb (oc f r))
  --> h3 : km (ok f p r) = cm (oc f p) ∧ kn (ok f p r) = cm (oc f r) ∧ bi (ok f p r) (ob f p r) = oi f p ∧ bj (ok f p r) (ob f p r) = oi f r ∨ km (ok f p r) = cm (oc f r) ∧ kn (ok f p r) = cm (oc f p) ∧ bi (ok f p r) (ob f p r) = oi f r ∧ bj (ok f p r) (ob f p r) = oi f p
  have : kM (ok f p r) = a + b - 2 * min a b := by have := (cab (oc f p)).1; have := (cab (oc f r)).1; unfold kM; /-> this✝ : ca (oc f p) + cb (oc f p) = cm (oc f p);  this : ca (oc f r) + cb (oc f r) = cm (oc f r)  ⊢ km (ok f p r) + kn (ok f p r) - 2 * kj (ok f p r) = a + b - 2 * min a b -/ omega
  refine ⟨this, funext fun x => ?_⟩
  --> x : Space  ⊢ Dn f p r x = Dk (ok f p r) (zt a b) (ob f p r) x
  simp only [Dn, Dk, cas_eq, this, h1, h2, ← ha, ← hb]
  --> ⊢ ang (a + b - 2 * min a b) (zt a b) x.ofLp * (x.ofLp 0 ^ 2 + x.ofLp 1 ^ 2) ^ min a b * (mr f (cm (oc f p)) (oi f p) x * mr f (cm (oc f r)) (oi f r) x) = ang (a + b - 2 * min a b) (zt a b) x.ofLp * (x.ofLp 0 ^ 2 + x.ofLp 1 ^ 2) ^ min a b * (mr f (km (ok f p r)) (bi (ok f p r) (ob f p r)) x * mr f (kn (ok f p r)) (bj (ok f p r) (ob f p r)) x)
  rcases h3 with e | e <;> simp only [e, mul_comm]
theorem trial_Dn (h : EriN.Facts) (hf : f < 2) (hp : p < no f) (hr : r < no f) : Trial (Dn f p r) :=
  (Dn_eq h hf hp hr _ _ rfl rfl).2 ▸ trial_Dk h (h.2.2.2.1 f hf p hp r hr).1 ..
theorem Bil_Dn (a : AON.Facts) (h : EriN.Facts) (hf : f < 2) (hp : p < no f) (hr : r < no f) (hq : q < no f) (hs : s < no f) :
    Bil (KK f) (Dn f p r) (Dn f q s) = eE f p r q s := by
  obtain ⟨a1, a2⟩ := Dn_eq h hf hp hr _ _ rfl rfl
  --> a1 : kM (ok f p r) = ca (oc f p) + ca (oc f r) + (cb (oc f p) + cb (oc f r)) - 2 * min (ca (oc f p) + ca (oc f r)) (cb (oc f p) + cb (oc f r))
  --> a2 : Dn f p r = Dk (ok f p r) (zt (ca (oc f p) + ca (oc f r)) (cb (oc f p) + cb (oc f r))) (ob f p r)
  obtain ⟨b1, b2⟩ := Dn_eq h hf hq hs _ _ rfl rfl
  --> b1 : kM (ok f q s) = ca (oc f q) + ca (oc f s) + (cb (oc f q) + cb (oc f s)) - 2 * min (ca (oc f q) + ca (oc f s)) (cb (oc f q) + cb (oc f s))
  --> b2 : Dn f q s = Dk (ok f q s) (zt (ca (oc f q) + ca (oc f s)) (cb (oc f q) + cb (oc f s))) (ob f q s)
  obtain ⟨a3, a4, -⟩ := h.2.2.2.1 f hf p hp r hr
  --> a3 : ok f p r < 50;  a4 : kf (ok f p r) = f
  obtain ⟨b3, b4, -⟩ := h.2.2.2.1 f hf q hq s hs
  --> b3 : ok f q s < 50;  b4 : kf (ok f q s) = f
  have := Bil_Dk' h a3 b3 (b4.trans a4.symm)
  --> this : ∀ (ζ ζ' : ℂ) (x b : ℕ), ((Bil (KK (kf (ok f p r)))) (Dk (ok f p r) ζ x)) (Dk (ok f q s) ζ' b) = wt (kM (ok f p r)) (kM (ok f q s)) ζ ζ' * eV (ok f p r) (ok f q s) x b
  rw [a4] at this; rw [a2, b2, this, a1, b1, wt_zt, eE, ite_mul, one_mul, zero_mul]
  --> this : ∀ (ζ ζ' : ℂ) (x b : ℕ), ((Bil (KK f)) (Dk (ok f p r) ζ x)) (Dk (ok f q s) ζ' b) = …
  --> ⊢ (if ca (oc f p) + ca (oc f r) + (cb (oc f q) + cb (oc f s)) = cb (oc f p) + cb (oc f r) + (ca (oc f q) + ca (oc f s)) then eV (ok f p r) (ok f q s) (ob f p r) (ob f q s) else 0) = if om f p + om f r = om f q + om f s then eV (ok f p r) (ok f q s) (ob f p r) (ob f q s) else 0
  have := om_eq a hf hp; have := om_eq a hf hq; have := om_eq a hf hr; have := om_eq a hf hs
  --> this✝² : om f p + cb (oc f p) = 8 + ca (oc f p);  this✝¹ : om f q + cb (oc f q) = 8 + ca (oc f q)
  --> this✝ : om f r + cb (oc f r) = 8 + ca (oc f r);  this : om f s + cb (oc f s) = 8 + ca (oc f s)
  exact if_congr (by omega) rfl rfl
end Z
end
end

-- Module Bz
section
noncomputable section
set_option maxHeartbeats 200000
namespace Z
open Real Finset QM Numerics
abbrev Ob0 := Fin (no 0)
def bbar (a : AON.Facts) (p : Ob0) : Ob0 := ⟨bar 0 p, bar_lt a two_pos p.2⟩
theorem bbar_val (a p) : (bbar a p).1 = bar 0 p := rfl
theorem bbar_inv (a) : Function.Involutive (bbar a) := fun p => Fin.ext (bar_bar a two_pos p.2)
def EE0 (p r q s : Ob0) : ℝ := eE 0 p r q s
def On4 (A : ℕ → ℕ → ℕ → ℕ → ℝ) (x y : Ob0 × Ob0) : ℝ := A x.1 x.2 y.1 y.2
def Gd4 (A : ℕ → ℕ → ℕ → ℕ → ℝ) : Prop := ∀ p q r s : Ob0, A q p s r = A p q r s ∧ A (bar 0 p) (bar 0 q) (bar 0 r) (bar 0 s) = A p q r s ∧ (zQ p q ≠ zQ r s → A p q r s = 0)
theorem zQ_comm (p q) : zQ q p = zQ p q := by unfold zQ; /-> ⊢ om 0 q + om 0 p = om 0 p + om 0 q -/ omega
theorem zQ_bar (a : AON.Facts) (p q : Ob0) : zQ (bar 0 p) (bar 0 q) + zQ p q = 32 := by
  have := om_bar a two_pos p.2; have := om_bar a two_pos q.2; unfold zQ; /-> this✝ : om 0 (bar 0 ↑p) + om 0 ↑p = 16;  this : om 0 (bar 0 ↑q) + om 0 ↑q = 16  ⊢ om 0 (bar 0 ↑p) + om 0 (bar 0 ↑q) + (om 0 ↑p + om 0 ↑q) = 32 -/ omega
theorem zQ_iff (a : AON.Facts) (p q r s : Ob0) : zQ (bar 0 p) (bar 0 q) = zQ (bar 0 r) (bar 0 s) ↔ zQ p q = zQ r s := by
  have := zQ_bar a p q; have := zQ_bar a r s; /-> this✝ : zQ (bar 0 ↑p) (bar 0 ↑q) + zQ ↑p ↑q = 32;  this : zQ (bar 0 ↑r) (bar 0 ↑s) + zQ ↑r ↑s = 32 -/ omega
theorem kK_comm (i j) : kK i j = kK j i := by
  unfold kK; rw [max_comm i j, min_comm i j, add_comm (kFs i)]; /-> ⊢ (if krk i = krk j ∧ 0 < krk i then ↑(kraw (max j i) (min j i)) - ↑(kFs j + kFs i) else 0) = if krk j = krk i ∧ 0 < krk j then ↑(kraw (max j i) (min j i)) - ↑(kFs j + kFs i) else 0 -/ exact if_congr (by omega) rfl rfl
theorem zYS_comm (p q r s) : zYS p q r s = zYS r s p q := by
  have k (p q r s) : kS2 p q r s + kS2 q p s r = kS2 r s p q + kS2 s r q p := by
    simp only [kS2, kK_comm, @eq_comm _ r p, @eq_comm _ s q]; ring
  unfold zYS; /-> ⊢ (if zQ p q = zQ r s then zks * (kS2 p q r s + kS2 q p s r + kS2 (bar 0 p) (bar 0 q) (bar 0 r) (bar 0 s) + kS2 (bar 0 q) (bar 0 p) (bar 0 s) (bar 0 r)) else 0) = if zQ r s = zQ p q then zks * (kS2 r s p q + kS2 s r q p + kS2 (bar 0 r) (bar 0 s) (bar 0 p) (bar 0 q) + kS2 (bar 0 s) (bar 0 r) (bar 0 q) (bar 0 p)) else 0 -/ exact if_congr eq_comm (by linear_combination zks * (k p q r s + k (bar 0 p) (bar 0 q) (bar 0 r) (bar 0 s))) rfl
theorem zry_le {y} : 0 < zry y → |y - ((zry y : ℝ) - 17179869184)| ≤ 1 / 2 := by
  unfold zry; generalize zrd _ _ _ = z; dsimp only; split_ifs with e
  --> z : ℕ;  e : |y - (↑z - 17179869184)| ≤ zhf  ⊢ 0 < z → |y - (↑z - 17179869184)| ≤ 1 / 2
  · exact fun _ => e.trans_eq (by rw [zhf])
  --> z : ℕ;  e : ¬|y - (↑z - 17179869184)| ≤ zhf  ⊢ 0 < 0 → |y - (↑0 - 17179869184)| ≤ 1 / 2
  · simp
theorem zA_two (x) : On4 (zA 2) x = fun y => if x = y then 1 else 0 := by
  funext y; /-> y : Ob0 × Ob0  ⊢ On4 (zA 2) x y = if x = y then 1 else 0 -/ simp [On4, zA, Prod.ext_iff, Fin.ext_iff]
theorem bz_one (h : BzN.Facts) {k} (hk : k < 68) (sy : ∀ i j : Fin (zn k), zS 0 k i j = zS 0 k j i) :
    Bz (ι := Fin (zn k)) (fun i j => zS 0 k i j) (fun i j => zS 1 k i j) fun i j => zS 2 k i j := by
  obtain ⟨-, -, -, h4, -, h6, h7, h8, -⟩ := h
  --> h4 : ∀ k < 68, ∀ i < zn k, zk (zo k + i) = k ∧ zp (zo k + i) < no 0 ∧ zq (zo k + i) < no 0 ∧ zQ (zp (zo k + i)) (zq (zo k + i)) = 16 + k / 4
  --> h6 : ∀ k < 68, ∀ i < zn k, ∀ j < zn k, (i = j ∨ zS 2 k i j = 0) ∧ 0 < zY (zo k + i) j ∧ 0 < zT (zo k + i) j
  --> h7 : ∀ k < 68, ∀ i < zn k, (∑ l ∈ range (zn k), |↑(zV (zo k + i) l) - 262144|) * ↑(zh k) ≤ zpe k ∧ 0 < zsa k i
  --> h8 : ∀ k < 68, psd (zn k) fun i j => zmu k i * (↑(zV (zo k + j) i) - 262144) - zsb k i * zsb k j * zS 1 k i j - zP k (max i j) (min i j) - if i = j then zpe k * (rexp (zkk k i) * zKs k) + 1 else 0
  have e (i : Fin (zn k)) := (h4 k hk i i.2).1
  --> e : ∀ (i : Fin (zn k)), zk (zo k + ↑i) = k
  have y (i j : Fin (zn k)) : zY (zo k + i) j = zY1 k (max i.1 j.1) (min i.1 j.1) := by
    simp only [zY, e, j.2, if_true, zY0_eq, zY0_d, Nat.add_sub_cancel_left, (h4 k hk _ (max_lt i.2 j.2)).1]
  have ks : zKs k = ∑ y : Fin (zn k), exp (-zkk k y) := by rw [zKs, sum_range]
  have P (i j : Fin (zn k)) : zP k i j = ∑ l : Fin (zn k), 2 * (zh k : ℝ) * ((zT (zo k + j) l : ℝ) - 17179869184) * ((zV (zo k + i) l : ℝ) - 262144) := by
    have o := off_dot (zn k) (fun l => zT (zo k + j) l) (fun l => zV (zo k + i) l) 17179869184 262144
    --> o : ∑ i_1 ∈ range (zn k), (↑(zT (zo k + ↑j) i_1) - 17179869184) * (↑(zV (zo k + ↑i) i_1) - 262144) = ∑ i_1 ∈ range (zn k), ↑(zT (zo k + ↑j) i_1) * ↑(zV (zo k + ↑i) i_1) + ↑(zn k) * (17179869184 * 262144) - ((∑ i ∈ range (zn k), ↑(zT (zo k + ↑j) i)) * 262144 + (∑ i_1 ∈ range (zn k), ↑(zV (zo k + ↑i) i_1)) * 17179869184)
    conv at o => lhs; rw [sum_range]
    --> o : ∑ i_1, (↑(zT (zo k + ↑j) ↑i_1) - 17179869184) * (↑(zV (zo k + ↑i) ↑i_1) - 262144) = …
    simp only [mul_assoc (2 * (zh k : ℝ))]; rw [← mul_sum, o]
    --> ⊢ zP k ↑i ↑j = 2 * ↑(zh k) * (∑ i_1 ∈ range (zn k), ↑(zT (zo k + ↑j) i_1) * ↑(zV (zo k + ↑i) i_1) + ↑(zn k) * (17179869184 * 262144) - ((∑ i ∈ range (zn k), ↑(zT (zo k + ↑j) i)) * 262144 + (∑ i_1 ∈ range (zn k), ↑(zV (zo k + ↑i) i_1)) * 17179869184))
    simp only [zP, zP0_eq, zP0_d, zTs, zVs, e]; push_cast; /-> ⊢ 2 * ↑(zh k) * (∑ x ∈ range (zn k), ↑(zT (zo k + ↑j) x) * ↑(zV (zo k + ↑i) x) + ↑(zn k) * 4503599627370496 - ((∑ x ∈ range (zn k), ↑(zT (zo k + ↑j) x)) * 262144 + (∑ x ∈ range (zn k), ↑(zV (zo k + ↑i) x)) * 17179869184)) = … -/ ring
  refine bz_block (H := zh k) (ep := zpe k) (fun i => zsa k i) (fun i => zsb k i) (fun i => zkk k i) (fun i l => (zV (zo k + i) l : ℝ) - 262144) (fun i j => (zY (zo k + i) j : ℝ) - 17179869184)
    (fun j l => 2 * (zh k : ℝ) * ((zT (zo k + j) l : ℝ) - 17179869184)) (fun i j => zP k (max i.1 j.1) (min i.1 j.1)) (fun i => (h7 k hk i i.2).2) (fun i j => (h6 k hk i i.2 j j.2).1.imp_left Fin.ext)
    (fun i j => ?_) (fun i j => ?_) (fun j l => ?_) (fun i => ?_) (fun i j => ?_) ((Psd.of (h8 k hk)).cg fun i j => ?_)
  --> i j : Fin (zn k)  ⊢ ↑(zY (zo k + ↑i) ↑j) - 17179869184 = ↑(zY (zo k + ↑j) ↑i) - 17179869184
  · simp only [y, max_comm i.1 j.1, min_comm i.1 j.1]
  --> i j : Fin (zn k)
  --> ⊢ |(zsa k ↑i * zsa k ↑j * zS 0 k ↑i ↑j + if i = j then (rexp (zkk k ↑i) * ∑ y, rexp (-zkk k ↑y)) / 2 else 0) - (↑(zY (zo k + ↑i) ↑j) - 17179869184)| ≤ 1 / 2
  · have u : zY (zo k + i) j = zY1 k i j := by
      rw [y]; rcases le_or_gt j.1 i.1 with l | l
      --> l : ↑j ≤ ↑i  ⊢ zY1 k (max ↑i ↑j) (min ↑i ↑j) = zY1 k ↑i ↑j
      · rw [max_eq_left l, min_eq_right l]
      --> l : ↑i < ↑j  ⊢ zY1 k (max ↑i ↑j) (min ↑i ↑j) = zY1 k ↑i ↑j
      · rw [max_eq_right l.le, min_eq_left l.le, zY1, zY1, if_neg l.ne, if_neg l.ne', sy j i, mul_comm (zsa k j)]
    have p := (h6 k hk i i.2 j j.2).2.1; rw [u, zY1] at p
    --> p : 0 < zry (zsa k ↑i * zsa k ↑j * zS 0 k ↑i ↑j + if ↑i = ↑j then rexp (zkk k ↑i) * zKs k / 2 else 0)
    simp only [u, zY1, ← ks, Fin.ext_iff]; /-> ⊢ |(zsa k ↑i * zsa k ↑j * zS 0 k ↑i ↑j + if ↑i = ↑j then rexp (zkk k ↑i) * zKs k / 2 else 0) - (↑(zry (zsa k ↑i * zsa k ↑j * zS 0 k ↑i ↑j + if ↑i = ↑j then rexp (zkk k ↑i) * zKs k / 2 else 0)) - 17179869184)| ≤ 1 / 2 -/ exact zry_le p
  --> j l : Fin (zn k)
  --> ⊢ |∑ m, (↑(zY (zo k + ↑l) ↑m) - 17179869184) * (↑(zV (zo k + ↑j) ↑m) - 262144) - 2 * ↑(zh k) * (↑(zT (zo k + ↑j) ↑l) - 17179869184)| ≤ ↑(zh k)
  · have o := off_dot (zn k) (fun m => zY (zo k + l) m) (fun m => zV (zo k + j) m) 17179869184 262144
    --> o : ∑ i ∈ range (zn k), (↑(zY (zo k + ↑l) i) - 17179869184) * (↑(zV (zo k + ↑j) i) - 262144) = ∑ i ∈ range (zn k), ↑(zY (zo k + ↑l) i) * ↑(zV (zo k + ↑j) i) + ↑(zn k) * (17179869184 * 262144) - ((∑ i ∈ range (zn k), ↑(zY (zo k + ↑l) i)) * 262144 + (∑ i ∈ range (zn k), ↑(zV (zo k + ↑j) i)) * 17179869184)
    conv at o => lhs; rw [sum_range]
    --> o : ∑ i, (↑(zY (zo k + ↑l) ↑i) - 17179869184) * (↑(zV (zo k + ↑j) ↑i) - 262144) = …
    have r := nat_round (A := ∑ m ∈ range (zn k), zY (zo k + l) m * zV (zo k + j) m + zn k * 4503599627370496 + 34359738369 * zh k) (B := zYs (zo k + l) + zVs (zo k + j)) (H := zh k)
      (by simp only [zT, e, l.2, if_true]) (h6 k hk j j.2 l l.2).2.2
    --> r : |↑(∑ m ∈ range (zn k), zY (zo k + ↑l) m * zV (zo k + ↑j) m + zn k * 4503599627370496 + 34359738369 * zh k) - ↑(zYs (zo k + ↑l) + zVs (zo k + ↑j)) - ↑(zh k) - 2 * ↑(zh k) * ↑(zT (zo k + ↑j) ↑l)| ≤ ↑(zh k)
    refine le_of_eq_of_le (congrArg abs ?_) r
    --> ⊢ … = ↑(∑ m ∈ range (zn k), zY (zo k + ↑l) m * zV (zo k + ↑j) m + zn k * 4503599627370496 + 34359738369 * zh k) - ↑(zYs (zo k + ↑l) + zVs (zo k + ↑j)) - ↑(zh k) - 2 * ↑(zh k) * ↑(zT (zo k + ↑j) ↑l)
    simp only [o, zYs, zVs, e]; push_cast; ring
  --> i : Fin (zn k)  ⊢ (∑ l, |↑(zV (zo k + ↑i) ↑l) - 262144|) * ↑(zh k) ≤ zpe k
  · have := (h7 k hk i i.2).1; /-> this : (∑ l ∈ range (zn k), |↑(zV (zo k + ↑i) l) - 262144|) * ↑(zh k) ≤ zpe k -/ rwa [sum_range] at this
  --> i j : Fin (zn k)
  --> ⊢ zP k (max ↑i ↑j) (min ↑i ↑j) = ∑ l, 2 * ↑(zh k) * (↑(zT (zo k + ↑j) ↑l) - 17179869184) * (↑(zV (zo k + ↑i) ↑l) - 262144) ∨ zP k (max ↑i ↑j) (min ↑i ↑j) = ∑ l, 2 * ↑(zh k) * (↑(zT (zo k + ↑i) ↑l) - 17179869184) * (↑(zV (zo k + ↑j) ↑l) - 262144)
  · rcases le_total j.1 i.1 with l | l
    --> l : ↑j ≤ ↑i
    · left; /-> ⊢ zP k (max ↑i ↑j) (min ↑i ↑j) = ∑ l, 2 * ↑(zh k) * (↑(zT (zo k + ↑j) ↑l) - 17179869184) * (↑(zV (zo k + ↑i) ↑l) - 262144) -/ simp only [max_eq_left l, min_eq_right l, P]
    --> l : ↑i ≤ ↑j
    · right; /-> ⊢ zP k (max ↑i ↑j) (min ↑i ↑j) = ∑ l, 2 * ↑(zh k) * (↑(zT (zo k + ↑i) ↑l) - 17179869184) * (↑(zV (zo k + ↑j) ↑l) - 262144) -/ simp only [max_eq_right l, min_eq_left l, P]
  --> i j : Fin (zn k)
  --> ⊢ (zmu k ↑i * (↑(zV (zo k + ↑j) ↑i) - 262144) - zsb k ↑i * zsb k ↑j * zS 1 k ↑i ↑j - zP k (max ↑i ↑j) (min ↑i ↑j) - if ↑i = ↑j then zpe k * (rexp (zkk k ↑i) * zKs k) + 1 else 0) = 2 * (zS 2 k ↑i ↑i * zsa k ↑i * zsb k ↑i) * (↑(zV (zo k + ↑j) ↑i) - 262144) - zsb k ↑i * zsb k ↑j * zS 1 k ↑i ↑j - zP k (max ↑i ↑j) (min ↑i ↑j) - if i = j then zpe k * (rexp (zkk k ↑i) * ∑ y, rexp (-zkk k ↑y)) + 1 else 0
  · simp only [zmu, i.2, if_true, ks, Fin.ext_iff]
section
variable (a : AON.Facts) (er : EriN.Facts) (h : BzN.Facts)
include a er
theorem EE0_eq (p r q s : Ob0) : Bil UU (Dn 0 p r) (Dn 0 q s) = EE0 p r q s := by
  have := Bil_Dn a er two_pos p.2 r.2 q.2 s.2; /-> this : ((Bil (KK 0)) (Dn 0 ↑p ↑r)) (Dn 0 ↑q ↑s) = eE 0 ↑p ↑r ↑q ↑s -/ rwa [KK, if_pos rfl] at this
theorem EE0_sw (p r q s) : EE0 p r q s = EE0 q s p r := by
  have := Bil_comm (ker_KK 0).1 (KK_neg 0) (trial_Dn er two_pos p.2 r.2) (trial_Dn er two_pos q.2 s.2)
  --> this : ((Bil (KK 0)) (Dn 0 ↑p ↑r)) (Dn 0 ↑q ↑s) = ((Bil (KK 0)) (Dn 0 ↑q ↑s)) (Dn 0 ↑p ↑r)
  rwa [KK, if_pos rfl, EE0_eq a er, EE0_eq a er] at this
theorem EE0_tr (p r q s) : EE0 p r q s = EE0 r p s q := by
  have m (p r : Ob0) := orb_mul a two_pos p.2 r.2
  --> m : ∀ (p r : Ob0), orb 0 ↑p * orb 0 ↑r = (1 / 2) • (Dn 0 ↑p ↑r + Dn 0 (↑p) (bar 0 ↑r) + Dn 0 (bar 0 ↑p) ↑r - Dn 0 (bar 0 ↑p) (bar 0 ↑r))
  have k (p r : Ob0) : Dn 0 p r = (1 / 2 : ℝ) • (orb 0 p * orb 0 r + orb 0 p * orb 0 (bbar a r) + orb 0 (bbar a p) * orb 0 r - orb 0 (bbar a p) * orb 0 (bbar a r)) := by
    rw [m, m, m, m]; simp only [bbar_val, bar_bar a two_pos p.2, bar_bar a two_pos r.2]; /-> ⊢ Dn 0 ↑p ↑r = (1 / 2) • ((1 / 2) • (Dn 0 ↑p ↑r + Dn 0 (↑p) (bar 0 ↑r) + Dn 0 (bar 0 ↑p) ↑r - Dn 0 (bar 0 ↑p) (bar 0 ↑r)) + (1 / 2) • (Dn 0 (↑p) (bar 0 ↑r) + Dn 0 ↑p ↑r + Dn 0 (bar 0 ↑p) (bar 0 ↑r) - Dn 0 (bar 0 ↑p) ↑r) + (1 / 2) • (Dn 0 (bar 0 ↑p) ↑r + Dn 0 (bar 0 ↑p) (bar 0 ↑r) + Dn 0 ↑p ↑r - Dn 0 (↑p) (bar 0 ↑r)) - (1 / 2) • (Dn 0 (bar 0 ↑p) (bar 0 ↑r) + Dn 0 (bar 0 ↑p) ↑r + Dn 0 (↑p) (bar 0 ↑r) - Dn 0 ↑p ↑r)) -/ module
  have c (p r : Ob0) : Dn 0 p r = Dn 0 r p := by rw [k, k]; /-> ⊢ (1 / 2) • (orb 0 ↑p * orb 0 ↑r + orb 0 ↑p * orb 0 ↑(bbar a r) + orb 0 ↑(bbar a p) * orb 0 ↑r - orb 0 ↑(bbar a p) * orb 0 ↑(bbar a r)) = (1 / 2) • (orb 0 ↑r * orb 0 ↑p + orb 0 ↑r * orb 0 ↑(bbar a p) + orb 0 ↑(bbar a r) * orb 0 ↑p - orb 0 ↑(bbar a r) * orb 0 ↑(bbar a p)) -/ exact congrArg _ (by ring)
  rw [← EE0_eq a er, ← EE0_eq a er, c p r, c q s]
include h
theorem EE0_bar (p r q s) : EE0 (bbar a p) (bbar a r) (bbar a q) (bbar a s) = EE0 p r q s := by
  have k (p q : Ob0) := (h.2.2.1 p p.2 q q.2).2
  --> k : ∀ (p q : Ob0), ok 0 (bar 0 ↑p) (bar 0 ↑q) = ok 0 ↑p ↑q ∧ ob 0 (bar 0 ↑p) (bar 0 ↑q) = ob 0 ↑p ↑q
  have c := zQ_iff a p r q s; unfold zQ at c
  --> c : om 0 (bar 0 ↑p) + om 0 (bar 0 ↑r) = om 0 (bar 0 ↑q) + om 0 (bar 0 ↑s) ↔ om 0 ↑p + om 0 ↑r = om 0 ↑q + om 0 ↑s
  simp only [EE0, bbar_val, eE, k, c]
theorem zU_eq (p q r s : Ob0) : zU p q r s = EE0 (bbar a p) r q (bbar a s) := by rw [zU, EE0, bbar_val, bbar_val]
theorem zU_H2 : H2 (bbar a) (fun x y : Ob0 × Ob0 => Bil UU (orb 0 x.1 * orb 0 y.1) (orb 0 x.2 * orb 0 y.2)) = On4 zU := by
  have hb : ∀ p, _ := bbar_inv a
  --> hb : ∀ (p : Ob0), bbar a (bbar a p) = p
  have e : (fun x y : Ob0 × Ob0 => Bil UU (orb 0 x.1 * orb 0 y.1) (orb 0 x.2 * orb 0 y.2)) = H2 (bbar a) (On4 zU) := by
    funext ⟨p, q⟩ ⟨r, s⟩
    --> p q r s : Ob0
    --> ⊢ ((Bil UU) (orb 0 ↑(p, q).1 * orb 0 ↑(r, s).1)) (orb 0 ↑(p, q).2 * orb 0 ↑(r, s).2) = H2 (bbar a) (On4 zU) (p, q) (r, s)
    have k (r q s) : EE0 (bbar a p) r q s = EE0 p (bbar a r) (bbar a q) (bbar a s) := by rw [← EE0_bar a er h p, hb, hb, hb]
    simp only [orb_mul a two_pos p.2 r.2, orb_mul a two_pos q.2 s.2, ← bbar_val a, map_add, map_sub, map_smul, LinearMap.add_apply, LinearMap.sub_apply, LinearMap.smul_apply, smul_eq_mul, EE0_eq a er, H2, Hh, On4, zU_eq a er h, hb]
    simp only [k, hb]; ring
  rw [e]; funext ⟨p, q⟩ ⟨r, s⟩; simp only [H2, Hh, hb]; /-> p q r s : Ob0  ⊢ (long) -/ ring
theorem gd_zU : Gd4 zU := fun p q r s => by
  --> ⊢ zU ↑q ↑p ↑s ↑r = zU ↑p ↑q ↑r ↑s ∧ zU (bar 0 ↑p) (bar 0 ↑q) (bar 0 ↑r) (bar 0 ↑s) = zU ↑p ↑q ↑r ↑s ∧ (zQ ↑p ↑q ≠ zQ ↑r ↑s → zU ↑p ↑q ↑r ↑s = 0)
  refine ⟨?_, ?_, fun n => ?_⟩
  --> ⊢ zU ↑q ↑p ↑s ↑r = zU ↑p ↑q ↑r ↑s
  · rw [zU_eq a er h, zU_eq a er h, EE0_sw a er, ← EE0_bar a er h, bbar_inv a r, bbar_inv a q]
  --> ⊢ zU (bar 0 ↑p) (bar 0 ↑q) (bar 0 ↑r) (bar 0 ↑s) = zU ↑p ↑q ↑r ↑s
  · simp only [← bbar_val a, zU_eq a er h, EE0_bar a er h]
  --> n : zQ ↑p ↑q ≠ zQ ↑r ↑s  ⊢ zU ↑p ↑q ↑r ↑s = 0
  · have := om_bar a two_pos p.2; have := om_bar a two_pos s.2; unfold zQ at n; /-> n : om 0 ↑p + om 0 ↑q ≠ om 0 ↑r + om 0 ↑s;  this✝ : om 0 (bar 0 ↑p) + om 0 ↑p = 16;  this : om 0 (bar 0 ↑s) + om 0 ↑s = 16 -/ rw [zU, eE, if_neg (by omega)]
theorem gd_zA (w) : Gd4 (zA w) := fun p q r s => by
  --> ⊢ zA w ↑q ↑p ↑s ↑r = zA w ↑p ↑q ↑r ↑s ∧ zA w (bar 0 ↑p) (bar 0 ↑q) (bar 0 ↑r) (bar 0 ↑s) = zA w ↑p ↑q ↑r ↑s ∧ (zQ ↑p ↑q ≠ zQ ↑r ↑s → zA w ↑p ↑q ↑r ↑s = 0)
  have y : Gd4 zYS := fun p q r s => by
    --> ⊢ zYS ↑q ↑p ↑s ↑r = zYS ↑p ↑q ↑r ↑s ∧ zYS (bar 0 ↑p) (bar 0 ↑q) (bar 0 ↑r) (bar 0 ↑s) = zYS ↑p ↑q ↑r ↑s ∧ (zQ ↑p ↑q ≠ zQ ↑r ↑s → zYS ↑p ↑q ↑r ↑s = 0)
    refine ⟨?_, ?_, fun n => by rw [zYS, if_neg n]⟩ <;> unfold zYS
    --> ⊢ (if zQ ↑q ↑p = zQ ↑s ↑r then zks * (kS2 ↑q ↑p ↑s ↑r + kS2 ↑p ↑q ↑r ↑s + kS2 (bar 0 ↑q) (bar 0 ↑p) (bar 0 ↑s) (bar 0 ↑r) + kS2 (bar 0 ↑p) (bar 0 ↑q) (bar 0 ↑r) (bar 0 ↑s)) else 0) = if zQ ↑p ↑q = zQ ↑r ↑s then zks * (kS2 ↑p ↑q ↑r ↑s + kS2 ↑q ↑p ↑s ↑r + kS2 (bar 0 ↑p) (bar 0 ↑q) (bar 0 ↑r) (bar 0 ↑s) + kS2 (bar 0 ↑q) (bar 0 ↑p) (bar 0 ↑s) (bar 0 ↑r)) else 0
    · exact if_congr (by rw [zQ_comm p q, zQ_comm r s]) (by ring) rfl
    · exact if_congr (zQ_iff a p q r s) (by simp only [bar_bar a two_pos (Fin.isLt _)]; ring) rfl
  have e : Gd4 zE4 := fun p q r s => by
    --> ⊢ zE4 ↑q ↑p ↑s ↑r = zE4 ↑p ↑q ↑r ↑s ∧ zE4 (bar 0 ↑p) (bar 0 ↑q) (bar 0 ↑r) (bar 0 ↑s) = zE4 ↑p ↑q ↑r ↑s ∧ (zQ ↑p ↑q ≠ zQ ↑r ↑s → zE4 ↑p ↑q ↑r ↑s = 0)
    refine ⟨?_, ?_, fun n => by rw [zE4, if_neg fun e => n e.2]⟩ <;> unfold zE4
    --> ⊢ (if 0 < zac ↑q * zac ↑p ∧ zQ ↑q ↑p = zQ ↑s ↑r then (zE1 ↑q ↑p ↑s ↑r + zE1 ↑p ↑q ↑r ↑s + zE1 (bar 0 ↑q) (bar 0 ↑p) (bar 0 ↑s) (bar 0 ↑r) + zE1 (bar 0 ↑p) (bar 0 ↑q) (bar 0 ↑r) (bar 0 ↑s)) / 8 else 0) = if 0 < zac ↑p * zac ↑q ∧ zQ ↑p ↑q = zQ ↑r ↑s then (zE1 ↑p ↑q ↑r ↑s + zE1 ↑q ↑p ↑s ↑r + zE1 (bar 0 ↑p) (bar 0 ↑q) (bar 0 ↑r) (bar 0 ↑s) + zE1 (bar 0 ↑q) (bar 0 ↑p) (bar 0 ↑s) (bar 0 ↑r)) / 8 else 0
    · exact if_congr (by rw [zQ_comm p q, zQ_comm r s, mul_comm]) (by ring) rfl
    · exact if_congr (by rw [zQ_iff a, (h.2.2.1 p p.2 p p.2).1, (h.2.2.1 q q.2 p p.2).1]) (by simp only [bar_bar a two_pos (Fin.isLt _)]; ring) rfl
  have u := gd_zU a er h p q r s
  --> u : zU ↑q ↑p ↑s ↑r = zU ↑p ↑q ↑r ↑s ∧ zU (bar 0 ↑p) (bar 0 ↑q) (bar 0 ↑r) (bar 0 ↑s) = zU ↑p ↑q ↑r ↑s ∧ (zQ ↑p ↑q ≠ zQ ↑r ↑s → zU ↑p ↑q ↑r ↑s = 0)
  have i (p r : Ob0) : bar 0 p = bar 0 r ↔ p.1 = r.1 := by simp only [← bbar_val a, Fin.val_inj, (bbar_inv a).injective.eq_iff]
  refine ⟨?_, ?_, fun n => ?_⟩
  --> ⊢ zA w ↑q ↑p ↑s ↑r = zA w ↑p ↑q ↑r ↑s
  · simp only [zA, (y p q r s).1, (e p q r s).1, (e r s p q).1, u.1, @and_comm (q.1 = s.1)]
  --> ⊢ zA w (bar 0 ↑p) (bar 0 ↑q) (bar 0 ↑r) (bar 0 ↑s) = zA w ↑p ↑q ↑r ↑s
  · simp only [zA, (y p q r s).2.1, (e p q r s).2.1, (e r s p q).2.1, u.2.1, i]
  --> n : zQ ↑p ↑q ≠ zQ ↑r ↑s  ⊢ zA w ↑p ↑q ↑r ↑s = 0
  · have d : ¬(p.1 = r.1 ∧ q.1 = s.1) := fun e => n (by rw [e.1, e.2])
    simp only [zA, (y p q r s).2.2 n, (e p q r s).2.2 n, (e r s p q).2.2 n.symm, u.2.2 n, d]; /-> ⊢ (if w = 0 then 0 - 0 - 0 + if False then zEt else 0 else if w = 1 then 0 + if False then zep else 0 else ↑(if False then 1 else 0)) = 0 -/ simp
theorem inva_zA (w) : Inva (bbar a) (On4 (zA w)) := ⟨fun p q r s => (gd_zA a er h w p q r s).1, fun p q r s => (gd_zA a er h w p q r s).2.1⟩
theorem ST_half (w s c) (x y : Ob0 × Ob0) (n : zQ x.1 x.2 + zQ y.1 y.2 ≠ 32) : ST (bbar a) s c (On4 (zA w) x) y = zA w x.1 x.2 y.1 y.2 + sg2 s * zA w x.1 x.2 y.2 y.1 := by
  have := zQ_bar a y.1 y.2; have := zQ_comm (bar 0 y.1) (bar 0 y.2)
  --> this✝ : zQ (bar 0 ↑y.1) (bar 0 ↑y.2) + zQ ↑y.1 ↑y.2 = 32
  --> this : zQ (bar 0 ↑y.2) (bar 0 ↑y.1) = zQ (bar 0 ↑y.1) (bar 0 ↑y.2)
  simp only [ST, On4]
  --> ⊢ … + sg2 c * (zA w ↑x.1 ↑x.2 ↑(bbar a y.1) ↑(bbar a y.2) + sg2 s * zA w ↑x.1 ↑x.2 ↑(bbar a y.2) ↑(bbar a y.1)) = zA w ↑x.1 ↑x.2 ↑y.1 ↑y.2 + sg2 s * zA w ↑x.1 ↑x.2 ↑y.2 ↑y.1
  rw [(gd_zA a er h w x.1 x.2 (bbar a y.1) (bbar a y.2)).2.2 (by simp only [bbar_val]; omega), (gd_zA a er h w x.1 x.2 (bbar a y.2) (bbar a y.1)).2.2 (by simp only [bbar_val]; omega)]; /-> ⊢ … + sg2 c * (0 + sg2 s * 0) = … -/ ring
theorem zST_eq (w k : ℕ) (s c : Fin 2) (x y : Ob0 × Ob0) (hs : k / 2 % 2 = s) (hc : k < 4 → k % 2 = c) (hq : ¬k < 4 → zQ x.1 x.2 + zQ y.1 y.2 ≠ 32) :
    zST w k x.1 x.2 y.1 y.2 = ST (bbar a) s c (On4 (zA w) x) y := by
  have p (s : Fin 2) (x y) : zpm s x y = x + sg2 s * y := by unfold zpm sg2; /-> ⊢ (if ↑s = 0 then x + y else x - y) = x + (if ↑s = 0 then 1 else -1) * y -/ split_ifs <;> ring
  by_cases l : k < 4
  --> l : k < 4
  · simp only [zST, l, if_true, hs, hc l, p, ST, On4, bbar_val]
  --> l : ¬k < 4
  · simp only [zST, l, if_false, hs, p, ST_half a er h w s c x y (hq l)]
theorem bz_all : Bz (On4 (zA 0)) (On4 (zA 1)) (On4 (zA 2)) := by
  have hb := bbar_inv a
  --> hb : Function.Involutive (bbar a)
  obtain ⟨bk, eb⟩ : ∃ bk : Fin 17 × Fin 2 × Fin 2 → ℕ, ∀ k, zbk k.1 k.2.1 k.2.2 = bk k := ⟨_, fun _ => rfl⟩
  have kb (k) : bk k < 68 ∧ bk k / 4 = k.1 ∧ bk k / 2 % 2 = k.2.1 ∧ (bk k < 4 → bk k % 2 = k.2.2) := by rw [← eb, zbk]; /-> ⊢ (4 * ↑k.1 + 2 * ↑k.2.1 + if ↑k.1 = 0 then ↑k.2.2 else 0) < 68 ∧ (4 * ↑k.1 + 2 * ↑k.2.1 + if ↑k.1 = 0 then ↑k.2.2 else 0) / 4 = ↑k.1 ∧ (4 * ↑k.1 + 2 * ↑k.2.1 + if ↑k.1 = 0 then ↑k.2.2 else 0) / 2 % 2 = ↑k.2.1 ∧ ((4 * ↑k.1 + 2 * ↑k.2.1 + if ↑k.1 = 0 then ↑k.2.2 else 0) < 4 → (4 * ↑k.1 + 2 * ↑k.2.1 + if ↑k.1 = 0 then ↑k.2.2 else 0) % 2 = ↑k.2.2) -/ split_ifs <;> omega
  have ex (k) (i : Fin (zn (bk k))) : ∃ x : Ob0 × Ob0, zp (zo (bk k) + i) = x.1 ∧ zq (zo (bk k) + i) = x.2 ∧ zQ x.1 x.2 = 16 + k.1.1 := by
    obtain ⟨-, p, q, e⟩ := h.2.2.2.1 _ (kb k).1 i i.2; /-> p : zp (zo (bk k) + ↑i) < no 0;  q : zq (zo (bk k) + ↑i) < no 0;  e : zQ (zp (zo (bk k) + ↑i)) (zq (zo (bk k) + ↑i)) = 16 + bk k / 4 -/ exact ⟨(⟨_, p⟩, ⟨_, q⟩), rfl, rfl, e.trans (by rw [(kb k).2.1])⟩
  choose ro r1 r2 r3 using ex
  --> ro : (k : Fin 17 × Fin 2 × Fin 2) → Fin (zn (bk k)) → Ob0 × Ob0
  --> r1 : ∀ (k : Fin 17 × Fin 2 × Fin 2) (i : Fin (zn (bk k))), zp (zo (bk k) + ↑i) = ↑(ro k i).1
  --> r2 : ∀ (k : Fin 17 × Fin 2 × Fin 2) (i : Fin (zn (bk k))), zq (zo (bk k) + ↑i) = ↑(ro k i).2
  --> r3 : ∀ (k : Fin 17 × Fin 2 × Fin 2) (i : Fin (zn (bk k))), zQ ↑(ro k i).1 ↑(ro k i).2 = 16 + ↑k.1
  have S (w k) (i j : Fin (zn (bk k))) : zS w (bk k) i j = ST (bbar a) k.2.1 k.2.2 (On4 (zA w) (ro k i)) (ro k j) := by
    rw [zS, r1, r1, r2, r2]; /-> ⊢ zST w (bk k) ↑(ro k i).1 ↑(ro k i).2 ↑(ro k j).1 ↑(ro k j).2 = … -/ exact zST_eq a er h _ _ _ _ _ _ (kb k).2.2.1 (kb k).2.2.2 (by rw [r3, r3]; have := kb k; /-> this : bk k < 68 ∧ bk k / 4 = ↑k.1 ∧ bk k / 2 % 2 = ↑k.2.1 ∧ (bk k < 4 → bk k % 2 = ↑k.2.2)  ⊢ ¬bk k < 4 → 16 + ↑k.1 + (16 + ↑k.1) ≠ 32 -/ omega)
  refine bz_sum (n := fun k => zn (bk k)) (fun k i => evc (bbar a) k.2.1 k.2.2 (ro k i)) (fun w => On4 (zA w)) (fun w k => zS w (bk k)) (evc_span hb _ fun s c x => ?_) (fun w k l i j => ?_) fun k => bz_one h (kb k).1 fun i j => ?_
  --> s c : Fin 2;  x : Ob0 × Ob0
  --> ⊢ evc (bbar a) s c x x = 0 ∨ ∃ y, evc (bbar a) s c y x ≠ 0 ∧ evc (bbar a) s c y ∈ Submodule.span ℝ (Set.range fun k => evc (bbar a) k.fst.2.1 k.fst.2.2 (ro k.fst k.snd))
  · have E (y) : evc (bbar a) s c y x = zST 2 (2 * s + c) x.1 x.2 y.1 y.2 := by rw [zST_eq a er h 2 _ s c x y (by omega) (by omega) (by omega), zA_two, evc]
    refine (h.2.2.2.2.1 s s.2 c c.2 x.1 x.1.2 x.2 x.2.2).imp (E x).trans fun ⟨m, i, n⟩ => ?_
    --> x✝ : zwm ↑x.1 ↑x.2 < 17 ∧ zwi ↑s ↑c ↑x.1 ↑x.2 < zn (zbk (zwm ↑x.1 ↑x.2) ↑s ↑c) ∧ zST 2 (2 * ↑s + ↑c) (↑x.1) (↑x.2) (zp (zo (zbk (zwm ↑x.1 ↑x.2) ↑s ↑c) + zwi ↑s ↑c ↑x.1 ↑x.2)) (zq (zo (zbk (zwm ↑x.1 ↑x.2) ↑s ↑c) + zwi ↑s ↑c ↑x.1 ↑x.2)) ≠ 0
    --> m : zwm ↑x.1 ↑x.2 < 17;  i : zwi ↑s ↑c ↑x.1 ↑x.2 < zn (zbk (zwm ↑x.1 ↑x.2) ↑s ↑c)
    --> n : zST 2 (2 * ↑s + ↑c) (↑x.1) (↑x.2) (zp (zo (zbk (zwm ↑x.1 ↑x.2) ↑s ↑c) + zwi ↑s ↑c ↑x.1 ↑x.2)) (zq (zo (zbk (zwm ↑x.1 ↑x.2) ↑s ↑c) + zwi ↑s ↑c ↑x.1 ↑x.2)) ≠ 0
    --> ⊢ ∃ y, evc (bbar a) s c y x ≠ 0 ∧ evc (bbar a) s c y ∈ Submodule.span ℝ (Set.range fun k => evc (bbar a) k.fst.2.1 k.fst.2.2 (ro k.fst k.snd))
    have e := eb (⟨_, m⟩, s, c); dsimp only at e; rw [e] at i n
    --> i : zwi ↑s ↑c ↑x.1 ↑x.2 < zn (bk (⟨zwm ↑x.1 ↑x.2, m⟩, s, c))
    --> n : zST 2 (2 * ↑s + ↑c) (↑x.1) (↑x.2) (zp (zo (bk (⟨zwm ↑x.1 ↑x.2, m⟩, s, c)) + zwi ↑s ↑c ↑x.1 ↑x.2)) (zq (zo (bk (⟨zwm ↑x.1 ↑x.2, m⟩, s, c)) + zwi ↑s ↑c ↑x.1 ↑x.2)) ≠ 0
    --> e : zbk (zwm ↑x.1 ↑x.2) ↑s ↑c = bk (⟨zwm ↑x.1 ↑x.2, m⟩, s, c)
    exact ⟨ro _ ⟨_, i⟩, by rwa [E, ← r1, ← r2], Submodule.subset_span ⟨⟨_, _, i⟩, rfl⟩⟩
  --> w : ℕ;  k l : Fin 17 × Fin 2 × Fin 2;  i : Fin (zn (bk k));  j : Fin (zn (bk l))
  --> ⊢ QF (On4 (zA w)) (evc (bbar a) k.2.1 k.2.2 (ro k i)) (evc (bbar a) l.2.1 l.2.2 (ro l j)) = if k = l then 4 * zS w (bk k) ↑i ↑j else 0
  · rw [(inva_zA a er h w).qf hb]; by_cases e : k = l
    --> e : k = l
    --> ⊢ (if k.2.1 = l.2.1 ∧ k.2.2 = l.2.2 then 4 * ST (bbar a) k.2.1 k.2.2 (On4 (zA w) (ro k i)) (ro l j) else 0) = …
    · subst e; /-> j : Fin (zn (bk k))  ⊢ (if k.2.1 = k.2.1 ∧ k.2.2 = k.2.2 then 4 * ST (bbar a) k.2.1 k.2.2 (On4 (zA w) (ro k i)) (ro k j) else 0) = if k = k then 4 * zS w (bk k) ↑i ↑j else 0 -/ simp only [and_self, if_true, S]
    --> e : ¬k = l
    --> ⊢ (if k.2.1 = l.2.1 ∧ k.2.2 = l.2.2 then 4 * ST (bbar a) k.2.1 k.2.2 (On4 (zA w) (ro k i)) (ro l j) else 0) = …
    rw [if_neg e, ite_eq_right_iff]; intro u
    --> u : k.2.1 = l.2.1 ∧ k.2.2 = l.2.2  ⊢ 4 * ST (bbar a) k.2.1 k.2.2 (On4 (zA w) (ro k i)) (ro l j) = 0
    have n : k.1.1 ≠ l.1.1 := fun v => e (Prod.ext (Fin.ext v) (Prod.ext u.1 u.2))
    have := r3 k i; have := r3 l j; have := zQ_comm (ro l j).1 (ro l j).2
    --> this✝¹ : zQ ↑(ro k i).1 ↑(ro k i).2 = 16 + ↑k.1;  this✝ : zQ ↑(ro l j).1 ↑(ro l j).2 = 16 + ↑l.1
    --> this : zQ ↑(ro l j).2 ↑(ro l j).1 = zQ ↑(ro l j).1 ↑(ro l j).2
    rw [ST_half a er h _ _ _ _ _ (by omega), (gd_zA a er h w _ _ (ro l j).1 _).2.2 (by omega), (gd_zA a er h w _ _ (ro l j).2 _).2.2 (by omega)]; /-> ⊢ 4 * (0 + sg2 k.2.1 * 0) = 0 -/ ring
  --> k : Fin 17 × Fin 2 × Fin 2;  i j : Fin (zn (bk k))  ⊢ zS 0 (bk k) ↑i ↑j = zS 0 (bk k) ↑j ↑i
  · have sy (x y) : On4 (zA 0) x y = On4 (zA 0) y x := by
      simp only [On4, zA, if_true, zYS_comm x.1 x.2, @eq_comm _ y.1.1, @eq_comm _ y.2.1]; /-> ⊢ (zYS ↑y.1 ↑y.2 ↑x.1 ↑x.2 - zE4 ↑x.1 ↑x.2 ↑y.1 ↑y.2 - zE4 ↑y.1 ↑y.2 ↑x.1 ↑x.2 + if ↑x.1 = ↑y.1 ∧ ↑x.2 = ↑y.2 then zEt else 0) = zYS ↑y.1 ↑y.2 ↑x.1 ↑x.2 - zE4 ↑y.1 ↑y.2 ↑x.1 ↑x.2 - zE4 ↑x.1 ↑x.2 ↑y.1 ↑y.2 + if ↑x.1 = ↑y.1 ∧ ↑x.2 = ↑y.2 then zEt else 0 -/ ring
    have I := inva_zA a er h 0
    --> I : Inva (bbar a) (On4 (zA 0))
    rw [S, S]; obtain ⟨p, q⟩ := ro k i; obtain ⟨r, s⟩ := ro k j; simp only [ST, sy (p, q)]
    --> p q r s : Ob0
    --> ⊢ On4 (zA 0) (r, s) (p, q) + sg2 k.2.1 * On4 (zA 0) (s, r) (p, q) + sg2 k.2.2 * (On4 (zA 0) (bbar a r, bbar a s) (p, q) + sg2 k.2.1 * On4 (zA 0) (bbar a s, bbar a r) (p, q)) = On4 (zA 0) (r, s) (p, q) + sg2 k.2.1 * On4 (zA 0) (r, s) (q, p) + sg2 k.2.2 * (On4 (zA 0) (r, s) (bbar a p, bbar a q) + sg2 k.2.1 * On4 (zA 0) (r, s) (bbar a q, bbar a p))
    rw [I.t r s q p, ← I.b (bbar a r) (bbar a s) p q, ← I.b (bbar a s) (bbar a r) p q, hb r, hb s, I.t r s (bbar a q) (bbar a p)]
theorem dom_all : Dom (H2 (bbar a) (On4 zYS)) (fun x y : Ob0 × Ob0 => Bil UU (orb 0 x.1 * orb 0 y.1) (orb 0 x.2 * orb 0 y.2))
    (fun c : Fin nG => Hh (bbar a) fun x => zO c x.1 x.2) (fun c x => qGP 0 c x.1 x.2) (fun c x => qGP 1 c x.1 x.2) fun c d => qCC c d := by
  have hb := bbar_inv a
  --> hb : Function.Involutive (bbar a)
  refine Dom.hh hb ?_
  --> ⊢ Dom (On4 zYS) (H2 (bbar a) fun x y => …) (fun c x => zO ↑c ↑x.1 ↑x.2) (fun a_1 => Hh (bbar a) fun x => qGP 0 ↑a_1 ↑x.1 ↑x.2) (fun a_1 => Hh (bbar a) fun x => qGP 1 ↑a_1 ↑x.1 ↑x.2) fun c d => qCC ↑c ↑d
  have H (k c) : Hh (bbar a) (fun x : Ob0 × Ob0 => qGP k c x.1 x.2) = fun x => zH k c x.1 x.2 := by funext x; /-> x : Ob0 × Ob0  ⊢ Hh (bbar a) (fun x => qGP k c ↑x.1 ↑x.2) x = zH k c ↑x.1 ↑x.2 -/ simp only [Hh, zH, bbar_val]
  rw [zU_H2 a er h]; simp only [H]
  --> ⊢ Dom (On4 zYS) (On4 zU) (fun c x => zO ↑c ↑x.1 ↑x.2) (fun a x => zH 0 ↑a ↑x.1 ↑x.2) (fun a x => zH 1 ↑a ↑x.1 ↑x.2) fun c d => qCC ↑c ↑d
  refine dom_of (Y' := On4 (zA 0)) (fun c x => zD c x.1 x.2) (fun c x => zR c x.1 x.2) (fun c d => zC c d) h.1.1 (fun x y => ?_) (fun c x => ?_) (fun c d => ?_) (fun v => ?_) ?_
  --> x y : Ob0 × Ob0  ⊢ On4 zU x y = On4 zU y x
  · simp only [On4, zU_eq a er h]; /-> ⊢ EE0 (bbar a x.1) y.1 x.2 (bbar a y.2) = EE0 (bbar a y.1) x.1 y.2 (bbar a x.2) -/ rw [← EE0_bar a er h, hb x.1, hb y.2, EE0_tr a er]
  --> c : Fin nG;  x : Ob0 × Ob0  ⊢ zR ↑c ↑x.1 ↑x.2 = ∑ y, On4 zU x y * zD ↑c ↑y.1 ↑y.2 - zH 1 ↑c ↑x.1 ↑x.2
  · simp only [zR, On4, sum_range, Fintype.sum_prod_type, sub_left_inj]; split_ifs with e
    --> e : zQ ↑x.1 ↑x.2 = zg ↑c
    --> ⊢ (∑ i, ∑ i_1, if zQ ↑i ↑i_1 = zg ↑c then zU ↑x.1 ↑x.2 ↑i ↑i_1 * zD ↑c ↑i ↑i_1 else 0) = ∑ x_1, ∑ x_2, zU ↑x.1 ↑x.2 ↑x_1 ↑x_2 * zD ↑c ↑x_1 ↑x_2
    · exact sum_congr rfl fun r _ => sum_congr rfl fun s _ => by unfold zD; /-> r : Fin (no 0);  x✝¹ : r ∈ univ;  s : Fin (no 0);  x✝ : s ∈ univ  ⊢ (if zQ ↑r ↑s = zg ↑c then zU ↑x.1 ↑x.2 ↑r ↑s * if zQ ↑r ↑s = zg ↑c then zd ↑c ↑r ↑s else 0 else 0) = zU ↑x.1 ↑x.2 ↑r ↑s * if zQ ↑r ↑s = zg ↑c then zd ↑c ↑r ↑s else 0 -/ split_ifs <;> simp
    --> e : ¬zQ ↑x.1 ↑x.2 = zg ↑c  ⊢ 0 = ∑ x_1, ∑ x_2, zU ↑x.1 ↑x.2 ↑x_1 ↑x_2 * zD ↑c ↑x_1 ↑x_2
    · refine (sum_eq_zero fun r _ => sum_eq_zero fun s _ => ?_).symm
      --> r : Ob0;  x✝¹ : r ∈ univ;  s : Ob0;  x✝ : s ∈ univ  ⊢ zU ↑x.1 ↑x.2 ↑r ↑s * zD ↑c ↑r ↑s = 0
      unfold zD; split_ifs; rw [(gd_zU a er h _ _ _ _).2.2 (by omega), zero_mul]; /-> h✝ : ¬zQ ↑r ↑s = zg ↑c  ⊢ zU ↑x.1 ↑x.2 ↑r ↑s * 0 = 0 -/ simp
  --> c d : Fin nG
  --> ⊢ zC ↑c ↑d = qCC ↑c ↑d + ∑ x, ((zR ↑c ↑x.1 ↑x.2 - zH 1 ↑c ↑x.1 ↑x.2) * zD ↑d ↑x.1 ↑x.2 + zR ↑c ↑x.1 ↑x.2 * zR ↑d ↑x.1 ↑x.2 / zep)
  · simp only [zC, sum_range, Fintype.sum_prod_type]
  --> v : Ob0 × Ob0 → ℝ
  --> ⊢ QF (On4 zYS) v v - QF (fun x y => ∑ a, zO ↑a ↑x.1 ↑x.2 * (2 * (zH 0 ↑a ↑y.1 ↑y.2 - zD ↑a ↑y.1 ↑y.2) - ∑ b, zC ↑a ↑b * zO ↑b ↑y.1 ↑y.2)) v v ≤ QF (On4 (zA 0)) v v
  · have e1 : On4 zE1 = fun x y => ∑ c : Fin nG, zO c x.1 x.2 * (2 * (zH 0 c y.1 y.2 - zD c y.1 y.2) - ∑ b : Fin nG, zC c b * zO b y.1 y.2) := by
      funext x y; /-> x y : Ob0 × Ob0  ⊢ On4 zE1 x y = … -/ simp only [On4, zE1, zB, sum_range]
    have e2 : On4 (zA 0) = fun x y => On4 zYS x y - On4 zE4 x y - On4 zE4 y x + if x = y then zEt else 0 := by
      funext x y; /-> x y : Ob0 × Ob0  ⊢ On4 (zA 0) x y = On4 zYS x y - On4 zE4 x y - On4 zE4 y x + if x = y then zEt else 0 -/ simp only [On4, zA, if_true, Prod.ext_iff, Fin.ext_iff]
    have e3 : ∑ x, ∑ y, |On4 zE4 x y + On4 zE4 x y - On4 zE1 x y| = zEt := by
      simp only [zEt, zEr, sum_range, Fintype.sum_prod_type, On4, ← two_mul]
      --> ⊢ ∑ x, ∑ x_1, ∑ x_2, ∑ x_3, |2 * zE4 ↑x ↑x_1 ↑x_2 ↑x_3 - zE1 ↑x ↑x_1 ↑x_2 ↑x_3| = ∑ i, ∑ i_1, if 0 < zac ↑i * zac ↑i_1 then ∑ i_2, ∑ i_3, |2 * zE4 ↑i ↑i_1 ↑i_2 ↑i_3 - zE1 ↑i ↑i_1 ↑i_2 ↑i_3| else 0
      refine sum_congr rfl fun p _ => sum_congr rfl fun q _ => (ite_eq_left_iff.2 fun n => ?_).symm
      --> p : Ob0;  x✝¹ : p ∈ univ;  q : Ob0;  x✝ : q ∈ univ;  n : ¬0 < zac ↑p * zac ↑q
      --> ⊢ 0 = ∑ x, ∑ x_1, |2 * zE4 ↑p ↑q ↑x ↑x_1 - zE1 ↑p ↑q ↑x ↑x_1|
      have z (c : Fin nG) := (h.2.1 c c.2 p p.2 q q.2).2.resolve_left n
      --> z : ∀ (c : Fin nG), zO ↑c ↑p ↑q = 0
      simp only [zE4, n, false_and, if_false]; /-> ⊢ 0 = ∑ x, ∑ x_1, |2 * 0 - zE1 ↑p ↑q ↑x ↑x_1| -/ simp [zE1, sum_range, z]
    have k := QF_abs (fun x y => On4 zE4 x y + On4 zE4 x y - On4 zE1 x y) v
    --> k : QF (fun x y => On4 zE4 x y + On4 zE4 x y - On4 zE1 x y) v v ≤ ∑ z, (∑ x, ∑ y, |On4 zE4 x y + On4 zE4 x y - On4 zE1 x y|) * (v z * v z)
    rw [e3, QF_sub, QF_add] at k; rw [← e1, e2, QF_add, QF_sub, QF_sub, QF_tr (On4 zE4), QF_dg]; /-> k : QF (On4 zE4) v v + QF (On4 zE4) v v - QF (On4 zE1) v v ≤ ∑ z, zEt * (v z * v z)  ⊢ QF (On4 zYS) v v - QF (On4 zE1) v v ≤ QF (On4 zYS) v v - QF (On4 zE4) v v - QF (On4 zE4) v v + ∑ x, zEt * (v x * v x) -/ linarith
  --> ⊢ Bz (On4 (zA 0)) (fun x y => On4 zU x y + if x = y then zep else 0) fun x y => if x = y then 1 else 0
  · have k := bz_all a er h
    --> k : Bz (On4 (zA 0)) (On4 (zA 1)) (On4 (zA 2))
    have e : On4 (zA 1) = fun x y => On4 zU x y + if x = y then zep else 0 := by funext x y; /-> x y : Ob0 × Ob0  ⊢ On4 (zA 1) x y = On4 zU x y + if x = y then zep else 0 -/ simp [On4, zA, Prod.ext_iff, Fin.ext_iff]
    rwa [e, show On4 (zA 2) = _ from funext zA_two] at k
end
end Z
end
end

-- Module Pw
section
noncomputable section
set_option maxHeartbeats 200000
namespace Z
open Real Finset QM Numerics
theorem cell (g : ℕ → ℝ) (x : ℝ) (n : ℕ) : ∃ i ≤ n, (i = 0 ∨ g i ≤ x) ∧ (i = n ∨ x ≤ g (i + 1)) := by
  induction n with
  --> ⊢ ∃ i ≤ 0, (i = 0 ∨ g i ≤ x) ∧ (i = 0 ∨ x ≤ g (i + 1))
  | zero => exact ⟨0, le_rfl, .inl rfl, .inl rfl⟩
  | succ n ih =>
    --> ih : ∃ i ≤ n, (i = 0 ∨ g i ≤ x) ∧ (i = n ∨ x ≤ g (i + 1))
    --> ⊢ ∃ i ≤ n + 1, (i = 0 ∨ g i ≤ x) ∧ (i = n + 1 ∨ x ≤ g (i + 1))
    obtain ⟨i, a, b, c⟩ := ih
    --> i : ℕ;  a : i ≤ n;  b : i = 0 ∨ g i ≤ x;  c : i = n ∨ x ≤ g (i + 1)
    rcases le_total (g (n + 1)) x with h | h
    --> h : g (n + 1) ≤ x
    · exact ⟨_, le_rfl, .inr h, .inl rfl⟩
    --> h : x ≤ g (n + 1)
    · exact ⟨i, by omega, b, .inr (c.elim (· ▸ h) id)⟩
def pS (k : ℕ) (y : ℝ) : ℝ := ∑ t ∈ range (psn k), psw k t * exp (-psa k t * y)
theorem psa_nn (k t) : 0 ≤ psa k t := by rw [psa_eq, psa_d]; split_ifs; exact ua_nonneg _; /-> h✝¹ : ¬k = 0;  h✝ : k = 1  ⊢ 0 ≤ rexp (kla t) -/ all_goals positivity
theorem pgl_le (k) {i y} (a : pms i ≤ y) (b : y ≤ pms (i + 1)) : pgl k i y ≤ pS k y := by
  refine sum_le_sum fun t _ => ?_
  --> t : ℕ;  x✝ : t ∈ range (psn k)
  --> ⊢ rexp (-psa k t * pms i) * (psw k t * (1 - psa k t * (y - pms i)) - |psw k t| * (psa k t * (pms (i + 1) - pms i)) ^ 2) ≤ psw k t * rexp (-psa k t * y)
  have p := psa_nn k t
  --> p : 0 ≤ psa k t
  rw [show -psa k t * y = -psa k t * pms i + -(psa k t * (y - pms i)) by ring, exp_add, mul_left_comm (psw k t)]
  --> ⊢ … ≤ rexp (-psa k t * pms i) * (psw k t * rexp (-(psa k t * (y - pms i))))
  refine mul_le_mul_of_nonneg_left ?_ (exp_pos _).le
  --> ⊢ … - … ≤ psw k t * rexp (-(psa k t * (y - pms i)))
  have x0 : 0 ≤ psa k t * (y - pms i) := mul_nonneg p (by linarith)
  have x1 : (psa k t * (y - pms i)) ^ 2 ≤ (psa k t * (pms (i + 1) - pms i)) ^ 2 := by gcongr
  generalize psa k t * (y - pms i) = x at *
  --> x : ℝ;  x0 : 0 ≤ x;  x1 : x ^ 2 ≤ (psa k t * (pms (i + 1) - pms i)) ^ 2
  --> ⊢ psw k t * (1 - x) - |psw k t| * (psa k t * (pms (i + 1) - pms i)) ^ 2 ≤ psw k t * rexp (-x)
  have e1 := add_one_le_exp (-x)
  --> e1 : -x + 1 ≤ rexp (-x)
  have e2 : exp (-x) ≤ 1 - x + x ^ 2 := by
    rw [exp_neg, inv_le_iff_one_le_mul₀ (exp_pos _)]
    --> ⊢ 1 ≤ (1 - x + x ^ 2) * rexp x
    nlinarith [mul_le_mul_of_nonneg_left (add_one_le_exp x) (by nlinarith [sq_nonneg (x - 1)] : 0 ≤ 1 - x + x ^ 2), pow_nonneg x0 3]
  nlinarith [neg_abs_le (psw k t), abs_nonneg (psw k t)]
theorem pgi_le (k) {y} (a : pms pmn ≤ y) : pgi k ≤ pS k y := by
  refine sum_le_sum fun t _ => ?_
  --> t : ℕ;  x✝ : t ∈ range (psn k)
  --> ⊢ (if psa k t = 0 then psw k t else -|psw k t| * rexp (-psa k t * pms pmn)) ≤ psw k t * rexp (-psa k t * y)
  split_ifs with h; /-> h : psa k t = 0  ⊢ psw k t ≤ psw k t * rexp (-psa k t * y) -/ simp [h]
  --> h : ¬psa k t = 0  ⊢ -|psw k t| * rexp (-psa k t * pms pmn) ≤ psw k t * rexp (-psa k t * y)
  have : exp (-psa k t * y) ≤ exp (-psa k t * pms pmn) := exp_le_exp.2 (by nlinarith [psa_nn k t])
  nlinarith [neg_abs_le (psw k t), abs_nonneg (psw k t), exp_pos (-psa k t * y)]
theorem pgood_le {u w} (h : 0 < pgood u w) (a b : ℝ) : 2 * a * b ≤ u * a ^ 2 + w * b ^ 2 := by
  obtain ⟨p, q⟩ := lt_min_iff.1 h
  --> p : 0 < u;  q : 0 < u * w - 1
  refine le_of_mul_le_mul_left ?_ p; /-> ⊢ u * (2 * a * b) ≤ u * (u * a ^ 2 + w * b ^ 2) -/ nlinarith [sq_nonneg (u * a - b), mul_nonneg q.le (sq_nonneg b)]
theorem pw_both (h : PwN.Facts) {y : ℝ} (hy : 0 ≤ y) (a b : ℝ) : 2 * a * b ≤ (pS 2 y + rde) * a ^ 2 + (y + pcc) * b ^ 2 ∧
    ∀ r > 0, r ^ 2 = y → 2 * a * b ≤ pS 0 y * a ^ 2 + (1 / r + pS 1 y + pdl) * b ^ 2 := by
  obtain ⟨i, hi, l, u⟩ := cell pms y pmn
  --> i : ℕ;  hi : i ≤ pmn;  l : i = 0 ∨ pms i ≤ y;  u : i = pmn ∨ y ≤ pms (i + 1)
  replace l : pms i ≤ y := l.elim (fun e => by simpa [e, pms] using hy) id
  by_cases e : i = pmn
  --> e : i = pmn
  · subst e; refine ⟨(pgood_le h.2.2.1 a b).trans (by gcongr; exact pgi_le 2 l), fun r hr _ => (pgood_le h.2.1 a b).trans ?_⟩
    --> hi : pmn ≤ pmn;  u : pmn = pmn ∨ y ≤ pms (pmn + 1);  l : pms pmn ≤ y;  r : ℝ;  hr : r > 0
    --> x✝ : r ^ 2 = y
    --> ⊢ pgi 0 * a ^ 2 + (pgi 1 + pdl) * b ^ 2 ≤ pS 0 y * a ^ 2 + (1 / r + pS 1 y + pdl) * b ^ 2
    gcongr; exact pgi_le 0 l; /-> ⊢ pgi 1 ≤ 1 / r + pS 1 y -/ linarith [pgi_le 1 l, one_div_pos.2 hr]
  --> e : ¬i = pmn
  replace u := u.resolve_left e
  --> u : y ≤ pms (i + 1)
  obtain ⟨p, a0, b0⟩ := h.1 i (by omega) 0 (by omega)
  --> p : 0 < pms (i + 1);  a0 : 0 < pgood (pgl 0 i (pms (i + 0))) (pgw i (pms (i + 0)))
  --> b0 : 0 < pgood (pgl 2 i (pms (i + 0)) + rde) (pms (i + 0) + pcc)
  obtain ⟨-, a1, b1⟩ := h.1 i (by omega) 1 (by omega)
  --> a1 : 0 < pgood (pgl 0 i (pms (i + 1))) (pgw i (pms (i + 1)))
  --> b1 : 0 < pgood (pgl 2 i (pms (i + 1)) + rde) (pms (i + 1) + pcc)
  obtain ⟨s, t, hs, ht, st, e⟩ := (Convex.mem_Icc (l.trans u)).1 ⟨l, u⟩
  --> s t : ℝ;  hs : 0 ≤ s;  ht : 0 ≤ t;  st : s + t = 1;  e : s * pms i + t * pms (i + 1) = y
  obtain rfl : s = 1 - t := by linarith
  have L (k) : pgl k i y = (1 - t) * pgl k i (pms i) + t * pgl k i (pms (i + 1)) := by
    simp only [pgl, mul_sum, ← sum_add_distrib, ← e]; exact sc1 fun _ _ => by ring
  rw [add_zero] at a0 b0
  --> a0 : 0 < pgood (pgl 0 i (pms i)) (pgw i (pms i))
  --> b0 : 0 < pgood (pgl 2 i (pms i) + rde) (pms i + pcc)
  refine ⟨le_trans (b := (pgl 2 i y + rde) * a ^ 2 + (y + pcc) * b ^ 2) ?_ (by gcongr; exact pgl_le 2 l u), fun r hr ry => le_trans (b := pgl 0 i y * a ^ 2 + pgw i y * b ^ 2) ?_ ?_⟩
  --> ⊢ 2 * a * b ≤ (pgl 2 i y + rde) * a ^ 2 + (y + pcc) * b ^ 2
  · rw [L, ← e]; /-> ⊢ 2 * a * b ≤ ((1 - t) * pgl 2 i (pms i) + t * pgl 2 i (pms (i + 1)) + rde) * a ^ 2 + ((1 - t) * pms i + t * pms (i + 1) + pcc) * b ^ 2 -/ linarith [mul_le_mul_of_nonneg_left (pgood_le b0 a b) hs, mul_le_mul_of_nonneg_left (pgood_le b1 a b) ht]
  --> r : ℝ;  hr : r > 0;  ry : r ^ 2 = y  ⊢ 2 * a * b ≤ pgl 0 i y * a ^ 2 + pgw i y * b ^ 2
  · have := add_le_add (mul_le_mul_of_nonneg_left (pgood_le a0 a b) hs) (mul_le_mul_of_nonneg_left (pgood_le a1 a b) ht)
    --> this : (1 - t) * (2 * a * b) + t * (2 * a * b) ≤ (1 - t) * (pgl 0 i (pms i) * a ^ 2 + pgw i (pms i) * b ^ 2) + t * (pgl 0 i (pms (i + 1)) * a ^ 2 + pgw i (pms (i + 1)) * b ^ 2)
    unfold pgw at *; rw [L, L, ← e]; linear_combination this
  --> r : ℝ;  hr : r > 0;  ry : r ^ 2 = y
  --> ⊢ pgl 0 i y * a ^ 2 + pgw i y * b ^ 2 ≤ pS 0 y * a ^ 2 + (1 / r + pS 1 y + pdl) * b ^ 2
  · unfold pgw; gcongr ?_ * _ + (?_ + ?_ + _) * _; exact pgl_le 0 l u; swap; /-> ⊢ pgl 1 i y ≤ pS 1 y -/ exact pgl_le 1 l u
    --> ⊢ (3 * pms (i + 1) - y) / (2 * √(pms (i + 1)) ^ 3) ≤ 1 / r
    have q := sqrt_pos.2 p
    --> q : 0 < √(pms (i + 1))
    rw [div_le_div_iff₀ (by positivity) hr, ← ry]; nth_rw 1 [← sq_sqrt p.le]
    --> ⊢ (3 * √(pms (i + 1)) ^ 2 - r ^ 2) * r ≤ 1 * (2 * √(pms (i + 1)) ^ 3)
    nlinarith [mul_nonneg (sq_nonneg (r - √(pms (i + 1)))) (by positivity : 0 ≤ r + 2 * √(pms (i + 1)))]
def R0 : Form := ∑ j ∈ range nR, rwt j • Bil (Ng (exp (rlt j)) 0) + rde • Dot
theorem R0_le (h : PwN.Facts) {f u} (hf : Trial f) (hu : Trial u) : 2 * Dot f u ≤ Kin u u + pcc * Dot u u + R0 f f := by
  simpa [R0] using resolvent nR rwt (fun j => exp (rlt j)) rde pcc (fun _ => exp_pos _) (fun y hy a b => by
    --> y : ℝ;  hy : y ≥ 0;  a b : ℝ
    --> ⊢ 2 * a * b ≤ (∑ j ∈ range nR, rwt j * rexp (-(rexp (rlt j) / 2) * y) + rde) * a ^ 2 + (y + pcc) * b ^ 2
    simpa [pS, psn, psw_eq, psa_eq, psw_d, psa_d] using (pw_both h hy a b).1) hf hu
def KO : Fn := fun x => ∑ t ∈ range nK, exp (klw t) * exp (-exp (kla t) * ‖x‖ ^ 2)
def WW : Fn := fun x => 1 / ‖x‖ - KO x + pdl
theorem UW_le (h : PwN.Facts) {x : Space} (hx : x ≠ 0) (a b : ℝ) : 2 * a * b ≤ UU x * a ^ 2 + WW x * b ^ 2 := by
  simpa [pS, psn, psw_eq, psa_eq, psw_d, psa_d, UU, WW, KO, sub_eq_add_neg] using (pw_both h (sq_nonneg ‖x‖) a b).2 ‖x‖ (norm_pos_iff.2 hx) rfl
end Z
end
end

-- Module Cr
section
noncomputable section
set_option maxHeartbeats 200000
namespace Z
open Real Finset QM Numerics
def tfn (l a A c j : ℕ) : Fn := lcb l 0 c (nx 0 (cm c)) (tco a A (cm c) j)
theorem tfn_el (w l k a b A c d i j) : Ov (Wk w) (tfn l a A c i) (tfn k b A d j) = if c = d then tqf w l k a b A (cm c) i j else 0 := by
  rw [tfn, tfn, el_lcb]; split_ifs with e; swap; /-> e : ¬c = d  ⊢ 0 = 0 -/ rfl
  --> e : c = d
  --> ⊢ ∑ g ∈ range (nx 0 (cm c)), tco a A (cm c) i g * ∑ h ∈ range (nx 0 (cm d)), tco b A (cm d) j h * el w l k 0 (cm c) g h = tqf w l k a b A (cm c) i j
  subst e; refine sc1 fun g _ => ?_; split_ifs with e; simp [e]; /-> g : ℕ;  x✝ : g ∈ range (nx 0 (cm c));  e : ¬tco a A (cm c) i g = 0  ⊢ tco a A (cm c) i g * ∑ h ∈ range (nx 0 (cm c)), tco b A (cm c) j h * el w l k 0 (cm c) g h = tco a A (cm c) i g * ∑ h ∈ range (nx 0 (cm c)), tco b A (cm c) j h * el w l k 0 (cm c) g h -/ rfl
theorem trial_tfn (l a A c j) : Trial (tfn l a A c j) := trial_lcb ..
theorem chi_eq {A} (hA : A < 3) : Wk (A + 8) = fun x => chw A * exp (-exp (chl A) * ‖x - ctr (nc A)‖ ^ 2) := by
  rw [Wk_G0 (by omega) (by omega)]; ext x; /-> x : Space  ⊢ G0 (A + 8) x = chw A * rexp (-rexp (chl A) * ‖x - ctr (nc A)‖ ^ 2) -/ simp [G0, g0n, g0w, g0a, g0c, show ¬A + 8 < 7 by omega]
def PA (A : ℕ) (x : Space) : ℝ := (tk1 A * Wk (A + 8) x ^ 2 - (1 + ptt) * nz A) * Wk A x + tk2 A * (Wk (A + 8) x ^ 2 * ‖x - ctr (nc A)‖ ^ 2) - tk0 A * Wk (A + 8) x ^ 2 - 8 * teps 2 A
theorem crude_pt (h : CrN.Facts) (x : Space) (hx : ∀ A, x ≠ ctr (nc A)) : 0 ≤ ∑ A ∈ range 3, PA A x + Wk 7 x + pka ∧ ∑ A ∈ range 3, Wk (A + 8) x ^ 2 ≤ 1 := by
  obtain ⟨-, -, -, hk, hg, hm, -⟩ := h
  --> hk : ∀ A < 3, 0 ≤ tk0 A ∧ 0 ≤ tk1 A ∧ 0 ≤ tk2 A;  hg : ∀ t < gn 7, 0 ≤ gw 7 t
  --> hm : ∀ i < msn 0 + 1, ∀ j < msn 1 + 1, 0 ≤ ptot i j ∧ ∑ A ∈ range 3, chi i j A ≤ 1 ∧ ∀ B < 3, 0 < dlo i j (nc B) ∨ 0 ≤ klo i j B
  obtain ⟨i, hi, i0, i1⟩ := cell (msh 0) (x 2) (msn 0)
  --> i : ℕ;  hi : i ≤ msn 0;  i0 : i = 0 ∨ msh 0 i ≤ x.ofLp 2;  i1 : i = msn 0 ∨ x.ofLp 2 ≤ msh 0 (i + 1)
  obtain ⟨j, hj, j0, j1⟩ := cell (msh 1) (x 0 ^ 2 + x 1 ^ 2) (msn 1)
  --> j : ℕ;  hj : j ≤ msn 1;  j0 : j = 0 ∨ msh 1 j ≤ x.ofLp 0 ^ 2 + x.ofLp 1 ^ 2
  --> j1 : j = msn 1 ∨ x.ofLp 0 ^ 2 + x.ofLp 1 ^ 2 ≤ msh 1 (j + 1)
  obtain ⟨m1, m2, m3⟩ := hm i (by omega) j (by omega)
  --> m1 : 0 ≤ ptot i j;  m2 : ∑ A ∈ range 3, chi i j A ≤ 1
  --> m3 : ∀ B < 3, 0 < dlo i j (nc B) ∨ 0 ≤ klo i j B
  have lo (c) : dlo i j c ≤ ‖x - ctr c‖ ^ 2 := by
    rw [norm_ctr_sq, add_comm, ← sq_abs (x 2 - c)]; refine add_le_add (pow_le_pow_left₀ (le_max_left _ _) (max_le (abs_nonneg _) (max_le ?_ ?_)) 2) ?_ <;> split_ifs with e
    --> e : i = 0  ⊢ 0 ≤ |x.ofLp 2 - c|
    any_goals positivity
    --> e : ¬i = 0  ⊢ msh 0 i - c ≤ |x.ofLp 2 - c|
    · linarith [i0.resolve_left e, le_abs_self (x 2 - c)]
    --> e : ¬i = msn 0  ⊢ c - msh 0 (i + 1) ≤ |x.ofLp 2 - c|
    · linarith [i1.resolve_left e, neg_abs_le (x 2 - c)]
    --> e : ¬j = 0  ⊢ msh 1 j ≤ x.ofLp 0 ^ 2 + x.ofLp 1 ^ 2
    · exact j0.resolve_left e
  have up (c) (e : ¬(i = 0 ∨ i = msn 0 ∨ j = msn 1)) : ‖x - ctr c‖ ^ 2 ≤ dhi i j c := by
    simp only [not_or] at e
    --> e : ¬i = 0 ∧ ¬i = msn 0 ∧ ¬j = msn 1
    rw [norm_ctr_sq, add_comm]; refine add_le_add (sq_le_sq' ?_ ?_) (j1.resolve_left e.2.2)
    --> ⊢ -max (c - msh 0 i) (msh 0 (i + 1) - c) ≤ x.ofLp 2 - c
    · rw [neg_le]; /-> ⊢ -(x.ofLp 2 - c) ≤ max (c - msh 0 i) (msh 0 (i + 1) - c) -/ exact le_max_of_le_left (by linarith [i0.resolve_left e.1])
    --> ⊢ x.ofLp 2 - c ≤ max (c - msh 0 i) (msh 0 (i + 1) - c)
    · exact le_max_of_le_right (by linarith [i1.resolve_left e.2.1])
  have E {a} (ha : 0 ≤ a) (c) : 0 ≤ elo i j a c ∧ elo i j a c ≤ exp (-a * ‖x - ctr c‖ ^ 2) := by
    unfold elo; split_ifs with e; exact ⟨le_rfl, (exp_pos _).le⟩; /-> e : ¬(i = 0 ∨ i = msn 0 ∨ j = msn 1)  ⊢ 0 ≤ rexp (-a * dhi i j c) ∧ rexp (-a * dhi i j c) ≤ rexp (-a * ‖x - ctr c‖ ^ 2) -/ exact ⟨(exp_pos _).le, exp_le_exp.2 (by nlinarith [up c e])⟩
  have C {A} (hA : A < 3) : 0 ≤ clo i j A ∧ clo i j A ≤ Wk (A + 8) x ^ 2 ∧ Wk (A + 8) x ^ 2 ≤ chi i j A := by
    have p : 0 ≤ tka A := by unfold tka; /-> ⊢ 0 ≤ 2 * rexp (chl A) -/ positivity
    have : Wk (A + 8) x ^ 2 = chw A ^ 2 * exp (-tka A * ‖x - ctr (nc A)‖ ^ 2) := by rw [chi_eq hA, mul_pow, ← exp_nat_mul, tka]; congr 2; push_cast; /-> ⊢ 2 * (-rexp (chl A) * ‖x - ctr (nc A)‖ ^ 2) = -(2 * rexp (chl A)) * ‖x - ctr (nc A)‖ ^ 2 -/ ring
    rw [this]; /-> ⊢ 0 ≤ clo i j A ∧ clo i j A ≤ chw A ^ 2 * rexp (-tka A * ‖x - ctr (nc A)‖ ^ 2) ∧ chw A ^ 2 * rexp (-tka A * ‖x - ctr (nc A)‖ ^ 2) ≤ chi i j A -/ exact ⟨mul_nonneg (sq_nonneg _) (E p _).1, mul_le_mul_of_nonneg_left (E p _).2 (sq_nonneg _), mul_le_mul_of_nonneg_left (exp_le_exp.2 (by nlinarith [lo (nc A)])) (sq_nonneg _)⟩
  refine ⟨m1.trans (add_le_add (add_le_add (sum_le_sum fun A hA => ?_) (sum_le_sum fun t ht => mul_le_mul_of_nonneg_left (E (ga_nonneg _ _) _).2 (hg t (mem_range.1 ht)))) le_rfl),
    (sum_le_sum fun A hA => (C (mem_range.1 hA)).2.2).trans m2⟩
  --> A : ℕ;  hA : A ∈ range 3  ⊢ plo i j A ≤ PA A x
  rw [mem_range] at hA
  --> hA : A < 3
  obtain ⟨c0, c1, c2⟩ := C hA
  --> c0 : 0 ≤ clo i j A;  c1 : clo i j A ≤ Wk (A + 8) x ^ 2;  c2 : Wk (A + 8) x ^ 2 ≤ chi i j A
  obtain ⟨k0, k1, k2⟩ := hk A hA
  --> k0 : 0 ≤ tk0 A;  k1 : 0 ≤ tk1 A;  k2 : 0 ≤ tk2 A
  have r := norm_sub_pos_iff.2 (hx A)
  --> r : 0 < ‖x - ctr (nc A)‖
  refine sub_le_sub_right (sub_le_sub (add_le_add ?_ (mul_le_mul_of_nonneg_left ((mul_le_mul_of_nonneg_left (lo _) c0).trans (by gcongr)) k2)) (mul_le_mul_of_nonneg_left c2 k0)) _
  --> ⊢ (if 0 ≤ klo i j A then klo i j A * ilo i j (nc A) else klo i j A * (1 / √(dlo i j (nc A)))) ≤ (tk1 A * Wk (A + 8) x ^ 2 - (1 + ptt) * nz A) * Wk A x
  rw [show Wk A x = 1 / ‖x - ctr (nc A)‖ by simp only [Wk, hA, if_true]]
  --> ⊢ … ≤ … * (1 / ‖x - ctr (nc A)‖)
  refine le_trans (b := klo i j A * (1 / ‖x - ctr (nc A)‖)) ?_ (by unfold klo; /-> ⊢ (tk1 A * clo i j A - (1 + ptt) * nz A) * (1 / ‖x - ctr (nc A)‖) ≤ … -/ gcongr)
  --> ⊢ … ≤ klo i j A * (1 / ‖x - ctr (nc A)‖)
  split_ifs with e
  --> e : 0 ≤ klo i j A  ⊢ klo i j A * ilo i j (nc A) ≤ klo i j A * (1 / ‖x - ctr (nc A)‖)
  · refine mul_le_mul_of_nonneg_left ?_ e; unfold ilo; split_ifs with e; /-> e : i = 0 ∨ i = msn 0 ∨ j = msn 1  ⊢ 0 ≤ 1 / ‖x - ctr (nc A)‖ -/ positivity
    --> e : ¬(i = 0 ∨ i = msn 0 ∨ j = msn 1)  ⊢ 1 / √(dhi i j (nc A)) ≤ 1 / ‖x - ctr (nc A)‖
    exact one_div_le_one_div_of_le r (le_sqrt_of_sq_le (up _ e))
  --> e : ¬0 ≤ klo i j A  ⊢ klo i j A * (1 / √(dlo i j (nc A))) ≤ klo i j A * (1 / ‖x - ctr (nc A)‖)
  · exact mul_le_mul_of_nonpos_left (one_div_le_one_div_of_le (sqrt_pos.2 ((m3 A hA).resolve_right e)) (sqrt_le_iff.2 ⟨r.le, lo _⟩)) (not_le.1 e).le
theorem cm_lt {c} (h : c ∈ range 13) : cm c < 7 := by unfold cm; rw [mem_range] at h; /-> h : c < 13  ⊢ (c + 1) / 2 < 7 -/ omega
theorem crude_one (h : CrN.Facts) {A} (hA : A < 3) {w} (hw : Trial w) {F} (eF : F = Wk (A + 8) * w) : tk1 A * Ov (Wk A) F F ≤
    (1 - pth) * Kin F F + (hE A + 8 * teps 0 A) * Dot F F + 8 * teps 2 A * Dot w w + 12 * ∑ c ∈ range 13, ∑ j ∈ range (nt A (cm c)), Dot (tfn 0 3 A c j) w ^ 2 := by
  obtain ⟨⟨-, t1, -⟩, hz, hp, -⟩ := h
  --> t1 : pth < 1
  --> hz : ∀ A < 3, 0 < hZ A ∧ ∑ l ∈ range (hn A), (2 * l + 1) * (hn A - l) ≤ ∑ c ∈ range 13, nt A (cm c)
  --> hp : ∀ A < 3, ∀ m < 7, psd (nt A m) fun i j => hZ A * tqf A 0 0 0 0 A m i j - (1 - pth) * tqf 6 1 0 0 0 A m i j - hE A * tqf 6 0 0 0 0 A m i j - ↑(if i = j then 1 else 0)
  have tχ : Trial (Wk (A + 8)) := by rw [chi_eq hA]; /-> ⊢ Trial fun x => chw A * rexp (-rexp (chl A) * ‖x - ctr (nc A)‖ ^ 2) -/ fun_prop (disch := positivity)
  have hF : Trial F := eF ▸ trial_mul tχ hw
  let Q : Form := (1 - pth) • Kin - hZ A • Ov (Wk A) + hE A • Dot
  have K (c j u) : Kin (tfn 0 0 A c j) u = Dot (tfn 1 0 A c j) u := Kin_lcb ..
  have := fin_rank ((range 13).sigma fun c => range (nt A (cm c))) Q (fun f g => by simp only [Q]; bil; rw [Kin_comm, Ov_comm, Dot_comm]) (fun i => tfn 0 0 A i.1 i.2)
    (fun _ => trial_tfn ..) (hyd_index hA (hz A hA).1 (sub_pos.2 t1) (hn A) _ (by simpa using (hz A hA).2)) (fun z => by
      --> z : (_ : ℕ) × ℕ → ℝ
      --> ⊢ (Q (∑ i ∈ (range 13).sigma fun c => range (nt A (cm c)), z i • tfn 0 0 A i.fst i.snd)) (∑ i ∈ (range 13).sigma fun c => range (nt A (cm c)), z i • tfn 0 0 A i.fst i.snd) + ∑ i ∈ (range 13).sigma fun c => range (nt A (cm c)), z i ^ 2 ≤ 0
      simp only [sum_sigma]
      --> ⊢ (Q (∑ x ∈ range 13, ∑ x_1 ∈ range (nt A (cm x)), z ⟨x, x_1⟩ • tfn 0 0 A x x_1)) (∑ x ∈ range 13, ∑ x_1 ∈ range (nt A (cm x)), z ⟨x, x_1⟩ • tfn 0 0 A x x_1) + ∑ a ∈ range 13, ∑ s ∈ range (nt A (cm a)), z ⟨a, s⟩ ^ 2 ≤ 0
      rw [sum_chan Q (fun c i j => (1 - pth) * tqf 6 1 0 0 0 A (cm c) i j - hZ A * tqf A 0 0 0 0 A (cm c) i j + hE A * tqf 6 0 0 0 0 A (cm c) i j) _ _ (fun c d i j => by
        --> c d i j : ℕ
        --> ⊢ (Q (tfn 0 0 A c i)) (tfn 0 0 A d j) = if c = d then (1 - pth) * tqf 6 1 0 0 0 A (cm c) i j - hZ A * tqf A 0 0 0 0 A (cm c) i j + hE A * tqf 6 0 0 0 0 A (cm c) i j else 0
        simp only [Q]; bil; simp only [K, ← Wk_six, tfn_el]; split_ifs <;> simp), ← sum_add_distrib]
      --> ⊢ ∑ x ∈ range 13, (∑ i ∈ range (nt A (cm x)), ∑ j ∈ range (nt A (cm x)), z ⟨x, i⟩ * ((1 - pth) * tqf 6 1 0 0 0 A (cm x) i j - hZ A * tqf A 0 0 0 0 A (cm x) i j + hE A * tqf 6 0 0 0 0 A (cm x) i j) * z ⟨x, j⟩ + ∑ s ∈ range (nt A (cm x)), z ⟨x, s⟩ ^ 2) ≤ 0
      refine sum_nonpos fun c hc => neg_nonneg.1 ((hp A hA _ (cm_lt hc) fun i => z ⟨c, i⟩).trans (le_of_eq ?_))
      --> c : ℕ;  hc : c ∈ range 13  ⊢ (long)
      rw [← sum_add_distrib, ← sum_neg_distrib]; refine sc1 fun i hi => ?_
      --> i : ℕ;  hi : i ∈ range (nt A (cm c))
      --> ⊢ ∑ j ∈ range (nt A (cm c)), z ⟨c, i⟩ * (fun i j => hZ A * tqf A 0 0 0 0 A (cm c) i j - (1 - pth) * tqf 6 1 0 0 0 A (cm c) i j - hE A * tqf 6 0 0 0 0 A (cm c) i j - ↑(if i = j then 1 else 0)) i j * z ⟨c, j⟩ = -(∑ j ∈ range (nt A (cm c)), z ⟨c, i⟩ * ((1 - pth) * tqf 6 1 0 0 0 A (cm c) i j - hZ A * tqf A 0 0 0 0 A (cm c) i j + hE A * tqf 6 0 0 0 0 A (cm c) i j) * z ⟨c, j⟩ + z ⟨c, i⟩ ^ 2)
      rw [← sum_ite_eq_of_mem _ i (fun j => z ⟨c, j⟩ ^ 2) hi, ← sum_add_distrib, ← sum_neg_distrib]; refine sc1 fun j _ => ?_
      --> j : ℕ;  x✝ : j ∈ range (nt A (cm c))  ⊢ … = -(… + if i = j then z ⟨c, j⟩ ^ 2 else 0)
      dsimp only; split_ifs with e; subst e; ring; ring) hF
  --> this : 0 ≤ (Q F) F + ∑ i ∈ (range 13).sigma fun c => range (nt A (cm c)), (Q (tfn 0 0 A i.fst i.snd)) F ^ 2
  have b (c j) : Q (tfn 0 0 A c j) F ^ 2 ≤ 8 * Dot F F * tep 0 A (cm c) j + 3 / 2 * hZ A ^ 2 * Ov (Wk A) F F * tep 1 A (cm c) j + 8 * Dot w w * tep 2 A (cm c) j + 12 * Dot (tfn 0 3 A c j) w ^ 2 := by
    have E (w l k a b) : tqf w l k a b A (cm c) j j = Ov (Wk w) (tfn l a A c j) (tfn k b A c j) := by rw [tfn_el, if_pos rfl]
    have q : tfn 0 4 A c j = hE A • tfn 0 0 A c j - hZ A • tfn 0 1 A c j - tfn 0 2 A c j := by
      simp [tfn, lcb, tco_eq, tco_d, sub_smul, smul_sum, mul_smul]
    have T (a) := trial_tfn 0 a A c j
    --> T : ∀ (a : ℕ), Trial (tfn 0 a A c j)
    have a := dot_cs ((1 - pth) • tfn 1 0 A c j + tfn 0 4 A c j) F
    --> a : (Dot ((1 - pth) • tfn 1 0 A c j + tfn 0 4 A c j)) F ^ 2 ≤ (Dot ((1 - pth) • tfn 1 0 A c j + tfn 0 4 A c j)) ((1 - pth) • tfn 1 0 A c j + tfn 0 4 A c j) * (Dot F) F
    have b : (Ov (Wk A) (tfn 0 0 A c j) F - Dot (tfn 0 1 A c j) F) ^ 2 ≤ tep 1 A (cm c) j * Ov (Wk A) F F := disc fun x => by
      --> x : ℝ
      --> ⊢ 0 ≤ tep 1 A (cm c) j + 2 * (((Ov (Wk A)) (tfn 0 0 A c j)) F - (Dot (tfn 0 1 A c j)) F) * x + ((Ov (Wk A)) F) F * x ^ 2
      have := cou_nn hA (T 1) ((T 0).pi_add (hF.pi_smul x)); bil at this; rw [Ov_comm _ F (tfn _ _ _ _ _)] at this
      --> this : 2 * ((Dot (tfn 0 1 A c j)) (tfn 0 0 A c j) + x * (Dot (tfn 0 1 A c j)) F) ≤ ((Ov (Wk (A + 3))) (tfn 0 1 A c j)) (tfn 0 1 A c j) + (((Ov (Wk A)) (tfn 0 0 A c j)) (tfn 0 0 A c j) + x * ((Ov (Wk A)) (tfn 0 0 A c j)) F + x * (((Ov (Wk A)) (tfn 0 0 A c j)) F + x * ((Ov (Wk A)) F) F))
      simp only [tep_eq, tep_d, E, Wk_six, one_ne_zero, if_true, if_false]; /-> ⊢ 0 ≤ ((Ov (Wk (A + 3))) (tfn 0 1 A c j)) (tfn 0 1 A c j) - 2 * (Dot (tfn 0 1 A c j)) (tfn 0 0 A c j) + ((Ov (Wk A)) (tfn 0 0 A c j)) (tfn 0 0 A c j) + … + ((Ov (Wk A)) F) F * x ^ 2 -/ linarith
    have d := dot_cs (Wk (A + 8) * tfn 0 2 A c j - tfn 0 3 A c j) w
    --> d : (Dot (Wk (A + 8) * tfn 0 2 A c j - tfn 0 3 A c j)) w ^ 2 ≤ (Dot (Wk (A + 8) * tfn 0 2 A c j - tfn 0 3 A c j)) (Wk (A + 8) * tfn 0 2 A c j - tfn 0 3 A c j) * (Dot w) w
    have m := trial_mul tχ (T 2)
    --> m : Trial (Wk (A + 8) * tfn 0 2 A c j)
    bil at a d; rw [Dot_comm (tfn 0 4 A c j) (tfn 1 0 A c j)] at a
    --> a : ((1 - pth) * (Dot (tfn 1 0 A c j)) F + (Dot (tfn 0 4 A c j)) F) ^ 2 ≤ ((1 - pth) * ((1 - pth) * (Dot (tfn 1 0 A c j)) (tfn 1 0 A c j) + (Dot (tfn 1 0 A c j)) (tfn 0 4 A c j)) + ((1 - pth) * (Dot (tfn 1 0 A c j)) (tfn 0 4 A c j) + (Dot (tfn 0 4 A c j)) (tfn 0 4 A c j))) * (Dot F) F
    --> d : ((Dot (Wk (A + 8) * tfn 0 2 A c j)) w - (Dot (tfn 0 3 A c j)) w) ^ 2 ≤ ((Dot (Wk (A + 8) * tfn 0 2 A c j)) (Wk (A + 8) * tfn 0 2 A c j) - (Dot (tfn 0 3 A c j)) (Wk (A + 8) * tfn 0 2 A c j) - ((Dot (Wk (A + 8) * tfn 0 2 A c j)) (tfn 0 3 A c j) - (Dot (tfn 0 3 A c j)) (tfn 0 3 A c j))) * (Dot w) w
    rw [Dot_comm (tfn 0 3 A c j) (_ * _), (hasI_Dot m (T 3)).eq (hasI_Ov (weight_Wk (A + 8)) (T 2) (T 3)) (.of_forall fun x => by simp [mul_assoc]),
      (hasI_Dot m m).eq (hasI_Ov (weight_Wk (A + 8 + 4)) (T 2) (T 2)) (.of_forall fun x => by rw [Wk_sq (w := A + 8) (by omega), ← Wk_G0 (by omega) (by omega)]; simp only [Pi.mul_apply]; /-> d : … ≤ (… - ((Ov (Wk (A + 8))) (tfn 0 2 A c j)) (tfn 0 3 A c j) - (((Ov (Wk (A + 8))) (tfn 0 2 A c j)) (tfn 0 3 A c j) - …)) * (Dot w) w;  x : Space  ⊢ Wk (A + 8) x * tfn 0 2 A c j x * (Wk (A + 8) x * tfn 0 2 A c j x) = Wk (A + 8) x * Wk (A + 8) x * (tfn 0 2 A c j x * tfn 0 2 A c j x) -/ ring),
      (hasI_Dot m hw).eq (hasI_Dot (T 2) hF) (.of_forall fun x => by simp only [eF, Pi.mul_apply]; ring)] at d
    --> d : ((Dot (tfn 0 2 A c j)) F - (Dot (tfn 0 3 A c j)) w) ^ 2 ≤ (((Ov (Wk (A + 8 + 4))) (tfn 0 2 A c j)) (tfn 0 2 A c j) - ((Ov (Wk (A + 8))) (tfn 0 2 A c j)) (tfn 0 3 A c j) - (((Ov (Wk (A + 8))) (tfn 0 2 A c j)) (tfn 0 3 A c j) - …)) * (Dot w) w
    have e : Q (tfn 0 0 A c j) F = ((1 - pth) * Dot (tfn 1 0 A c j) F + Dot (tfn 0 4 A c j) F) + -hZ A * (Ov (Wk A) (tfn 0 0 A c j) F - Dot (tfn 0 1 A c j) F) +
        (Dot (tfn 0 2 A c j) F - Dot (tfn 0 3 A c j) w) + Dot (tfn 0 3 A c j) w := by simp only [q, Q]; bil; rw [K]; /-> ⊢ (1 - pth) * (Dot (tfn 1 0 A c j)) F - hZ A * ((Ov (Wk A)) (tfn 0 0 A c j)) F + hE A * (Dot (tfn 0 0 A c j)) F = (1 - pth) * (Dot (tfn 1 0 A c j)) F + (hE A * (Dot (tfn 0 0 A c j)) F - hZ A * (Dot (tfn 0 1 A c j)) F - (Dot (tfn 0 2 A c j)) F) + … + … + (Dot (tfn 0 3 A c j)) w -/ ring
    have s (a b c d : ℝ) : (a + b + c + d) ^ 2 ≤ 8 * a ^ 2 + 3 / 2 * b ^ 2 + 8 * c ^ 2 + 12 * d ^ 2 := by
      linarith only [sq_nonneg (7 * a - b - c - d), sq_nonneg (b / 2 - a - c - d), sq_nonneg (7 * c - a - b - d), sq_nonneg (11 * d - a - b - c)]
    rw [e]; refine (s ..).trans ?_
    --> ⊢ 8 * ((1 - pth) * (Dot (tfn 1 0 A c j)) F + (Dot (tfn 0 4 A c j)) F) ^ 2 + 3 / 2 * (-hZ A * (((Ov (Wk A)) (tfn 0 0 A c j)) F - (Dot (tfn 0 1 A c j)) F)) ^ 2 + 8 * ((Dot (tfn 0 2 A c j)) F - (Dot (tfn 0 3 A c j)) w) ^ 2 + 12 * (Dot (tfn 0 3 A c j)) w ^ 2 ≤ …
    simp only [tep_eq 0, tep_eq 2, tep_d, E, Wk_six, Nat.reduceEqDiff, if_true, if_false]
    --> ⊢ … ≤ 8 * (Dot F) F * ((1 - pth) ^ 2 * (Dot (tfn 1 0 A c j)) (tfn 1 0 A c j) + 2 * (1 - pth) * (Dot (tfn 1 0 A c j)) (tfn 0 4 A c j) + (Dot (tfn 0 4 A c j)) (tfn 0 4 A c j)) + … + 8 * (Dot w) w * (((Ov (Wk (A + 8 + 4))) (tfn 0 2 A c j)) (tfn 0 2 A c j) - 2 * ((Ov (Wk (A + 8))) (tfn 0 2 A c j)) (tfn 0 3 A c j) + (Dot (tfn 0 3 A c j)) (tfn 0 3 A c j)) + 12 * (Dot (tfn 0 3 A c j)) w ^ 2
    linarith only [a, mul_le_mul_of_nonneg_left b (sq_nonneg (hZ A)), d]
  have b := sum_le_sum fun c (_ : c ∈ range 13) => sum_le_sum fun j (_ : j ∈ range (nt A (cm c))) => b c j
  --> b : ∑ i ∈ range 13, ∑ i_1 ∈ range (nt A (cm i)), (Q (tfn 0 0 A i i_1)) F ^ 2 ≤ ∑ i ∈ range 13, ∑ i_1 ∈ range (nt A (cm i)), (8 * (Dot F) F * tep 0 A (cm i) i_1 + … * tep 1 A (cm i) i_1 + 8 * (Dot w) w * tep 2 A (cm i) i_1 + 12 * (Dot (tfn 0 3 A i i_1)) w ^ 2)
  simp only [sum_add_distrib, ← mul_sum] at b; simp only [sum_sigma] at this
  --> b : … ≤ 8 * (Dot F) F * ∑ i ∈ range 13, ∑ i_1 ∈ range (nt A (cm i)), tep 0 A (cm i) i_1 + … * ∑ i ∈ range 13, ∑ i_1 ∈ range (nt A (cm i)), tep 1 A (cm i) i_1 + 8 * (Dot w) w * ∑ i ∈ range 13, ∑ i_1 ∈ range (nt A (cm i)), tep 2 A (cm i) i_1 + 12 * ∑ i ∈ range 13, ∑ i_1 ∈ range (nt A (cm i)), (Dot (tfn 0 3 A i i_1)) w ^ 2
  --> this : 0 ≤ (Q F) F + ∑ x ∈ range 13, ∑ x_1 ∈ range (nt A (cm x)), (Q (tfn 0 0 A x x_1)) F ^ 2
  have q : Q F F = (1 - pth) * Kin F F - hZ A * Ov (Wk A) F F + hE A * Dot F F := by simp only [Q]; /-> ⊢ (((1 - pth) • Kin - hZ A • Ov (Wk A) + hE A • Dot) F) F = … -/ bil
  simp only [tk1, teps]; /-> ⊢ (hZ A - 3 / 2 * hZ A ^ 2 * ∑ c ∈ range 13, ∑ j ∈ range (nt A (cm c)), tep 1 A (cm c) j) * ((Ov (Wk A)) F) F ≤ (1 - pth) * (Kin F) F + (hE A + 8 * ∑ c ∈ range 13, ∑ j ∈ range (nt A (cm c)), tep 0 A (cm c) j) * (Dot F) F + (8 * ∑ c ∈ range 13, ∑ j ∈ range (nt A (cm c)), tep 2 A (cm c) j) * (Dot w) w + … -/ linarith only [b, this, q]
theorem crude (h : CrN.Facts) {w} (hw : Trial w) : (1 + ptt) * ∑ A ∈ range 3, nz A * Ov (Wk A) w w ≤ (1 - pth) * Kin w w + Ov (Wk 7) w w + pka * Dot w w +
    12 * ∑ c ∈ range 13, ∑ j ∈ range (tof 3 (cm c)), Dot (lcb 0 0 c (nx 0 (cm c)) (otd 3 (cm c) j)) w ^ 2 := by
  have T {A} (hA : A ∈ range 3) : Trial (Wk (A + 8) * w) := trial_mul (by rw [chi_eq (mem_range.1 hA)]; fun_prop (disch := positivity)) hw
  have a := sum_le_sum fun A hA => crude_one h (mem_range.1 hA) hw rfl
  --> a : ∑ i ∈ range 3, tk1 i * ((Ov (Wk i)) (Wk (i + 8) * w)) (Wk (i + 8) * w) ≤ ∑ i ∈ range 3, ((1 - pth) * (Kin (Wk (i + 8) * w)) (Wk (i + 8) * w) + (hE i + 8 * teps 0 i) * (Dot (Wk (i + 8) * w)) (Wk (i + 8) * w) + 8 * teps 2 i * (Dot w) w + 12 * ∑ c ∈ range 13, ∑ j ∈ range (nt i (cm c)), (Dot (tfn 0 3 i c j)) w ^ 2)
  have K : HasI _ (Kin w w) := ((HasI.sum univ fun k _ => hasI fun x => pd (unit k) w x * pd (unit k) w x).mul (1 / 2)).cg (fun _ => rfl) (by rw [Kin_tf, tf_eq hw])
  --> K : HasI (fun x => 1 / 2 * ∑ i, pd (unit i) w x * pd (unit i) w x) ((Kin w) w)
  have b := (HasI.sum (range 3) fun A hA => (((((ims hw (exp_pos _) _ _ (chi_eq (mem_range.1 hA))).mul (1 - pth)).add ((hasI_Dot (T hA) (T hA)).mul (hE A + 8 * teps 0 A))).add
    ((hasI_Dot hw hw).mul (8 * teps 2 A))).sub ((hasI_Ov (weight_Wk A) (T hA) (T hA)).mul (tk1 A))).add (((hasI_Ov (weight_Wk A) hw hw).mul (nz A)).mul (1 + ptt))).le
    (((K.mul (1 - pth)).add (hasI_Ov (weight_Wk 7) hw hw)).add ((hasI_Dot hw hw).mul pka)) (by
      filter_upwards [ae_all_iff.2 fun A => Measure.ae_ne volume (ctr (nc A))] with x hx
      --> x : Space;  hx : ∀ (i : ℕ), x ≠ ctr (nc i)  ⊢ (long)
      obtain ⟨p, q⟩ := crude_pt h x hx
      --> p : 0 ≤ ∑ A ∈ range 3, PA A x + Wk 7 x + pka;  q : ∑ A ∈ range 3, Wk (A + 8) x ^ 2 ≤ 1  ⊢ (long)
      have p := mul_nonneg p (mul_self_nonneg (w x))
      --> p : 0 ≤ (∑ A ∈ range 3, PA A x + Wk 7 x + pka) * (w x * w x)  ⊢ (long)
      have q := mul_le_mul_of_nonneg_left q (mul_nonneg (sub_pos.2 h.1.2.1).le (sum_nonneg fun k (_ : k ∈ univ) => mul_self_nonneg (pd (unit k) w x)))
      --> q : ((1 - pth) * ∑ i, pd (unit i) w x * pd (unit i) w x) * ∑ A ∈ range 3, Wk (A + 8) x ^ 2 ≤ ((1 - pth) * ∑ i, pd (unit i) w x * pd (unit i) w x) * 1
      --> ⊢ (long)
      simp only [sum_range_succ, sum_range_zero, PA, tk0, tk2, Pi.mul_apply] at p q ⊢; /-> q : … * (0 + Wk (0 + 8) x ^ 2 + Wk (1 + 8) x ^ 2 + Wk (2 + 8) x ^ 2) ≤ …  ⊢ (long) -/ linarith only [p, q])
  --> b : ∑ i ∈ range 3, ((1 - pth) * (Kin (Wk (i + 8) * w)) (Wk (i + 8) * w) + (hE i + 8 * teps 0 i) * (Dot (Wk (i + 8) * w)) (Wk (i + 8) * w) + 8 * teps 2 i * (Dot w) w - tk1 i * ((Ov (Wk i)) (Wk (i + 8) * w)) (Wk (i + 8) * w) + (1 + ptt) * (nz i * ((Ov (Wk i)) w) w)) ≤ (1 - pth) * (Kin w) w + ((Ov (Wk 7)) w) w + pka * (Dot w) w
  have e : ∑ c ∈ range 13, ∑ j ∈ range (tof 3 (cm c)), Dot (lcb 0 0 c (nx 0 (cm c)) (otd 3 (cm c) j)) w ^ 2 = ∑ A ∈ range 3, ∑ c ∈ range 13, ∑ j ∈ range (nt A (cm c)), Dot (tfn 0 3 A c j) w ^ 2 := by
    refine (sc2 fun c _ => ?_).symm
    --> c : ℕ;  x✝ : c ∈ range 13
    --> ⊢ ∑ a ∈ range 3, ∑ j ∈ range (nt a (cm c)), (Dot (tfn 0 3 a c j)) w ^ 2 = …
    simp only [tof, sum_range_succ _ 2, sum_range_succ _ 1, sum_range_one, sum_range_add _ _ (nt _ _), tfn, lcb, tco_eq, tco_d, Nat.reduceLT, if_true, sum_range_zero, zero_add]
  rw [e]; simp only [sum_add_distrib, sum_sub_distrib, ← mul_sum] at a b; linarith only [a, b]
end Z
end
end

-- Module Ob
section
noncomputable section
set_option maxHeartbeats 200000
namespace Z
open Real Finset QM Numerics
def ya (c g : ℕ) : Fn := lao 0 0 (cm c) (cz c) g
def FR (N : ℕ → ℕ → ℕ → ℝ) : Form := ∑ c ∈ range 13, ∑ g ∈ range (ny (cm c)), ∑ h ∈ range (ny (cm c)), N (cm c) g h • (Dot (ya c g)).smulRight (Dot (ya c h))
theorem FR_apply (N f k) : FR N f k = ∑ c ∈ range 13, ∑ g ∈ range (ny (cm c)), ∑ h ∈ range (ny (cm c)), N (cm c) g h * (Dot (ya c g) f * Dot (ya c h) k) := by simp [FR]
def phi0 (c i : ℕ) : Fn := lcb 0 0 c (ny (cm c)) (rph (cm c) i)
def phi (p : ℕ) : Fn := phi0 (oc 0 p) (oi 0 p)
def ZZ (p q : ℕ) : ℝ := if oc 0 p = oc 0 q then oZ0 (cm (oc 0 p)) (oi 0 p) (oi 0 q) else 0
def AA : Form := Kin + Ov Vn + Ov (Wk 7) - pmu • Dot - ∑ p ∈ range (no 0), ∑ q ∈ range (no 0), ZZ p q • (Dot (orb 0 p)).smulRight (Dot (orb 0 q))
theorem dot_lcb (c n v f) : Dot (lcb 0 0 c n v) f = ∑ g ∈ range n, v g * Dot (ya c g) f := by simp [lcb, ya]
theorem sum_orb (a : AON.Facts) (h : ObN.Facts) (F : ℕ → ℕ → ℝ) : ∑ p ∈ range (no 0), F (oc 0 p) (oi 0 p) = ∑ c ∈ range 13, ∑ i ∈ range (nm 0 (cm c)), F c i := by
  have i : Set.InjOn (fun p => (⟨oc 0 p, oi 0 p⟩ : (_ : ℕ) × ℕ)) (range (no 0)) := fun p hp q hq e => by
    --> p : ℕ;  hp : p ∈ ↑(range (no 0));  q : ℕ;  hq : q ∈ ↑(range (no 0))
    --> e : (fun p => ⟨oc 0 p, oi 0 p⟩) p = (fun p => ⟨oc 0 p, oi 0 p⟩) q  ⊢ p = q
    have := a.2.2.1 0 two_pos p (mem_range.1 hp) q (mem_range.1 hq); simp at e; /-> this : p = q ∨ oc 0 p ≠ oc 0 q ∨ oi 0 p ≠ oi 0 q;  e : oc 0 p = oc 0 q ∧ oi 0 p = oi 0 q -/ tauto
  --> i : Set.InjOn (fun p => ⟨oc 0 p, oi 0 p⟩) ↑(range (no 0))
  rw [sum_sigma', ← eq_of_subset_of_card_le (t := (range 13).sigma _) (s := (range (no 0)).image fun p => (⟨oc 0 p, oi 0 p⟩ : (_ : ℕ) × ℕ)), sum_image i]
  --> ⊢ image (fun p => ⟨oc 0 p, oi 0 p⟩) (range (no 0)) ⊆ (range 13).sigma fun c => range (nm 0 (cm c))
  · refine image_subset_iff.2 fun p hp => ?_
    --> p : ℕ;  hp : p ∈ range (no 0)  ⊢ ⟨oc 0 p, oi 0 p⟩ ∈ (range 13).sigma fun c => range (nm 0 (cm c))
    have := a.2.1 0 two_pos p (mem_range.1 hp); simp; /-> this : oc 0 p < 11 ∧ oi 0 p < nm 0 (cm (oc 0 p)) ∧ bar 0 p < no 0 ∧ bar 0 (bar 0 p) = p ∧ oi 0 (bar 0 p) = oi 0 p ∧ ca (oc 0 (bar 0 p)) = cb (oc 0 p) ∧ cb (oc 0 (bar 0 p)) = ca (oc 0 p)  ⊢ oc 0 p < 13 ∧ oi 0 p < nm 0 (cm (oc 0 p)) -/ omega
  --> ⊢ #((range 13).sigma fun c => range (nm 0 (cm c))) ≤ #(image (fun p => ⟨oc 0 p, oi 0 p⟩) (range (no 0)))
  · rw [card_image_of_injOn i]; /-> ⊢ #((range 13).sigma fun c => range (nm 0 (cm c))) ≤ #(range (no 0)) -/ simpa using h.1.2.2.2.le
theorem lcb_cut (l c) {n k} (h : k ≤ n) (v : ℕ → ℝ) : lcb l 0 c n (fun g => if g < k then v g else 0) = lcb l 0 c k v := by
  obtain ⟨d, rfl⟩ := Nat.exists_eq_add_of_le h
  --> d : ℕ;  h : k ≤ k + d  ⊢ (lcb l 0 c (k + d) fun g => if g < k then v g else 0) = lcb l 0 c k v
  simp +contextual [lcb, sum_range_add, sum_ite_of_true]
def VV (z : ℕ → ℕ → ℝ) (l a : ℕ) : Fn := ∑ c ∈ range 13, ∑ i ∈ range (nu (cm c) + ny (cm c)), z c i • lcb l 0 c (nx 0 (cm c)) (bco a (cm c) i)
def QQ (z : ℕ → ℕ → ℝ) (x : ℕ) : ℝ := ∑ c ∈ range 13, ∑ i ∈ range (nu (cm c) + ny (cm c)), ∑ j ∈ range (nu (cm c) + ny (cm c)), z c i * bT x (cm c) i j * z c j
theorem trial_VV (z l a) : Trial (VV z l a) := trials.sum_mem fun _ _ => trial_comb _ _ fun _ => trial_lcb ..
theorem QQ_eq (z) (x) (B : Form) (l k) (hx : x < 11 := by omega) (h : ∀ c d g h, B (lao l 0 (cm c) (cz c) g) (lao k 0 (cm d) (cz d) h) = wt (cm c) (cm d) (cz c) (cz d) * bma_d x (cm c) g h := by
      intros; (try bil); simp only [Kin_lao, ← Wk_six, el_lao, bma_d, Nat.reduceEqDiff, Nat.reduceLT, if_true, if_false, sum_range_succ, sum_range_zero] <;> ring1) :
    QQ z x = B (VV z l (bxa x)) (VV z k (bxb x)) := by
  refine (sum_chan B (fun c => bT x (cm c)) _ _ (fun c d i j => ?_) _ z).symm
  --> c d i j : ℕ
  --> ⊢ (B (lcb l 0 c (nx 0 (cm c)) (bco (bxa x) (cm c) i))) (lcb k 0 d (nx 0 (cm d)) (bco (bxb x) (cm d) j)) = if c = d then bT x (cm c) i j else 0
  rw [lcb, lcb, form_sum]; simp only [h, wt_cz]; split_ifs with e; swap; /-> e : ¬c = d  ⊢ ∑ x_1 ∈ range (nx 0 (cm c)), bco (bxa x) (cm c) i x_1 * ∑ x_2 ∈ range (nx 0 (cm d)), bco (bxb x) (cm d) j x_2 * (0 * bma_d x (cm c) x_1 x_2) = 0 -/ simp
  --> e : c = d
  --> ⊢ ∑ x_1 ∈ range (nx 0 (cm c)), bco (bxa x) (cm c) i x_1 * ∑ x_2 ∈ range (nx 0 (cm d)), bco (bxb x) (cm d) j x_2 * (1 * bma_d x (cm c) x_1 x_2) = bT x (cm c) i j
  subst e; simp only [bT, hx, if_true, bqf, bhq_eq, bhq_d, bma_eq]; /-> ⊢ ∑ x_1 ∈ range (nx 0 (cm c)), bco (bxa x) (cm c) i x_1 * ∑ x_2 ∈ range (nx 0 (cm c)), bco (bxb x) (cm c) j x_2 * (1 * bma_d x (cm c) x_1 x_2) = ∑ x_1 ∈ range (nx 0 (cm c)), bco (bxa x) (cm c) i x_1 * ∑ x_2 ∈ range (nx 0 (cm c)), bco (bxb x) (cm c) j x_2 * bma_d x (cm c) x_1 x_2 -/ sums
theorem QQ_sum (z) : ∑ x ∈ range 11, bW x * QQ z x = (1 - pth) * Kin (VV z 0 0) (VV z 0 0) + bka * Dot (VV z 0 0) (VV z 0 0) + Ov (Wk 7) (VV z 0 0) (VV z 0 0) + Ov Vn (VV z 0 0) (VV z 0 0) +
    pth * (Kin + pcc • Dot) ((2 : ℝ) • VV z 0 0 - VV z 0 4) (VV z 0 4) - 2 * Dot (VV z 0 5) (VV z 0 0) -
    (∑ A ∈ range 3, nz A * (Ov (Wk (A + 3)) (VV z 0 (A + 1)) (VV z 0 (A + 1)) - 2 * Dot (VV z 0 (A + 1)) (VV z 0 0) + Ov (Wk A) (VV z 0 0) (VV z 0 0))) / ptt -
    Dot (VV z 1 6 + VV z 0 7 + Wk 7 * VV z 0 0) (VV z 1 6 + VV z 0 7 + Wk 7 * VV z 0 0) / pom ∨ ¬Trial (Wk 7 * VV z 0 0) := by
  refine or_iff_not_imp_right.2 fun t => ?_
  --> t : ¬¬Trial (Wk 7 * VV z 0 0)  ⊢ (long)
  rw [not_not] at t
  --> t : Trial (Wk 7 * VV z 0 0)  ⊢ (long)
  have T := trial_VV z
  --> T : ∀ (l a : ℕ), Trial (VV z l a)  ⊢ (long)
  have e8 : VV z 0 8 = (1 / ptt) • (nz 0 • VV z 0 1 + nz 1 • VV z 0 2 + nz 2 • VV z 0 3) - VV z 0 5 := by
    simp only [VV, lcb, smul_sum, ← sum_add_distrib, ← sum_sub_distrib]; refine sc1 fun _ _ => sc1 fun _ _ => sc1 fun _ _ => ?_; simp [bco_eq, bco_d, bA]; /-> x✝⁵ : ℕ;  x✝⁴ : x✝⁵ ∈ range 13;  x✝³ : ℕ;  x✝² : x✝³ ∈ range (nu (cm x✝⁵) + ny (cm x✝⁵));  x✝¹ : ℕ;  x✝ : x✝¹ ∈ range (nx 0 (cm x✝⁵))  ⊢ (long) -/ module
  have e9 : VV z 0 9 = (2 : ℝ) • VV z 0 0 - VV z 0 4 := by
    simp only [VV, lcb, smul_sum, ← sum_add_distrib, ← sum_sub_distrib]; refine sc1 fun _ _ => sc1 fun _ _ => sc1 fun _ _ => ?_; simp [bco_eq, bco_d, bA]; /-> x✝⁵ : ℕ;  x✝⁴ : x✝⁵ ∈ range 13;  x✝³ : ℕ;  x✝² : x✝³ ∈ range (nu (cm x✝⁵) + ny (cm x✝⁵));  x✝¹ : ℕ;  x✝ : x✝¹ ∈ range (nx 0 (cm x✝⁵))  ⊢ z x✝⁵ x✝³ • (2 * od 0 (cm x✝⁵) x✝³ x✝¹ - bY (cm x✝⁵) x✝³ x✝¹) • lao 0 0 (cm x✝⁵) (cz x✝⁵) x✝¹ = 2 • z x✝⁵ x✝³ • od 0 (cm x✝⁵) x✝³ x✝¹ • lao 0 0 (cm x✝⁵) (cz x✝⁵) x✝¹ - z x✝⁵ x✝³ • bY (cm x✝⁵) x✝³ x✝¹ • lao 0 0 (cm x✝⁵) (cz x✝⁵) x✝¹ -/ module
  have d (l a) : Dot (VV z l a) (Wk 7 * VV z 0 0) = Ov (Wk 7) (VV z l a) (VV z 0 0) := (hasI_Dot (T ..) t).eq (hasI_Ov (weight_Wk 7) (T ..) (T ..)) (.of_forall fun x => mul_left_comm ..)
  have d2 := (hasI_Dot t t).eq (hasI_Ov (weight_Wk 11) (T 0 0) (T 0 0)) (.of_forall fun x => by rw [Wk_sq (w := 7) le_rfl, ← Wk_G0 (by omega) (by omega)]; simp only [Pi.mul_apply]; /-> x : Space  ⊢ Wk 7 x * VV z 0 0 x * (Wk 7 x * VV z 0 0 x) = Wk 7 x * Wk 7 x * (VV z 0 0 x * VV z 0 0 x) -/ ring)
  --> d2 : (Dot (Wk 7 * VV z 0 0)) (Wk 7 * VV z 0 0) = ((Ov (Wk 11)) (VV z 0 0)) (VV z 0 0)  ⊢ (long)
  simp only [sum_range_succ, sum_range_zero, Ov_Vn]
  rw [QQ_eq z 0 ((1 - pth) • Kin + bka • Dot + Ov (Wk 7) - (1 + 1 / ptt) • (nz 0 • Ov (Wk 0) + nz 1 • Ov (Wk 1) + nz 2 • Ov (Wk 2)) - (1 / pom) • Ov (Wk 11)) 0 0,
    QQ_eq z 1 (Kin + pcc • Dot) 0 0, QQ_eq z 2 (Ov (Wk 7)) 1 0, QQ_eq z 3 (Ov (Wk 3)) 0 0, QQ_eq z 4 (Ov (Wk 4)) 0 0, QQ_eq z 5 (Ov (Wk 5)) 0 0, QQ_eq z 6 Dot 0 0,
    QQ_eq z 7 (Ov (Wk 7)) 0 0, QQ_eq z 8 Dot 1 1, QQ_eq z 9 Dot 1 0, QQ_eq z 10 Dot 0 0]
  simp only [bW, bxa, bxb, Nat.reduceEqDiff, Nat.reduceLT, Nat.reduceSub, Nat.reduceAdd, if_true, if_false, or_false, or_true, e8, e9]
  bil; simp only [Dot_comm (Wk 7 * VV z 0 0) (VV _ _ _), d, d2, Dot_comm (VV z 0 7) (VV z 1 6)]; ring
theorem one_body (a : AON.Facts) (pw : PwN.Facts) (cr : CrN.Facts) (h : ObN.Facts) {f u} (hf : Trial f) (hu : Trial u) :
    2 * (Dot f u - ∑ p ∈ range (no 0), Dot (phi p) f * Dot (orb 0 p) u) ≤ AA u u + (R0 f f / pth + FR rN2 f f) := by
  have so := sum_orb a h
  --> so : ∀ (F : ℕ → ℕ → ℝ), ∑ p ∈ range (no 0), F (oc 0 p) (oi 0 p) = ∑ c ∈ range 13, ∑ i ∈ range (nm 0 (cm c)), F c i
  obtain ⟨⟨o0, o1, hn, -⟩, hp, -⟩ := h
  --> o0 : 0 < pom;  o1 : pka + pom ≤ bka;  hn : ∀ m < 7, na 0 m ≤ ny m ∧ ny m ≤ nx 0 m
  --> hp : ∀ m < 7, psd (nu m + ny m) fun i j => bJ m i j
  obtain ⟨t0, -, t2⟩ := cr.1
  --> t0 : 0 < pth;  t2 : 0 < ptt
  obtain ⟨z, z1, z2⟩ : ∃ z : ℕ → ℕ → ℝ, (∀ c i, i < nu (cm c) → z c i = Dot (lcb 0 0 c (nx 0 (cm c)) (bF (cm c) i)) u) ∧ ∀ c i, z c (nu (cm c) + i) = Dot (lcb 0 0 c (ny (cm c)) (oyc (cm c) i)) f :=
    ⟨fun c i => if i < nu (cm c) then Dot (lcb 0 0 c (nx 0 (cm c)) (bF (cm c) i)) u else Dot (lcb 0 0 c (ny (cm c)) (oyc (cm c) (i - nu (cm c)))) f, fun c i h => if_pos h, by simp⟩
  have T := trial_VV z
  --> T : ∀ (l a : ℕ), Trial (VV z l a)
  have p : 0 ≤ ∑ x ∈ range 14, bW x * QQ z x := (sum_nonneg fun c hc => hp _ (cm_lt hc) (z c)).trans (le_of_eq (by
    --> ⊢ ∑ i ∈ range 13, ∑ i_1 ∈ range (nu (cm i) + ny (cm i)), ∑ j ∈ range (nu (cm i) + ny (cm i)), z i i_1 * (fun i_2 j => bJ (cm i) i_2 j) i_1 j * z i j = ∑ x ∈ range 14, bW x * QQ z x
    simp only [QQ, bJ_eq, bJ_d, mul_sum, sum_mul]; /-> ⊢ ∑ x ∈ range 13, ∑ x_1 ∈ range (nu (cm x) + ny (cm x)), ∑ x_2 ∈ range (nu (cm x) + ny (cm x)), ∑ i ∈ range 14, z x x_1 * (bW i * bT i (cm x) x_1 x_2) * z x x_2 = ∑ x ∈ range 14, ∑ x_1 ∈ range 13, ∑ x_2 ∈ range (nu (cm x_1) + ny (cm x_1)), ∑ i ∈ range (nu (cm x_1) + ny (cm x_1)), bW x * (z x_1 x_2 * bT x (cm x_1) x_2 i * z x_1 i) -/ exact (sc1 fun c _ => sc3 fun _ _ => rfl).trans (sc2 fun _ _ => sc1 fun _ _ => sc1 fun _ _ => sc1 fun _ _ => by ring)))
  have tv : Trial (Wk 7 * VV z 0 0) := by
    have : Trial (Wk 7) := by
      rw [Wk_G0 (by omega) (by omega)]; unfold G0
      --> ⊢ Trial fun x => ∑ t ∈ range (g0n 7), g0w 7 t * rexp (-g0a 7 t * ‖x - ctr (g0c 7 t)‖ ^ 2)
      have this (t) : 0 < g0a 7 t := by simp [g0a]; /-> ⊢ 0 < rexp (onl (t / nK)) * rexp (kla (t % nK)) / (rexp (onl (t / nK)) + rexp (kla (t % nK))) -/ positivity
      fun_prop (disch := exact this _)
    exact trial_mul this (T ..)
  rw [sum_range_succ, sum_range_succ, sum_range_succ, (QQ_sum z).resolve_right (not_not.2 tv)] at p
  have q11 : QQ z 11 = ∑ c ∈ range 13, ∑ j ∈ range (tof 3 (cm c)), Dot (lcb 0 0 c (nx 0 (cm c)) (otd 3 (cm c) j)) (u - VV z 0 0) ^ 2 := by
    refine sc1 fun c hc => ?_; simp only [bT, lt_irrefl, if_true, if_false, mul_sum, sum_mul]; refine sc3 fun k hk => ?_
    --> c : ℕ;  hc : c ∈ range 13;  k : ℕ;  hk : k ∈ range (tof 3 (cm c))
    --> ⊢ ∑ a ∈ range (nu (cm c) + ny (cm c)), ∑ b ∈ range (nu (cm c) + ny (cm c)), z c a * (bD (cm c) a k * bD (cm c) b k) * z c b = (Dot (lcb 0 0 c (nx 0 (cm c)) (otd 3 (cm c) k))) (u - VV z 0 0) ^ 2
    rw [mem_range] at hk
    --> hk : k < tof 3 (cm c)
    have : Dot (lcb 0 0 c (nx 0 (cm c)) (otd 3 (cm c) k)) (u - VV z 0 0) = ∑ i ∈ range (nu (cm c) + ny (cm c)), z c i * bD (cm c) i k := by
      simp only [bD_eq, bD_d, mul_sub, sum_sub_distrib, map_sub, Nat.cast_ite, Nat.cast_one, Nat.cast_zero, mul_boole]; refine congrArg₂ _ ?_ ?_
      --> ⊢ … u = ∑ x ∈ range (nu (cm c) + ny (cm c)), if x = k then z c x else 0
      · rw [sum_ite_eq_of_mem' _ _ _ (by simp [nu]; omega), z1 _ _ (by unfold nu; omega)]; /-> ⊢ (Dot (lcb 0 0 c (nx 0 (cm c)) (otd 3 (cm c) k))) u = (Dot (lcb 0 0 c (nx 0 (cm c)) (bF (cm c) k))) u -/ simp only [lcb, bF_eq, bF_d, hk, if_true]
      --> ⊢ … (VV z 0 0) = ∑ x ∈ range (nu (cm c) + ny (cm c)), z c x * ∑ g ∈ range (nx 0 (cm c)), otd 3 (cm c) k g * bhq 6 (cm c) x g
      · simp only [VV, map_sum, map_smul, ← Wk_six, el_lcb]
        --> ⊢ (∑ x ∈ range 13, ∑ x_1 ∈ range (nu (cm x) + ny (cm x)), z x x_1 • if c = x then ∑ g ∈ range (nx 0 (cm c)), otd 3 (cm c) k g * ∑ h ∈ range (nx 0 (cm x)), bco 0 (cm x) x_1 h * el 6 0 0 0 (cm c) g h else 0) = …
        rw [sum_eq_single_of_mem c hc fun d _ e => by simp [e.symm]]; /-> ⊢ (∑ x ∈ range (nu (cm c) + ny (cm c)), z c x • if c = c then ∑ g ∈ range (nx 0 (cm c)), otd 3 (cm c) k g * ∑ h ∈ range (nx 0 (cm c)), bco 0 (cm c) x h * el 6 0 0 0 (cm c) g h else 0) = … -/ simp [bhq_eq, bhq_d, bxb, bma_eq, bma_d]
    rw [this, sq, sum_mul_sum]; /-> ⊢ … = ∑ i ∈ range (nu (cm c) + ny (cm c)), ∑ j ∈ range (nu (cm c) + ny (cm c)), z c i * bD (cm c) i k * (z c j * bD (cm c) j k) -/ sums
  have q12 : QQ z 12 = Dot (VV z 0 5) u - Dot (VV z 0 4) f := by
    simp only [QQ, VV, LinearMap.map_sum₂, ← sum_sub_distrib]; refine sc1 fun c hc => sc1 fun i _ => ?_
    --> c : ℕ;  hc : c ∈ range 13;  i : ℕ;  x✝ : i ∈ range (nu (cm c) + ny (cm c))
    --> ⊢ ∑ j ∈ range (nu (cm c) + ny (cm c)), z c i * bT 12 (cm c) i j * z c j = (Dot (z c i • lcb 0 0 c (nx 0 (cm c)) (bco 5 (cm c) i))) u - (Dot (z c i • lcb 0 0 c (nx 0 (cm c)) (bco 4 (cm c) i))) f
    rw [sum_range_add, sub_eq_add_neg, neg_eq_neg_one_mul]; bil; refine congrArg₂ _ ?_ ?_
    --> ⊢ ∑ x ∈ range (nu (cm c)), z c i * bT 12 (cm c) i x * z c x = z c i * (Dot (lcb 0 0 c (nx 0 (cm c)) (bco 5 (cm c) i))) u
    · simp only [dot_lcb, bco_eq, bco_d, bL_eq, bL_d, Nat.reduceEqDiff, Nat.reduceLT, if_true, if_false, sum_mul, mul_sum]
      --> ⊢ … = ∑ x ∈ range (nx 0 (cm c)), ∑ i_1 ∈ range (nu (cm c)), z c i * (olam (cm c) i i_1 * bF (cm c) i_1 x * (Dot (ya c x)) u)
      refine (sc2 fun k hk => ?_).symm; rw [mem_range] at hk; simp only [z1 _ _ hk, dot_lcb, bT, hk, Nat.reduceEqDiff, Nat.reduceLT, if_true, if_false]; /-> k : ℕ;  hk : k < nu (cm c)  ⊢ ∑ a ∈ range (nx 0 (cm c)), z c i * (olam (cm c) i k * bF (cm c) k a * (Dot (ya c a)) u) = z c i * olam (cm c) i k * ∑ g ∈ range (nx 0 (cm c)), bF (cm c) k g * (Dot (ya c g)) u -/ sums
    --> ⊢ ∑ x ∈ range (ny (cm c)), z c i * bT 12 (cm c) i (nu (cm c) + x) * z c (nu (cm c) + x) = -1 * (z c i * (Dot (lcb 0 0 c (nx 0 (cm c)) (bco 4 (cm c) i))) f)
    · rw [show bco 4 (cm c) i = bY_d (cm c) i by ext; simp [bco_eq, bco_d, bY_eq]]; unfold bY_d
      --> ⊢ … = -1 * (z c i * (Dot (lcb 0 0 c (nx 0 (cm c)) fun g => if g < ny (cm c) then ∑ k ∈ range (ny (cm c)), olam (cm c) i (nu (cm c) + k) * oyc (cm c) k g else 0)) f)
      rw [lcb_cut _ _ (hn _ (cm_lt hc)).2]; simp only [z2, dot_lcb, bT, Nat.reduceEqDiff, Nat.reduceLT, if_true, if_false, add_lt_iff_neg_left, Nat.not_lt_zero]; /-> ⊢ ∑ x ∈ range (ny (cm c)), z c i * -olam (cm c) i (nu (cm c) + x) * ∑ g ∈ range (ny (cm c)), oyc (cm c) x g * (Dot (ya c g)) f = -1 * (z c i * ∑ g ∈ range (ny (cm c)), (∑ k ∈ range (ny (cm c)), …) * (Dot (ya c g)) f) -/ sums
  have q13 : QQ z 13 = ∑ p ∈ range (no 0), ∑ q ∈ range (no 0), ZZ p q * (Dot (orb 0 p) u * Dot (orb 0 q) u) + (-2 * ∑ p ∈ range (no 0), Dot (phi p) f * Dot (orb 0 p) u + -1 * FR rN2 f f) := by
    simp only [ZZ, orb, phi]
    --> ⊢ QQ z 13 = ∑ p ∈ range (no 0), ∑ q ∈ range (no 0), (if oc 0 p = oc 0 q then oZ0 (cm (oc 0 p)) (oi 0 p) (oi 0 q) else 0) * ((Dot (mo 0 (oc 0 p) (oi 0 p))) u * (Dot (mo 0 (oc 0 q) (oi 0 q))) u) + (-2 * ∑ p ∈ range (no 0), (Dot (phi0 (oc 0 p) (oi 0 p))) f * (Dot (mo 0 (oc 0 p) (oi 0 p))) u + -1 * ((FR rN2) f) f)
    rw [so fun c i => Dot (phi0 c i) f * Dot (mo 0 c i) u, so fun c i => ∑ q ∈ range (no 0), (if c = oc 0 q then oZ0 (cm c) i (oi 0 q) else 0) * (Dot (mo 0 c i) u * Dot (mo 0 (oc 0 q) (oi 0 q)) u), FR_apply,
      mul_sum, mul_sum, ← sum_add_distrib, ← sum_add_distrib]
    --> ⊢ QQ z 13 = ∑ x ∈ range 13, (∑ i ∈ range (nm 0 (cm x)), ∑ q ∈ range (no 0), (if x = oc 0 q then oZ0 (cm x) i (oi 0 q) else 0) * ((Dot (mo 0 x i)) u * (Dot (mo 0 (oc 0 q) (oi 0 q))) u) + (-2 * ∑ i ∈ range (nm 0 (cm x)), (Dot (phi0 x i)) f * (Dot (mo 0 x i)) u + -1 * ∑ g ∈ range (ny (cm x)), ∑ h ∈ range (ny (cm x)), rN2 (cm x) g h * ((Dot (ya x g)) f * (Dot (ya x h)) f)))
    refine sc1 fun c hc => ?_
    --> c : ℕ;  hc : c ∈ range 13  ⊢ (long)
    have z3 (i) (hi : i ∈ range (nm 0 (cm c))) : z c (tof 3 (cm c) + i) = Dot (mo 0 c i) u := by
      rw [z1 _ _ (by simpa [nu] using hi), mo, ← lcb_cut _ _ ((hn _ (cm_lt hc)).1.trans (hn _ (cm_lt hc)).2)]; congr 3; ext g; /-> g : ℕ  ⊢ bF (cm c) (tof 3 (cm c) + i) g = if g < na 0 (cm c) then mc 0 (cm c) i g else 0 -/ simp [bF_eq, bF_d]
    have e (i) := so fun d j => (if c = d then oZ0 (cm c) i j else 0) * (Dot (mo 0 c i) u * Dot (mo 0 d j) u)
    --> e : ∀ (i : ℕ), ∑ p ∈ range (no 0), (if c = oc 0 p then oZ0 (cm c) i (oi 0 p) else 0) * ((Dot (mo 0 c i)) u * (Dot (mo 0 (oc 0 p) (oi 0 p))) u) = ∑ c_1 ∈ range 13, ∑ i_1 ∈ range (nm 0 (cm c_1)), (if c = c_1 then oZ0 (cm c) i i_1 else 0) * ((Dot (mo 0 c i)) u * (Dot (mo 0 c_1 i_1)) u)
    --> ⊢ (long)
    simp only [e]; simp only [ite_mul, zero_mul, sum_ite_irrel, sum_const_zero, sum_ite_eq, hc, if_true]
    --> ⊢ ∑ i ∈ range (nu (cm c) + ny (cm c)), ∑ j ∈ range (nu (cm c) + ny (cm c)), z c i * bT 13 (cm c) i j * z c j = ∑ x ∈ range (nm 0 (cm c)), ∑ x_1 ∈ range (nm 0 (cm c)), oZ0 (cm c) x x_1 * ((Dot (mo 0 c x)) u * (Dot (mo 0 c x_1)) u) + (-2 * ∑ i ∈ range (nm 0 (cm c)), (Dot (phi0 c i)) f * (Dot (mo 0 c i)) u + -1 * ∑ g ∈ range (ny (cm c)), ∑ h ∈ range (ny (cm c)), rN2 (cm c) g h * ((Dot (ya c g)) f * (Dot (ya c h)) f))
    have s (F : ℕ → ℝ) (h : ∀ i < tof 3 (cm c), F i = 0) : ∑ i ∈ range (nu (cm c) + ny (cm c)), F i = ∑ i ∈ range (nm 0 (cm c)), F (tof 3 (cm c) + i) + ∑ i ∈ range (ny (cm c)), F (nu (cm c) + i) := by
      rw [sum_range_add, nu, sum_range_add, sum_eq_zero fun i hi => h i (mem_range.1 hi), zero_add]
    simp only [bT, Nat.reduceEqDiff, Nat.reduceLT, if_false]
    --> ⊢ ∑ x ∈ range (nu (cm c) + ny (cm c)), ∑ x_1 ∈ range (nu (cm c) + ny (cm c)), z c x * bZ (cm c) x x_1 * z c x_1 = …
    rw [sc1 fun i _ => s _ fun j hj => by simp [bZ, hj], s _ fun j hj => by simp [bZ, hj]]
    have n1 (i) : ¬nu (cm c) + i < tof 3 (cm c) := by unfold nu; /-> ⊢ ¬tof 3 (cm c) + nm 0 (cm c) + i < tof 3 (cm c) -/ omega
    have n2 (i) : tof 3 (cm c) + i < nu (cm c) ↔ i ∈ range (nm 0 (cm c)) := by simp [nu]
    simp +contextual only [bZ, n1, n2, z2, z3, add_lt_iff_neg_left, Nat.not_lt_zero, or_false, if_false, if_true, Nat.add_sub_cancel_left, mul_zero, zero_mul, sum_const_zero, add_zero]
    rw [sum_add_distrib]; refine congrArg₂ _ (by sums) (congrArg₂ _ ?_ ?_)
    --> ⊢ ∑ x ∈ range (ny (cm c)), ∑ x_1 ∈ range (nm 0 (cm c)), (Dot (lcb 0 0 c (ny (cm c)) (oyc (cm c) x))) f * (-2 * oP0 (cm c) x x_1) * (Dot (mo 0 c x_1)) u = …
    · simp only [phi0, dot_lcb, rph_eq, rph_d, mul_sum, sum_mul]; /-> ⊢ ∑ x ∈ range (ny (cm c)), ∑ x_1 ∈ range (nm 0 (cm c)), ∑ i ∈ range (ny (cm c)), oyc (cm c) x i * (Dot (ya c i)) f * (-2 * oP0 (cm c) x x_1) * (Dot (mo 0 c x_1)) u = ∑ x ∈ range (nm 0 (cm c)), ∑ x_1 ∈ range (ny (cm c)), ∑ i ∈ range (ny (cm c)), -2 * (oP0 (cm c) i x * oyc (cm c) i x_1 * (Dot (ya c x_1)) f * (Dot (mo 0 c x)) u) -/ exact sc2 fun _ _ => sc2 fun _ _ => sc1 fun _ _ => by ring
    --> ⊢ ∑ x ∈ range (ny (cm c)), ∑ x_1 ∈ range (ny (cm c)), (Dot (lcb 0 0 c (ny (cm c)) (oyc (cm c) x))) f * -oN0 (cm c) x x_1 * (Dot (lcb 0 0 c (ny (cm c)) (oyc (cm c) x_1))) f = …
    · simp only [rN2_eq, rN2_d, sum_mul]; simp only [mul_sum]
      --> ⊢ … = ∑ x ∈ range (ny (cm c)), ∑ x_1 ∈ range (ny (cm c)), ∑ i ∈ range (ny (cm c)), -1 * (oyc (cm c) i x * rN1 (cm c) i x_1 * ((Dot (ya c x)) f * (Dot (ya c x_1)) f))
      refine (sc3 fun i _ => ?_).symm; simp only [rN1_eq, rN1_d, mul_sum, sum_mul]; refine sc3 fun j _ => ?_
      --> i : ℕ;  x✝¹ : i ∈ range (ny (cm c));  j : ℕ;  x✝ : j ∈ range (ny (cm c))
      --> ⊢ ∑ a ∈ range (ny (cm c)), ∑ b ∈ range (ny (cm c)), -1 * (oyc (cm c) i a * (oN0 (cm c) i j * oyc (cm c) j b) * ((Dot (ya c a)) f * (Dot (ya c b)) f)) = (Dot (lcb 0 0 c (ny (cm c)) (oyc (cm c) i))) f * -oN0 (cm c) i j * (Dot (lcb 0 0 c (ny (cm c)) (oyc (cm c) j))) f
      rw [mul_right_comm, dot_lcb, dot_lcb, sum_mul_sum]; /-> ⊢ … = (∑ i_1 ∈ range (ny (cm c)), ∑ j_1 ∈ range (ny (cm c)), oyc (cm c) i i_1 * (Dot (ya c i_1)) f * (oyc (cm c) j j_1 * (Dot (ya c j_1)) f)) * -oN0 (cm c) i j -/ sums
  have e6 : VV z 0 6 = (1 - pth) • VV z 0 0 + pth • VV z 0 4 := by
    simp only [VV, lcb, smul_sum, ← sum_add_distrib]; refine sc1 fun _ _ => sc1 fun _ _ => sc1 fun _ _ => ?_; simp [bco_eq, bco_d]; /-> x✝⁵ : ℕ;  x✝⁴ : x✝⁵ ∈ range 13;  x✝³ : ℕ;  x✝² : x✝³ ∈ range (nu (cm x✝⁵) + ny (cm x✝⁵));  x✝¹ : ℕ;  x✝ : x✝¹ ∈ range (nx 0 (cm x✝⁵))  ⊢ z x✝⁵ x✝³ • ((1 - pth) * od 0 (cm x✝⁵) x✝³ x✝¹ + pth * bY (cm x✝⁵) x✝³ x✝¹) • lao 0 0 (cm x✝⁵) (cz x✝⁵) x✝¹ = (1 - pth) • z x✝⁵ x✝³ • od 0 (cm x✝⁵) x✝³ x✝¹ • lao 0 0 (cm x✝⁵) (cz x✝⁵) x✝¹ + pth • z x✝⁵ x✝³ • bY (cm x✝⁵) x✝³ x✝¹ • lao 0 0 (cm x✝⁵) (cz x✝⁵) x✝¹ -/ module
  have e7 : VV z 0 7 = bka • VV z 0 0 - (nz 0 • VV z 0 1 + nz 1 • VV z 0 2 + nz 2 • VV z 0 3) + (pth * pcc) • VV z 0 4 - VV z 0 5 := by
    simp only [VV, lcb, smul_sum, ← sum_add_distrib, ← sum_sub_distrib]; refine sc1 fun _ _ => sc1 fun _ _ => sc1 fun _ _ => ?_; simp [bco_eq, bco_d, bA]; module
  obtain ⟨w, hw, eu⟩ : ∃ w, Trial w ∧ u = w + VV z 0 0 := ⟨u - VV z 0 0, hu.pi_sub (T ..), by abel⟩
  have k : Dot (VV z 1 6) w = Kin (VV z 0 6) w := by simp only [VV, LinearMap.map_sum₂]; bil; /-> ⊢ ∑ x ∈ range 13, ∑ x_1 ∈ range (nu (cm x) + ny (cm x)), z x x_1 * (Dot (lcb 1 0 x (nx 0 (cm x)) (bco 6 (cm x) x_1))) w = ∑ x ∈ range 13, ∑ x_1 ∈ range (nu (cm x) + ny (cm x)), z x x_1 * (Kin (lcb 0 0 x (nx 0 (cm x)) (bco 6 (cm x) x_1))) w -/ simp only [Kin_lcb]
  have c := crude cr hw
  --> c : (1 + ptt) * ∑ A ∈ range 3, nz A * ((Ov (Wk A)) w) w ≤ (1 - pth) * (Kin w) w + ((Ov (Wk 7)) w) w + pka * (Dot w) w + 12 * ∑ c ∈ range 13, ∑ j ∈ range (tof 3 (cm c)), (Dot (lcb 0 0 c (nx 0 (cm c)) (otd 3 (cm c) j))) w ^ 2
  rw [eu, add_sub_cancel_right] at q11; rw [← q11] at c
  --> q11 : QQ z 11 = ∑ c ∈ range 13, ∑ j ∈ range (tof 3 (cm c)), (Dot (lcb 0 0 c (nx 0 (cm c)) (otd 3 (cm c) j))) w ^ 2
  --> c : … ≤ … + 12 * QQ z 11
  have r0 := mul_le_mul_of_nonneg_left (R0_le pw (hf.pi_smul pth⁻¹) (hu.pi_sub (T 0 4))) t0.le
  --> r0 : pth * (2 * (Dot (pth⁻¹ • f)) (u - VV z 0 4)) ≤ pth * ((Kin (u - VV z 0 4)) (u - VV z 0 4) + pcc * (Dot (u - VV z 0 4)) (u - VV z 0 4) + (R0 (pth⁻¹ • f)) (pth⁻¹ • f))
  have r1 : 2 * Dot f (u - VV z 0 4) ≤ pth * (Kin + pcc • Dot) (u - VV z 0 4) (u - VV z 0 4) + R0 f f / pth := by
    generalize u - VV z 0 4 = y at r0; /-> y : Space → ℝ;  r0 : pth * (2 * (Dot (pth⁻¹ • f)) y) ≤ pth * ((Kin y) y + pcc * (Dot y) y + (R0 (pth⁻¹ • f)) (pth⁻¹ • f))  ⊢ 2 * (Dot f) y ≤ pth * ((Kin + pcc • Dot) y) y + (R0 f) f / pth -/ refine le_of_eq_of_le ?_ (r0.trans_eq ?_) <;> bil <;> field_simp
  have r2 (r) : 0 ≤ Dot r r / pom + 2 * Dot r w + pom * Dot w w := by
    refine (div_nonneg (Dot_nonneg (r + pom • w)) o0.le).trans_eq ?_; bil; rw [Dot_comm w r]; field_simp; /-> ⊢ (Dot r) r + pom * (Dot r) w + pom * ((Dot r) w + pom * (Dot w) w) = (Dot r) r + pom * (Dot r) w * 2 + pom ^ 2 * (Dot w) w -/ ring
  replace r2 := r2 (VV z 1 6 + VV z 0 7 + Wk 7 * VV z 0 0)
  --> r2 : 0 ≤ (Dot (VV z 1 6 + VV z 0 7 + Wk 7 * VV z 0 0)) (VV z 1 6 + VV z 0 7 + Wk 7 * VV z 0 0) / pom + 2 * (Dot (VV z 1 6 + VV z 0 7 + Wk 7 * VV z 0 0)) w + pom * (Dot w) w
  generalize Dot (VV z 1 6 + VV z 0 7 + Wk 7 * VV z 0 0) (VV z 1 6 + VV z 0 7 + Wk 7 * VV z 0 0) / pom = RS at r2 p
  --> RS : ℝ;  r2 : 0 ≤ RS + 2 * (Dot (VV z 1 6 + VV z 0 7 + Wk 7 * VV z 0 0)) w + pom * (Dot w) w
  have r3 (A) (hA : A < 3) {y v} (hy : Trial y) (hv : Trial v) : 0 ≤ nz A * ((Ov (Wk (A + 3)) y y - 2 * Dot y v + Ov (Wk A) v v) / ptt + 2 * (Dot y w - Ov (Wk A) v w) + ptt * Ov (Wk A) w w) := by
    refine mul_nonneg (by unfold nz; split_ifs <;> norm_num) ?_
    --> ⊢ 0 ≤ … + ptt * ((Ov (Wk A)) w) w
    refine (div_nonneg (sub_nonneg.2 (cou_nn hA hy (hv.pi_sub (hw.pi_smul ptt)))) t2.le).trans_eq ?_; bil; rw [Ov_comm _ w v]; field_simp; /-> ⊢ ((Ov (Wk (A + 3))) y) y + (((Ov (Wk A)) v) v - ptt * ((Ov (Wk A)) v) w - ptt * (((Ov (Wk A)) v) w - ptt * ((Ov (Wk A)) w) w)) - 2 * ((Dot y) v - ptt * (Dot y) w) = … + ((Ov (Wk A)) v) v + ptt * 2 * ((Dot y) w - ((Ov (Wk A)) v) w) + ptt ^ 2 * ((Ov (Wk A)) w) w -/ ring
  replace r3 := sum_nonneg fun A (hA : A ∈ range 3) => r3 A (mem_range.1 hA) (T 0 (A + 1)) (T 0 0)
  --> r3 : 0 ≤ ∑ i ∈ range 3, nz i * ((((Ov (Wk (i + 3))) (VV z 0 (i + 1))) (VV z 0 (i + 1)) - 2 * (Dot (VV z 0 (i + 1))) (VV z 0 0) + ((Ov (Wk i)) (VV z 0 0)) (VV z 0 0)) / ptt + 2 * ((Dot (VV z 0 (i + 1))) w - ((Ov (Wk i)) (VV z 0 0)) w) + ptt * ((Ov (Wk i)) w) w)
  have d := (hasI_Dot tv hw).eq (hasI_Ov (weight_Wk 7) (T 0 0) hw) (.of_forall fun x => mul_assoc ..)
  --> d : (Dot (Wk 7 * VV z 0 0)) w = ((Ov (Wk 7)) (VV z 0 0)) w
  have aa : AA u u = Kin u u + Ov Vn u u + Ov (Wk 7) u u - pmu * Dot u u - ∑ p ∈ range (no 0), ∑ q ∈ range (no 0), ZZ p q * (Dot (orb 0 p) u * Dot (orb 0 q) u) := by simp [AA]
  suffices 2 * Dot f u + QQ z 13 ≤ Kin u u + Ov Vn u u + Ov (Wk 7) u u - pmu * Dot u u + R0 f f / pth by linarith only [this, aa, q13]
  have o := mul_le_mul_of_nonneg_right o1 (Dot_nonneg w)
  --> o : (pka + pom) * (Dot w) w ≤ bka * (Dot w) w
  bil at r2; rw [k, d, e6, e7] at r2; rw [q12] at p; rw [eu] at p r1 ⊢
  --> r1 : 2 * (Dot f) (w + VV z 0 0 - VV z 0 4) ≤ pth * ((Kin + pcc • Dot) (w + VV z 0 0 - VV z 0 4)) (w + VV z 0 0 - VV z 0 4) + (R0 f) f / pth
  --> r2 : 0 ≤ RS + 2 * ((Kin ((1 - pth) • VV z 0 0 + pth • VV z 0 4)) w + (Dot (bka • VV z 0 0 - (nz 0 • VV z 0 1 + nz 1 • VV z 0 2 + nz 2 • VV z 0 3) + (pth * pcc) • VV z 0 4 - VV z 0 5)) w + ((Ov (Wk 7)) (VV z 0 0)) w) + pom * (Dot w) w
  --> ⊢ 2 * (Dot f) (w + VV z 0 0) + QQ z 13 ≤ (Kin (w + VV z 0 0)) (w + VV z 0 0) + ((Ov Vn) (w + VV z 0 0)) (w + VV z 0 0) + ((Ov (Wk 7)) (w + VV z 0 0)) (w + VV z 0 0) - pmu * (Dot (w + VV z 0 0)) (w + VV z 0 0) + (R0 f) f / pth
  simp only [Ov_Vn, sum_range_succ, sum_range_zero, bW, Nat.reduceEqDiff, Nat.reduceLT, Nat.reduceAdd, or_false, if_true, if_false, bka] at p r2 r3 c o ⊢
  --> o : (pka + pom) * (Dot w) w ≤ (-pmu - pth * pcc) * (Dot w) w
  --> r2 : 0 ≤ RS + 2 * (… + (Dot ((-pmu - pth * pcc) • VV z 0 0 - … + (pth * pcc) • VV z 0 4 - VV z 0 5)) w + ((Ov (Wk 7)) (VV z 0 0)) w) + pom * (Dot w) w
  --> c : (1 + ptt) * (0 + nz 0 * ((Ov (Wk 0)) w) w + nz 1 * ((Ov (Wk 1)) w) w + nz 2 * ((Ov (Wk 2)) w) w) ≤ …
  --> ⊢ … ≤ (Kin (w + VV z 0 0)) (w + VV z 0 0) + -(0 + nz 0 * ((Ov (Wk 0)) (w + VV z 0 0)) (w + VV z 0 0) + nz 1 * ((Ov (Wk 1)) (w + VV z 0 0)) (w + VV z 0 0) + nz 2 * ((Ov (Wk 2)) (w + VV z 0 0)) (w + VV z 0 0)) + … - … + (R0 f) f / pth
  bil at p r1 r2 ⊢
  --> r2 : 0 ≤ RS + 2 * ((1 - pth) * (Kin (VV z 0 0)) w + pth * (Kin (VV z 0 4)) w + ((-pmu - pth * pcc) * (Dot (VV z 0 0)) w - (nz 0 * (Dot (VV z 0 1)) w + nz 1 * (Dot (VV z 0 2)) w + nz 2 * (Dot (VV z 0 3)) w) + pth * pcc * (Dot (VV z 0 4)) w - (Dot (VV z 0 5)) w) + ((Ov (Wk 7)) (VV z 0 0)) w) + pom * (Dot w) w
  --> ⊢ (long)
  simp only [Kin_comm w (VV _ _ _), Dot_comm w (VV _ _ _), Ov_comm _ w (VV _ _ _), Dot_comm (VV _ _ _) f, Kin_comm (VV z 0 4) (VV z 0 0), Dot_comm (VV z 0 4) (VV z 0 0)] at p r1 ⊢
  linear_combination p + r1 + r2 + r3 + c + o
end Z
end
end

-- Module Gm0
section
noncomputable section
set_option maxHeartbeats 200000
namespace Z
open Real Finset QM Numerics
open MeasureTheory
def gs (a : ℝ) : Fn := fun x => exp (-a * ‖x‖ ^ 2)
def Gs (a : ℝ) (z : Space) : Fn := fun x => exp (-a * ‖x - z‖ ^ 2)
section
variable {a b u : ℝ} {f g : Fn}
theorem trial_Gs (h : 0 < a) (z) : Trial (Gs a z) := by unfold Gs; fun_prop (disch := positivity)
theorem w_gs (h : 0 ≤ a) : Weight (gs a) := (ker_gauss h).1
theorem gs_le (h : 0 ≤ a) (x) : ‖gs a x‖ ≤ 1 := by
  rw [gs, norm_of_nonneg (exp_pos _).le, exp_le_one_iff, neg_mul, neg_nonpos]; positivity
theorem nsq3 (x : Space) : ‖x‖ ^ 2 = x 0 ^ 2 + x 1 ^ 2 + x 2 ^ 2 := by simp [EuclideanSpace.norm_sq_eq, Fin.sum_univ_three]
theorem gred_pos (ha : 0 < a) (hb : 0 < b) : 0 < gred a b := by unfold gred; positivity
theorem gred_nn (ha : 0 ≤ a) (hb : 0 ≤ b) : 0 ≤ gred a b := by unfold gred; positivity
theorem gvol_pos (ha : 0 < a) (hb : 0 < b) : 0 < gvol a b := by unfold gvol; /-> ⊢ 0 < √(π / (a + b)) ^ 3 -/ positivity
theorem Gs_mul (h : 0 < a + b) (z w x) : Gs a z x * Gs b w x = gs (gred a b) (z - w) * Gs (a + b) ((a + b)⁻¹ • (a • z + b • w)) x := by
  simp only [Gs, gs, ← exp_add, nsq3, gred, PiLp.sub_apply, PiLp.smul_apply, PiLp.add_apply, smul_eq_mul]; congr 1; field_simp; ring
theorem int_Gs (h : 0 < a) (z) : ∫ x, Gs a z x = √(π / a) ^ 3 := by
  unfold Gs; rw [integral_sub_right_eq_self (fun x : Space => exp (-a * ‖x‖ ^ 2)), GaussianFourier.integral_rexp_neg_mul_sq_norm h, sqrt_eq_rpow, ← rpow_natCast, ← rpow_mul (by positivity)]; norm_num
theorem int_Gs2 (h : 0 < a + b) (z w) : ∫ x, Gs a z x * Gs b w x = gvol a b * gs (gred a b) (z - w) := by
  simp only [Gs_mul h]; rw [integral_const_mul, int_Gs h, mul_comm]; /-> ⊢ √(π / (a + b)) ^ 3 * gs (gred a b) (z - w) = gvol a b * gs (gred a b) (z - w) -/ rfl
theorem Bil_Gs (hu : 0 ≤ u) (ha : 0 < a) (hb : 0 < b) (z w) : Bil (gs u) (Gs a z) (Gs b w) = gvol u b * gvol a (gred u b) * gs (gred a (gred u b)) (z - w) := by
  have e (x y) : Gs a z x * Gs b w y * gs u (x - y) = Gs a z x * (Gs u x y * Gs b w y) := by simp only [gs, Gs, norm_sub_rev x y]; /-> ⊢ rexp (-a * ‖x - z‖ ^ 2) * rexp (-b * ‖y - w‖ ^ 2) * rexp (-u * ‖y - x‖ ^ 2) = rexp (-a * ‖x - z‖ ^ 2) * (rexp (-u * ‖y - x‖ ^ 2) * rexp (-b * ‖y - w‖ ^ 2)) -/ ring
  have := gred_nn hu hb.le
  --> this : 0 ≤ gred u b
  rw [Bil_eq (w_gs hu) (trial_Gs ha z) (trial_Gs hb w), mul_assoc (gvol u b), ← int_Gs2 (by positivity), ← integral_const_mul]
  --> ⊢ ∫ (x : Space) (y : Space), Gs a z x * Gs b w y * gs u (x - y) = ∫ (a_1 : Space), gvol u b * (Gs a z a_1 * Gs (gred u b) w a_1)
  simp only [e]; congr 1; ext x; rw [integral_const_mul, int_Gs2 (by positivity)]; simp only [gs, Gs]; /-> x : Space  ⊢ rexp (-a * ‖x - z‖ ^ 2) * (gvol u b * rexp (-gred u b * ‖x - w‖ ^ 2)) = gvol u b * (rexp (-a * ‖x - z‖ ^ 2) * rexp (-gred u b * ‖x - w‖ ^ 2)) -/ ring
theorem smooth_AO (ha : 0 < a) (hb : 0 < b) (A m d c ζ z) : Dot (AO a A m d c ζ) (Gs b z) = gvol a b * AO (gred a b) A m d c ζ z := by
  simp only [AO, map_sum, map_smul, LinearMap.sum_apply, LinearMap.smul_apply, Finset.sum_apply, Pi.smul_apply, smul_eq_mul, mul_sum]
  --> ⊢ ∑ x ∈ range (d / 2 + 1), c x * (Dot (Lam a A m ζ x (d - 2 * x))) (Gs b z) = ∑ i ∈ range (d / 2 + 1), gvol a b * (c i * Lam (gred a b) A m ζ i (d - 2 * i) z)
  refine sc1 fun n _ => ?_
  --> n : ℕ;  x✝ : n ∈ range (d / 2 + 1)
  --> ⊢ c n * (Dot (Lam a A m ζ n (d - 2 * n))) (Gs b z) = gvol a b * (c n * Lam (gred a b) A m ζ n (d - 2 * n) z)
  have := smooth_Lam ha hb.le A m ζ n (d - 2 * n) z
  --> this : (Lin fun x => rexp (-b * ‖x - z‖ ^ 2)) (Lam a A m ζ n (d - 2 * n)) = √(π / (a + b)) ^ 3 * Lam (a * b / (a + b)) A m ζ n (d - 2 * n) z
  rw [Lin_eq ((ker_gauss hb.le).2.1 z) (trial_Lam ha _ _ _ _ _)] at this
  --> this : ∫ (x : Space), (fun x => rexp (-b * ‖x‖ ^ 2)) (x - z) * Lam a A m ζ n (d - 2 * n) x = …
  rw [Dot_comm, Dot_eq (trial_Gs hb z) (trial_Lam ha _ _ _ _ _)]; simp only [Gs, this, gvol, gred]; /-> ⊢ c n * (√(π / (a + b)) ^ 3 * Lam (a * b / (a + b)) A m ζ n (d - 2 * n) z) = √(π / (a + b)) ^ 3 * (c n * Lam (a * b / (a + b)) A m ζ n (d - 2 * n) z) -/ ring
theorem hasI_Bil {K} (hK : Weight K) (hf : Trial f) (hg : Trial g) : HasI (fun z : Space × Space => K (z.1 - z.2) * (f z.1 * g z.2)) (Bil K f g) :=
  ⟨by have := int_pair K f g; rwa [wf_eq hK, tf_eq hf, tf_eq hg] at this, (Bil_prod hK hf hg).symm⟩
theorem fub0 {F : Space × Space → ℝ} (hF : Integrable F) {m : Space × Space → Space} (hm : Measurable m) (ha : 0 < a) {σ : Fn} (hσ : Trial σ) :
    FockSpace.Bounded (fun z => ∫ x, F x * Gs a (m x) z) ∧ ∫ z, σ z * ∫ x, F x * Gs a (m x) z = ∫ x, F x * Dot σ (Gs a (m x)) := by
  have b (z x) : ‖Gs a (m x) z‖ ≤ 1 := gs_le ha.le _
  have k : Measurable fun p : Space × Space × Space => Gs a (m p.2) p.1 := by unfold Gs; /-> ⊢ Measurable fun p => rexp (-a * ‖p.1 - m p.2‖ ^ 2) -/ fun_prop
  have n (z x) : ‖F x * Gs a (m x) z‖ ≤ ‖F x‖ := by rw [norm_mul]; /-> ⊢ ‖F x‖ * ‖Gs a (m x) z‖ ≤ ‖F x‖ -/ exact mul_le_of_le_one_right (norm_nonneg _) (b z x)
  have c : Continuous fun z => ∫ x, F x * Gs a (m x) z :=
    continuous_of_dominated (fun z => hF.1.mul (Measurable.aestronglyMeasurable (by unfold Gs; fun_prop))) (fun z => .of_forall (n z)) hF.norm (.of_forall fun x => by unfold Gs; /-> x : Space × Space  ⊢ Continuous fun x_1 => F x * rexp (-a * ‖x_1 - m x‖ ^ 2) -/ fun_prop)
  refine ⟨⟨c.measurable, _, fun z => norm_integral_le_of_norm_le hF.norm (.of_forall (n z))⟩, ?_⟩
  --> ⊢ ∫ (z : Space), σ z * ∫ (x : Space × Space), F x * Gs a (m x) z = ∫ (x : Space × Space), F x * (Dot σ) (Gs a (m x))
  simp only [Dot_eq hσ (trial_Gs ha _), ← integral_const_mul, ← mul_assoc]
  --> ⊢ ∫ (z : Space) (a_1 : Space × Space), σ z * F a_1 * Gs a (m a_1) z = ∫ (x : Space × Space) (a_1 : Space), F x * σ a_1 * Gs a (m x) a_1
  rw [integral_integral_swap]; /-> ⊢ ∫ (y : Space × Space) (x : Space), σ x * F y * Gs a (m y) x = … -/ simp only [mul_comm (σ _)]
  --> ⊢ Integrable (Function.uncurry fun z a_1 => σ z * F a_1 * Gs a (m a_1) z) (volume.prod volume)
  exact (hσ.rapid.integrable.mul_prod hF).mul_bdd k.aestronglyMeasurable (.of_forall fun p => b _ _)
theorem fub1 (hu : 0 ≤ u) (ha : 0 < a) (hb : 0 < b) (hf : Trial f) (hg : Trial g) (A m d c ζ) : FockSpace.Bounded (fun z => Bil (gs u) (f * Gs a z) (g * Gs a z)) ∧
    ∫ z, AO b A m d c ζ z * Bil (gs u) (f * Gs a z) (g * Gs a z) = gvol b (2 * a) * ∫ x : Space × Space, gs (u + a / 2) (x.1 - x.2) * (f x.1 * g x.2) * AO (gred b (2 * a)) A m d c ζ ((1 / 2 : ℝ) • (x.1 + x.2)) := by
  have e (z) : Bil (gs u) (f * Gs a z) (g * Gs a z) = ∫ x : Space × Space, gs (u + a / 2) (x.1 - x.2) * (f x.1 * g x.2) * Gs (2 * a) ((1 / 2 : ℝ) • (x.1 + x.2)) z := by
    rw [Bil_prod (w_gs hu) (trial_mul hf (trial_Gs ha z)) (trial_mul hg (trial_Gs ha z))]; congr 1; ext x
    --> x : Space × Space  ⊢ gs u (x.1 - x.2) * ((f * Gs a z) x.1 * (g * Gs a z) x.2) = …
    have : gs u (x.1 - x.2) * (Gs a z x.1 * Gs a z x.2) = gs (u + a / 2) (x.1 - x.2) * Gs (2 * a) ((1 / 2 : ℝ) • (x.1 + x.2)) z := by
      simp only [gs, Gs, ← exp_add, nsq3, PiLp.sub_apply, PiLp.smul_apply, PiLp.add_apply, smul_eq_mul]; congr 1; ring
    simp only [Pi.mul_apply]; /-> ⊢ gs u (x.1 - x.2) * (f x.1 * Gs a z x.1 * (g x.2 * Gs a z x.2)) = … -/ linear_combination f x.1 * g x.2 * this
  have h2 : 0 < 2 * a := by positivity
  have := fub0 (hasI_Bil (w_gs (a := u + a / 2) (by positivity)) hf hg).1 (m := fun x => (1 / 2 : ℝ) • (x.1 + x.2)) (by fun_prop) h2 (trial_AO hb A m d c ζ)
  --> this : (FockSpace.Bounded fun z => ∫ (x : Space × Space), gs (u + a / 2) (x.1 - x.2) * (f x.1 * g x.2) * Gs (2 * a) ((1 / 2) • (x.1 + x.2)) z) ∧ ∫ (z : Space), AO b A m d c ζ z * ∫ (x : Space × Space), gs (u + a / 2) (x.1 - x.2) * (f x.1 * g x.2) * Gs (2 * a) ((1 / 2) • (x.1 + x.2)) z = ∫ (x : Space × Space), gs (u + a / 2) (x.1 - x.2) * (f x.1 * g x.2) * (Dot (AO b A m d c ζ)) (Gs (2 * a) ((1 / 2) • (x.1 + x.2)))
  simp only [e]; refine ⟨this.1, this.2.trans ?_⟩
  --> ⊢ ∫ (x : Space × Space), … * (Dot (AO b A m d c ζ)) (Gs (2 * a) ((1 / 2) • (x.1 + x.2))) = gvol b (2 * a) * ∫ (x : Space × Space), gs (u + a / 2) (x.1 - x.2) * (f x.1 * g x.2) * …
  rw [← integral_const_mul]; congr 1; ext x; rw [smooth_AO hb h2]; /-> x : Space × Space  ⊢ … * (gvol b (2 * a) * …) = gvol b (2 * a) * (gs (u + a / 2) (x.1 - x.2) * (f x.1 * g x.2) * AO (gred b (2 * a)) A m d c ζ ((1 / 2) • (x.1 + x.2))) -/ ring
theorem Bil_gs0 {k} (hf : Trial f) (hg : Trial g) (hk : Trial k) : Bil (gs 0) (f * k) (g * k) = Dot f k * Dot g k := by
  rw [Bil_eq (w_gs le_rfl) (trial_mul hf hk) (trial_mul hg hk), Dot_eq hf hk, Dot_eq hg hk]; /-> ⊢ ∫ (x : Space) (y : Space), (f * k) x * (g * k) y * gs 0 (x - y) = (∫ (x : Space), f x * k x) * ∫ (x : Space), g x * k x -/ simp [gs, integral_const_mul, integral_mul_const]
theorem fub2 {a' b'} (hu : 0 ≤ u) (ha : 0 < a) (hb : 0 < b) (hb' : 0 < b') (e1 : a' = a + 2 * u) (e : gred b' (2 * a') = gred b (2 * a)) (hf : Trial f) (hg : Trial g) (A m d c ζ) :
    FockSpace.Bounded (fun z => Bil (gs u) (f * Gs a z) (g * Gs a z)) ∧
    ∫ z, AO b A m d c ζ z * Bil (gs u) (f * Gs a z) (g * Gs a z) = gvol b (2 * a) / gvol b' (2 * a') * ∫ z, AO b' A m d c ζ z * (Dot f (Gs a' z) * Dot g (Gs a' z)) := by
  have ha' : 0 < a' := by linarith
  have h1 := fub1 hu ha hb hf hg A m d c ζ
  --> h1 : (FockSpace.Bounded fun z => ((Bil (gs u)) (f * Gs a z)) (g * Gs a z)) ∧ ∫ (z : Space), AO b A m d c ζ z * ((Bil (gs u)) (f * Gs a z)) (g * Gs a z) = gvol b (2 * a) * ∫ (x : Space × Space), gs (u + a / 2) (x.1 - x.2) * (f x.1 * g x.2) * AO (gred b (2 * a)) A m d c ζ ((1 / 2) • (x.1 + x.2))
  have h2 := (fub1 le_rfl ha' hb' hf hg A m d c ζ).2
  --> h2 : ∫ (z : Space), AO b' A m d c ζ z * ((Bil (gs 0)) (f * Gs a' z)) (g * Gs a' z) = gvol b' (2 * a') * ∫ (x : Space × Space), gs (0 + a' / 2) (x.1 - x.2) * (f x.1 * g x.2) * AO (gred b' (2 * a')) A m d c ζ ((1 / 2) • (x.1 + x.2))
  simp only [Bil_gs0 hf hg (trial_Gs ha' _)] at h2
  --> h2 : ∫ (z : Space), AO b' A m d c ζ z * ((Dot f) (Gs a' z) * (Dot g) (Gs a' z)) = …
  refine ⟨h1.1, ?_⟩; /-> ⊢ ∫ (z : Space), AO b A m d c ζ z * ((Bil (gs u)) (f * Gs a z)) (g * Gs a z) = gvol b (2 * a) / gvol b' (2 * a') * ∫ (z : Space), AO b' A m d c ζ z * ((Dot f) (Gs a' z) * (Dot g) (Gs a' z)) -/ rw [h2, h1.2, e, ← mul_assoc (_ / _), div_mul_cancel₀ _ (gvol_pos hb' (by positivity)).ne', show 0 + a' / 2 = u + a / 2 by linarith]
def GK {ι} (s : Finset ι) (w q : ι → ℝ) : Fn := fun x => ∑ u ∈ s, w u * gs (q u) x
variable {ι : Type} (s : Finset ι) (w : ι → ℝ) {q : ι → ℝ} (h : ∀ u, 0 ≤ q u)
include h
theorem ker_GK : Ker (GK s w q) fun p z k => ∑ u ∈ s, w u * Fg p (q u) z k := Ker.sum s w fun u => ker_gauss (h u)
theorem pair_GK : Pair (Bil (GK s w q)) fun p r z k => gvol p r * ∑ u ∈ s, w u * Fg (gred p r) (q u) z k := (ker_GK s w h).pair
theorem bd_GK : FockSpace.Bounded (GK s w q) := FockSpace.Bounded.sum fun u _ => (FockSpace.Bounded.const _).mul ⟨by unfold gs; fun_prop, 1, gs_le (h u)⟩
theorem Bil_GK (hf : Trial f) (hg : Trial g) : Bil (GK s w q) f g = ∑ u ∈ s, w u * Bil (gs (q u)) f g :=
  (hasI_Bil (ker_GK s w h).1 hf hg).eq (HasI.sum s fun u _ => (hasI_Bil (w_gs (h u)) hf hg).mul (w u)) (.of_forall fun z => by simp only [GK]; /-> ⊢ (∑ u ∈ s, w u * gs (q u) (z.1 - z.2)) * (f z.1 * g z.2) = ∑ i ∈ s, w i * (gs (q i) (z.1 - z.2) * (f z.1 * g z.2)) -/ sums)
end
theorem Fg_eq (p q z k) : Fg p q z k = gvol p q * ((-2 * gred p q) ^ k * exp (-gred p q * z ^ 2)) := rfl
theorem Pair.GA {B F} (h : Pair B F) {p q} (hp : 0 < p) (hq : 0 < q) (P Q m m' L d c c' ζ ζ') : B (Z.GF p P m L c ζ) (AO q Q m' d c' ζ') = wt m m' ζ ζ' *
    ∑ n ∈ range (L / 2 + 1), ∑ v ∈ range (L - 2 * n + 1), c n v * ∑ l ∈ range (d / 2 + 1), c' l * ((-1) ^ (m + (d - 2 * l)) * RR (F p q (P - Q)) (P - Q) (m + n + l) (v + (d - 2 * l))) := by
  simp only [Z.GF, AO, map_sum, map_smul, LinearMap.sum_apply, LinearMap.smul_apply, smul_eq_mul, h hp hq _ _ _ _ _ _ _ _ _ _]; /-> ⊢ ∑ x ∈ range (d / 2 + 1), c' x * ∑ x_1 ∈ range (L / 2 + 1), ∑ x_2 ∈ range (L - 2 * x_1 + 1), c x_1 x_2 * (wt m m' ζ ζ' * ((-1) ^ (m + (d - 2 * x)) * RR (F p q (P - Q)) (P - Q) (m + x_1 + x) (x_2 + (d - 2 * x)))) = … -/ sums
section
variable {I X T : Type} [MeasureSpace X] {L : T → ℝ}
theorem HG.lift (s : Finset I) {σ σ' : I → X → ℝ} {pt : I → X → T} {v : I → ℝ} (c : I → ℝ) (h : ∀ i, HG (univ : Finset Unit) (fun _ => σ i) (fun _ => pt i) L (v i))
    (e : ∀ i z, σ' i z = c i * σ i z) {v'} (hv : ∑ i ∈ s, c i * v i = v') : HG s σ' pt L v' :=
  ⟨fun i => (h i).1 (), (HasI.sum s fun i _ => (h i).2.mul (c i)).cg (fun z => by simp [e, mul_assoc]) hv⟩
theorem HG.one {σ F : X → ℝ} {pt : X → T} {v} (hσ : Integrable σ) (b : FockSpace.Bounded F) (e : ∀ z, L (pt z) = F z) (hv : ∫ z, σ z * F z = v) : HG (univ : Finset Unit) (fun _ => σ) (fun _ => pt) L v :=
  (HG.of (L := L) (fun _ => hσ) fun _ => by simpa only [e] using b).cg (fun _ _ => rfl) (by simp [e, hv])
end
theorem qe_pos (M j) : 0 < qe M j := exp_pos _
theorem qb_pos (M j) : 0 < qb M j := exp_pos _
theorem qux_nn (u) : 0 ≤ qux u := by unfold qux; split_ifs; /-> h✝ : u = 0  ⊢ 0 ≤ 0 -/ exacts [le_rfl, ua_nonneg _]
theorem qve_pos (M j u) : 0 < qve M j u := by have := qe_pos M j; have := qux_nn u; unfold qve; /-> this✝ : 0 < qe M j;  this : 0 ≤ qux u  ⊢ 0 < qe M j + 2 * qux u -/ positivity
theorem qvb_pos (M j u) : 0 < qvb M j u := one_div_pos.2 <| add_pos_of_pos_of_nonneg (one_div_pos.2 (qb_pos M j)) <| sub_nonneg.2 <|
  one_div_le_one_div_of_le (by linarith [qe_pos M j]) (by unfold qve; /-> ⊢ 2 * qe M j ≤ 2 * (qe M j + 2 * qux u) -/ linarith [qux_nn u])
theorem qvb_red (M j u) : gred (qvb M j u) (2 * qve M j u) = gred (qb M j) (2 * qe M j) := by
  have this {a b : ℝ} (ha : 0 < a) (hb : 0 < b) : gred a (2 * b) = 1 / (1 / a + 1 / (2 * b)) := by unfold gred; field_simp; /-> ⊢ 2 * b + a = a + 2 * b -/ ring
  rw [this (qvb_pos M j u) (qve_pos M j u), this (qb_pos M j) (qe_pos M j), qvb, one_div_one_div]; congr 1; /-> ⊢ 1 / qb M j + (1 / (2 * qe M j) - 1 / (2 * qve M j u)) + 1 / (2 * qve M j u) = 1 / qb M j + 1 / (2 * qe M j) -/ ring
theorem qsx_pos (M j u s) : 0 < qsx M j u s := gred_pos (sex_pos s) (qve_pos M j u)
theorem qsp_pos (M j u s) : 0 < qsp M j u s := add_pos (qvb_pos M j u) (qsx_pos M j u s)
def sgm (c j : ℕ) (b : ℝ) : Fn := AO b (qA (cm c) j) (cm c) (qd (cm c) j) (fun _ => 1) (cz c)
def sg (c j : ℕ) : Fn := sgm c j (qb (cm c) j)
theorem trial_sgm {b} (h : 0 < b) (c j) : Trial (sgm c j b) := trial_AO h _ _ _ _ _
theorem trial_sg (c j) : Trial (sg c j) := trial_sgm (qb_pos _ _) c j
def GG (a : ℕ) : Gem := ⟨nq (cm (gch a)), fun j => 1 / qe (cm (gch a)) j, fun j => qX a j • sg (gch a) j, fun _ => one_div_pos.2 (qe_pos _ _), fun _ => trials.smul_mem _ (trial_sg _ _)⟩
def gpt (c j : ℕ) (z : Space) : Fn := Ng (1 / qe (cm c) j) z
theorem trial_gpt (c j z) : Trial (gpt c j z) := trial_Ng (one_div_pos.2 (qe_pos _ _)) z
theorem gpt_eq (c j z) : gpt c j z = qn (cm c) j • Gs (qe (cm c) j) z := by ext x; /-> x : Space  ⊢ gpt c j z x = (qn (cm c) j • Gs (qe (cm c) j) z) x -/ simp only [gpt, Ng, qn, gnrm, nrm, Gs, Pi.smul_apply, smul_eq_mul, one_div, inv_inv]
abbrev P1 (c j : ℕ) (L : Fn → ℝ) (v : ℝ) := HG (univ : Finset Unit) (fun _ => sg c j) (fun _ => gpt c j) L v
abbrev P2 (c d j i : ℕ) (L : Fn × Fn → ℝ) (v : ℝ) := HG (univ : Finset Unit) (fun _ (z : Space × Space) => sg c j z.1 * sg d i z.2) (fun _ z => (gpt c j z.1, gpt d i z.2)) L v
def sya (M j u x g : ℕ) : Fn := qsn M j u (ash 0 (cm x) g) • AO (qsx M j u (ash 0 (cm x) g)) (sce (ash 0 (cm x) g)) (cm x) (adg 0 (cm x) g) (aco 0 (cm x) g) (cz x)
theorem trial_sya (M j u x g) : Trial (sya M j u x g) := trials.smul_mem _ (trial_AO (qsx_pos _ _ _ _) _ _ _ _ _)
theorem tr_ya (x g) : Trial (ya x g) := trial_lao _ _ _ _ _
theorem Dot_ya (M j u x g z) : Dot (ya x g) (Gs (qve M j u) z) = sya M j u x g z := smooth_AO (sex_pos _) (qve_pos M j u) _ _ _ _ _ _
def sdF (c j u x g e : ℕ) : Fn := GF (qsp (cm c) j u (ash 0 (cm x) g)) (qsP (cm c) j u (ash 0 (cm x) g)) (cm c + cm x - 2 * qjf e c x) (qL (cm c) j (qjf e c x) (cm x) g)
  (qE (cm c) j u (qjf e c x) (cm x) g) (zet e (cm c) (cm x) (cz c) (cz x))
theorem side (c j u x g) : sgm c j (qvb (cm c) j u) * sya (cm c) j u x g = ∑ e ∈ range 2, sdF c j u x g e := by
  rw [sgm, sya, mul_smul_comm, AO_mul (qsp_pos _ _ _ _), smul_sum]; refine sum_congr rfl fun e _ => ?_
  --> e : ℕ;  x✝ : e ∈ range 2  ⊢ (long)
  simp only [sdF, GF, smul_sum, smul_smul, qE_eq, qE_d, dens, one_mul, qL, qjf, qsP, qsp]
theorem wt_eq (m n ζ ζ') : wt m n ζ ζ' = qwt m n ζ.re ζ.im ζ'.re ζ'.im := by simp only [wt, qwt]
theorem cz_re (c) : (cz c).re = 1 := by unfold cz zt; /-> ⊢ (if cb c ≤ ca c then 1 - Complex.I else 1 + Complex.I).re = 1 -/ split_ifs <;> simp
theorem cz_im (c) : (cz c).im = qzs c := by unfold cz zt qzs; /-> ⊢ (if cb c ≤ ca c then 1 - Complex.I else 1 + Complex.I).im = if cb c ≤ ca c then -1 else 1 -/ split_ifs <;> simp
theorem zet_re (e c d) : (zet e (cm c) (cm d) (cz c) (cz d)).re = qzr e c d := by unfold zet qzr; /-> ⊢ ((if e = 0 then cz c * cz d else if cm d ≤ cm c then cz c * (starRingEnd ℂ) (cz d) else (starRingEnd ℂ) (cz c) * cz d) / 2).re = if e = 0 then (1 - qzs c * qzs d) / 2 else (1 + qzs c * qzs d) / 2 -/ split_ifs <;> simp [cz_re, cz_im]
theorem zet_im (e c d) : (zet e (cm c) (cm d) (cz c) (cz d)).im = qzi e c d := by unfold zet qzi; /-> ⊢ ((if e = 0 then cz c * cz d else if cm d ≤ cm c then cz c * (starRingEnd ℂ) (cz d) else (starRingEnd ℂ) (cz c) * cz d) / 2).im = if e = 0 then (qzs c + qzs d) / 2 else if cm d ≤ cm c then (qzs c - qzs d) / 2 else (qzs d - qzs c) / 2 -/ split_ifs <;> simp [cz_re, cz_im] <;> ring
theorem qjf_le {e} (h : e ∈ range 2) (c x) : qjf e c x ≤ min (cm c) (cm x) := (Nat.mul_le_mul_right _ (Nat.le_of_lt_succ (mem_range.1 h))).trans_eq (one_mul _)
theorem three (c j u x y g h) : qvw (cm c) j u * Dot (sgm c j (qvb (cm c) j u) * sya (cm c) j u x g) (sya (cm c) j u y h) = qW3 c x y * qo1 (cm c) j u ((cm c + cm x - cm y) / 2) (cm x) (cm y) g h := by
  rw [side, map_sum, LinearMap.sum_apply, qW3, mul_sum, sum_mul]; refine sc1 fun e he => ?_
  --> e : ℕ;  he : e ∈ range 2
  --> ⊢ qvw (cm c) j u * (Dot (sdF c j u x g e)) (sya (cm c) j u y h) = qwt (cm c + cm x - 2 * qjf e c x) (cm y) (qzr e c x) (qzi e c x) 1 (qzs y) * …
  rw [sya, map_smul, sdF, pair_dot.GA (qsp_pos _ _ _ _) (qsx_pos _ _ _ _), wt_eq, zet_re, zet_im, cz_re, cz_im]
  by_cases k : cm c + cm x - 2 * qjf e c x = cm y
  --> k : cm c + cm x - 2 * qjf e c x = cm y  ⊢ (long)
  · have : (cm c + cm x - cm y) / 2 = qjf e c x := by have := qjf_le he c x; /-> this : qjf e c x ≤ min (cm c) (cm x) -/ omega
    rw [this, k]
    simp only [qo1, qoR_eq, qoR_d, qoa_eq, qoa_d, qor_eq, qor_d, qac, qsg, RR, axR, Fg_eq, smul_eq_mul]; sums
  --> k : ¬cm c + cm x - 2 * qjf e c x = cm y  ⊢ (long)
  · simp only [qwt, if_neg k, zero_mul, smul_zero, mul_zero]
theorem prim1 (c j u x y g h) : P1 c j (fun f => quw u * Bil (gs (qux u)) (ya x g * f) (ya y h * f)) (qW3 c x y * qo1 (cm c) j u ((cm c + cm x - cm y) / 2) (cm x) (cm y) g h) := by
  obtain ⟨b, e⟩ := fub2 (a' := qve (cm c) j u) (qux_nn u) (qe_pos (cm c) j) (qb_pos (cm c) j) (qvb_pos (cm c) j u) rfl (qvb_red (cm c) j u) (tr_ya x g) (tr_ya y h) (qA (cm c) j) (cm c) (qd (cm c) j) (fun _ => 1) (cz c)
  --> b : FockSpace.Bounded fun z => ((Bil (gs (qux u))) (ya x g * Gs (qe (cm c) j) z)) (ya y h * Gs (qe (cm c) j) z)
  refine HG.one (trial_sg c j).rapid.integrable ((FockSpace.Bounded.const (quw u * qn (cm c) j ^ 2)).mul b) (fun z => by simp only [gpt_eq, mul_smul_comm]; bil; ring) ?_
  --> ⊢ ∫ (z : Space), sg c j z * (quw u * qn (cm c) j ^ 2 * ((Bil (gs (qux u))) (ya x g * Gs (qe (cm c) j) z)) (ya y h * Gs (qe (cm c) j) z)) = qW3 c x y * …
  rw [← three, Dot_eq (trial_mul (trial_sgm (qvb_pos _ _ _) _ _) (trial_sya _ _ _ _ _)) (trial_sya _ _ _ _ _)]
  --> ⊢ … = qvw (cm c) j u * ∫ (x_1 : Space), (sgm c j (qvb (cm c) j u) * sya (cm c) j u x g) x_1 * sya (cm c) j u y h x_1
  simp only [mul_left_comm (sg c j _)]; rw [integral_const_mul]; /-> ⊢ quw u * qn (cm c) j ^ 2 * ∫ (a : Space), sg c j a * ((Bil (gs (qux u))) (ya x g * Gs (qe (cm c) j) a)) (ya y h * Gs (qe (cm c) j) a) = … -/ simp only [sg, sgm, e, Dot_ya, qvw, Pi.mul_apply, mul_assoc]
def KU (k : ℕ) : Fn := if k = 0 then gs 0 else UU
theorem prim1k (k c j x y g h) : P1 c j (fun f => Bil (KU k) (ya x g * f) (ya y h * f)) (qW3 c x y * qo3 k (cm c) j (cm x) (cm y) g h) := by
  simp only [qo3_eq, qo3_d, KU]; split_ifs
  --> h✝ : k = 0
  --> ⊢ P1 c j (fun f => ((Bil (gs 0)) (ya x g * f)) (ya y h * f)) (qW3 c x y * qo1 (cm c) j 0 ((cm c + cm x - cm y) / 2) (cm x) (cm y) g h)
  · exact (prim1 c j 0 x y g h).cg (fun _ _ => by simp only [quw, qux, if_true, one_mul]) rfl
  --> h✝ : ¬k = 0
  --> ⊢ P1 c j (fun f => ((Bil UU) (ya x g * f)) (ya y h * f)) (qW3 c x y * ∑ u ∈ range nU, qo1 (cm c) j (u + 1) ((cm c + cm x - cm y) / 2) (cm x) (cm y) g h)
  · refine (HG.sum (range nU) fun u _ => prim1 c j (u + 1) x y g h).cg (fun _ z => ?_) (mul_sum _ _ _).symm
    --> x✝ : Unit;  z : Space
    --> ⊢ ∑ j_1 ∈ range nU, quw (j_1 + 1) * ((Bil (gs (qux (j_1 + 1)))) (ya x g * gpt c j z)) (ya y h * gpt c j z) = ((Bil UU) (ya x g * gpt c j z)) (ya y h * gpt c j z)
    simp only [quw, qux, Nat.add_one_ne_zero, if_false, Nat.add_sub_cancel]
    --> ⊢ ∑ x_1 ∈ range nU, uw x_1 * ((Bil (gs (ua x_1))) (ya x g * gpt c j z)) (ya y h * gpt c j z) = …
    exact (Bil_GK (range nU) uw ua_nonneg (trial_mul (tr_ya _ _) (trial_gpt _ _ _)) (trial_mul (tr_ya _ _) (trial_gpt _ _ _))).symm
theorem has_S (k a x y g h) : Has1 (GG a) (fun f => Bil (KU k) (ya x g * f) (ya y h * f)) (qW3 (gch a) x y * qS k a (cm x) (cm y) g h) :=
  HG.lift _ (qX a) (fun j => prim1k k (gch a) j x y g h) (fun _ _ => rfl) (by simp only [qS_eq, qS_d, GG]; /-> ⊢ ∑ i ∈ range (nq (cm (gch a))), qX a i * (qW3 (gch a) x y * qo3 k (cm (gch a)) i (cm x) (cm y) g h) = qW3 (gch a) x y * ∑ j ∈ range (nq (cm (gch a))), qX a j * qo3 k (cm (gch a)) j (cm x) (cm y) g h -/ sums)
def ko (k p : ℕ) : Fn := ∑ g ∈ range (qnb k (cm (oc 0 p))), qco k (cm (oc 0 p)) (oi 0 p) g • ya (oc 0 p) g
theorem ite_zm (a b : ℝ) [Decidable (a = 0)] : (if a = 0 then 0 else a * b) = a * b := by split_ifs <;> simp [*]
theorem has_GP (k a p q) : Has1 (GG a) (fun f => Bil (KU k) (ko k p * f) (ko k q * f)) (qGP k a p q) := by
  refine (HG.sum (range (qnb k (cm (oc 0 p)))) fun g _ => (HG.sum (range (qnb k (cm (oc 0 q)))) fun h _ =>
    (has_S k a (oc 0 p) (oc 0 q) g h).mul (qco k (cm (oc 0 q)) (oi 0 q) h)).mul (qco k (cm (oc 0 p)) (oi 0 p) g)).cg (fun _ _ => ?_) ?_
  --> x✝ : Space
  --> ⊢ ∑ j ∈ range (qnb k (cm (oc 0 p))), qco k (cm (oc 0 p)) (oi 0 p) j * ∑ j_1 ∈ range (qnb k (cm (oc 0 q))), qco k (cm (oc 0 q)) (oi 0 q) j_1 * ((Bil (KU k)) (ya (oc 0 p) j * Ng ((GG a).w x✝¹) x✝)) (ya (oc 0 q) j_1 * Ng ((GG a).w x✝¹) x✝) = ((Bil (KU k)) (ko k p * Ng ((GG a).w x✝¹) x✝)) (ko k q * Ng ((GG a).w x✝¹) x✝)
  · simp only [ko, sum_mul, smul_mul_assoc, form_sum]
  --> ⊢ ∑ j ∈ range (qnb k (cm (oc 0 p))), qco k (cm (oc 0 p)) (oi 0 p) j * ∑ j_1 ∈ range (qnb k (cm (oc 0 q))), qco k (cm (oc 0 q)) (oi 0 q) j_1 * (qW3 (gch a) (oc 0 p) (oc 0 q) * qS k a (cm (oc 0 p)) (cm (oc 0 q)) j j_1) = qGP k a p q
  · simp only [qGP, ite_zm, qSh_eq, qSh_d]; /-> ⊢ … = qW3 (gch a) (oc 0 p) (oc 0 q) * ∑ x ∈ range (qnb k (cm (oc 0 p))), qco k (cm (oc 0 p)) (oi 0 p) x * ∑ h ∈ range (qnb k (cm (oc 0 q))), qco k (cm (oc 0 q)) (oi 0 q) h * qS k a (cm (oc 0 p)) (cm (oc 0 q)) x h -/ sums
theorem has_S0 (a x y g h) : Has1 (GG a) (fun f => Dot (ya x g) f * Dot (ya y h) f) (qW3 (gch a) x y * qS 0 a (cm x) (cm y) g h) :=
  cg1 (has_S 0 a x y g h) (fun f hf => by rw [KU, if_pos rfl, Bil_gs0 (tr_ya _ _) (tr_ya _ _) hf]) rfl
end Z
end
end

-- Module Pot
section
noncomputable section
set_option maxHeartbeats 200000
namespace Z
open Real Finset QM Numerics
open MeasureTheory
theorem int_Gss (s t : Finset ℕ) (c a d b : ℕ → ℝ) (z w : ℕ → Space) (ha : ∀ i, 0 < a i) (hb : ∀ i, 0 < b i) :
    ∫ y, (∑ i ∈ s, c i * Gs (a i) (z i) y) * ∑ j ∈ t, d j * Gs (b j) (w j) y = ∑ i ∈ s, ∑ j ∈ t, c i * d j * (gvol (a i) (b j) * gs (gred (a i) (b j)) (z i - w j)) := by
  have I (i j) : Integrable fun y => c i * d j * (Gs (a i) (z i) y * Gs (b j) (w j) y) := (trial_mul (trial_Gs (ha i) (z i)) (trial_Gs (hb j) (w j))).rapid.integrable.const_mul _
  simp only [sum_mul_sum, mul_mul_mul_comm (c _) (Gs _ _ _)]
  --> ⊢ ∫ (y : Space), ∑ x ∈ s, ∑ x_1 ∈ t, c x * d x_1 * (Gs (a x) (z x) y * Gs (b x_1) (w x_1) y) = …
  rw [integral_finset_sum _ fun i _ => integrable_finset_sum _ fun j _ => I i j]; refine sum_congr rfl fun i _ => ?_
  --> i : ℕ;  x✝ : i ∈ s
  --> ⊢ ∫ (a_1 : Space), ∑ i_1 ∈ t, c i * d i_1 * (Gs (a i) (z i) a_1 * Gs (b i_1) (w i_1) a_1) = …
  rw [integral_finset_sum _ fun j _ => I i j]; refine sum_congr rfl fun j _ => ?_
  --> j : ℕ;  x✝ : j ∈ t  ⊢ ∫ (a_1 : Space), c i * d j * (Gs (a i) (z i) a_1 * Gs (b j) (w j) a_1) = …
  rw [integral_const_mul, int_Gs2 (add_pos (ha i) (hb j))]
theorem sum_dm (m n : ℕ) (f : ℕ → ℕ → ℝ) : ∑ A ∈ range m, ∑ t ∈ range n, f A t = ∑ t ∈ range (m * n), f (t / n) (t % n) := by
  induction m with
  | zero => simp
  | succ m ih =>
    rw [sum_range_succ, ih, Nat.succ_mul, sum_range_add]; refine congrArg _ (sum_congr rfl fun t ht => ?_); rw [mem_range] at ht
    rw [mul_comm m, Nat.mul_add_div (by omega), Nat.mul_add_mod, Nat.div_eq_of_lt ht, Nat.mod_eq_of_lt ht, add_zero]
theorem ons_le (x : Config 13) : ∑ i, (Wk 7 (x i) - (∑ t ∈ range nK, exp (klw t)) / 2) - kons / 2 ≤ ∑ i, ∑ j ∈ Iio i, KO (x i - x j) := by
  have pk : PosKernel fun x y : Space => KO (x - y) := PosKernel.sum fun t _ => (posKernel_gaussian (exp_pos _).le).const_mul (exp_pos _).le
  have I : Integrable fun y => ∑ A ∈ range 3, onw A * Gs (exp (onl A)) (ctr (onc A)) y := integrable_finset_sum _ fun A _ => (trial_Gs (exp_pos _) _).rapid.integrable.const_mul _
  have W := Wk_G0 (w := 7) (by omega) (by omega)
  --> W : Wk 7 = G0 7
  have e1 (x) : ∫ y, KO (x - y) * ∑ A ∈ range 3, onw A * Gs (exp (onl A)) (ctr (onc A)) y = Wk 7 x := by
    have k (y) : KO (x - y) = ∑ t ∈ range nK, exp (klw t) * Gs (exp (kla t)) x y := by simp only [KO, Gs, norm_sub_rev x y]
    simp only [mul_comm (KO _)]; simp only [k]
    --> ⊢ ∫ (y : Space), (∑ A ∈ range 3, …) * ∑ t ∈ range nK, rexp (klw t) * Gs (rexp (kla t)) x y = Wk 7 x
    rw [int_Gss _ _ _ _ _ _ _ (fun _ => x) (fun _ => exp_pos _) fun _ => exp_pos _, sum_dm, W]
    --> ⊢ ∑ t ∈ range (3 * nK), onw (t / nK) * rexp (klw (t % nK)) * (gvol (rexp (onl (t / nK))) (rexp (kla (t % nK))) * gs (gred (rexp (onl (t / nK))) (rexp (kla (t % nK)))) (ctr (onc (t / nK)) - x)) = G0 7 x
    simp only [G0, g0n, g0w, g0a, g0c, if_true, lt_irrefl, if_false, gvol, gs, gred, norm_sub_rev x, mul_assoc]
  have e2 : ∫ y, (∑ A ∈ range 3, onw A * Gs (exp (onl A)) (ctr (onc A)) y) * Wk 7 y = kons := by
    have n (A B) : ‖ctr A - ctr B‖ ^ 2 = (A - B) ^ 2 := by simp [EuclideanSpace.norm_sq_eq, Fin.sum_univ_three, ctr]
    rw [W]; refine (int_Gss _ (range (g0n 7)) _ _ (g0w 7) (g0a 7) _ (fun t => ctr (g0c 7 t)) (fun _ => exp_pos _) fun t => ?_).trans ?_
    --> t : ℕ  ⊢ 0 < g0a 7 t
    · simp only [g0a, if_true, lt_irrefl, if_false]; positivity
    --> ⊢ ∑ i ∈ range 3, ∑ j ∈ range (g0n 7), onw i * g0w 7 j * (gvol (rexp (onl i)) (g0a 7 j) * gs (gred (rexp (onl i)) (g0a 7 j)) (ctr (onc i) - ctr (g0c 7 j))) = kons
    · simp only [kons, gs, n]
  have k := pk.onsager_density (C := ∑ t ∈ range nK, exp (klw t)) (Continuous.measurable (by unfold KO; fun_prop)) (fun x y => (abs_sum_le_sum_abs _ _).trans (sum_le_sum fun t _ => by
    --> x y : Space;  t : ℕ;  x✝ : t ∈ range nK
    --> ⊢ |rexp (klw t) * rexp (-rexp (kla t) * ‖x - y‖ ^ 2)| ≤ rexp (klw t)
    rw [abs_mul, abs_exp]; exact mul_le_of_le_one_right (exp_pos _).le (gs_le (exp_pos (kla t)).le (x - y)))) I x
  --> k : ∑ i, (∫ (y : Space), KO (x i - y) * ∑ A ∈ range 3, onw A * Gs (rexp (onl A)) (ctr (onc A)) y ∂volume - KO (x i - x i) / 2) - (∫ (y : Space), (∑ A ∈ range 3, onw A * Gs (rexp (onl A)) (ctr (onc A)) y) * ∫ (z : Space), KO (y - z) * ∑ A ∈ range 3, onw A * Gs (rexp (onl A)) (ctr (onc A)) z ∂volume ∂volume) / 2 ≤ ∑ i, ∑ j < i, KO (x i - x j)
  have z : KO 0 = ∑ t ∈ range nK, exp (klw t) := by simp [KO]
  simpa only [e1, e2, sub_self, z] using k
def VV0 : Fn := fun x => Vn x + Wk 7 x - pmu
theorem weight_VV0 : Weight VV0 := (weight_Vn.add (weight_Wk 7)).sub (Weight.const _)
theorem pot_le (x : Config 13) : kE0 + ∑ i, VV0 (x i) + 1 / 2 * ∑ i, ∑ j ∈ Iio i, (WW (x i - x j) + WW (x j - x i)) ≤ (molecule 13 7 nuclei).potential x := by
  have k := ons_le x
  --> k : ∑ i, (Wk 7 (x i) - (∑ t ∈ range nK, rexp (klw t)) / 2) - kons / 2 ≤ ∑ i, ∑ j < i, KO (x i - x j)
  have w (a b : Space) : WW (a - b) + WW (b - a) = 2 * (1 / ‖a - b‖ - KO (a - b) + pdl) := by simp only [WW, KO, norm_sub_rev b a]; /-> ⊢ 1 / ‖a - b‖ - ∑ t ∈ range nK, rexp (klw t) * rexp (-rexp (kla t) * ‖a - b‖ ^ 2) + pdl + (1 / ‖a - b‖ - ∑ x ∈ range nK, rexp (klw x) * rexp (-rexp (kla x) * ‖a - b‖ ^ 2) + pdl) = 2 * (1 / ‖a - b‖ - ∑ t ∈ range nK, rexp (klw t) * rexp (-rexp (kla t) * ‖a - b‖ ^ 2) + pdl) -/ ring
  have c : ∑ i : Fin 13, ∑ j ∈ Iio i, pdl = 78 * pdl := by
    simp only [sum_const, Fin.card_Iio, nsmul_eq_mul, ← sum_mul, ← Nat.cast_sum]; rw [show ∑ i : Fin 13, i.1 = 78 by decide]; /-> ⊢ ↑78 * pdl = 78 * pdl -/ norm_num
  have d (c : ℝ) : ∑ i : Fin 13, c = 13 * c := by simp
  simp only [w, ← mul_sum]; simp only [sum_sub_distrib, d] at k
  --> k : ∑ x_1, Wk 7 (x x_1) - 13 * ((∑ t ∈ range nK, rexp (klw t)) / 2) - kons / 2 ≤ ∑ i, ∑ j < i, KO (x i - x j)
  --> ⊢ kE0 + ∑ i, VV0 (x i) + 1 / 2 * (2 * ∑ i, ∑ i_1 < i, (1 / ‖x i - x i_1‖ - KO (x i - x i_1) + pdl)) ≤ (molecule 13 7 nuclei).potential x
  simp only [molecule, _root_.coulomb, enuc_eq, kE0, VV0, ← Vn_eq, sum_add_distrib, sum_sub_distrib, sum_neg_distrib, c, d]; linarith
theorem weight_WW (N) (i j : Fin N) : Weight fun x : Config N => WW (x i - x j) := by
  by_cases e : i = j
  --> e : i = j
  · simp only [e, sub_self]; /-> ⊢ Weight fun x => WW 0 -/ exact Weight.const _
  --> e : ¬i = j
  have a : Weight fun x : Config N => 1 / ‖x i - x j‖ := by fun_prop (disch := assumption)
  refine (a.sub (Weight.sum _ fun t _ => Weight.const_mul ?_ _)).add (Weight.const _)
  --> t : ℕ;  x✝ : t ∈ range nK  ⊢ Weight fun x => rexp (-rexp (kla t) * ‖x i - x j‖ ^ 2)
  exact (Weight.const 1).mono (Continuous.aestronglyMeasurable (by fun_prop)) fun x => by simpa [gs] using gs_le (exp_pos (kla t)).le (x i - x j)
theorem Ov_VV0 {u} (hu : Trial u) : Ov VV0 u u = Ov Vn u u + Ov (Wk 7) u u - pmu * Dot u u :=
  (hasI_Ov weight_VV0 hu hu).eq (((hasI_Ov weight_Vn hu hu).add (hasI_Ov (weight_Wk 7) hu hu)).sub ((hasI_Dot hu hu).mul pmu)) (.of_forall fun x => by unfold VV0; /-> ⊢ (Vn x + Wk 7 x - pmu) * (u x * u x) = Vn x * (u x * u x) + Wk 7 x * (u x * u x) - pmu * (u x * u x) -/ ring)
end Z
end
end

-- Module Gm
section
noncomputable section
set_option maxHeartbeats 200000
namespace Z
open Real Finset QM Numerics
open MeasureTheory
theorem has_T2 (w a b) : Has2 (GG a) (GG b) (fun f => FR (qN 0) f.1 f.2 * FR (qN w) f.1 f.2) (qT2 w a b) := by
  refine (HG.sum (range 13) fun x _ => HG.sum (range 13) fun y _ => HG.sum (range (ny (cm x))) fun g _ => HG.sum (range (ny (cm x))) fun g' _ => HG.sum (range (ny (cm y))) fun h _ =>
    HG.sum (range (ny (cm y))) fun h' _ => (has_prod (has_S0 a x y g h) (has_S0 b x y g' h')).mul (qN 0 (cm x) g g' * qN w (cm y) h h')).cg (fun _ _ => ?_) ?_
  --> x✝¹ : ℕ × ℕ;  x✝ : Space × Space  ⊢ (long)
  · simp only [FR_apply]; rw [sum_mul_sum]; refine sc1 fun x _ => sc1 fun y _ => ?_; /-> x : ℕ;  x✝¹ : x ∈ range 13;  y : ℕ;  x✝ : y ∈ range 13  ⊢ (long) -/ sums
  --> ⊢ ∑ j ∈ range 13, ∑ j_1 ∈ range 13, ∑ j_2 ∈ range (ny (cm j)), ∑ j_3 ∈ range (ny (cm j)), ∑ j_4 ∈ range (ny (cm j_1)), ∑ j_5 ∈ range (ny (cm j_1)), qN 0 (cm j) j_2 j_3 * qN w (cm j_1) j_4 j_5 * (qW3 (gch a) j j_1 * qS 0 a (cm j) (cm j_1) j_2 j_4 * (qW3 (gch b) j j_1 * qS 0 b (cm j) (cm j_1) j_3 j_5)) = qT2 w a b
  · simp only [qT2, ite_zm, q2A_eq, q2A_d, q2B_eq, q2B_d]; refine sc1 fun x _ => sc1 fun y _ => ?_; sums
theorem prim2 {ι : Type} (s : Finset ι) (w) {q : ι → ℝ} (hq : ∀ u, 0 ≤ q u) {c d j i} {L : Fn × Fn → ℝ} {y y' : Fn} (b1 : FockSpace.Bounded y) (b2 : FockSpace.Bounded y')
    (t1 : Trial (sg c j * y)) (t2 : Trial (sg d i * y')) (e : ∀ z z', L (gpt c j z, gpt d i z') = GK s w q (z - z') * (y z * y' z')) {v} (hv : Bil (GK s w q) (sg c j * y) (sg d i * y') = v) : P2 c d j i L v :=
  HG.one (F := fun z : Space × Space => GK s w q (z.1 - z.2) * (y z.1 * y' z.2)) ((trial_sg c j).rapid.integrable.mul_prod (trial_sg d i).rapid.integrable)
    (((bd_GK s w hq).comp (measurable_fst.sub measurable_snd)).mul ((b1.comp measurable_fst).mul (b2.comp measurable_snd))) (fun z => e z.1 z.2)
    (by rw [← hv, Bil_prod (ker_GK s w hq).1 t1 t2]; congr 1; ext z; simp only [Pi.mul_apply]; /-> z : Space × Space  ⊢ sg c j z.1 * sg d i z.2 * (GK s w q (z.1 - z.2) * (y z.1 * y' z.2)) = GK s w q (z.1 - z.2) * (sg c j z.1 * y z.1 * (sg d i z.2 * y' z.2)) -/ ring)
theorem Bil_sg {q} (hq : 0 ≤ q) (c d j i) : Bil (gs q) (sg c j) (sg d i) = (if c = d then 1 else 0) * qgg (cm c) j (cm d) i q := by
  have : Pair (Bil (gs q)) fun p r z k => gvol p r * Fg (gred p r) q z k := (ker_gauss hq).pair
  have := this (qb_pos (cm c) j) (qb_pos (cm d) i)
  --> this : ∀ (P Q : ℝ) (m : ℕ) (ζ : ℂ) (n v m' : ℕ) (ζ' : ℂ) (n' v' : ℕ), ((Bil (gs q)) (Lam (qb (cm c) j) P m ζ n v)) (Lam (qb (cm d) i) Q m' ζ' n' v') = wt m m' ζ ζ' * ((-1) ^ (m + v') * RR ((fun p r z k => gvol p r * Fg (gred p r) q z k) (qb (cm c) j) (qb (cm d) i) (P - Q)) (P - Q) (m + n + n') (v + v'))
  simp only [sg, sgm, AO, form_sum, this, wt_cz, qgg, rrg, RR, axR, Fg_eq, qsg]; sums
theorem prim0 {ι : Type} (s : Finset ι) (w) {q : ι → ℝ} (hq : ∀ u, 0 ≤ q u) {c d j i} {L : Fn × Fn → ℝ} (e : ∀ z z', L (gpt c j z, gpt d i z') = GK s w q (z - z')) {v}
    (hv : ∑ u ∈ s, w u * qgg (cm c) j (cm d) i (q u) = v) : P2 c d j i L (if c = d then v else 0) := by
  have t (c j) : Trial (sg c j * 1) := by rw [mul_one]; /-> ⊢ Trial (sg c j) -/ exact trial_sg c j
  refine prim2 s w hq (y := 1) (y' := 1) (.const 1) (.const 1) (t c j) (t d i) (fun z z' => by simp only [e, Pi.one_apply, mul_one]) ?_
  --> ⊢ ((Bil (GK s w q)) (sg c j * 1)) (sg d i * 1) = if c = d then v else 0
  rw [Bil_GK s w hq (t _ _) (t _ _)]; simp only [mul_one, Bil_sg (hq _)]; /-> ⊢ ∑ x ∈ s, w x * ((if c = d then 1 else 0) * qgg (cm c) j (cm d) i (q x)) = if c = d then v else 0 -/ split_ifs <;> simp [hv]
def KB (k : ℕ) : Form := if k = 0 then pth⁻¹ • R0 else (1 / 4 : ℝ) • Dot
theorem Bil_Ng {t} (h : 0 < t) {f g : Fn} (hf : Trial f) (hg : Trial g) : Bil (Ng t 0) f g = gnrm t * Bil (gs (1 / t)) f g := by
  have : Ng t 0 = GK (univ : Finset Unit) (fun _ => gnrm t) fun _ => 1 / t := by ext x; simp only [Ng, GK, gs, Fintype.sum_unique, sub_zero, one_div t]; /-> x : Space  ⊢ nrm t * rexp (-t⁻¹ * ‖x‖ ^ 2) = gnrm t * rexp (-t⁻¹ * ‖x‖ ^ 2) -/ rfl
  --> this : Ng t 0 = GK univ (fun x => gnrm t) fun x => 1 / t
  rw [this, Bil_GK _ _ (fun _ => by positivity) hf hg, Fintype.sum_unique]
theorem KB_comm (k) {f g : Fn} (hf : Trial f) (hg : Trial g) : KB k f g = KB k g f := by
  have this (t) : Bil (Ng (exp t) 0) f g = Bil (Ng (exp t) 0) g f := by
    rw [Bil_Ng (exp_pos t) hf hg, Bil_Ng (exp_pos t) hg hf, Bil_comm (w_gs (by positivity)) (fun x => by simp only [gs, norm_neg]) hf hg]
  unfold KB R0; /-> ⊢ ((if k = 0 then pth⁻¹ • (∑ j ∈ range nR, rwt j • Bil (Ng (rexp (rlt j)) 0) + rde • Dot) else (1 / 4) • Dot) f) g = ((if k = 0 then pth⁻¹ • (∑ j ∈ range nR, rwt j • Bil (Ng (rexp (rlt j)) 0) + rde • Dot) else (1 / 4) • Dot) g) f -/ split_ifs <;> simp only [LinearMap.sum_apply, LinearMap.smul_apply, LinearMap.add_apply, this, Dot_comm f g]
theorem qke_nn (M j N i u) : 0 ≤ qke M j N i u := gred_nn (qe_pos _ _).le (by unfold qkx; split_ifs; /-> h✝ : u = 0  ⊢ 0 ≤ qe N i -/ exacts [(qe_pos _ _).le, gred_nn (by positivity) (qe_pos _ _).le])
theorem KB_pt (k c d j i z w) : KB k (gpt c j z) (gpt d i w) = GK (range (qkn k)) (qkw k (cm c) j (cm d) i) (qke (cm c) j (cm d) i) (z - w) := by
  have h1 := qe_pos (cm c) j; have h2 := qe_pos (cm d) i
  --> h1 : 0 < qe (cm c) j;  h2 : 0 < qe (cm d) i
  have e1 := (Dot_eq (trial_Gs h1 z) (trial_Gs h2 w)).trans (int_Gs2 (add_pos h1 h2) z w)
  --> e1 : (Dot (Gs (qe (cm c) j) z)) (Gs (qe (cm d) i) w) = gvol (qe (cm c) j) (qe (cm d) i) * gs (gred (qe (cm c) j) (qe (cm d) i)) (z - w)
  have e2 (t) := (Bil_Ng (exp_pos t) (trial_Gs h1 z) (trial_Gs h2 w)).trans (congrArg _ (Bil_Gs (by positivity) h1 h2 z w))
  --> e2 : ∀ (t : ℝ), ((Bil (Ng (rexp t) 0)) (Gs (qe (cm c) j) z)) (Gs (qe (cm d) i) w) = gnrm (rexp t) * (gvol (1 / rexp t) (qe (cm d) i) * gvol (qe (cm c) j) (gred (1 / rexp t) (qe (cm d) i)) * gs (gred (qe (cm c) j) (gred (1 / rexp t) (qe (cm d) i))) (z - w))
  simp only [gpt_eq]; bil
  --> ⊢ qn (cm d) i * (qn (cm c) j * ((KB k) (Gs (qe (cm c) j) z)) (Gs (qe (cm d) i) w)) = …
  by_cases h : k = 0
  --> h : k = 0
  · simp only [KB, GK, qkn, qkw, qke, qkx, if_pos h, R0, LinearMap.sum_apply, LinearMap.smul_apply, LinearMap.add_apply, e1, e2, sum_range_succ' _ nR, Nat.add_one_ne_zero, if_false, if_true, Nat.add_sub_cancel, smul_eq_mul, mul_add]
    refine congrArg₂ _ ?_ ?_ <;> sums
  --> h : ¬k = 0
  · simp only [KB, GK, qkn, qkw, qke, qkx, if_neg h, LinearMap.smul_apply, e1, sum_range_one, if_true, smul_eq_mul]; /-> ⊢ qn (cm d) i * (qn (cm c) j * (1 / 4 * (gvol (qe (cm c) j) (qe (cm d) i) * gs (gred (qe (cm c) j) (qe (cm d) i)) (z - w)))) = qn (cm c) j * qn (cm d) i * gvol (qe (cm c) j) (qe (cm d) i) * (1 / 4) * gs (gred (qe (cm c) j) (qe (cm d) i)) (z - w) -/ ring
theorem gs_add (a b x) : gs (a + b) x = gs a x * gs b x := by simp only [gs, ← exp_add]; congr 1; ring
theorem primT0 (k c d j i) : P2 c d j i (fun f => KB 0 f.1 f.2 * KB k f.1 f.2) (qT0 k c d j i) := by
  simp only [qT0]
  --> ⊢ P2 c d j i … (if c = d then ∑ u ∈ range (qkn 0), qkw 0 (cm c) j (cm d) i u * ∑ v ∈ range (qkn k), qkw k (cm c) j (cm d) i v * qgg (cm c) j (cm d) i (qke (cm c) j (cm d) i u + qke (cm c) j (cm d) i v) else 0)
  refine prim0 (range (qkn 0) ×ˢ range (qkn k)) (fun u => qkw 0 (cm c) j (cm d) i u.1 * qkw k (cm c) j (cm d) i u.2) (fun u => add_nonneg (qke_nn (cm c) j (cm d) i u.1) (qke_nn (cm c) j (cm d) i u.2)) (fun z w => ?_) ?_
  --> z w : Space
  --> ⊢ ((KB 0) (gpt c j z, gpt d i w).1) (gpt c j z, gpt d i w).2 * ((KB k) (gpt c j z, gpt d i w).1) (gpt c j z, gpt d i w).2 = GK (range (qkn 0) ×ˢ range (qkn k)) (fun u => qkw 0 (cm c) j (cm d) i u.1 * qkw k (cm c) j (cm d) i u.2) (fun u => qke (cm c) j (cm d) i u.1 + qke (cm c) j (cm d) i u.2) (z - w)
  · simp only [KB_pt, GK, sum_product, gs_add]; /-> ⊢ (∑ u ∈ range (qkn 0), qkw 0 (cm c) j (cm d) i u * gs (qke (cm c) j (cm d) i u) (z - w)) * ∑ u ∈ range (qkn k), qkw k (cm c) j (cm d) i u * gs (qke (cm c) j (cm d) i u) (z - w) = ∑ x ∈ range (qkn 0), ∑ x_1 ∈ range (qkn k), qkw 0 (cm c) j (cm d) i x * qkw k (cm c) j (cm d) i x_1 * (gs (qke (cm c) j (cm d) i x) (z - w) * gs (qke (cm c) j (cm d) i x_1) (z - w)) -/ sums
  --> ⊢ ∑ u ∈ range (qkn 0) ×ˢ range (qkn k), qkw 0 (cm c) j (cm d) i u.1 * qkw k (cm c) j (cm d) i u.2 * qgg (cm c) j (cm d) i (qke (cm c) j (cm d) i u.1 + qke (cm c) j (cm d) i u.2) = …
  · simp only [sum_product]; /-> ⊢ ∑ x ∈ range (qkn 0), ∑ x_1 ∈ range (qkn k), qkw 0 (cm c) j (cm d) i x * qkw k (cm c) j (cm d) i x_1 * qgg (cm c) j (cm d) i (qke (cm c) j (cm d) i x + qke (cm c) j (cm d) i x_1) = … -/ sums
theorem primUG (c d j i) : P2 c d j i (fun f => Bil UU (f.1 * f.2) (f.1 * f.2)) (qUG c d j i) := by
  have h1 := qe_pos (cm c) j; have h2 := qe_pos (cm d) i; have h := add_pos h1 h2; have g := (gred_pos h1 h2).le
  --> h1 : 0 < qe (cm c) j;  h2 : 0 < qe (cm d) i;  h : 0 < qe (cm c) j + qe (cm d) i
  --> g : 0 ≤ gred (qe (cm c) j) (qe (cm d) i)
  simp only [qUG]
  --> ⊢ P2 c d j i … (if c = d then ((qn (cm c) j * qn (cm d) i) ^ 2 * ∑ u ∈ range nU, uw u * (gvol (ua u) (qe (cm c) j + qe (cm d) i) * gvol (qe (cm c) j + qe (cm d) i) (gred (ua u) (qe (cm c) j + qe (cm d) i)))) * qgg (cm c) j (cm d) i (gred (qe (cm c) j) (qe (cm d) i) + gred (qe (cm c) j) (qe (cm d) i)) else 0)
  refine prim0 (univ : Finset Unit) (fun _ => (qn (cm c) j * qn (cm d) i) ^ 2 * ∑ u ∈ range nU, uw u * (gvol (ua u) (qe (cm c) j + qe (cm d) i) * gvol (qe (cm c) j + qe (cm d) i) (gred (ua u) (qe (cm c) j + qe (cm d) i))))
    (fun _ => add_nonneg g g) (fun z w => ?_) (Fintype.sum_unique _)
  --> z w : Space
  --> ⊢ ((Bil UU) ((gpt c j z, gpt d i w).1 * (gpt c j z, gpt d i w).2)) ((gpt c j z, gpt d i w).1 * (gpt c j z, gpt d i w).2) = GK univ (fun x => (qn (cm c) j * qn (cm d) i) ^ 2 * …) (fun x => gred (qe (cm c) j) (qe (cm d) i) + gred (qe (cm c) j) (qe (cm d) i)) (z - w)
  obtain ⟨y, e⟩ : ∃ y, Gs (qe (cm c) j) z * Gs (qe (cm d) i) w = gs (gred (qe (cm c) j) (qe (cm d) i)) (z - w) • Gs (qe (cm c) j + qe (cm d) i) y := ⟨_, funext (Gs_mul h z w)⟩
  simp only [gpt_eq, smul_mul_smul_comm, e]; bil
  --> ⊢ qn (cm c) j * qn (cm d) i * (gs (gred (qe (cm c) j) (qe (cm d) i)) (z - w) * (qn (cm c) j * qn (cm d) i * (gs (gred (qe (cm c) j) (qe (cm d) i)) (z - w) * ((Bil UU) (Gs (qe (cm c) j + qe (cm d) i) y)) (Gs (qe (cm c) j + qe (cm d) i) y)))) = …
  rw [show UU = GK (range nU) uw ua from rfl, Bil_GK _ _ ua_nonneg (trial_Gs h y) (trial_Gs h y)]
  --> ⊢ qn (cm c) j * qn (cm d) i * (… * (qn (cm c) j * qn (cm d) i * (… * ∑ u ∈ range nU, uw u * ((Bil (gs (ua u))) (Gs (qe (cm c) j + qe (cm d) i) y)) (Gs (qe (cm c) j + qe (cm d) i) y)))) = …
  have z0 (a) : gs a 0 = 1 := by simp [gs]
  simp only [Bil_Gs (ua_nonneg _) h h, sub_self, z0, mul_one, GK, Fintype.sum_unique, gs_add]; /-> ⊢ qn (cm c) j * qn (cm d) i * (… * (qn (cm c) j * qn (cm d) i * (… * ∑ x ∈ range nU, uw x * (gvol (ua x) (qe (cm c) j + qe (cm d) i) * gvol (qe (cm c) j + qe (cm d) i) (gred (ua x) (qe (cm c) j + qe (cm d) i)))))) = ((qn (cm c) j * qn (cm d) i) ^ 2 * …) * (gs (gred (qe (cm c) j) (qe (cm d) i)) (z - w) * gs (gred (qe (cm c) j) (qe (cm d) i)) (z - w)) -/ ring
def bk0 (k M N j i m jf jg g h : ℕ) : ℝ := ∑ n ∈ range (qL M j jf m g / 2 + 1), ∑ v ∈ range (qL M j jf m g - 2 * n + 1), qE M j 0 jf m g n v *
  ∑ x ∈ range (qL N i jg m h / 2 + 1), ∑ y ∈ range (qL N i jg m h - 2 * x + 1), qE N i 0 jg m h x y * ((-1) ^ (M + m - 2 * jf + y) *
  RR (fun l => gvol (qsp M j 0 (ash 0 m g)) (qsp N i 0 (ash 0 m h)) * ∑ u ∈ range (qkn k), qkw k M j N i u * Fg (gred (qsp M j 0 (ash 0 m g)) (qsp N i 0 (ash 0 m h))) (qke M j N i u) (qsP M j 0 (ash 0 m g) - qsP N i 0 (ash 0 m h)) l)
  (qsP M j 0 (ash 0 m g) - qsP N i 0 (ash 0 m h)) (M + m - 2 * jf + n + x) (v + y))
theorem ite_guard (p : Prop) [Decidable p] (a : ℝ) : (if p then (if p then a else 0) else a) = a := by split_ifs <;> rfl
theorem row_eq (n v K B : ℕ) (e r : ℕ → ℕ → ℝ) : (if 2 * n + v + K ≤ B then ∑ x ∈ range (K / 2 + 1), ∑ y ∈ range (K - 2 * x + 1), (if 2 * x + y ≤ K then e x y else 0) * (if 2 * (n + x) + (v + y) ≤ B then r x y else 0)
    else ∑ x ∈ range (K / 2 + 1), ∑ y ∈ range (K - 2 * x + 1), e x y * r x y) = ∑ x ∈ range (K / 2 + 1), ∑ y ∈ range (K - 2 * x + 1), e x y * r x y := by
  split_ifs; swap; /-> h✝ : ¬2 * n + v + K ≤ B  ⊢ ∑ x ∈ range (K / 2 + 1), ∑ y ∈ range (K - 2 * x + 1), e x y * r x y = ∑ x ∈ range (K / 2 + 1), ∑ y ∈ range (K - 2 * x + 1), e x y * r x y -/ rfl
  --> h✝ : 2 * n + v + K ≤ B  ⊢ (∑ x ∈ range (K / 2 + 1), …) = …
  refine sum_congr rfl fun x hx => sum_congr rfl fun y hy => ?_; rw [mem_range] at hx hy; /-> x : ℕ;  hx : x < K / 2 + 1;  y : ℕ;  hy : y < K - 2 * x + 1  ⊢ ((if 2 * x + y ≤ K then e x y else 0) * if 2 * (n + x) + (v + y) ≤ B then r x y else 0) = e x y * r x y -/ rw [if_pos (by omega), if_pos (by omega)]
theorem qT1_eq (k w c d j i) : ∑ m ∈ range 7, ∑ jf ∈ range 7, ∑ jg ∈ range 7, qWm c d m jf jg * ∑ g ∈ range (ny m), ∑ h ∈ range (ny m), qN w m g h * bk0 k (cm c) (cm d) j i m jf jg g h = qT1 k w c d j i := by
  have e (a z : ℝ) : exp (-2 * a * (z ^ 2 / 2)) = exp (-a * z ^ 2) := by congr 1; /-> ⊢ -2 * a * (z ^ 2 / 2) = -a * z ^ 2 -/ ring
  simp (maxSteps := 10000000) only [qT1, ite_guard, row_eq, ite_zm, e]
  refine sc1 fun m _ => sc1 fun jf _ => sc1 fun jg _ => congrArg _ (sc1 fun g _ => ?_)
  --> m : ℕ;  x✝³ : m ∈ range 7;  jf : ℕ;  x✝² : jf ∈ range 7;  jg : ℕ;  x✝¹ : jg ∈ range 7;  g : ℕ
  --> x✝ : g ∈ range (ny m)  ⊢ (long)
  simp only [bk0, RR, axR, Fg_eq, qsg]; sums
theorem qWm_sum (c d) (F : ℕ → ℕ → ℕ → ℝ) : ∑ m ∈ range 7, ∑ jf ∈ range 7, ∑ jg ∈ range 7, qWm c d m jf jg * F m jf jg = ∑ x ∈ range 13, ∑ e ∈ range 2, ∑ f ∈ range 2, qW1 c d x e f * F (cm x) (qjf e c x) (qjf f d x) := by
  simp only [qWm, sum_mul]; refine sc4 fun x hx => sc4 fun e he => sc4 fun f hf => ?_
  --> x : ℕ;  hx : x ∈ range 13;  e : ℕ;  he : e ∈ range 2;  f : ℕ;  hf : f ∈ range 2
  --> ⊢ ∑ a ∈ range 7, ∑ b ∈ range 7, ∑ c_1 ∈ range 7, (if cm x = a ∧ qjf e c x = b ∧ qjf f d x = c_1 then qW1 c d x e f else 0) * F a b c_1 = …
  have h := cm_lt hx; have h1 : qjf e c x < 7 := by have := qjf_le he c x; /-> h : cm x < 7;  this : qjf e c x ≤ min (cm c) (cm x) -/ omega
  --> h : cm x < 7
  have h2 : qjf f d x < 7 := by have := qjf_le hf d x; /-> this : qjf f d x ≤ min (cm d) (cm x) -/ omega
  simp only [ite_and, ite_mul, zero_mul, sum_ite_irrel, sum_const_zero, sum_ite_eq, mem_range, h, h1, h2, if_true]
theorem primT1 (k w c d j i) : P2 c d j i (fun f => KB k f.1 f.2 * FR (qN w) f.1 f.2) (qT1m j i k w c d 0) := by
  have e1 (M j) : qe M j = qve M j 0 := by simp [qve, qux]
  have e2 (c j) : sg c j = sgm c j (qvb (cm c) j 0) := by rw [qvb, ← e1, sub_self, add_zero, one_div_one_div]; /-> ⊢ sg c j = sgm c j (qb (cm c) j) -/ rfl
  have p (x g h) : P2 c d j i (fun f => KB k f.1 f.2 * (Dot (ya x g) f.1 * Dot (ya x h) f.2)) (qn (cm c) j * qn (cm d) i * ∑ e ∈ range 2, ∑ f ∈ range 2, qW1 c d x e f * bk0 k (cm c) (cm d) j i (cm x) (qjf e c x) (qjf f d x) g h) := by
    have t (M j g) : Trial (qn M j • sya M j 0 x g) := trials.smul_mem _ (trial_sya _ _ _ _ _)
    refine prim2 (range (qkn k)) (qkw k (cm c) j (cm d) i) (qke_nn (cm c) j (cm d) i) (FockSpace.tame (t (cm c) j g).rapid).bounded (FockSpace.tame (t (cm d) i h).rapid).bounded
      (trial_mul (trial_sg _ _) (t _ _ _)) (trial_mul (trial_sg _ _) (t _ _ _)) (fun z z' => ?_) ?_
    --> z z' : Space
    --> ⊢ ((KB k) (gpt c j z, gpt d i z').1) (gpt c j z, gpt d i z').2 * ((Dot (ya x g)) (gpt c j z, gpt d i z').1 * (Dot (ya x h)) (gpt c j z, gpt d i z').2) = GK (range (qkn k)) (qkw k (cm c) j (cm d) i) (qke (cm c) j (cm d) i) (z - z') * ((qn (cm c) j • sya (cm c) j 0 x g) z * (qn (cm d) i • sya (cm d) i 0 x h) z')
    · simp only [KB_pt]; /-> ⊢ … * ((Dot (ya x g)) (gpt c j z) * (Dot (ya x h)) (gpt d i z')) = GK (range (qkn k)) (qkw k (cm c) j (cm d) i) (qke (cm c) j (cm d) i) (z - z') * … -/ simp only [gpt_eq, map_smul, e1, Dot_ya, Pi.smul_apply]
    --> ⊢ ((Bil (GK (range (qkn k)) (qkw k (cm c) j (cm d) i) (qke (cm c) j (cm d) i))) (sg c j * qn (cm c) j • sya (cm c) j 0 x g)) (sg d i * qn (cm d) i • sya (cm d) i 0 x h) = qn (cm c) j * qn (cm d) i * …
    have this (e f) : Bil (GK (range (qkn k)) (qkw k (cm c) j (cm d) i) (qke (cm c) j (cm d) i)) (sdF c j 0 x g e) (sdF d i 0 x h f) = qW1 c d x e f * bk0 k (cm c) (cm d) j i (cm x) (qjf e c x) (qjf f d x) g h := by
      rw [sdF, sdF, (pair_GK _ _ (qke_nn _ _ _ _)).GF (qsp_pos _ _ _ _) (qsp_pos _ _ _ _), wt_eq, zet_re, zet_re, zet_im, zet_im, qW1, bk0]
    simp only [mul_smul_comm, e2, side, map_smul, map_sum, LinearMap.smul_apply, LinearMap.sum_apply, this, smul_eq_mul]; /-> ⊢ qn (cm d) i * ∑ x_1 ∈ range 2, qn (cm c) j * ∑ x_2 ∈ range 2, qW1 c d x x_2 x_1 * bk0 k (cm c) (cm d) j i (cm x) (qjf x_2 c x) (qjf x_1 d x) g h = … -/ sums
  have q : qT1m j i k w c d 0 = qn (cm c) j * qn (cm d) i * qT1 k w c d j i := by
    simp only [qT1m_eq, qT1m_d]; split_ifs with z; swap; /-> z : ¬qWz c d = 0  ⊢ qn (cm c) j * qn (cm d) i * qT1 k w c d j i = qn (cm c) j * qn (cm d) i * qT1 k w c d j i -/ rfl
    --> z : qWz c d = 0  ⊢ 0 = qn (cm c) j * qn (cm d) i * qT1 k w c d j i
    rw [← qT1_eq, sum_eq_zero fun m hm => sum_eq_zero fun e he => sum_eq_zero fun f hf => ?_, mul_zero]
    --> m : ℕ;  hm : m ∈ range 7;  e : ℕ;  he : e ∈ range 7;  f : ℕ;  hf : f ∈ range 7
    --> ⊢ qWm c d m e f * ∑ g ∈ range (ny m), ∑ h ∈ range (ny m), qN w m g h * bk0 k (cm c) (cm d) j i m e f g h = 0
    unfold qWz at z
    --> z : ∑ m ∈ range 7, ∑ jf ∈ range 7, ∑ jg ∈ range 7, |qWm c d m jf jg| = 0
    have z := (sum_eq_zero_iff_of_nonneg fun _ _ => sum_nonneg fun _ _ => sum_nonneg fun _ _ => abs_nonneg _).1 z m hm
    --> z : ∑ i ∈ range 7, ∑ i_1 ∈ range 7, |qWm c d m i i_1| = 0
    have z := (sum_eq_zero_iff_of_nonneg fun _ _ => sum_nonneg fun _ _ => abs_nonneg _).1 z e he
    --> z : ∑ i ∈ range 7, |qWm c d m e i| = 0
    have z := (sum_eq_zero_iff_of_nonneg fun _ _ => abs_nonneg _).1 z f hf
    --> z : |qWm c d m e f| = 0
    rw [abs_eq_zero.1 z, zero_mul]
  refine (HG.sum (range 13) fun x _ => HG.sum (range (ny (cm x))) fun g _ => HG.sum (range (ny (cm x))) fun h _ => (p x g h).mul (qN w (cm x) g h)).cg (fun _ _ => ?_) ?_
  --> x✝¹ : Unit;  x✝ : Space × Space  ⊢ (long)
  · simp only [FR_apply]; /-> ⊢ ∑ x ∈ range 13, ∑ x_1 ∈ range (ny (cm x)), ∑ x_2 ∈ range (ny (cm x)), qN w (cm x) x_1 x_2 * (((KB k) (gpt c j x✝.1)) (gpt d i x✝.2) * ((Dot (ya x x_1)) (gpt c j x✝.1) * (Dot (ya x x_2)) (gpt d i x✝.2))) = ((KB k) (gpt c j x✝.1)) (gpt d i x✝.2) * ∑ c_1 ∈ range 13, ∑ g ∈ range (ny (cm c_1)), ∑ h ∈ range (ny (cm c_1)), qN w (cm c_1) g h * ((Dot (ya c_1 g)) (gpt c j x✝.1) * (Dot (ya c_1 h)) (gpt d i x✝.2)) -/ sums
  --> ⊢ ∑ j_1 ∈ range 13, ∑ j_2 ∈ range (ny (cm j_1)), ∑ j_3 ∈ range (ny (cm j_1)), qN w (cm j_1) j_2 j_3 * (qn (cm c) j * qn (cm d) i * ∑ e ∈ range 2, ∑ f ∈ range 2, qW1 c d j_1 e f * bk0 k (cm c) (cm d) j i (cm j_1) (qjf e c j_1) (qjf f d j_1) j_2 j_3) = qT1m j i k w c d 0
  · rw [q, ← qT1_eq, qWm_sum]; /-> ⊢ … = qn (cm c) j * qn (cm d) i * ∑ x ∈ range 13, ∑ e ∈ range 2, ∑ f ∈ range 2, qW1 c d x e f * ∑ g ∈ range (ny (cm x)), ∑ h ∈ range (ny (cm x)), qN w (cm x) g h * bk0 k (cm c) (cm d) j i (cm x) (qjf e c x) (qjf f d x) g h -/ sums
theorem FR_qN (w f k) : FR (qN w) f k = (FR (qN0 w) f k + FR (qN0 w) k f) / 2 := by
  simp only [FR_apply, qN_eq, qN_d, add_div, add_mul, sum_add_distrib]; refine congrArg₂ _ ?_ ?_ <;> sums
theorem FR_comm (w f k) : FR (qN w) f k = FR (qN w) k f := by rw [FR_qN, FR_qN, add_comm]
theorem primT1s (k w c d j i) : P2 c d j i (fun f => KB k f.1 f.2 * FR (qN w) f.1 f.2) (qT1s k w c d j i) := by
  unfold qT1s; split_ifs; /-> h✝ : i ≤ j  ⊢ P2 c d j i (fun f => ((KB k) f.1) f.2 * ((FR (qN w)) f.1) f.2) (qT1m j i k w c d 0) -/ exact primT1 k w c d j i
  --> h✝ : ¬i ≤ j  ⊢ P2 c d j i (fun f => ((KB k) f.1) f.2 * ((FR (qN w)) f.1) f.2) (qT1m i j k w d c 0)
  have h := primT1 k w d c i j
  --> h : P2 d c i j (fun f => ((KB k) f.1) f.2 * ((FR (qN w)) f.1) f.2) (qT1m i j k w d c 0)
  refine HG.one ((trial_sg c j).rapid.integrable.mul_prod (trial_sg d i).rapid.integrable) ((h.1 ()).comp measurable_swap)
    (fun z => congrArg₂ _ (KB_comm k (trial_gpt _ _ _) (trial_gpt _ _ _)) (FR_comm _ _ _)) (Eq.trans ?_ ((integral_prod_swap _).trans h.2.2))
  --> ⊢ ∫ (z : Space × Space), sg c j z.1 * sg d i z.2 * … ((fun x z => (gpt d i z.1, gpt c j z.2)) () z.swap) = ∫ (z : Space × Space), ∑ i_1, (fun x z => sg d i z.1 * sg c j z.2) i_1 z.swap * (fun f => ((KB k) f.1) f.2 * ((FR (qN w)) f.1) f.2) ((fun x z => (gpt d i z.1, gpt c j z.2)) i_1 z.swap) ∂volume.prod volume
  simp only [Fintype.sum_unique, Prod.fst_swap, Prod.snd_swap, mul_comm (sg d i _) (sg c j _)]; /-> ⊢ ∫ (z : Space × Space), sg c j z.1 * sg d i z.2 * (((KB k) (gpt d i z.2)) (gpt c j z.1) * ((FR (qN w)) (gpt d i z.2)) (gpt c j z.1)) = ∫ (z : Space × Space), sg c j z.1 * sg d i z.2 * (((KB k) (gpt d i z.2)) (gpt c j z.1) * ((FR (qN w)) (gpt d i z.2)) (gpt c j z.1)) ∂volume.prod volume -/ rfl
theorem lift2 {L} (k a b) (h : ∀ c d j i, P2 c d j i L (qPP k c d j i)) : Has2 (GG a) (GG b) L (qXX k a b) :=
  HG.lift _ (fun i : ℕ × ℕ => qX a i.1 * qX b i.2) (fun i => h (gch a) (gch b) i.1 i.2) (fun _ _ => by simp only [GG, Pi.smul_apply, smul_eq_mul]; ring) (by simp only [qXX, GG, sum_product]; /-> ⊢ ∑ x ∈ range (nq (cm (gch a))), ∑ x_1 ∈ range (nq (cm (gch b))), qX a x * qX b x_1 * qPP k (gch a) (gch b) x x_1 = ∑ j ∈ range (nq (cm (gch a))), qX a j * ∑ i ∈ range (nq (cm (gch b))), qX b i * qPP k (gch a) (gch b) j i -/ sums)
theorem FR_qN0 (a : AON.Facts) (h : ObN.Facts) (w f k) : FR (qN0 w) f k = qNa w * FR rN2 f k + ∑ p : Fin (no 0), Dot (phi p) f * (qNb w (cm (oc 0 p)) (oi 0 p) * Dot (phi p) k + qNc w * Dot (orb 0 p) k) := by
  have := sum_orb a h fun c i => Dot (phi0 c i) f * (qNb w (cm c) i * Dot (phi0 c i) k + qNc w * Dot (mo 0 c i) k)
  --> this : ∑ p ∈ range (no 0), (Dot (phi0 (oc 0 p) (oi 0 p))) f * (qNb w (cm (oc 0 p)) (oi 0 p) * (Dot (phi0 (oc 0 p) (oi 0 p))) k + qNc w * (Dot (mo 0 (oc 0 p) (oi 0 p))) k) = ∑ c ∈ range 13, ∑ i ∈ range (nm 0 (cm c)), (Dot (phi0 c i)) f * (qNb w (cm c) i * (Dot (phi0 c i)) k + qNc w * (Dot (mo 0 c i)) k)
  rw [sum_range] at this; simp only [phi, orb, this, FR_apply]; rw [mul_sum, ← sum_add_distrib]; refine sc1 fun c hc => ?_
  --> this : ∑ i, (Dot (phi0 (oc 0 ↑i) (oi 0 ↑i))) f * (qNb w (cm (oc 0 ↑i)) (oi 0 ↑i) * (Dot (phi0 (oc 0 ↑i) (oi 0 ↑i))) k + qNc w * (Dot (mo 0 (oc 0 ↑i) (oi 0 ↑i))) k) = …
  --> c : ℕ;  hc : c ∈ range 13
  --> ⊢ ∑ g ∈ range (ny (cm c)), ∑ h ∈ range (ny (cm c)), qN0 w (cm c) g h * ((Dot (ya c g)) f * (Dot (ya c h)) k) = ↑(qNa w) * ∑ g ∈ range (ny (cm c)), ∑ h ∈ range (ny (cm c)), rN2 (cm c) g h * ((Dot (ya c g)) f * (Dot (ya c h)) k) + ∑ i ∈ range (nm 0 (cm c)), (Dot (phi0 c i)) f * (qNb w (cm c) i * (Dot (phi0 c i)) k + qNc w * (Dot (mo 0 c i)) k)
  have e (i) : mo 0 c i = _ := (lcb_cut 0 c (h.1.2.2.1 _ (cm_lt hc)).1 (mc 0 (cm c) i)).symm
  --> e : ∀ (i : ℕ), mo 0 c i = lcb 0 0 c (ny (cm c)) fun g => if g < na 0 (cm c) then mc 0 (cm c) i g else 0
  simp only [e, phi0, dot_lcb, qN0_eq, qN0_d, add_mul, mul_add, sum_add_distrib]
  refine congrArg₂ _ ?_ (congrArg₂ _ ?_ ?_) <;> sums
def RF : Form := KB 0 + FR (qN 0)
theorem FR_N0 (f k) : FR (qN0 0) f k = FR rN2 f k := by congr 3; ext m g h; /-> m g h : ℕ  ⊢ qN0 0 m g h = rN2 m g h -/ simp [qN0_eq, qN0_d, qNa, qNb, qNc]
theorem RF_self (f) : RF f f = R0 f f / pth + FR rN2 f f := by simp only [RF, KB, if_true]; bil; rw [FR_qN, FR_N0]; /-> ⊢ pth⁻¹ * (R0 f) f + (((FR rN2) f) f + ((FR rN2) f) f) / 2 = (R0 f) f / pth + ((FR rN2) f) f -/ ring
theorem RF_comm (f g : Fn) (hf : Trial f) (hg : Trial g) : RF f g = RF g f := by unfold RF; bil; /-> ⊢ ((KB 0) f) g + ((FR (qN 0)) f) g = ((KB 0) g) f + ((FR (qN 0)) g) f -/ rw [KB_comm 0 hf hg, FR_comm]
theorem FR_Nw (a : AON.Facts) (h : ObN.Facts) (w f k) : FR (qN w) f k = qNa w * FR (qN 0) f k + ∑ p : Fin (no 0), (qNb w (cm (oc 0 p)) (oi 0 p) * (Dot (phi p) f * Dot (phi p) k) +
    qNc w / 2 * (Dot (phi p) f * Dot (orb 0 p) k + Dot (phi p) k * Dot (orb 0 p) f)) := by
  rw [FR_qN, FR_qN, FR_N0, FR_N0, FR_qN0 a h, FR_qN0 a h, add_add_add_comm, ← sum_add_distrib, add_div]; /-> ⊢ (↑(qNa w) * ((FR rN2) f) k + ↑(qNa w) * ((FR rN2) k) f) / 2 + (∑ x, ((Dot (phi ↑x)) f * (qNb w (cm (oc 0 ↑x)) (oi 0 ↑x) * (Dot (phi ↑x)) k + qNc w * (Dot (orb 0 ↑x)) k) + (Dot (phi ↑x)) k * (qNb w (cm (oc 0 ↑x)) (oi 0 ↑x) * (Dot (phi ↑x)) f + qNc w * (Dot (orb 0 ↑x)) f))) / 2 = ↑(qNa w) * ((((FR rN2) f) k + ((FR rN2) k) f) / 2) + … -/ refine congrArg₂ _ ?_ ?_ <;> sums
theorem orb_dot (a : AON.Facts) (p q : Fin (no 0)) : Dot (orb 0 p) (orb 0 q) = if p = q then 1 else 0 := by
  rw [Dot_eq (trial_orb _ _) (trial_orb _ _), (orbitals_orb a two_pos).overlap p p.2 q q.2]; /-> ⊢ (if ↑p = ↑q then 1 else 0) = if p = q then 1 else 0 -/ simp only [Fin.ext_iff]
theorem gems (a : AON.Facts) (o : ObN.Facts) (h : GmN.Facts) : Gems (α := Fin nG) (κ := Fin (no 0)) (fun p => phi p) (fun p => orb 0 p) RF UU (fun p => exp (qep (cm (oc 0 p)) (oi 0 p))) qla qet
    (fun a x => qGP 0 a x.1 x.2) (fun a x => qGP 1 a x.1 x.2) fun a b => qCC a b := by
  refine ⟨fun a => GG a, fun a => qEx a, fun a x => cg1 (has_GP 0 a x.1 x.2) (fun f hf => ?_) rfl, fun a x => cg1 (has_GP 1 a x.1 x.2) (fun f hf => rfl) rfl, fun b c => ?_, fun b => ?_, (sum_range _).symm.trans_le h.1⟩
  --> a : Fin nG;  x : Fin (no 0) × Fin (no 0);  f : Space → ℝ;  hf : Trial f
  --> ⊢ ((Bil (KU 0)) (ko 0 ↑x.1 * f)) (ko 0 ↑x.2 * f) = (Dot ((fun p => phi ↑p) x.1)) f * (Dot ((fun p => phi ↑p) x.2)) f
  · exact Bil_gs0 (f := phi x.1) (g := phi x.2) (trial_lcb _ _ _ _ _) (trial_lcb _ _ _ _ _) hf
  --> b c : Fin nG
  --> ⊢ Has2 ((fun a => GG ↑a) b) ((fun a => GG ↑a) c) (fun f => ((Bil UU) (f.1 * f.2)) (f.1 * f.2) + 2 / qla * ((RF f.1) f.2 * (Dot ((Fp (PP (fun p => phi ↑p) fun p => orb 0 ↑p)) f.1)) ((Fp (PP (fun p => phi ↑p) fun p => orb 0 ↑p)) f.2))) ((fun a b => qCC ↑a ↑b) b c)
  · have p (c d j i) := (primUG c d j i).add ((((primT0 1 c d j i).add (primT1s 0 1 c d j i)).add (primT1s 1 0 c d j i)).mul (2 / qla))
    --> p : ∀ (c d j i : ℕ), HG univ (fun x z => sg c j z.1 * sg d i z.2) (fun x z => (gpt c j z.1, gpt d i z.2)) (fun f => ((Bil UU) (f.1 * f.2)) (f.1 * f.2) + 2 / qla * (((KB 0) f.1) f.2 * ((KB 1) f.1) f.2 + ((KB 0) f.1) f.2 * ((FR (qN 1)) f.1) f.2 + ((KB 1) f.1) f.2 * ((FR (qN 0)) f.1) f.2)) (qUG c d j i + 2 / qla * (qT0 1 c d j i + qT1s 0 1 c d j i + qT1s 1 0 c d j i))
    have e (c d j i) : qUG c d j i + 2 / qla * (qT0 1 c d j i + qT1s 0 1 c d j i + qT1s 1 0 c d j i) = qPP 1 c d j i := by simp only [qPP_eq, qPP_d, one_ne_zero, if_false]
    simp only [e] at p
    --> p : ∀ (c d j i : ℕ), HG univ … … … (qPP 1 c d j i)
    refine cg2 ((lift2 1 b c p).add ((has_T2 1 b c).mul (2 / qla))) (fun f k _ _ => ?_) rfl
    --> f k : Space → ℝ;  x✝¹ : Trial f;  x✝ : Trial k  ⊢ (long)
    have : Dot (Fp (PP (fun p : Fin (no 0) => phi p) fun p => orb 0 p) f) (Fp (PP (fun p : Fin (no 0) => phi p) fun p => orb 0 p) k) = KB 1 f k + FR (qN 1) f k := by
      have n := orb_dot a
      --> n : ∀ (p q : Fin (no 0)), (Dot (orb 0 ↑p)) (orb 0 ↑q) = if p = q then 1 else 0
      have e1 (f k) : Dot (PP (fun p : Fin (no 0) => phi p) (fun p => orb 0 p) f) k = ∑ p : Fin (no 0), Dot (phi p) f * Dot (orb 0 p) k := by
        simp only [PP_apply, map_sum, map_smul, LinearMap.sum_apply, LinearMap.smul_apply, smul_eq_mul]
      have e2 (f k) := (Dot_comm _ _).trans (e1 f k)
      --> e2 : ∀ (f k : Space → ℝ), (Dot k) ((PP (fun p => phi ↑p) fun p => orb 0 ↑p) f) = ∑ p, (Dot (phi ↑p)) f * (Dot (orb 0 ↑p)) k
      rw [FR_Nw a o]; simp only [Fp, KB, one_ne_zero, if_false, qNa, qNb, qNc, if_true]; bil
      simp only [LinearMap.id_apply, e1]; simp only [e2, n, mul_ite, mul_one, mul_zero, sum_ite_eq', mem_univ, if_true, sum_add_distrib, ← mul_sum]; norm_num; /-> ⊢ 1 / 2 * (1 / 2 * ((Dot f) k + ∑ p, (Dot (phi ↑p)) f * (Dot (orb 0 ↑p)) k) + 1 / 2 * (∑ p, (Dot (phi ↑p)) k * (Dot (orb 0 ↑p)) f + ∑ x, (Dot (phi ↑x)) f * (Dot (phi ↑x)) k)) = 1 / 4 * (Dot f) k + (1 / 4 * ∑ x, (Dot (phi ↑x)) f * (Dot (phi ↑x)) k + 1 / 4 * (∑ p, (Dot (phi ↑p)) f * (Dot (orb 0 ↑p)) k + ∑ p, (Dot (phi ↑p)) k * (Dot (orb 0 ↑p)) f)) -/ ring
    simp only [this, RF, LinearMap.add_apply]; /-> ⊢ ((Bil UU) (f * k)) (f * k) + 2 / qla * (((KB 0) f) k * ((KB 1) f) k + ((KB 0) f) k * ((FR (qN 1)) f) k + ((KB 1) f) k * ((FR (qN 0)) f) k) + 2 / qla * (((FR (qN 0)) f) k * ((FR (qN 1)) f) k) = ((Bil UU) (f * k)) (f * k) + 2 / qla * ((((KB 0) f) k + ((FR (qN 0)) f) k) * (((KB 1) f) k + ((FR (qN 1)) f) k)) -/ ring
  --> b : Fin nG
  --> ⊢ Has2 ((fun a => GG ↑a) b) ((fun a => GG ↑a) b) (fun f => (RF f.1) f.2 * ((RT RF (fun p => phi ↑p) fun p => rexp (qep (cm (oc 0 ↑p)) (oi 0 ↑p))) f.1) f.2) ((fun a => qEx ↑a) b)
  · have p (c d j i) := (primT0 0 c d j i).add (primT1s 0 3 c d j i)
    --> p : ∀ (c d j i : ℕ), HG univ (fun x z => sg c j z.1 * sg d i z.2) (fun x z => (gpt c j z.1, gpt d i z.2)) (fun f => ((KB 0) f.1) f.2 * ((KB 0) f.1) f.2 + ((KB 0) f.1) f.2 * ((FR (qN 3)) f.1) f.2) (qT0 0 c d j i + qT1s 0 3 c d j i)
    have e (c d j i) : qT0 0 c d j i + qT1s 0 3 c d j i = qPP 0 c d j i := by simp only [qPP_eq, qPP_d, if_true]
    simp only [e] at p
    --> p : ∀ (c d j i : ℕ), HG univ … … … (qPP 0 c d j i)
    refine cg2 (((lift2 0 b b p).add (has_T2 2 b b)).mul (1 / 4)) (fun f k _ _ => ?_) rfl
    --> f k : Space → ℝ;  x✝¹ : Trial f;  x✝ : Trial k
    --> ⊢ 1 / 4 * (((KB 0) (f, k).1) (f, k).2 * ((KB 0) (f, k).1) (f, k).2 + ((KB 0) (f, k).1) (f, k).2 * ((FR (qN 3)) (f, k).1) (f, k).2 + ((FR (qN 0)) (f, k).1) (f, k).2 * ((FR (qN 2)) (f, k).1) (f, k).2) = (RF (f, k).1) (f, k).2 * (… (f, k).1) (f, k).2
    simp only [RT_apply, RF, LinearMap.add_apply, FR_Nw a o 2, FR_Nw a o 3]
    norm_num [qNa, qNb, qNc]; simp only [div_eq_mul_inv (4 : ℝ), mul_assoc (4 : ℝ), ← mul_sum]; ring
end Z
end
end

-- Module Sos
section
noncomputable section
set_option maxHeartbeats 200000
namespace Z
open Real Finset QM Numerics
theorem kK_eq (i j) : kK i j = if krk i = krk j then ∑ k ∈ range (krk i), ((kFF i k : ℝ) - 67108864) * ((kFF j k : ℝ) - 67108864) else 0 := by
  by_cases e : krk i = krk j; swap; /-> e : ¬krk i = krk j -/ · simp only [kK, e, false_and, if_false]
  --> e : krk i = krk j
  rcases Nat.eq_zero_or_pos (krk i) with z | z; /-> z : krk i = 0 -/ · simp [kK, z]
  --> z : krk i > 0
  rw [kK, if_pos ⟨e, z⟩, if_pos e, off_dot, kraw_eq]
  --> ⊢ ↑(kraw_d (max i j) (min i j)) - ↑(kFs i + kFs j) = ∑ i_1 ∈ range (krk i), ↑(kFF i i_1) * ↑(kFF j i_1) + ↑(krk i) * (67108864 * 67108864) - ((∑ i_1 ∈ range (krk i), ↑(kFF i i_1)) * 67108864 + (∑ i ∈ range (krk i), ↑(kFF j i)) * 67108864)
  rcases le_total i j with l | l
  --> l : i ≤ j
  · simp only [max_eq_right l, min_eq_left l, kraw_d, kFs, e, mul_comm (kFF j _) (kFF i _)]; push_cast; /-> ⊢ ∑ x ∈ range (krk j), ↑(kFF i x) * ↑(kFF j x) + ↑(krk j) * 4503599627370496 - ((∑ x ∈ range (krk j), ↑(kFF i x)) * 67108864 + (∑ x ∈ range (krk j), ↑(kFF j x)) * 67108864) = ∑ x ∈ range (krk j), ↑(kFF i x) * ↑(kFF j x) + ↑(krk j) * (67108864 * 67108864) - ((∑ x ∈ range (krk j), ↑(kFF i x)) * 67108864 + (∑ x ∈ range (krk j), ↑(kFF j x)) * 67108864) -/ ring
  --> l : j ≤ i
  · simp only [max_eq_left l, min_eq_right l, kraw_d, kFs, e]; push_cast; ring
theorem inv_dot {ι : Type} [Fintype ι] (f : ι → ι) (hf : Function.Involutive f) (A B : ι → ι → ℝ) : ∑ x, ∑ y, A (f x) (f y) * B x y = ∑ x, ∑ y, A x y * B (f x) (f y) :=
  Fintype.sum_bijective f hf.bijective _ _ fun x => Fintype.sum_bijective f hf.bijective _ _ fun y => by rw [hf x, hf y]
theorem sos_le (a : AON.Facts) (s : SosN.Facts) (γ : Ob0 → Ob0 → ℝ) (Γ : Ob0 × Ob0 → Ob0 × Ob0 → ℝ) (R : Rdm γ fun p q r s => Γ (p, q) (r, s)) (t : ∀ p q r s, Γ (q, p) (s, r) = Γ (p, q) (r, s))
    (P : ∀ M, Psd M → 0 ≤ ∑ p, ∑ q, M p q * γ p q) :
    -(ksc * kS0) ≤ ∑ p : Ob0, ∑ q : Ob0, kZZ p q * γ p q + (∑ x, ∑ y, H2 (bbar a) (On4 zYS) x y * Γ x y) / 2 - qet / qla * ∑ p : Ob0, exp (qep (cm (oc 0 p)) (oi 0 p)) * γ p p := by
  have hb := bbar_inv a
  --> hb : Function.Involutive (bbar a)
  have k := Rdm.sos kK (fun w (p q : Ob0) => kwr w p q) (fun p => kcr p) (fun p => khr p) ((R.cx hb).mask fun p => om 0 p) fun A r => by
    --> ι✝ : Type;  A✝ : ι✝ → ι✝ → ℝ;  A : Psd A✝;  r : ι✝ → ℕ  ⊢ 0 ≤ ∑ x, ∑ y, kK (r x) (r y) * A✝ x y
    simp only [kK_eq]; /-> ⊢ 0 ≤ ∑ x, ∑ x_1, (if krk (r x) = krk (r x_1) then ∑ k ∈ range (krk (r x)), (↑(kFF (r x) k) - 67108864) * (↑(kFF (r x_1) k) - 67108864) else 0) * A✝ x x_1 -/ exact A.gram (fun x => krk (r x)) fun x k => (kFF (r x) k : ℝ) - 67108864
  have e0 : So0 kK (fun w (p q : Ob0) => kwr w p q) (fun p => khr p) = kS0 := by simp only [So0, kS0, sum_range]
  have e1 (p r : Ob0) (x y : ℝ) : So1 kK (fun w (p q : Ob0) => kwr w p q) (fun p => kcr p) (fun p => khr p) p r * (if om 0 p = om 0 r then (x + y) / 2 else 0) = 1 / 2 * (kM1 p r * x + kM1 p r * y) := by
    have : So1 kK (fun w (p q : Ob0) => kwr w p q) (fun p => kcr p) (fun p => khr p) p r = kS1 p r := by simp only [So1, kS1, sum_range, Fin.ext_iff]
    rw [this, kM1]; /-> ⊢ (kS1 ↑p ↑r * …) = 1 / 2 * ((if om 0 ↑p = om 0 ↑r then kS1 ↑p ↑r else 0) * x + (if om 0 ↑p = om 0 ↑r then kS1 ↑p ↑r else 0) * y) -/ split_ifs <;> ring
  obtain ⟨m, em⟩ : ∃ m : Ob0 × Ob0 → Ob0 × Ob0 → ℝ, ∀ x y, m x y = if zQ x.1 x.2 = zQ y.1 y.2 then kS2 x.1 x.2 y.1 y.2 else 0 := ⟨_, fun _ _ => rfl⟩
  have e2 (p q r s : Ob0) (x y : ℝ) : So2 kK (fun w (p q : Ob0) => kwr w p q) (fun p => kcr p) p q r s * (if om 0 p + om 0 q = om 0 r + om 0 s then (x + y) / 2 else 0) = 1 / 2 * (m (p, q) (r, s) * x + m (p, q) (r, s) * y) := by
    have : So2 kK (fun w (p q : Ob0) => kwr w p q) (fun p => kcr p) p q r s = kS2 p q r s := by simp only [So2, kS2, Fin.ext_iff]
    rw [this, em]; /-> ⊢ (kS2 ↑p ↑q ↑r ↑s * …) = 1 / 2 * ((if zQ ↑(p, q).1 ↑(p, q).2 = zQ ↑(r, s).1 ↑(r, s).2 then kS2 ↑(p, q).1 ↑(p, q).2 ↑(r, s).1 ↑(r, s).2 else 0) * x + (if zQ ↑(p, q).1 ↑(p, q).2 = zQ ↑(r, s).1 ↑(r, s).2 then kS2 ↑(p, q).1 ↑(p, q).2 ↑(r, s).1 ↑(r, s).2 else 0) * y) -/ by_cases c : om 0 p + om 0 q = om 0 r + om 0 s <;> simp only [zQ, c, if_true, if_false] <;> ring
  simp only [e0, e1, e2, ← mul_sum, sum_add_distrib, Prod.mk.eta] at k
  --> k : 0 ≤ kS0 + 1 / 2 * (∑ x, ∑ x_1, kM1 ↑x ↑x_1 * γ x x_1 + ∑ x, ∑ x_1, kM1 ↑x ↑x_1 * γ (bbar a x) (bbar a x_1)) + 1 / 2 * (∑ x, ∑ x_1, ∑ x_2, ∑ x_3, m (x, x_1) (x_2, x_3) * H2 (bbar a) (fun x y => Γ x y) (x, x_1) (x_2, x_3) + ∑ x, ∑ x_1, ∑ x_2, ∑ x_3, m (x, x_1) (x_2, x_3) * H2 (bbar a) (fun x y => Γ x y) (bbar a x, bbar a x_1) (bbar a x_2, bbar a x_3))
  have T (x y : Ob0 × Ob0) : H2 (bbar a) Γ (x.2, x.1) (y.2, y.1) = H2 (bbar a) Γ x y := by
    obtain ⟨p, q⟩ := x; obtain ⟨r, s⟩ := y; simp only [H2, Hh, t p q, t (bbar a p) q, t p (bbar a q), t (bbar a p) (bbar a q)]; ring
  have Y (x y) (g : ℝ) : On4 zYS x y * g = ksc / 2 * (m x y * g + m (x.2, x.1) (y.2, y.1) * g + m (bbar a x.1, bbar a x.2) (bbar a y.1, bbar a y.2) * g + m (bbar a x.2, bbar a x.1) (bbar a y.2, bbar a y.1) * g) := by
    simp only [On4, zYS, zks, em, bbar_val, zQ_iff a, zQ_comm x.1 x.2, zQ_comm y.1 y.2]; split_ifs <;> ring
  have i1 := inv_dot (fun x : Ob0 × Ob0 => (x.2, x.1)) (fun _ => rfl) m (H2 (bbar a) Γ)
  --> i1 : ∑ x, ∑ y, m (x.2, x.1) (y.2, y.1) * H2 (bbar a) Γ x y = ∑ x, ∑ y, m x y * H2 (bbar a) Γ (x.2, x.1) (y.2, y.1)
  have i2 := inv_dot (fun x : Ob0 × Ob0 => (x.2, x.1)) (fun _ => rfl) (fun x y => m (bbar a x.1, bbar a x.2) (bbar a y.1, bbar a y.2)) (H2 (bbar a) Γ)
  --> i2 : ∑ x, ∑ y, m (bbar a (x.2, x.1).1, bbar a (x.2, x.1).2) (bbar a (y.2, y.1).1, bbar a (y.2, y.1).2) * H2 (bbar a) Γ x y = ∑ x, ∑ y, m (bbar a x.1, bbar a x.2) (bbar a y.1, bbar a y.2) * H2 (bbar a) Γ (x.2, x.1) (y.2, y.1)
  have i3 := inv_dot (fun x : Ob0 × Ob0 => (bbar a x.1, bbar a x.2)) (fun x => Prod.ext (hb _) (hb _)) m (H2 (bbar a) Γ)
  --> i3 : ∑ x, ∑ y, m (bbar a x.1, bbar a x.2) (bbar a y.1, bbar a y.2) * H2 (bbar a) Γ x y = ∑ x, ∑ y, m x y * H2 (bbar a) Γ (bbar a x.1, bbar a x.2) (bbar a y.1, bbar a y.2)
  have i4 := inv_dot _ hb (fun p r => kM1 p r) γ
  --> i4 : ∑ x, ∑ y, kM1 ↑(bbar a x) ↑(bbar a y) * γ x y = ∑ x, ∑ y, kM1 ↑x ↑y * γ (bbar a x) (bbar a y)
  simp only [bbar_val] at i4
  --> i4 : ∑ x, ∑ y, kM1 (bar 0 ↑x) (bar 0 ↑y) * γ x y = ∑ x, ∑ y, kM1 ↑x ↑y * γ (bbar a x) (bbar a y)
  have o := P _ (Psd.of s.2.1)
  --> o : 0 ≤ ∑ p, ∑ q, ((kZZ ↑p ↑q - if ↑p = ↑q then qet / qla * rexp (qep (cm (oc 0 ↑p)) (oi 0 ↑p)) else 0) - ksc / 2 * (kM1 ↑p ↑q + kM1 (bar 0 ↑p) (bar 0 ↑q))) * γ p q
  simp only [sub_mul, ite_mul, zero_mul, Fin.val_inj, sum_sub_distrib, sum_ite_eq, mem_univ, if_true, mul_assoc, ← mul_sum, add_mul, sum_add_distrib, i4] at o
  --> o : 0 ≤ ∑ x, ∑ x_1, kZZ ↑x ↑x_1 * γ x x_1 - qet / qla * ∑ i, rexp (qep (cm (oc 0 ↑i)) (oi 0 ↑i)) * γ i i - ksc / 2 * (∑ x, ∑ x_1, kM1 ↑x ↑x_1 * γ x x_1 + ∑ x, ∑ y, kM1 ↑x ↑y * γ (bbar a x) (bbar a y))
  simp only [T] at i1 i2
  --> i1 : ∑ x, ∑ y, m (x.2, x.1) (y.2, y.1) * H2 (bbar a) Γ x y = ∑ x, ∑ x_1, m x x_1 * H2 (bbar a) Γ x x_1
  --> i2 : ∑ x, ∑ x_1, m (bbar a x.2, bbar a x.1) (bbar a x_1.2, bbar a x_1.1) * H2 (bbar a) Γ x x_1 = ∑ x, ∑ x_1, m (bbar a x.1, bbar a x.2) (bbar a x_1.1, bbar a x_1.2) * H2 (bbar a) Γ x x_1
  rw [H2_dot hb]; simp only [Y, ← mul_sum, sum_add_distrib, i1, i2, i3]; simp only [Fintype.sum_prod_type]
  linear_combination o + mul_nonneg s.1.le k
theorem lower (a : AON.Facts) (er : EriN.Facts) (pw : PwN.Facts) (cr : CrN.Facts) (ob : ObN.Facts) (gm : GmN.Facts) (s : SosN.Facts) (h : BzN.Facts) : kE0 - ksc * kS0 ≤ quantity := by
  refine (regular_molecule 13 7 nuclei).le_groundEnergy_iff_states.2 fun ψ hψ => ?_
  --> ψ : (Fin 13 → Space) → ℝ;  hψ : (molecule 13 7 nuclei).IsState ψ
  --> ⊢ kE0 - ksc * kS0 ≤ (molecule 13 7 nuclei).energy ψ
  have U : Weight UU := by have := (ker_KK 0).1; /-> this : Weight (KK 0) -/ rwa [KK, if_pos rfl] at this
  have m := master (gems a ob gm) (fun p => trial_orb 0 p) (fun p => by rw [orb_dot a, if_pos rfl]) (fun _ => exp_pos _) gm.2.1.1 gm.2.1.2 RF_comm (fun c x => by
      --> c : Fin nG;  x : Fin (no 0) × Fin (no 0)
      --> ⊢ Hh (bbar a) (fun x => zO ↑c ↑x.1 ↑x.2) x.swap = Hh (bbar a) (fun x => zO ↑c ↑x.1 ↑x.2) x
      have k (p q : Ob0) := (h.2.1 c c.2 p p.2 q q.2).1
      --> k : ∀ (p q : Ob0), zO ↑c ↑q ↑p = zO ↑c ↑p ↑q
      obtain ⟨p, q⟩ := x; simp only [Hh, Prod.swap, k p q, k p (bbar a q), k (bbar a p) q, k (bbar a p) (bbar a q)]; /-> p q : Fin (no 0)  ⊢ (zO ↑c ↑p ↑q + zO ↑c ↑(bbar a p) ↑q + zO ↑c ↑p ↑(bbar a q) - zO ↑c ↑(bbar a p) ↑(bbar a q)) / 2 = (zO ↑c ↑p ↑q + zO ↑c ↑p ↑(bbar a q) + zO ↑c ↑(bbar a p) ↑q - zO ↑c ↑(bbar a p) ↑(bbar a q)) / 2 -/ ring)
    (by simpa only [sum_range, Fintype.sum_prod_type, Hh, bbar_val] using h.1.2) (dom_all a er h) weight_VV0 U weight_WW (fun p q => kZZ p q) (fun f u hf hu => by
      --> f u : Space → ℝ;  hf : Trial f;  hu : Trial u
      --> ⊢ 2 * (Dot (f - (PP (fun p => phi ↑p) fun p => orb 0 ↑p) f)) u ≤ (Kin u) u + ((Ov VV0) u) u - ∑ p, ∑ q, kZZ ↑p ↑q * ((Dot (orb 0 ↑p)) u * (Dot (orb 0 ↑q)) u) + (RF f) f
      have k := one_body a pw cr ob hf hu
      --> k : 2 * ((Dot f) u - ∑ p ∈ range (no 0), (Dot (phi p)) f * (Dot (orb 0 p)) u) ≤ (AA u) u + ((R0 f) f / pth + ((FR rN2) f) f)
      have z (p q) : ZZ p q = kZZ p q := by rw [ZZ, kZZ]
      simp only [AA, z, sum_range, LinearMap.sub_apply, LinearMap.add_apply, LinearMap.smul_apply, LinearMap.sum_apply, LinearMap.smulRight_apply, smul_eq_mul] at k
      --> k : 2 * ((Dot f) u - ∑ i, (Dot (phi ↑i)) f * (Dot (orb 0 ↑i)) u) ≤ (Kin u) u + ((Ov Vn) u) u + ((Ov (Wk 7)) u) u - pmu * (Dot u) u - ∑ x, ∑ x_1, kZZ ↑x ↑x_1 * ((Dot (orb 0 ↑x)) u * (Dot (orb 0 ↑x_1)) u) + ((R0 f) f / pth + ((FR rN2) f) f)
      simp only [RF_self, Ov_VV0 hu, PP_apply, map_sub, map_sum, map_smul, LinearMap.sub_apply, LinearMap.smul_apply, LinearMap.sum_apply, smul_eq_mul]; /-> ⊢ 2 * ((Dot f) u - ∑ x, (Dot (phi ↑x)) f * (Dot (orb 0 ↑x)) u) ≤ (Kin u) u + (((Ov Vn) u) u + ((Ov (Wk 7)) u) u - pmu * (Dot u) u) - … + ((R0 f) f / pth + ((FR rN2) f) f) -/ linarith)
    (fun x hx => UW_le pw hx) pot_le hψ
  --> m : kE0 + ∑ p, ∑ q, kZZ ↑p ↑q * ga1 (Fock.embed 7 ψ) (fun p => orb 0 ↑p) p q + (∑ x, ∑ y, H2 (bbar a) (On4 zYS) x y * ga2 (Fock.embed 7 ψ) (fun p => orb 0 ↑p) x y) / 2 - qet / qla * ∑ p, rexp (qep (cm (oc 0 ↑p)) (oi 0 ↑p)) * ga1 (Fock.embed 7 ψ) (fun p => orb 0 ↑p) p p ≤ (molecule 13 7 nuclei).energy ψ
  have k := sos_le a s _ (ga2 (Fock.embed 7 ψ) fun p : Ob0 => orb 0 p) (rdm_state hψ (trial_orb 0) (orbitals_orb a two_pos)) (fun p q r s => by
      --> p q r s : Ob0
      --> ⊢ ga2 (Fock.embed 7 ψ) (fun p => orb 0 ↑p) (q, p) (s, r) = ga2 (Fock.embed 7 ψ) (fun p => orb 0 ↑p) (p, q) (r, s)
      unfold ga2; rw [sum_comm]; exact sum_congr rfl fun i _ => sum_congr rfl fun j _ => by rw [an_an i j, an_an i j, inner_neg_neg])
    fun M hM => (sum_nonneg fun s (_ : s ∈ range 2) => psd_vec hM fun p => an s (orb 0 p) (Fock.embed 7 ψ)).trans_eq (by unfold ga1; /-> M : Ob0 → Ob0 → ℝ;  hM : Psd M  ⊢ ∑ i ∈ range 2, ∑ k, ∑ l, M k l * ⟪((an i) (orb 0 ↑k)) (Fock.embed 7 ψ), ((an i) (orb 0 ↑l)) (Fock.embed 7 ψ)⟫ = ∑ p, ∑ q, M p q * ∑ s ∈ range 2, ⟪((an s) ((fun p => orb 0 ↑p) p)) (Fock.embed 7 ψ), ((an s) ((fun p => orb 0 ↑p) q)) (Fock.embed 7 ψ)⟫ -/ sums)
  --> k : -(ksc * kS0) ≤ ∑ p, ∑ q, kZZ ↑p ↑q * ga1 (Fock.embed 7 ψ) (fun p => orb 0 ↑p) p q + (∑ x, ∑ y, H2 (bbar a) (On4 zYS) x y * ga2 (Fock.embed 7 ψ) (fun p => orb 0 ↑p) x y) / 2 - qet / qla * ∑ p, rexp (qep (cm (oc 0 ↑p)) (oi 0 ↑p)) * ga1 (Fock.embed 7 ψ) (fun p => orb 0 ↑p) p p
  linarith
end Z
end
end

-- Module CiN
def CiN.Facts : Prop :=
  ((Numerics.«no» (1 : ℕ)) = (128 : ℕ)) ∧
  (∀ «p» : ℕ, «p» < (128 : ℕ) → (∀ «r» : ℕ, «r» < (128 : ℕ) → ((((Numerics.«tp» (Numerics.«tix» «p» «r»)) = «p») ∧ ((Numerics.«tq» (Numerics.«tix» «p» «r»)) = «r»)) ∨ (((Numerics.«tp» (Numerics.«tix» «p» «r»)) = «r») ∧ … (the rest restates the numerics in Lean)
section
namespace Numerics
theorem ug1_eq («P» «Q» : ℕ) : ug1 «P» «Q» = ug1_d «P» «Q» := …  -- left out, as it's much like another proof
end Numerics
end

-- Module Ci
section
noncomputable section
set_option maxHeartbeats 200000
namespace Z
open Real Finset QM Numerics QM.CI

theorem sum_tri (F : ℕ → ℕ → ℝ) (n) (h : ∀ i < n, ∀ j < n, F i j = F j i) :
    ∑ j ∈ range n, ∑ i ∈ range n, F j i = ∑ j ∈ range n, (F j j + 2 * ∑ i ∈ range j, F j i) := by
  induction n with
  | zero => simp
  | succ n ih =>
    have : ∑ j ∈ range n, F j n = ∑ j ∈ range n, F n j := sc1 fun j hj => h _ (by simp at hj; omega) _ (by omega)
    rw [sum_range_succ, sum_range_succ (fun j => F j j + _), ← ih fun i hi j hj => h i (by omega) j (by omega)]
    simp only [sum_range_succ, sum_add_distrib, this]; ring
def dset (n : ℕ) (f : ℕ → ℕ) : Finset ℕ := (range n).image f
def Inc (n : ℕ) (f : ℕ → ℕ) : Prop := ∀ i < n, ∀ j < i, f j < f i
theorem Inc.lt {n f i j} (h : Inc n f) (hi : i < n) (hj : j < n) : f j < f i ↔ j < i := by
  rcases lt_trichotomy i j with k | rfl | k
  --> k : i < j
  · have := h j hj i k; /-> this : f i < f j -/ omega
  --> hj : i < n  ⊢ f i < f i ↔ i < i
  · omega
  --> k : j < i
  · have := h i hi j k; /-> this : f j < f i -/ omega
theorem Inc.inj {n f} (h : Inc n f) : Set.InjOn f (range n) := fun i hi j hj e => by
  simp at hi hj; have := h.lt hi hj; have := h.lt hj hi; omega
theorem Inc.skip {n f} (h : Inc (n + 1) f) (a) : Inc n fun i => f (skip a i) := fun i hi j hj =>
  h _ (by unfold Numerics.skip; split_ifs <;> omega) _ (by unfold Numerics.skip; /-> ⊢ (if j < a then j else j + 1) < if i < a then i else i + 1 -/ split_ifs <;> omega)
theorem ann_dset {n f} (h : Inc (n + 1) f) (p) : ann p (basis (dset (n + 1) f)) =
    ∑ a ∈ range (n + 1), (if f a = p then (-1 : ℝ) ^ a else 0) • basis (dset n fun i => f (skip a i)) := by
  rw [ann_basis]; split_ifs with m
  --> m : p ∈ dset (n + 1) f  ⊢ phase p (dset (n + 1) f) • basis ((dset (n + 1) f).erase p) = …
  · obtain ⟨a, ha, rfl⟩ := mem_image.1 m
    --> a : ℕ;  ha : a ∈ range (n + 1);  m : f a ∈ dset (n + 1) f
    --> ⊢ phase (f a) (dset (n + 1) f) • basis ((dset (n + 1) f).erase (f a)) = ∑ a_1 ∈ range (n + 1), (if f a_1 = f a then (-1) ^ a_1 else 0) • basis (dset n fun i => f (skip a_1 i))
    rw [sum_eq_single_of_mem a ha fun b hb e => by rw [if_neg fun k => e (h.inj hb ha k), zero_smul], if_pos rfl]
    --> ⊢ … = (-1) ^ a • basis (dset n fun i => f (skip a i))
    rw [mem_range] at ha; congr 1
    --> ha : a < n + 1  ⊢ phase (f a) (dset (n + 1) f) = (-1) ^ a
    · rw [phase, dset, prod_image h.inj, ← prod_filter, prod_const]; congr 1
      --> ⊢ #({a_1 ∈ range (n + 1) | f a_1 < f a}) = a
      convert card_range a; ext i; simp only [mem_filter, mem_range]
      --> i : ℕ  ⊢ i < n + 1 ∧ f i < f a ↔ i < a
      exact ⟨fun k => (h.lt ha k.1).1 k.2, fun k => ⟨by omega, h _ ha _ k⟩⟩
    --> ha : a < n + 1  ⊢ basis ((dset (n + 1) f).erase (f a)) = basis (dset n fun i => f (skip a i))
    · congr 1; ext q; simp only [dset, mem_erase, mem_image, mem_range]; constructor
      --> q : ℕ  ⊢ (q ≠ f a ∧ ∃ a < n + 1, f a = q) → ∃ a_2 < n, f (skip a a_2) = q
      · rintro ⟨e, i, hi, rfl⟩
        --> i : ℕ;  hi : i < n + 1;  e : f i ≠ f a  ⊢ ∃ a_1 < n, f (skip a a_1) = f i
        have : i ≠ a := fun k => e (k ▸ rfl)
        exact ⟨if i < a then i else i - 1, by split_ifs <;> omega, by congr 1; unfold skip; /-> ⊢ (if (if i < a then i else i - 1) < a then if i < a then i else i - 1 else (if i < a then i else i - 1) + 1) = i -/ split_ifs <;> omega⟩
      --> q : ℕ  ⊢ (∃ a_1 < n, f (skip a a_1) = q) → q ≠ f a ∧ ∃ a < n + 1, f a = q
      · rintro ⟨i, hi, rfl⟩
        --> i : ℕ;  hi : i < n  ⊢ f (skip a i) ≠ f a ∧ ∃ a_1 < n + 1, f a_1 = f (skip a i)
        have : skip a i < n + 1 ∧ skip a i ≠ a := by unfold skip; /-> ⊢ (if i < a then i else i + 1) < n + 1 ∧ (if i < a then i else i + 1) ≠ a -/ split_ifs <;> omega
        exact ⟨fun k => this.2 (h.inj (mem_range.2 this.1) (mem_range.2 ha) k), _, this.1, rfl⟩
  --> m : p ∉ dset (n + 1) f
  --> ⊢ 0 = ∑ a ∈ range (n + 1), (if f a = p then (-1) ^ a else 0) • basis (dset n fun i => f (skip a i))
  · exact (sum_eq_zero fun a ha => by rw [if_neg fun k => m (mem_image.2 ⟨a, ha, k⟩), zero_smul]).symm
def civ : Vec := ∑ d ∈ range nd, cic d • basis (dset 13 (dt d))
def ents : Finset ℕ := {e ∈ range (nd * 13 * 12) | e % 12 < e / 12 % 13}
def remS (e : ℕ) : Finset ℕ := dset 11 (remn e)
theorem ann2_civ (h : CiN.Facts) (p r) : ann r (ann p civ) = ∑ e ∈ ents,
    (enX e * ((if enP e = p then if enQ e = r then 1 else 0 else 0) - if enQ e = p then if enP e = r then 1 else 0 else 0)) • basis (remS e) := by
  have this (p r) : (if r < p then (1 : ℝ) else 0) • ann r (ann p civ) = ∑ e ∈ ents, (if enP e = p ∧ enQ e = r then enX e else 0) • basis (remS e) := by
    rw [ents, sum_filter]
    --> ⊢ … = ∑ a ∈ range (nd * 13 * 12), if a % 12 < a / 12 % 13 then (if enP a = p ∧ enQ a = r then enX a else 0) • basis (remS a) else 0
    let F (d a b : ℕ) : Vec := if b < a then (if dt d a = p ∧ dt d b = r then if (a + b) % 2 = 0 then cic d else -cic d else 0) •
      basis (dset 11 fun i => dt d (skip a (skip b i))) else 0
    refine Eq.trans ?_ ((sum_range_div_mod (nd * 13) 12 fun k b => F (k / 13) (k % 13) b).trans (sum_range_div_mod nd 13 fun d a => ∑ b ∈ range 12, F d a b)).symm
    --> ⊢ (if r < p then 1 else 0) • (ann r) ((ann p) civ) = ∑ i ∈ range nd, ∑ j ∈ range 13, ∑ b ∈ range 12, F i j b
    rw [civ, map_sum, map_sum, smul_sum]; refine sc1 fun d hd => ?_
    --> d : ℕ;  hd : d ∈ range nd
    --> ⊢ (if r < p then 1 else 0) • (ann r) ((ann p) (cic d • basis (dset 13 (dt d)))) = ∑ j ∈ range 13, ∑ b ∈ range 12, F d j b
    have i : Inc 13 (dt d) := h.2.2.1 d (mem_range.1 hd)
    simp only [map_smul, ann_dset i, map_sum, ann_dset (i.skip _), smul_sum, smul_smul]
    --> ⊢ ∑ x ∈ range (12 + 1), ∑ x_1 ∈ range (11 + 1), ((if r < p then 1 else 0) * ((cic d * if dt d x = p then (-1) ^ x else 0) * if dt d (skip x x_1) = r then (-1) ^ x_1 else 0)) • basis (dset 11 fun i => dt d (skip x (skip x_1 i))) = …
    refine sc1 fun a ha => sc1 fun b hb => ?_
    --> a : ℕ;  ha : a ∈ range (12 + 1);  b : ℕ;  hb : b ∈ range (11 + 1)
    --> ⊢ ((if r < p then 1 else 0) * ((cic d * if dt d a = p then (-1) ^ a else 0) * if dt d (skip a b) = r then (-1) ^ b else 0)) • basis (dset 11 fun i => dt d (skip a (skip b i))) = F d a b
    rw [mem_range] at ha hb; simp only [F]
    --> ha : a < 12 + 1;  hb : b < 11 + 1
    --> ⊢ … = if b < a then (if dt d a = p ∧ dt d b = r then if (a + b) % 2 = 0 then cic d else -cic d else 0) • basis (dset 11 fun i => dt d (skip a (skip b i))) else 0
    by_cases k : b < a
    --> k : b < a
    · rw [if_pos k, show skip a b = b from if_pos k]; congr 1
      --> ⊢ (if r < p then 1 else 0) * (… * if dt d b = r then (-1) ^ b else 0) = if dt d a = p ∧ dt d b = r then … else 0
      have := i a ha b k
      --> this : dt d b < dt d a
      have s : (if (a + b) % 2 = 0 then cic d else -cic d) = cic d * ((-1) ^ a * (-1) ^ b) := by
        rw [← pow_add, neg_one_pow_eq_pow_mod_two]; /-> ⊢ (if (a + b) % 2 = 0 then cic d else -cic d) = cic d * (-1) ^ ((a + b) % 2) -/ rcases Nat.mod_two_eq_zero_or_one (a + b) with h | h <;> simp [h]
      rw [s]; /-> ⊢ … = if dt d a = p ∧ dt d b = r then cic d * ((-1) ^ a * (-1) ^ b) else 0 -/ split_ifs <;> first | omega | ring1
    --> k : ¬b < a
    · rw [if_neg k, show skip a b = b + 1 from if_neg k]
      --> ⊢ ((if r < p then 1 else 0) * (… * if dt d (b + 1) = r then (-1) ^ b else 0)) • … = 0
      have := i (b + 1) (by omega) a (by omega)
      --> this : dt d a < dt d (b + 1)
      split_ifs <;> first | omega | simp
  trans (if r < p then (1 : ℝ) else 0) • ann r (ann p civ) - (if p < r then (1 : ℝ) else 0) • ann p (ann r civ)
  --> ⊢ (ann r) ((ann p) civ) = (if r < p then 1 else 0) • (ann r) ((ann p) civ) - (if p < r then 1 else 0) • (ann p) ((ann r) civ)
  · rcases lt_trichotomy p r with k | rfl | k
    --> k : p < r
    · simp [k, k.not_gt, ann_ann p r]
    --> ⊢ (ann p) ((ann p) civ) = (if p < p then 1 else 0) • (ann p) ((ann p) civ) - (if p < p then 1 else 0) • (ann p) ((ann p) civ)
    · simp only [sub_self]; ext A; have := congrFun (ann_ann p p civ) A; simp only [Pi.neg_apply, Pi.zero_apply] at *; /-> A : Finset ℕ;  this : (ann p) ((ann p) civ) A = -(ann p) ((ann p) civ) A  ⊢ (ann p) ((ann p) civ) A = 0 -/ linarith
    --> k : r < p
    · simp [k, k.not_gt]
  --> ⊢ (if r < p then 1 else 0) • (ann r) ((ann p) civ) - (if p < r then 1 else 0) • (ann p) ((ann r) civ) = …
  rw [this, this, ← sum_sub_distrib]; refine sc1 fun e _ => ?_
  --> e : ℕ;  x✝ : e ∈ ents
  --> ⊢ (if enP e = p ∧ enQ e = r then enX e else 0) • basis (remS e) - (if enP e = r ∧ enQ e = p then enX e else 0) • basis (remS e) = …
  rw [← sub_smul]; congr 1; /-> ⊢ (… - if enP e = r ∧ enQ e = p then enX e else 0) = enX e * … -/ split_ifs <;> first | omega | ring1
def uo (p : ℕ) : Fn := ual p • orb 1 p + ube p • orb 1 (bar 1 p)
theorem trial_uo (p) : Trial (uo p) := trials.add_mem (trials.smul_mem _ (trial_orb ..)) (trials.smul_mem _ (trial_orb ..))
theorem uo_form (a : AON.Facts) (B : Form) (k : ℕ → ℕ → ℕ → ℝ)
    (h : ∀ p < no 1, ∀ r < no 1, B (orb 1 p) (orb 1 r) = if oc 1 p = oc 1 r then k (cm (oc 1 p)) (oi 1 p) (oi 1 r) else 0)
    {p r} (hp : p < no 1) (hr : r < no 1) (o : ∀ p < no 1, (bar 1 p = p ↔ oc 1 p = 0) ∧ (p < bar 1 p ↔ oc 1 p % 2 = 1)) :
    B (uo p) (uo r) = B (orb 1 p) (orb 1 r) := by
  have b {p} (hp : p < no 1) : cm (oc 1 (bar 1 p)) = cm (oc 1 p) ∧ oi 1 (bar 1 p) = oi 1 p ∧
      oc 1 (bar 1 p) = oc 1 p + 2 * (oc 1 p % 2) - 1 := by
    obtain ⟨-, -, -, -, i, u, v⟩ := a.2.1 1 one_lt_two p hp
    --> i : oi 1 (bar 1 p) = oi 1 p;  u : ca (oc 1 (bar 1 p)) = cb (oc 1 p)
    --> v : cb (oc 1 (bar 1 p)) = ca (oc 1 p)
    unfold ca cb at u v; unfold cm; /-> u : (if oc 1 (bar 1 p) % 2 = 1 then (oc 1 (bar 1 p) + 1) / 2 else 0) = if oc 1 p % 2 = 1 then 0 else oc 1 p / 2;  v : (if oc 1 (bar 1 p) % 2 = 1 then 0 else oc 1 (bar 1 p) / 2) = if oc 1 p % 2 = 1 then (oc 1 p + 1) / 2 else 0  ⊢ (oc 1 (bar 1 p) + 1) / 2 = (oc 1 p + 1) / 2 ∧ … -/ split_ifs at u v <;> omega
  simp only [uo, map_add, map_smul, LinearMap.add_apply, LinearMap.smul_apply, smul_eq_mul, h, hp, hr, bar_lt a one_lt_two,
    (b hp).1, (b hp).2.1, (b hr).2.1, ual, ube, o]
  simp only [(b hp).2.2, (b hr).2.2]
  generalize k _ _ _ = x; generalize oc 1 p = c; generalize oc 1 r = d
  --> x : ℝ;  c d : ℕ  ⊢ (long)
  have s : √(1 / 2) * √(1 / 2) = 1 / 2 := mul_self_sqrt (by norm_num)
  generalize √(1 / 2) = w at s; clear h o b
  --> w : ℝ;  s : w * w = 1 / 2  ⊢ (long)
  rcases (by omega : c = 0 ∨ (c ≠ 0 ∧ c % 2 = 1) ∨ (c ≠ 0 ∧ c % 2 = 0)) with hc | hc | hc <;>
  rcases (by omega : d = 0 ∨ (d ≠ 0 ∧ d % 2 = 1) ∨ (d ≠ 0 ∧ d % 2 = 0)) with hd | hd | hd <;>
  simp only [hc, hd, if_true, if_false, zero_ne_one] <;> (try split_ifs) <;> first | omega | ring1 | linear_combination 2 * x * s
theorem sum_ann {M} (u w : Vec) (n : ℕ) (h : ∀ A, u A ≠ 0 → #A = n) : ∑ r ∈ range M, dot M (ann r u) (ann r w) = n * dot M u w := by
  rw [sum_congr rfl fun r hr => (dot_cre (mem_range.1 hr) _ _).symm]
  --> ⊢ ∑ r ∈ range M, ((dot M) ((cre r) ((ann r) u))) w = ↑n * ((dot M) u) w
  simp only [dot_apply, mul_sum]; refine sc2 fun A hA => ?_
  --> A : Finset ℕ;  hA : A ∈ (range M).powerset
  --> ⊢ ∑ a ∈ range M, (cre a) ((ann a) u) A * w A = ↑n * (u A * w A)
  have this (r) : cre r (ann r u) A = if r ∈ A then u A else 0 := by
    rw [cre_apply]; split_ifs with k
    --> k : r ∈ A  ⊢ phase r A * (ann r) u (A.erase r) = u A
    · rw [ann_apply, if_neg (by simp), insert_erase k, ← mul_assoc, phase, phase, prod_erase _ (by simp), ← prod_mul_distrib,
        prod_eq_one fun _ _ => by split_ifs <;> simp, one_mul]
    --> k : r ∉ A  ⊢ 0 = 0
    · rfl
  simp only [this, ← sum_mul, sum_ite_mem, inter_eq_right.2 (mem_powerset.1 hA)]
  --> ⊢ (∑ x ∈ A, u A) * w A = ↑n * (u A * w A)
  by_cases k : u A = 0 <;> simp [k, h, mul_assoc]
def cF (e k : ℕ) : ℝ := enX k * (ug2 (enP e) (enP k) (enQ e) (enQ k) - ug2 (enP e) (enQ k) (enQ e) (enP k))
def cKey (e : ℕ) : ℕ := rhash e / 64 % 35184372088832
def Sorted (b n : ℕ) (E G : ℕ → ℕ) : Prop := ∀ j, j < n → E j < nd * 13 * 12 ∧ E j % 12 < E j / 12 % 13 ∧ rhash (E j) % 64 = b ∧
  (j = 0 ∨ cKey (E (j - 1)) < cKey (E j) ∨ cKey (E (j - 1)) = cKey (E j) ∧ E (j - 1) < E j) ∧ G j ≤ j ∧ cKey (E (G j)) = cKey (E j) ∧
  (G j = 0 ∨ cKey (E (G j - 1)) < cKey (E j)) ∧ (G j = j ∨ ∀ i, i < 11 → remn (E j) i = remn (E (G j)) i)
theorem bucket_spec (b) : -1000 ≤ bucket b ∧ (bucket b < 1000000 → ∃ E G, Sorted b (bpre b nd) E G ∧
    ∑ j ∈ range (bpre b nd), enX (E j) * (cF (E j) (E j) + 2 * ∑ i ∈ range (j - G j), cF (E j) (E (G j + i))) ≤ bucket b) := by
  have key (p : Prop) [Decidable p] (x y : ℝ) (e : y = if p then max x (-1000) else 1000000) : -1000 ≤ y ∧ (y < 1000000 → p ∧ x ≤ y) := by
    subst e; /-> ⊢ (-1000 ≤ if p then max x (-1000) else 1000000) ∧ ((if p then max x (-1000) else 1000000) < 1000000 → p ∧ x ≤ if p then max x (-1000) else 1000000) -/ split_ifs with h <;> norm_num [h]
  have e : bucket b = bucket b := rfl
  conv at e => rhs; delta bucket; beta_reduce
  extract_lets -underBinder n E0 T0 T1 T2 T3 T4 T5 T6 T7 T8 T9 T10 T11 T12 T13 T14 T15 T16 T17 T18 T19 E G at e
  --> n : ℕ
  --> E0 T0 T1 T2 T3 T4 T5 T6 T7 T8 T9 T10 T11 T12 T13 T14 T15 T16 T17 T18 T19 E G H✝ K✝ P✝ Q✝ : ℕ → ℕ
  --> X✝ : ℕ → ℝ;  F✝ : ℕ → ℕ → ℝ
  --> e : bucket b = if ∀ j < n, E j < nd * 13 * 12 ∧ E j % 12 < E j / 12 % 13 ∧ H✝ j % 64 = b ∧ (j = 0 ∨ K✝ (j - 1) < K✝ j ∨ K✝ (j - 1) = K✝ j ∧ E (j - 1) < E j) ∧ G j ≤ j ∧ K✝ (G j) = K✝ j ∧ (G j = 0 ∨ K✝ (G j - 1) < K✝ j) ∧ (G j = j ∨ ∀ i < 11, remn (E j) i = remn (E (G j)) i) then max (∑ j ∈ range n, X✝ j * (F✝ j j + 2 * ∑ i ∈ range (j - G j), F✝ j (G j + i))) (-1000) else 1000000
  exact (key _ _ _ e).imp id fun h k => ⟨E, G, h k⟩
theorem Sorted.lex {b n E G} (h : Sorted b n E G) {i j} (hj : j < n) (hi : i < j) :
    cKey (E i) < cKey (E j) ∨ cKey (E i) = cKey (E j) ∧ E i < E j := by
  induction j with
  --> hj : 0 < n;  hi : i < 0  ⊢ cKey (E i) < cKey (E 0) ∨ cKey (E i) = cKey (E 0) ∧ E i < E 0
  | zero => omega
  | succ j ih =>
    --> ih : j < n → i < j → cKey (E i) < cKey (E j) ∨ cKey (E i) = cKey (E j) ∧ E i < E j;  hj : j + 1 < n
    --> hi : i < j + 1  ⊢ cKey (E i) < cKey (E (j + 1)) ∨ cKey (E i) = cKey (E (j + 1)) ∧ E i < E (j + 1)
    have := (h _ hj).2.2.2.1; rw [Nat.add_sub_cancel] at this
    --> this : j + 1 = 0 ∨ cKey (E j) < cKey (E (j + 1)) ∨ cKey (E j) = cKey (E (j + 1)) ∧ E j < E (j + 1)
    rcases eq_or_ne i j with rfl | k
    --> ih : i < n → i < i → cKey (E i) < cKey (E i) ∨ cKey (E i) = cKey (E i) ∧ E i < E i;  hj : i + 1 < n
    --> hi : i < i + 1
    --> this : i + 1 = 0 ∨ cKey (E i) < cKey (E (i + 1)) ∨ cKey (E i) = cKey (E (i + 1)) ∧ E i < E (i + 1)
    --> ⊢ cKey (E i) < cKey (E (i + 1)) ∨ cKey (E i) = cKey (E (i + 1)) ∧ E i < E (i + 1)
    · omega
    --> k : i ≠ j
    · have := ih (by omega) (by omega); /-> this : cKey (E i) < cKey (E j) ∨ cKey (E i) = cKey (E j) ∧ E i < E j -/ omega
theorem Sorted.le {b n E G} (h : Sorted b n E G) {i j} (hj : j < n) (hi : i ≤ j) : cKey (E i) ≤ cKey (E j) := by
  rcases hi.eq_or_lt with rfl | k; rfl; have := h.lex hj k; /-> k : i < j;  this : cKey (E i) < cKey (E j) ∨ cKey (E i) = cKey (E j) ∧ E i < E j -/ omega
theorem Sorted.first {b n E G} (h : Sorted b n E G) {i j} (hj : j < n) (e : cKey (E i) = cKey (E j)) : G j ≤ i := by
  by_contra k
  --> k : ¬G j ≤ i  ⊢ False
  obtain ⟨-, -, -, -, _, _, _, -⟩ := h j hj
  --> left✝² : G j ≤ j;  left✝¹ : cKey (E (G j)) = cKey (E j)
  --> left✝ : G j = 0 ∨ cKey (E (G j - 1)) < cKey (E j)
  have := h.le (i := i) (j := G j - 1) (by omega) (by omega); /-> this : cKey (E i) ≤ cKey (E (G j - 1)) -/ omega
theorem grouped (h : CiN.Facts) (sy : ∀ e ∈ ents, ∀ k ∈ ents, enX e * cF e k = enX k * cF k e) :
    ∑ e ∈ ents, ∑ k ∈ ents, (if remS e = remS k then enX e * cF e k else 0) < 0 := by
  obtain ⟨-, -, inc, -, -, cnt, neg, -⟩ := h
  --> inc : ∀ d < nd, ∀ i < 13, ∀ j < i, dt d j < dt d i
  --> cnt : ∑ b ∈ range 64, bpre b nd = ∑ e ∈ range (nd * 13 * 12), if e % 12 < e / 12 % 13 then 1 else 0
  --> neg : ∑ b ∈ range 64, bucket b < 0
  have (b) (hb : b ∈ range 64) := (bucket_spec b).2 (by
    --> b : ℕ;  hb : b ∈ range 64  ⊢ bucket b < 1000000
    have := single_le_sum (f := fun b => bucket b + 1000) (fun b _ => by linarith [(bucket_spec b).1]) hb
    --> this : bucket b + 1000 ≤ ∑ x ∈ range 64, (bucket x + 1000)
    rw [sum_add_distrib] at this; norm_num at this; /-> this : bucket b + 1000 ≤ ∑ x ∈ range 64, bucket x + 64000 -/ linarith)
  --> this : ∀ b ∈ range 64, ∃ E G, Sorted b (bpre b nd) E G ∧ ∑ j ∈ range (bpre b nd), enX (E j) * (cF (E j) (E j) + 2 * ∑ i ∈ range (j - G j), cF (E j) (E (G j + i))) ≤ bucket b
  choose! E G so le using this
  --> E G : ℕ → ℕ → ℕ;  so : ∀ b ∈ range 64, Sorted b (bpre b nd) (E b) (G b)
  --> le : ∀ b ∈ range 64, ∑ j ∈ range (bpre b nd), enX (E b j) * (cF (E b j) (E b j) + 2 * ∑ i ∈ range (j - G b j), cF (E b j) (E b (G b j + i))) ≤ bucket b
  have me {b j} (hb : b ∈ range 64) (hj : j < bpre b nd) : E b j ∈ ents := mem_filter.2 ⟨mem_range.2 (so b hb j hj).1, (so b hb j hj).2.1⟩
  have hr {e k} (he : e ∈ ents) (hk : k ∈ ents) (q : remS e = remS k) : rhash e = rhash k := by
    have (e) (he : e ∈ ents) : ∑ p ∈ remS e, hsh p = rhash e :=
      sum_image ((Inc.skip (n := 12) (inc _ (by simp [ents] at he; omega)) _).skip _).inj
    rw [← this e he, ← this k hk, q]
  have en (F : ℕ → ℝ) : ∑ e ∈ ents, F e = ∑ b ∈ range 64, ∑ j ∈ range (bpre b nd), F (E b j) := by
    have i : Set.InjOn (fun x : Σ _ : ℕ, ℕ => E x.1 x.2) ((range 64).sigma fun b => range (bpre b nd)) := by
      rintro ⟨b, j⟩ u ⟨c, i⟩ v e
      --> b j : ℕ;  u : ⟨b, j⟩ ∈ ↑((range 64).sigma fun b => range (bpre b nd));  c i : ℕ
      --> v : ⟨c, i⟩ ∈ ↑((range 64).sigma fun b => range (bpre b nd))
      --> e : (fun x => E x.fst x.snd) ⟨b, j⟩ = (fun x => E x.fst x.snd) ⟨c, i⟩  ⊢ ⟨b, j⟩ = ⟨c, i⟩
      obtain ⟨hb, hj⟩ := mem_sigma.1 u; obtain ⟨hc, hi⟩ := mem_sigma.1 v
      --> hb : ⟨b, j⟩.fst ∈ range 64;  hj : ⟨b, j⟩.snd ∈ range (bpre ⟨b, j⟩.fst nd);  hc : ⟨c, i⟩.fst ∈ range 64
      --> hi : ⟨c, i⟩.snd ∈ range (bpre ⟨c, i⟩.fst nd)
      simp only [mem_range] at hi hj e
      --> e : E b j = E c i;  hi : i < bpre c nd;  hj : j < bpre b nd
      obtain rfl : b = c := by rw [← (so b hb j hj).2.2.1, e, (so c hc i hi).2.2.1]
      --> ⊢ ⟨b, j⟩ = ⟨b, i⟩
      have a := (so b hb).lex (i := i) hj; have d := (so b hb).lex (i := j) hi
      --> a : i < j → cKey (E b i) < cKey (E b j) ∨ cKey (E b i) = cKey (E b j) ∧ E b i < E b j
      --> d : j < i → cKey (E b j) < cKey (E b i) ∨ cKey (E b j) = cKey (E b i) ∧ E b j < E b i
      rw [e] at a d; congr; /-> a : i < j → cKey (E b i) < cKey (E b i) ∨ cKey (E b i) = cKey (E b i) ∧ E b i < E b i;  d : j < i → cKey (E b i) < cKey (E b i) ∨ cKey (E b i) = cKey (E b i) ∧ E b i < E b i  ⊢ j = i -/ omega
    --> i : Set.InjOn (fun x => E x.fst x.snd) ↑((range 64).sigma fun b => range (bpre b nd))
    rw [sum_sigma', ← sum_image (f := F) i]; congr 1
    --> ⊢ ents = image (fun x => E x.fst x.snd) ((range 64).sigma fun b => range (bpre b nd))
    refine (eq_of_subset_of_card_le (image_subset_iff.2 fun x u => me (mem_sigma.1 u).1 (mem_range.1 (mem_sigma.1 u).2)) ?_).symm
    --> ⊢ #ents ≤ #(image (fun x => E x.fst x.snd) ((range 64).sigma fun b => range (bpre b nd)))
    rw [card_image_of_injOn i, card_sigma, ents, card_filter]; /-> ⊢ (∑ i ∈ range (nd * 13 * 12), if i % 12 < i / 12 % 13 then 1 else 0) ≤ ∑ a ∈ range 64, #(range (bpre a nd)) -/ simp only [card_range, cnt, le_refl]
  refine lt_of_le_of_lt ?_ neg
  --> ⊢ (∑ e ∈ ents, ∑ k ∈ ents, if remS e = remS k then enX e * cF e k else 0) ≤ ∑ b ∈ range 64, bucket b
  rw [en]; refine sum_le_sum fun b hb => le_trans (le_of_eq ?_) (le b hb)
  --> b : ℕ;  hb : b ∈ range 64
  --> ⊢ (∑ j ∈ range (bpre b nd), ∑ k ∈ ents, if remS (E b j) = remS k then enX (E b j) * cF (E b j) k else 0) = ∑ j ∈ range (bpre b nd), enX (E b j) * (cF (E b j) (E b j) + 2 * ∑ i ∈ range (j - G b j), cF (E b j) (E b (G b j + i)))
  have S := so b hb
  --> S : Sorted b (bpre b nd) (E b) (G b)
  trans ∑ j ∈ range (bpre b nd), ∑ i ∈ range (bpre b nd), if remS (E b j) = remS (E b i) then enX (E b j) * cF (E b j) (E b i) else 0
  --> ⊢ … = ∑ j ∈ range (bpre b nd), ∑ i ∈ range (bpre b nd), if remS (E b j) = remS (E b i) then enX (E b j) * cF (E b j) (E b i) else 0
  · refine sc1 fun j hj => ?_
    --> j : ℕ;  hj : j ∈ range (bpre b nd)  ⊢ (∑ k ∈ ents, …) = …
    rw [en]; refine sum_eq_single_of_mem b hb fun c hc e => sum_eq_zero fun i hi => if_neg fun q => e ?_
    --> c : ℕ;  hc : c ∈ range 64;  e : c ≠ b;  i : ℕ;  hi : i ∈ range (bpre c nd)
    --> q : remS (E b j) = remS (E c i)  ⊢ c = b
    rw [mem_range] at hi hj
    --> hj : j < bpre b nd;  hi : i < bpre c nd
    rw [← (so b hb j hj).2.2.1, hr (me hb hj) (me hc hi) q, (so c hc i hi).2.2.1]
  --> ⊢ (∑ j ∈ range (bpre b nd), ∑ i ∈ range (bpre b nd), if remS (E b j) = remS (E b i) then enX (E b j) * cF (E b j) (E b i) else 0) = …
  rw [sum_tri _ _ fun i hi j hj => if_congr eq_comm (sy _ (me hb hi) _ (me hb hj)) rfl]
  --> ⊢ ∑ j ∈ range (bpre b nd), ((if remS (E b j) = remS (E b j) then enX (E b j) * cF (E b j) (E b j) else 0) + 2 * ∑ i ∈ range j, …) = …
  refine sc1 fun j hj => ?_
  --> j : ℕ;  hj : j ∈ range (bpre b nd)
  --> ⊢ ((if remS (E b j) = remS (E b j) then enX (E b j) * cF (E b j) (E b j) else 0) + 2 * ∑ i ∈ range j, if remS (E b j) = remS (E b i) then enX (E b j) * cF (E b j) (E b i) else 0) = enX (E b j) * (cF (E b j) (E b j) + 2 * ∑ i ∈ range (j - G b j), cF (E b j) (E b (G b j + i)))
  rw [mem_range] at hj
  --> hj : j < bpre b nd
  obtain ⟨-, -, -, -, g1, g2, -⟩ := S j hj
  --> g1 : G b j ≤ j;  g2 : cKey (E b (G b j)) = cKey (E b j)
  have r {j} (hj : j < bpre b nd) : remS (E b j) = remS (E b (G b j)) := by
    rcases (S j hj).2.2.2.2.2.2.2 with e | e
    --> e : G b j = j
    · rw [e]
    --> e : ∀ i < 11, remn (E b j) i = remn (E b (G b j)) i
    · exact image_congr fun i hi => e i (mem_range.1 hi)
  rw [if_pos rfl, mul_add, mul_left_comm _ 2, mul_sum _ _ (enX _), ← sum_range_add_sum_Ico _ g1, sum_eq_zero, zero_add, sum_Ico_eq_sum_range]
  --> ⊢ (enX (E b j) * cF (E b j) (E b j) + 2 * ∑ k ∈ range (j - G b j), if remS (E b j) = remS (E b (G b j + k)) then enX (E b j) * cF (E b j) (E b (G b j + k)) else 0) = enX (E b j) * cF (E b j) (E b j) + 2 * ∑ i ∈ range (j - G b j), enX (E b j) * cF (E b j) (E b (G b j + i))
  · refine congrArg (_ + 2 * ·) (sc1 fun i hi => if_pos ?_)
    --> i : ℕ;  hi : i ∈ range (j - G b j)  ⊢ remS (E b j) = remS (E b (G b j + i))
    rw [mem_range] at hi
    --> hi : i < j - G b j
    have hi' : G b j + i < bpre b nd := by omega
    have := S.le hj (i := G b j + i) (by omega); have := S.le hi' (i := G b j) (by omega)
    --> this✝ : cKey (E b (G b j + i)) ≤ cKey (E b j);  this : cKey (E b (G b j)) ≤ cKey (E b (G b j + i))
    have := (S _ hi').2.2.2.2.2.1
    --> this : cKey (E b (G b (G b j + i))) = cKey (E b (G b j + i))
    rw [r hj, r hi', le_antisymm (S.first hi' (i := G b j) (by omega)) (S.first hj (by omega))]
  --> ⊢ ∀ x ∈ range (G b j), (if remS (E b j) = remS (E b x) then enX (E b j) * cF (E b j) (E b x) else 0) = 0
  · intro i hi; rw [mem_range] at hi
    --> i : ℕ;  hi : i < G b j
    --> ⊢ (if remS (E b j) = remS (E b i) then enX (E b j) * cF (E b j) (E b i) else 0) = 0
    exact if_neg fun q => hi.not_ge (S.first hj (by rw [cKey, cKey, hr (me hb hj) (me hb (by omega)) q]))
theorem quad4 (M : ℕ) (g : ℕ → ℕ → ℕ → ℕ → ℝ) {a b c d} (ha : a < M) (hb : b < M) (hc : c < M) (hd : d < M) :
    ∑ p ∈ range M, ∑ q ∈ range M, ∑ r ∈ range M, ∑ s ∈ range M, g p q r s *
      ((if a = p then if b = r then 1 else 0 else 0) - if b = p then if a = r then 1 else 0 else 0) *
      ((if c = q then if d = s then 1 else 0 else 0) - if d = q then if c = s then 1 else 0 else 0) =
    g a c b d - g a d b c - g b c a d + g b d a c := by
  simp [mul_sub, sub_mul, ha, hb, hc, hd]; /-> ⊢ g a c b d - g b c a d - (g a d b c - g b d a c) = g a c b d - g a d b c - g b c a d + g b d a c -/ ring
theorem upper (a : AON.Facts) (er : EriN.Facts) (h : CiN.Facts) : quantity < eup := by
  obtain ⟨n1, tx, inc, lt, sp, -, -, o, -⟩ := id h
  --> n1 : no 1 = 128
  --> tx : ∀ p < 128, ∀ r < 128, tp (tix p r) = p ∧ tq (tix p r) = r ∨ tp (tix p r) = r ∧ tq (tix p r) = p
  --> inc : ∀ d < nd, ∀ i < 13, ∀ j < i, dt d j < dt d i;  lt : ∀ d < nd, ∀ i < 13, dt d i < 256
  --> sp : ∀ d < nd, ∀ s < 2, (∑ i ∈ range 13, if dt d i % 2 = s then 1 else 0) = 7 - s
  --> o : ∀ p < no 1, bar 1 p = p ∧ oc 1 p = 0 ∨ p < bar 1 p ∧ oc 1 p % 2 = 1 ∨ bar 1 p < p ∧ 0 < oc 1 p ∧ oc 1 p % 2 = 0
  replace o : ∀ p < no 1, (bar 1 p = p ↔ oc 1 p = 0) ∧ (p < bar 1 p ↔ oc 1 p % 2 = 1) := fun p hp => by have := o p hp; /-> p : ℕ;  hp : p < no 1;  this : bar 1 p = p ∧ oc 1 p = 0 ∨ p < bar 1 p ∧ oc 1 p % 2 = 1 ∨ bar 1 p < p ∧ 0 < oc 1 p ∧ oc 1 p % 2 = 0  ⊢ (bar 1 p = p ↔ oc 1 p = 0) ∧ (p < bar 1 p ↔ oc 1 p % 2 = 1) -/ omega
  have oo := orbitals_orb a one_lt_two
  --> oo : Orbitals (no 1) (orb 1)
  have ou : Orbitals 128 uo := ⟨fun _ _ => trial_uo _, fun p hp r hr => by
    --> p : ℕ;  hp : p < 128;  r : ℕ;  hr : r < 128
    --> ⊢ ∫ (y : Space), uo p y * uo r y = if p = r then 1 else 0
    rw [← n1] at hp hr
    --> hp : p < no 1;  hr : r < no 1
    rw [← oo.overlap p hp r hr, ← Dot_eq (trial_uo _) (trial_uo _), ← Dot_eq (trial_orb ..) (trial_orb ..), ← Wk_six]
    --> ⊢ ((Ov (Wk 6)) (uo p)) (uo r) = ((Ov (Wk 6)) (orb 1 p)) (orb 1 r)
    refine uo_form a _ (fun m i j => ∑ g ∈ range (na 1 m), mc 1 m i g * ∑ h ∈ range (na 1 m), mc 1 m j h * el 6 0 0 1 m g h) (fun p _ r _ => ?_) hp hr o
    --> hp : p✝ < no 1;  hr : r✝ < no 1
    --> ⊢ ((Ov (Wk 6)) (orb 1 p)) (orb 1 r) = if oc 1 p = oc 1 r then ∑ g ∈ range (na 1 (cm (oc 1 p))), mc 1 (cm (oc 1 p)) (oi 1 p) g * ∑ h ∈ range (na 1 (cm (oc 1 p))), mc 1 (cm (oc 1 p)) (oi 1 r) h * el 6 0 0 1 (cm (oc 1 p)) g h else 0
    rw [orb, orb, mo, mo, el_lcb]; /-> ⊢ (if oc 1 p = oc 1 r then ∑ g ∈ range (na 1 (cm (oc 1 p))), mc 1 (cm (oc 1 p)) (oi 1 p) g * ∑ h ∈ range (na 1 (cm (oc 1 r))), mc 1 (cm (oc 1 r)) (oi 1 r) h * el 6 0 0 1 (cm (oc 1 p)) g h else 0) = … -/ split_ifs with e <;> simp only [e]⟩
  have h1 {p r} (hp : p < 128) (hr : r < 128) : form₁ Vn (uo p) (uo r) + (if p = r then (nuclearRepulsion nuclei - eup) / 13 else 0) = uh1 p r := by
    rw [← n1] at hp hr
    --> hp : p < no 1;  hr : r < no 1
    have this (p r) : (Kin + Ov Vn) (orb 1 p) (orb 1 r) = if oc 1 p = oc 1 r then (fun m i j => ∑ g ∈ range (na 1 m), mc 1 m i g *
        ∑ h ∈ range (na 1 m), mc 1 m j h * uhc m g h) (cm (oc 1 p)) (oi 1 p) (oi 1 r) else 0 := by
      simp only [LinearMap.add_apply, Ov_Vn, orb, mo, Kin_lcb, ← Wk_six, el_lcb]
      split_ifs with e
      --> e : oc 1 p = oc 1 r  ⊢ (long)
      · simp +contextual only [uhc, ← mem_range, and_self, if_true, e, sub_eq_add_neg, mul_add, mul_neg, sum_add_distrib, sum_neg_distrib]
        rw [add_right_inj, neg_inj]; /-> ⊢ ∑ x ∈ range 3, nz x * ∑ x_1 ∈ range (na 1 (cm (oc 1 r))), mc 1 (cm (oc 1 r)) (oi 1 p) x_1 * ∑ x_2 ∈ range (na 1 (cm (oc 1 r))), mc 1 (cm (oc 1 r)) (oi 1 r) x_2 * el x 0 0 1 (cm (oc 1 r)) x_1 x_2 = ∑ x ∈ range (na 1 (cm (oc 1 r))), mc 1 (cm (oc 1 r)) (oi 1 p) x * ∑ x_1 ∈ range (na 1 (cm (oc 1 r))), mc 1 (cm (oc 1 r)) (oi 1 r) x_1 * ∑ x_2 ∈ range 3, nz x_2 * el x_2 0 0 1 (cm (oc 1 r)) x x_1 -/ sums
      --> e : ¬oc 1 p = oc 1 r  ⊢ 0 + -∑ x ∈ range 3, nz x * 0 = 0
      · simp
    rw [form₁_eq' weight_Vn (trial_uo _) (trial_uo _), enuc_eq]
    --> ⊢ ((Kin (uo p)) (uo r) + ((Ov Vn) (uo p)) (uo r) + if p = r then (28 / 5.571 + 28 / 11.99 + 16 / 6.419 - eup) / 13 else 0) = uh1 p r
    exact congrArg (· + _) ((uo_form a (Kin + Ov Vn) (fun m i j => ∑ g ∈ range (na 1 m), mc 1 m i g * ∑ h ∈ range (na 1 m), mc 1 m j h * uhc m g h) (fun p _ r _ => this p r) hp hr o).trans (this p r))
  have fl_lt {p} (e) (hp : p < no 1) : fl e p < no 1 := by unfold fl; split_ifs; /-> h✝ : e = 0  ⊢ p < no 1 -/ exacts [hp, bar_lt a one_lt_two hp]
  have mu {p r} (hp : p < no 1) (hr : r < no 1) : uo p * uo r = ∑ e ∈ range 4, a4 p r e • Dn 1 (fl (e / 2) p) (fl (e % 2) r) := by
    simp only [uo, mul_add, add_mul, smul_mul_smul_comm, orb_mul a one_lt_two, hp, hr, bar_lt a one_lt_two, bar_bar a one_lt_two]
    simp [sum_range_succ, a4, fl]; module
  let GG (p r q s : ℕ) : ℝ := Bil (KK 1) (uo p * uo r) (uo q * uo s) + ((if q = s then uh1 p r else 0) + if p = r then uh1 q s else 0) / 12
  have g0 {p r q s} (hp : p < 128) (hr : r < 128) (hq : q < 128) (hs : s < 128) : ug0 p r q s = GG p r q s := by
    rw [← n1] at hp hr hq hs
    --> hp : p < no 1;  hr : r < no 1;  hq : q < no 1;  hs : s < no 1
    simp only [ug0, GG]; congr 1
    --> ⊢ (∑ e ∈ range 4, ∑ k ∈ range 4, if om 1 (fl (e / 2) p) + om 1 (fl (e % 2) r) = om 1 (fl (k / 2) q) + om 1 (fl (k % 2) s) then a4 p r e * (a4 q s k * eE 1 (fl (e / 2) p) (fl (e % 2) r) (fl (k / 2) q) (fl (k % 2) s)) else 0) = ((Bil (KK 1)) (uo p * uo r)) (uo q * uo s)
    rw [mu hp hr, mu hq hs, form_sum]; simp only [mul_sum]; refine sc1 fun e _ => sc1 fun k _ => ?_
    --> e : ℕ;  x✝¹ : e ∈ range 4;  k : ℕ;  x✝ : k ∈ range 4
    --> ⊢ (if … then … else 0) = a4 p r e * (a4 q s k * ((Bil (KK 1)) (Dn 1 (fl (e / 2) p) (fl (e % 2) r))) (Dn 1 (fl (k / 2) q) (fl (k % 2) s)))
    rw [Bil_Dn a er one_lt_two (fl_lt _ hp) (fl_lt _ hr) (fl_lt _ hq) (fl_lt _ hs)]; split_ifs with e; rfl; /-> x✝¹ : e✝ ∈ range 4;  e : ¬om 1 (fl (e✝ / 2) p) + om 1 (fl (e✝ % 2) r) = om 1 (fl (k / 2) q) + om 1 (fl (k % 2) s)  ⊢ 0 = a4 p r e✝ * (a4 q s k * eE 1 (fl (e✝ / 2) p) (fl (e✝ % 2) r) (fl (k / 2) q) (fl (k % 2) s)) -/ simp [eE, e]
  have s1 (p r q s) : GG p r q s = GG q s p r := by
    simp only [GG]; rw [Bil_comm (ker_KK 1).1 (KK_neg 1) (trial_mul (trial_uo _) (trial_uo _)) (trial_mul (trial_uo _) (trial_uo _))]; /-> ⊢ ((Bil (KK 1)) (uo q * uo s)) (uo p * uo r) + ((if q = s then uh1 p r else 0) + if p = r then uh1 q s else 0) / 12 = ((Bil (KK 1)) (uo q * uo s)) (uo p * uo r) + ((if p = r then uh1 q s else 0) + if q = s then uh1 p r else 0) / 12 -/ ring
  have s2 {p r} (hp : p < 128) (hr : r < 128) (q s) : GG p r q s = GG r p q s := by
    simp only [GG, ← h1 hp hr, ← h1 hr hp, form₁_eq' weight_Vn (trial_uo _) (trial_uo _), Kin_comm (uo p), Ov_comm _ (uo p), mul_comm (uo p), @eq_comm _ p]
  have g2 {p r q s} (hp : p < 256) (hr : r < 256) (hq : q < 256) (hs : s < 256) :
      ug2 p r q s = if p % 2 = r % 2 ∧ q % 2 = s % 2 then GG (p / 2) (r / 2) (q / 2) (s / 2) else 0 := by
    have {p r q s} (hp : p < 128) (hr : r < 128) (hq : q < 128) (hs : s < 128) : ug1 (tix p r) (tix q s) = GG p r q s := by
      rw [ug1_eq, ug1_d]
      --> ⊢ ug0 (tp (tix p r)) (tq (tix p r)) (tp (tix q s)) (tq (tix q s)) = GG p r q s
      rcases tx p hp r hr with e | e <;> rcases tx q hq s hs with k | k <;> rw [e.1, e.2, k.1, k.2, g0 (by assumption) (by assumption) (by assumption) (by assumption)]
      --> e : tp (tix p r) = p ∧ tq (tix p r) = r;  k : tp (tix q s) = s ∧ tq (tix q s) = q
      --> ⊢ GG p r s q = GG p r q s
      · rw [s1, s2 hs hq, s1]
      --> e : tp (tix p r) = r ∧ tq (tix p r) = p;  k : tp (tix q s) = q ∧ tq (tix q s) = s
      --> ⊢ GG r p q s = GG p r q s
      · rw [s2 hr hp]
      --> e : tp (tix p r) = r ∧ tq (tix p r) = p;  k : tp (tix q s) = s ∧ tq (tix q s) = q
      --> ⊢ GG r p s q = GG p r q s
      · rw [s1, s2 hs hq, s1, s2 hr hp]
    refine if_congr Iff.rfl ?_ rfl
    --> ⊢ ug1 (max (tix (p / 2) (r / 2)) (tix (q / 2) (s / 2))) (min (tix (p / 2) (r / 2)) (tix (q / 2) (s / 2))) = GG (p / 2) (r / 2) (q / 2) (s / 2)
    rcases le_total (tix (p / 2) (r / 2)) (tix (q / 2) (s / 2)) with k | k
    --> k : tix (p / 2) (r / 2) ≤ tix (q / 2) (s / 2)
    · rw [max_eq_right k, min_eq_left k, s1]; /-> ⊢ ug1 (tix (q / 2) (s / 2)) (tix (p / 2) (r / 2)) = GG (q / 2) (s / 2) (p / 2) (r / 2) -/ apply this <;> omega
    --> k : tix (q / 2) (s / 2) ≤ tix (p / 2) (r / 2)
    · rw [max_eq_left k, min_eq_right k]; /-> ⊢ ug1 (tix (p / 2) (r / 2)) (tix (q / 2) (s / 2)) = GG (p / 2) (r / 2) (q / 2) (s / 2) -/ apply this <;> omega
  have t1 (p r q s) : ug2 p r q s = ug2 q s p r := by simp only [ug2, and_comm, max_comm, min_comm]
  have t2 {p r q s} (hp : p < 256) (hr : r < 256) (hq : q < 256) (hs : s < 256) : ug2 p r q s = ug2 r p s q := by
    rw [g2 hp hr hq hs, g2 hr hp hs hq, s2 (by omega) (by omega), s1, s2 (by omega) (by omega), s1]
    --> ⊢ (if p % 2 = r % 2 ∧ q % 2 = s % 2 then GG (r / 2) (p / 2) (s / 2) (q / 2) else 0) = if r % 2 = p % 2 ∧ s % 2 = q % 2 then GG (r / 2) (p / 2) (s / 2) (q / 2) else 0
    exact if_congr (by omega) rfl rfl
  have ed {e} (he : e ∈ ents) : e / 12 / 13 < nd := by simp [ents] at he; /-> he : e < nd * 13 * 12 ∧ e % 12 < e / 12 % 13 -/ omega
  have eP {e} (he : e ∈ ents) : enP e < 256 := lt _ (ed he) _ (by omega)
  have eQ {e} (he : e ∈ ents) : enQ e < 256 := lt _ (ed he) _ (by omega)
  have gr := grouped h fun e he k hk => by
    --> e : ℕ;  he : e ∈ ents;  k : ℕ;  hk : k ∈ ents  ⊢ enX e * cF e k = enX k * cF k e
    rw [cF, cF, t2 (eP he) (eP hk) (eQ he) (eQ hk), t2 (eP he) (eQ hk) (eQ he) (eP hk), t1 (enQ k)]; /-> ⊢ enX e * (enX k * (ug2 (enP k) (enP e) (enQ k) (enQ e) - ug2 (enP k) (enQ e) (enQ k) (enP e))) = enX k * (enX e * (ug2 (enP k) (enP e) (enQ k) (enQ e) - ug2 (enP k) (enQ e) (enQ k) (enP e))) -/ ring
  --> gr : (∑ e ∈ ents, ∑ k ∈ ents, if remS e = remS k then enX e * cF e k else 0) < 0
  have sec : civ ∈ sector 256 (· % 2) 7 6 := Submodule.sum_mem _ fun d hd => Submodule.smul_mem _ _ (basis_mem (by
    --> d : ℕ;  hd : d ∈ range nd
    --> ⊢ dset 13 (dt d) ⊆ range 256 ∧ #(dset 13 (dt d)) = 7 + 6 ∧ #({p ∈ dset 13 (dt d) | p % 2 = 0}) = 7 ∧ #({p ∈ dset 13 (dt d) | p % 2 = 1}) = 6
    rw [mem_range] at hd
    --> hd : d < nd
    have i := Inc.inj (inc d hd)
    --> i : Set.InjOn (dt d) ↑(range 13)
    refine ⟨image_subset_iff.2 fun i hi => mem_range.2 (lt d hd i (mem_range.1 hi)), (card_image_of_injOn i).trans (card_range _), ?_, ?_⟩ <;>
      rw [card_filter, dset, sum_image i]
    --> ⊢ (∑ x ∈ range 13, if dt d x % 2 = 0 then 1 else 0) = 7
    exacts [sp d hd 0 (by omega), sp d hd 1 (by omega)]))
  have hb : SpinOrbitals 256 (· % 2) fun p => uo (p / 2) := SpinOrbitals.interleave (M := 128) (φ := fun _ => uo) fun _ _ => ou
  obtain ⟨M, hM⟩ : ∃ M, M = 256 := ⟨_, rfl⟩
  rw [← hM] at g2 eP eQ lt sec hb
  --> hb : CI.SpinOrbitals M (fun x => x % 2) fun p => uo (p / 2)
  --> sec : civ ∈ sector M (fun x => x % 2) 7 6;  lt : ∀ d < nd, ∀ i < 13, dt d i < M
  --> eQ : ∀ {e : ℕ}, e ∈ ents → enQ e < M;  eP : ∀ {e : ℕ}, e ∈ ents → enP e < M
  --> g2 : ∀ {p r q s : ℕ}, p < M → r < M → q < M → s < M → …
  refine (regular_molecule 13 7 nuclei).groundEnergy_lt ((smoothable_pauli 7).admits (trial_wave (up := 7) (v := civ) hb) pauli_wave) ?_
  --> ⊢ (molecule 13 7 nuclei).energy (wave 13 7 M (fun x => x % 2) (fun p => uo (p / 2)) civ) < eup * ∫ (x : Config 13), wave 13 7 M (fun x => x % 2) (fun p => uo (p / 2)) civ x ^ 2
  simp only [sq]
  --> ⊢ … < eup * ∫ (x : Config 13), … * wave 13 7 M (fun x => x % 2) (fun p => uo (p / 2)) civ x
  rw [← form_self, element_wave (elements_molecule 13 7 nuclei) hb (down := 6) rfl sec sec, overlap_wave hb (down := 6) rfl sec sec, Vn_eq]
  --> ⊢ element M (fun x => x % 2) (nuclearRepulsion nuclei) (fun p q => form₁ Vn (uo (p / 2)) (uo (q / 2))) (fun p q r s => ∫ (y : Space) (z : Space), (uo (p / 2) * uo (q / 2)) y * (uo (r / 2) * uo (s / 2)) z / ‖y - z‖) civ civ < eup * ((dot M) civ) civ
  have e1 : ∑ p ∈ range M, ∑ q ∈ range M, ∑ r ∈ range M, ∑ s ∈ range M, ug2 p q r s * dot M (ann r (ann p civ)) (ann s (ann q civ)) =
      2 * ∑ e ∈ ents, ∑ k ∈ ents, (if remS e = remS k then enX e * cF e k else 0) := by
    simp only [ann2_civ h]; simp only [LinearMap.map_sum₂]; simp only [map_sum]
    simp only [mul_sum]
    refine sc5 fun e he => sc5 fun k hk => ?_
    --> e : ℕ;  he : e ∈ ents;  k : ℕ;  hk : k ∈ ents
    --> ⊢ ∑ a ∈ range M, ∑ b ∈ range M, ∑ c ∈ range M, ∑ d ∈ range M, ug2 a b c d * ((dot M) ((enX e * ((if enP e = a then if enQ e = c then 1 else 0 else 0) - if enQ e = a then if enP e = c then 1 else 0 else 0)) • basis (remS e))) ((enX k * ((if enP k = b then if enQ k = d then 1 else 0 else 0) - if enQ k = b then if enP k = d then 1 else 0 else 0)) • basis (remS k)) = 2 * …
    have d : dot M (basis (remS e)) (basis (remS k)) = if remS e = remS k then 1 else 0 := by
      rw [dot_basis (A := remS e) (image_subset_iff.2 fun i hi => mem_range.2 (lt _ (ed he) _ (by simp at hi; unfold skip; split_ifs <;> omega))), basis, Pi.single_apply]
    have := congrArg (· * (enX e * enX k * dot M (basis (remS e)) (basis (remS k)))) (quad4 M ug2 (eP he) (eQ he) (eP hk) (eQ hk))
    refine Eq.trans ?_ (this.trans ?_)
    --> ⊢ … = (∑ p ∈ range M, ∑ q ∈ range M, ∑ r ∈ range M, ∑ s ∈ range M, ug2 p q r s * ((if enP e = p then if enQ e = r then 1 else 0 else 0) - if enQ e = p then if enP e = r then 1 else 0 else 0) * ((if enP k = q then if enQ k = s then 1 else 0 else 0) - if enQ k = q then if enP k = s then 1 else 0 else 0)) * (enX e * enX k * ((dot M) (basis (remS e))) (basis (remS k)))
    · simp only [map_smul, LinearMap.smul_apply, smul_eq_mul]; sums
    --> ⊢ (ug2 (enP e) (enP k) (enQ e) (enQ k) - ug2 (enP e) (enQ k) (enQ e) (enP k) - ug2 (enQ e) (enP k) (enP e) (enQ k) + ug2 (enQ e) (enQ k) (enP e) (enP k)) * (enX e * enX k * ((dot M) (basis (remS e))) (basis (remS k))) = …
    · rw [d, t1 (enQ e), t1 (enQ e), cF]; /-> ⊢ (… - ug2 (enP e) (enQ k) (enQ e) (enP k) + ug2 (enP e) (enP k) (enQ e) (enQ k)) * (enX e * enX k * if remS e = remS k then 1 else 0) = 2 * if remS e = remS k then enX e * (enX k * (ug2 (enP e) (enP k) (enQ e) (enQ k) - ug2 (enP e) (enQ k) (enQ e) (enP k))) else 0 -/ split_ifs <;> ring
  have c0 (A) (hA : civ A ≠ 0) : #A = 13 := (mem_sector.1 sec A hA).2.1
  have c1 := sum_ann (M := M) civ civ 13 c0
  --> c1 : ∑ r ∈ range M, ((dot M) ((ann r) civ)) ((ann r) civ) = ↑13 * ((dot M) civ) civ
  have c2 (p q) := sum_ann (M := M) (ann p civ) (ann q civ) 12 fun A hA => by
    --> p q : ℕ;  A : Finset ℕ;  hA : (ann p) civ A ≠ 0  ⊢ #A = 12
    rw [ann_apply] at hA; split_ifs at hA with k; /-> k : p ∈ A;  hA : 0 ≠ 0 -/ exact (hA rfl).elim
    --> k : p ∉ A;  hA : phase p A * civ (insert p A) ≠ 0
    have := c0 _ (right_ne_zero_of_mul hA); rw [card_insert_of_notMem k] at this; /-> this : #A + 1 = 13 -/ omega
  --> c2 : ∀ (p q : ℕ), ∑ r ∈ range M, ((dot M) ((ann r) ((ann p) civ))) ((ann r) ((ann q) civ)) = ↑12 * ((dot M) ((ann p) civ)) ((ann q) civ)
  let H (p q : ℕ) : ℝ := (if p % 2 = q % 2 then form₁ Vn (uo (p / 2)) (uo (q / 2)) else 0) + if p = q then (nuclearRepulsion nuclei - eup) / 13 else 0
  have g3 : ∀ p ∈ range M, ∀ q ∈ range M, ∀ r ∈ range M, ∀ s ∈ range M, ug2 p q r s =
      (if p % 2 = q % 2 ∧ r % 2 = s % 2 then ∫ y, ∫ z, (uo (p / 2) * uo (q / 2)) y * (uo (r / 2) * uo (s / 2)) z / ‖y - z‖ else 0) +
      ((if r = s then H p q / 12 else 0) + if p = q then H r s / 12 else 0) := by
    simp only [mem_range]; intro p hp q hq r hr s hs
    --> p : ℕ;  hp : p < M;  q : ℕ;  hq : q < M;  r : ℕ;  hr : r < M;  s : ℕ;  hs : s < M
    have k {p q} (hp : p < M) (hq : q < M) : H p q = if p % 2 = q % 2 then uh1 (p / 2) (q / 2) else 0 := by
      rw [← h1 (by omega) (by omega)]; simp only [H]; clear * -; /-> ⊢ ((if p % 2 = q % 2 then form₁ Vn (uo (p / 2)) (uo (q / 2)) else 0) + if p = q then (nuclearRepulsion nuclei - eup) / 13 else 0) = if p % 2 = q % 2 then form₁ Vn (uo (p / 2)) (uo (q / 2)) + if p / 2 = q / 2 then (nuclearRepulsion nuclei - eup) / 13 else 0 else 0 -/ split_ifs <;> first | omega | ring1
    rw [g2 hp hq hr hs, k hp hq, k hr hs]; simp only [GG]
    --> ⊢ (if p % 2 = q % 2 ∧ r % 2 = s % 2 then ((Bil (KK 1)) (uo (p / 2) * uo (q / 2))) (uo (r / 2) * uo (s / 2)) + ((if r / 2 = s / 2 then uh1 (p / 2) (q / 2) else 0) + if p / 2 = q / 2 then uh1 (r / 2) (s / 2) else 0) / 12 else 0) = … + ((if r = s then (if p % 2 = q % 2 then uh1 (p / 2) (q / 2) else 0) / 12 else 0) + if p = q then (if r % 2 = s % 2 then uh1 (r / 2) (s / 2) else 0) / 12 else 0)
    rw [Bil_eq (ker_KK 1).1 (trial_mul (trial_uo _) (trial_uo _)) (trial_mul (trial_uo _) (trial_uo _))]
    --> ⊢ (if p % 2 = q % 2 ∧ r % 2 = s % 2 then (∫ (x : Space) (y : Space), (uo (p / 2) * uo (q / 2)) x * (uo (r / 2) * uo (s / 2)) y * KK 1 (x - y)) + … else 0) = …
    simp only [KK, one_ne_zero, if_false, mul_one_div]
    --> ⊢ (if p % 2 = q % 2 ∧ r % 2 = s % 2 then (∫ (x : Space) (y : Space), … / ‖x - y‖) + … else 0) = …
    clear * -; split_ifs <;> first | omega | ring1
  have e2 : ∑ p ∈ range M, ∑ r ∈ range M, ∑ s ∈ range M, H r s / 12 * dot M (ann r (ann p civ)) (ann s (ann p civ)) =
      ∑ r ∈ range M, ∑ s ∈ range M, ∑ p ∈ range M, H r s / 12 * dot M (ann p (ann r civ)) (ann p (ann s civ)) :=
    (sc3 fun p _ => sc1 fun r _ => sc1 fun s _ => by simp [ann_ann p]).symm
  rw [sc1 fun p hp => sc1 fun q hq => sc1 fun r hr => sc1 fun s hs => congrArg (· * _) (g3 p hp q hq r hr s hs)] at e1
  --> e1 : ∑ k ∈ range M, ∑ k_1 ∈ range M, ∑ k_2 ∈ range M, ∑ k_3 ∈ range M, ((if k % 2 = k_1 % 2 ∧ k_2 % 2 = k_3 % 2 then ∫ (y : Space) (z : Space), (uo (k / 2) * uo (k_1 / 2)) y * (uo (k_2 / 2) * uo (k_3 / 2)) z / ‖y - z‖ else 0) + ((if k_2 = k_3 then H k k_1 / 12 else 0) + if k = k_1 then H k_2 k_3 / 12 else 0)) * ((dot M) ((ann k_2) ((ann k) civ))) ((ann k_3) ((ann k_1) civ)) = …
  simp +contextual only [add_mul, sum_add_distrib, ite_mul _ (H _ _ / 12), zero_mul, sum_ite_irrel, sum_const_zero, sum_ite_eq, if_true] at e1
  rw [e2] at e1
  simp only [← mul_sum, c2, Nat.cast_ofNat, ← mul_assoc, div_mul_cancel₀ _ (by norm_num : (12 : ℝ) ≠ 0)] at e1
  simp +contextual only [H, add_mul, sum_add_distrib, ite_mul _ ((nuclearRepulsion nuclei - eup) / 13), zero_mul, sum_ite_eq, if_true, ← mul_sum, c1, Nat.cast_ofNat] at e1
  unfold element; clear * - e1 gr; linarith
end Z
end
end

-- Module Main
def Main.Facts : Prop :=
  ((-(91.3255611 : ℝ)) ≤ (Numerics.«kE0» - ((Numerics.«ksc») * Numerics.«kS0»))) ∧
  ((Numerics.«eup») ≤ (-(83.0999879 : ℝ))) ∧
  True
theorem Facts.AON (h : _root_.Facts) : AON.Facts :=
  ⟨h.1, h.2.1, h.2.2.1, trivial⟩
theorem Facts.EriN (h : _root_.Facts) : EriN.Facts :=
  ⟨h.2.2.2.1, h.2.2.2.2.1, h.2.2.2.2.2.1, h.2.2.2.2.2.2.1, trivial⟩
theorem Facts.CrN (h : _root_.Facts) : CrN.Facts := …  -- left out, as it's much like another proof
theorem Facts.PwN (h : _root_.Facts) : PwN.Facts :=
  ⟨h.2.2.2.2.2.2.2.2.2.2.2.2.2.1, h.2.2.2.2.2.2.2.2.2.2.2.2.2.2.1, h.2.2.2.2.2.2.2.2.2.2.2.2.2.2.2.1, trivial⟩
theorem Facts.ObN (h : _root_.Facts) : ObN.Facts :=
  ⟨h.2.2.2.2.2.2.2.2.2.2.2.2.2.2.2.2.1, h.2.2.2.2.2.2.2.2.2.2.2.2.2.2.2.2.2.1, trivial⟩
theorem Facts.GmN (h : _root_.Facts) : GmN.Facts :=
  ⟨h.2.2.2.2.2.2.2.2.2.2.2.2.2.2.2.2.2.2.1, h.2.2.2.2.2.2.2.2.2.2.2.2.2.2.2.2.2.2.2.1, trivial⟩
theorem Facts.SosN (h : _root_.Facts) : SosN.Facts :=
  ⟨h.2.2.2.2.2.2.2.2.2.2.2.2.2.2.2.2.2.2.2.2.1, h.2.2.2.2.2.2.2.2.2.2.2.2.2.2.2.2.2.2.2.2.2.1, trivial⟩
theorem Facts.BzN (h : _root_.Facts) : BzN.Facts :=
  ⟨h.2.2.2.2.2.2.2.2.2.2.2.2.2.2.2.2.2.2.2.2.2.2.1, h.2.2.2.2.2.2.2.2.2.2.2.2.2.2.2.2.2.2.2.2.2.2.2.1, h.2.2.2.2.2.2.2.2.2.2.2.2.2.2.2.2.2.2.2.2.2.2.2.2.1, h.2.2.2.2.2.2.2.2.2.2.2.2.2.2.2.2.2.2.2.2.2.2.2.2.2.1, h.2.2.2.2.2.2.2.2.2.2.2.2.2.2.2.2.2.2.2.2.2.2.2.2.2.2.1, h.2.2.2.2.2.2.2.2.2.2.2.2.2.2.2.2.2.2.2.2.2.2.2.2.2.2.2.1, h.2.2.2.2.2.2.2.2.2.2.2.2.2.2.2.2.2.2.2.2.2.2.2.2.2.2.2.2.1, h.2.2.2.2.2.2.2.2.2.2.2.2.2.2.2.2.2.2.2.2.2.2.2.2.2.2.2.2.2.1, trivial⟩
theorem Facts.CiN (h : _root_.Facts) : CiN.Facts := …  -- left out, as it's much like another proof
theorem Facts.Main (h : _root_.Facts) : Main.Facts := …  -- left out, as it's much like another proof
section
theorem main : Facts → Claim (-91.3255611) ∧ ¬Claim (-83.0999879) :=
  fun h => ⟨le_trans (le_trans (by norm_num) h.Main.1) (Z.lower h.AON h.EriN h.PwN h.CrN h.ObN h.GmN h.SosN h.BzN),
    not_le.2 ((Z.upper h.AON h.EriN h.CiN).trans_le (le_trans h.Main.2.1 (by norm_num)))⟩
end
```
